# Critical charge of BeLiH₂⁻: bounds proved in Lean

## Problem

I want rigorous lower and upper bounds on the least nuclear charge that binds ten electrons. Start from the cluster BeLiH₂⁻, and scale all its nuclear charges by one factor, so that their sum is a real number Z > 0. The nuclei stay fixed, and the Lean file below gives their positions in bohr. The quantity is the infimum of the Z at which the lowest energy with ten electrons is strictly below that with one fewer. The Hamiltonian is the nonrelativistic Coulomb one for point charges, with no other interaction.

## Result

The exact value is between 6.8203 and 9.000000000000000000000001. The bounds differ by 24% of the upper one.

## The claim in Lean 4

```lean
import Mathlib

open MeasureTheory

abbrev Space := EuclideanSpace ℝ (Fin 3)

/-- `N` quantum particles: their masses, their potential energy, and a condition on their wave function. -/
structure Particles (N : ℕ) where
  mass : Fin N → ℝ
  potential : (Fin N → Space) → ℝ
  Allowed : ((Fin N → Space) → ℝ) → Prop

def Particles.IsState {N : ℕ} (S : Particles N) (ψ : (Fin N → Space) → ℝ) : Prop :=
  ContDiff ℝ (⊤ : ℕ∞) ψ ∧ HasCompactSupport ψ ∧ S.Allowed ψ ∧ ∫ x, ψ x ^ 2 = 1

noncomputable def kinetic {N : ℕ} (mass : Fin N → ℝ) (ψ : (Fin N → Space) → ℝ)
    (x : Fin N → Space) : ℝ :=
  ∑ i, ∑ k, fderiv ℝ ψ x (Pi.single i (EuclideanSpace.single k 1)) ^ 2 / (2 * mass i)

noncomputable def Particles.energy {N : ℕ} (S : Particles N) (ψ : (Fin N → Space) → ℝ) : ℝ :=
  ∫ x, (kinetic S.mass ψ x + S.potential x * ψ x ^ 2)

noncomputable def Particles.groundEnergy {N : ℕ} (S : Particles N) : ℝ :=
  sInf (S.energy '' {ψ | S.IsState ψ})

/-- The Pauli principle for electrons, of which the first `up` have spin up and the rest spin down. -/
def Pauli {N : ℕ} (up : ℕ) (ψ : (Fin N → Space) → ℝ) : Prop :=
  ∀ i j : Fin N, i ≠ j → (i.val < up ↔ j.val < up) → ∀ x, ψ (x ∘ Equiv.swap i j) = -ψ x

/-- The Coulomb energy of electrons at `x`, among nuclei given as (charge, position). -/
noncomputable def coulomb {N : ℕ} (nuclei : List (ℝ × Space)) (x : Fin N → Space) : ℝ :=
  ∑ i, ((∑ j ∈ Finset.Iio i, 1 / ‖x i - x j‖) - (nuclei.map fun n => n.1 / ‖x i - n.2‖).sum)

/-- The Coulomb repulsion of the nuclei, with each pair counted once. -/
noncomputable def nuclearRepulsion : List (ℝ × Space) → ℝ
  | [] => 0
  | n :: rest => (rest.map fun m => n.1 * m.1 / ‖n.2 - m.2‖).sum + nuclearRepulsion rest

/-- `N` electrons, `up` of them with spin up, among fixed nuclei. -/
noncomputable def molecule (N up : ℕ) (nuclei : List (ℝ × Space)) : Particles N where
  mass _ := 1
  potential x := coulomb nuclei x + nuclearRepulsion nuclei
  Allowed := Pauli up

/-- The same particles, with a further condition on their wave function. -/
def Particles.restrict {N : ℕ} (S : Particles N) (P : ((Fin N → Space) → ℝ) → Prop) : Particles N :=
  { S with Allowed := fun ψ => S.Allowed ψ ∧ P ψ }

/-- The same particles, with `V` added to their potential energy. -/
def Particles.perturb {N : ℕ} (S : Particles N) (V : (Fin N → Space) → ℝ) : Particles N :=
  { S with potential := fun x => S.potential x + V x }

/-- The energy levels, by the min-max principle. They are counted from 0, with multiplicity. -/
noncomputable def Particles.level {N : ℕ} (S : Particles N) (k : ℕ) : ℝ :=
  sInf {E | ∃ ψ : Fin (k + 1) → (Fin N → Space) → ℝ, ∀ c : Fin (k + 1) → ℝ, ∑ a, c a ^ 2 = 1 →
    S.IsState (∑ a, c a • ψ a) ∧ S.energy (∑ a, c a • ψ a) ≤ E}

noncomputable def mean {N : ℕ} (f ψ : (Fin N → Space) → ℝ) : ℝ :=
  ∫ x, f x * ψ x ^ 2

/-- The value of `A` in the ground state, or its least value if there are several: the lower limit of
`A ψ` as the energy of `ψ` tends to the lowest. -/
noncomputable def Particles.groundValue {N : ℕ} (S : Particles N) (A : ((Fin N → Space) → ℝ) → ℝ) : ℝ :=
  sSup {a | ∃ ε > 0, ∀ ψ, S.IsState ψ → S.energy ψ ≤ S.groundEnergy + ε → a ≤ A ψ}

noncomputable def nuclei : List (ℝ × Space) :=
  [(4, !₂[0, 0, 2.266]), (3, !₂[0, 0, -2.683]), (1, !₂[0, 0, -5.932]),
   (1, !₂[0, 0, 4.916])]

noncomputable def scaled (Z : ℝ) : List (ℝ × Space) :=
  nuclei.map fun n => (Z * n.1 / 9, n.2)

noncomputable def quantity : ℝ :=
  sInf {Z : ℝ | 0 < Z ∧
    (molecule 10 5 (scaled Z)).groundEnergy < (molecule 9 5 (scaled Z)).groundEnergy}

def Claim (bound : ℝ) : Prop :=
  bound ≤ quantity
```

## Numerical facts

These assertions were checked in ball arithmetic. The proof assumes them, as the proposition `Facts` about exact real numbers, with their definitions in the namespace `Numerics`. A body of `...` stands for an array in the certificate.

```python
# Finite facts for the lower bound.  Solution.lean proves that they imply it.
bits = 64
ZL = 6.8203
def par(i: Nat) -> Real: ...
def dim(i: Nat) -> Nat: ...
NN = dim(0)
NM = dim(1)
NT = dim(2)
NG = dim(3)
FN = dim(4)
FM = dim(5)
FK = dim(6)
NB = dim(7)
lam = par(0)
pW = par(1)
pCa = par(2)
pU0 = par(3)
c00 = par(4)
eH = par(5)
eF = par(6)
pkk = par(7)
pC2 = par(8)
cch = par(9)
ccw = par(10)
ccv = par(11)
cce = par(12)
ccsw = par(13)
ccsv = par(14)
cca = par(15)
cw0 = par(16)
ceps = par(17)
cth = par(18)
@table(4)
def zA(n: Nat) -> Real:
    return 2.266 if n == 0 else -2.683 if n == 1 else -5.932 if n == 2 else 4.916
@table(4)
def qA(n: Nat) -> Real:
    return 4/9 if n == 0 else 3/9 if n == 1 else 1/9
assert 0 < lam and 0 < eH and 0 < eF and pkk < 0 and 0 < pC2 and pkk+16*eH+eF < lam/4 # par

# ---- An upper bound for the ten-electron energy, from one Slater determinant.
def bv(m: Nat) -> Real: ...
def bc(m: Nat) -> Real: ...
def orb(a: Nat, m: Nat) -> Real: ...
assert all(0 < bv(m) for m in range(NB)) # bv
def cbo(v: Real, R: Real) -> Real:
    return 2/sqrt(pi*v)*boys(0, R/v)
@table(NB, NB)
def bS(m: Nat, l: Nat) -> Real:
    return exp(-(bc(m)-bc(l))**2/(bv(m)+bv(l)))/sqrt(pi*(bv(m)+bv(l)))**3
@table(NB, NB)
def bV(m: Nat, l: Nat) -> Real:
    return bv(m)*bv(l)/(bv(m)+bv(l))
@table(NB, NB)
def bC(m: Nat, l: Nat) -> Real:
    return (bv(l)*bc(m)+bv(m)*bc(l))/(bv(m)+bv(l))
@table(5, 5, NB)
def bE(n: Nat, a: Nat, k: Nat) -> Real:
    return orb(a, k) if n == 0 else bE(n-1, a, k)-sum(sum(bE(n-1, n-1, l)*bS(l, m) for l in range(NB))*bE(n-1, a, m) for m in range(NB))/sum(sum(bE(n-1, n-1, l)*bS(l, m) for l in range(NB))*bE(n-1, n-1, m) for m in range(NB))*bE(n-1, n-1, k)
@table(5)
def bN(a: Nat) -> Real:
    return sum(sum(bE(a, a, l)*bS(l, m) for l in range(NB))*bE(a, a, m) for m in range(NB))
assert all(0 < bN(a) for a in range(5)) # bN
@table(5, 5, NB, NB)
def bD(a: Nat, b: Nat, m: Nat, l: Nat) -> Real:
    return bE(a, a, m)/sqrt(bN(a))*(bE(b, b, l)/sqrt(bN(b)))*bS(m, l)
@table(NB, NB, NB, NB)
def bK(m: Nat, l: Nat, r: Nat, s: Nat) -> Real:
    return cbo(bV(m, l)+bV(r, s), (bC(m, l)-bC(r, s))**2) if l <= m and s <= r and r <= m else 0
def bL(m: Nat, l: Nat, r: Nat, s: Nat) -> Real:
    return bK(m, l, r, s) if r <= m else bK(r, s, m, l)
def bI(m: Nat, l: Nat, r: Nat, s: Nat) -> Real:
    return bL(max(m, l), min(m, l), max(r, s), min(r, s))
@table(5, 5, NB, NB)
def bP(e: Nat, f: Nat, m: Nat, l: Nat) -> Real:
    return sum(bD(e, f, r, s)*bI(m, l, r, s) for r in range(NB) for s in range(NB)) if l <= m else 0
def bJ(a: Nat, b: Nat, e: Nat, f: Nat) -> Real:
    return sum(bD(a, b, m, l)*bP(e, f, max(m, l), min(m, l)) for m in range(NB) for l in range(NB))
eTU = sum(bD(a, a, m, l)*(6/(bv(m)+bv(l))-4*(bc(m)-bc(l))**2/(bv(m)+bv(l))**2) for a in range(5) for m in range(NB) for l in range(NB))+sum(2*bJ(a, a, b, b)-bJ(a, b, b, a) for a in range(5) for b in range(5))
eVt = 2*sum(bD(a, a, m, l)*sum(qA(n)*cbo(bV(m, l), (bC(m, l)-zA(n))**2) for n in range(4)) for a in range(5) for m in range(NB) for l in range(NB))

# ---- The weight, the vector field and the one-body potential, as sums of Gaussians on the axis.
def gn(g: Nat) -> Nat: ...
def ge(g: Nat, k: Nat) -> Real: ...
def gc(g: Nat, k: Nat) -> Real: ...
def gw(f: Nat, k: Nat) -> Real: ...
def gz(a: Nat, k: Nat) -> Real: ...
assert all(0.001 < ge(g, k) and abs(gc(g, k)) < 20 for g in range(2) for k in range(gn(g))) # ge
@table(4, NG)
def zL(n: Nat, k: Nat) -> Real:
    return exp(-ge(0, k)*(zA(n)-gc(0, k))**2) if k < gn(0) else zA(n)**3
@table(5, 5, NG)
def zE(n: Nat, a: Nat, k: Nat) -> Real:
    return gz(a, k) if n == 0 else zE(n-1, a, k)-sum(zL(n-1, m)*zE(n-1, a, m) for m in range(gn(0)+1))/sum(zL(n-1, m)*zE(n-1, n-1, m) for m in range(gn(0)+1))*zE(n-1, n-1, k)
assert all(0 < sum(zL(n, m)*zE(n, n, m) for m in range(gn(0)+1)) for n in range(4)) # zE
pCz = zE(4, 4, gn(0))
def gW(f: Nat, k: Nat) -> Real:
    return zE(4, 4, k) if f == 2 else gw(f, k)
@table(2, NG)
def gm(g: Nat, k: Nat) -> Real:
    return -2*ge(g, k)
@table(2, NG)
def gp(g: Nat, k: Nat) -> Real:
    return 2*ge(g, k)
@table(2, 4, 7, NG)
def gC(g: Nat, f: Nat, i: Nat, k: Nat) -> Real:
    return gW(f, k)*(-ge(g, k))**i
@table(2, 4, 7, NG)
def gA(g: Nat, f: Nat, i: Nat, k: Nat) -> Real:
    return abs(gC(g, f, i, k))
def her(j: Nat, t: Real, b: Real) -> Real:
    return 1 if j == 0 else t if j == 1 else t*her(j-1, t, b)+(j-1)*b*her(j-2, t, b)
def herx(j: Nat, t: Real, b: Real) -> Real:
    return 1 if j == 0 else t if j == 1 else t*t+b if j == 2 else t*(t*t+3*b) if j == 3 else t*t*(t*t+6*b)+3*b*b if j == 4 else t*(t*t*(t*t+10*b)+15*b*b) if j == 5 else t*t*(t*t*(t*t+15*b)+45*b*b)+15*b*b*b if j == 6 else her(j, t, b)
@table(2, 4, 4, 4)
def gT(g: Nat, f: Nat, i: Nat, j: Nat) -> Real:
    return sum(gA(g, f, i, k)*(her(j, gp(g, k)*108, gp(g, k))*exp(-ge(g, k)*11664)) for k in range(gn(g)))

# ---- Affine arithmetic on boxes.
def li(a: Real, b: Real, u: Real) -> Real:
    return a+(b-a)*u
def aform(c: Nat, a0: Real, a1: Real, a2: Real, a3: Real) -> Real:
    return a0 if c == 0 else a1 if c == 1 else a2 if c == 2 else a3
def tlo(tl: Nat) -> Real:
    return 1.0 if tl == 0 else 0.0 if tl < 3 else 1/real(2)**(tl-3)
def thi(tl: Nat) -> Real:
    return 1.0 if tl < 2 else 1/real(256) if tl < 3 else 1/real(2)**(tl-3)
@table(4, 11)
def aone(c: Nat, tl: Nat) -> Real:
    return aform(c, (thi(tl)+tlo(tl))/2, 0, 0, (thi(tl)-tlo(tl))/2)
def asub(c: Nat, x: Real, y: Real) -> Real:
    return x+y if c == 3 else x-y
def ascl(c: Nat, k: Real, x: Real) -> Real:
    return abs(k)*x if c == 3 else k*x
def amul(c: Nat, a0: Real, a1: Real, a2: Real, a3: Real, b0: Real, b1: Real, b2: Real, b3: Real) -> Real:
    return a0*b0 if c == 0 else a0*b1+a1*b0 if c == 1 else a0*b2+a2*b0 if c == 2 else abs(a0)*b3+abs(b0)*a3+(abs(a1)+abs(a2)+a3)*(abs(b1)+abs(b2)+b3)
def alo(a0: Real, a1: Real, a2: Real, a3: Real) -> Real:
    return a0-(abs(a1)+abs(a2)+a3)
def amag(a0: Real, a1: Real, a2: Real, a3: Real) -> Real:
    return abs(a0)+(abs(a1)+abs(a2)+a3)
def arsq(c: Nat, a0: Real, a1: Real, a2: Real, a3: Real) -> Real:
    y = 1/sqrt(a0)
    k = y/(2*a0)
    m = k*(abs(a1)+abs(a2)+a3)**2/alo(a0, a1, a2, a3)/2
    return aform(c, y+m, -k*a1, -k*a2, k*a3+m)
def abil(c: Nat, a0: Real, a1: Real, a2: Real, a3: Real, uc: Real, vc: Real, ua: Real, vb: Real) -> Real:
    return aform(c, li(li(a0, a1, uc), li(a2, a3, uc), vc), li(a1-a0, a3-a2, vc)*ua, li(a2-a0, a3-a1, uc)*vb, abs((a3-a2-a1+a0)*ua*vb))
def jet(g: Nat, tl: Nat, r: Real, z: Real, a: Real, b: Real, f0: Nat, p0: Nat, q0: Nat, c0: Nat) -> Real:
    s0 = r*r+0.5*(a*a)
    S = abs(2*r*a)+0.5*(a*a)
    sm = max(0, s0-S)
    ab = abs(b)
    @table(gn(g))
    def E(k: Nat) -> Real:
        return exp(-ge(g, k)*(s0+(z-gc(g, k))**2))
    @table(gn(g))
    def Eb(k: Nat) -> Real:
        return exp(-ge(g, k)*(sm+max(0, abs(z-gc(g, k))-ab)**2))
    @table(gn(g))
    def X(k: Nat) -> Real:
        return gm(g, k)*(z-gc(g, k))
    @table(gn(g))
    def Xb(k: Nat) -> Real:
        return gp(g, k)*(abs(z-gc(g, k))+ab)
    @table(6, gn(g))
    def T(l: Nat, k: Nat) -> Real:
        return herx(l, X(k), gm(g, k))*E(k)
    @table(7, gn(g))
    def Tb(l: Nat, k: Nat) -> Real:
        return herx(l, Xb(k), gp(g, k))*Eb(k)
    def D(f: Nat, p: Nat, q: Nat) -> Real:
        return sum(gC(g, f, p, k)*T(q, k) for k in range(gn(g)))
    def Db(f: Nat, p: Nat, q: Nat) -> Real:
        return sum(gA(g, f, p, k)*Tb(q, k) for k in range(gn(g)))
    def J(f: Nat, p: Nat, q: Nat, c: Nat) -> Real:
        return (D(f, p, q)+0.25*(D(f, p+2, q)*(S*S)+D(f, p, q+2)*(ab*ab)) if c == 0 else D(f, p+1, q)*(2*r*a) if c == 1 else D(f, p, q+1)*b if c == 2 else abs(D(f, p+1, q))*(0.5*(a*a))+0.25*(abs(D(f, p+2, q))*(S*S)+abs(D(f, p, q+2))*(ab*ab))+abs(D(f, p+1, q+1))*(S*ab)+(S*S*S*Db(f, p+3, q)+3*S*S*ab*Db(f, p+2, q+1)+3*S*ab*ab*Db(f, p+1, q+2)+ab*ab*ab*Db(f, p, q+3))/6) if tl == 0 else aform(c, 0, 0, 0, gT(g, f, p, q))
    return J(f0, p0, q0, c0)

# ---- The mesh for the two-body inequality.  Nodes from NM on are also used at the scales 2^k.
def ndn(f: Nat, n: Nat) -> Nat: ...
def nd(n: Nat, f: Nat) -> Real: ...
def pqa(s: Nat, n: Nat) -> Nat: ...
def pqb(s: Nat, n: Nat) -> Nat: ...
@table(NN, 194)
def pq(n: Nat, s: Nat) -> Nat:
    return 256*pqa(s, n)+pqb(s, n)
def pS(m: Nat) -> Nat: ...
def pO(m: Nat) -> Nat: ...
def pM(s: Nat) -> Real: ...
@table(20)
def sL(k: Nat) -> Real:
    return real(2)**k
@table(20)
def sQ(k: Nat) -> Real:
    return sqrt(2)**k/68719476736
@table(20, NN)
def nr(k: Nat, n: Nat) -> Real:
    return sL(k)*nd(n, 0)
@table(20, NN)
def nz(k: Nat, n: Nat) -> Real:
    return sL(k)*nd(n, 1)
@table(20, NN)
def nh(k: Nat, n: Nat) -> Real:
    return sL(k)*nd(n, 2)
@table(20, NN)
def nw(k: Nat, n: Nat) -> Real:
    return sL(k)**2*nd(n, 3)
@table(20, NN)
def nal(k: Nat, n: Nat) -> Real:
    return sL(k)**2*nd(n, 4)
@table(20, NN)
def nze(k: Nat, n: Nat) -> Real:
    return sL(k)**3*nd(n, 5)
@table(20, NN)
def ne1(k: Nat, n: Nat) -> Real:
    return sL(k)**3*nd(n, 6)
@table(20, NN)
def nsw(k: Nat, n: Nat) -> Real:
    return sL(k)**2*nd(n, 7)
@table(20, NN)
def nsv(k: Nat, n: Nat) -> Real:
    return sL(k)**3*nd(n, 8)
@table(20, NN)
def nrn(k: Nat, n: Nat) -> Real:
    return sL(k)*nd(n, 9)
@table(20, NN)
def na(k: Nat, n: Nat) -> Real:
    return sL(k)*nd(n, 10)
@table(20, NN)
def nq(k: Nat, n: Nat) -> Real:
    return nr(k, n)*nr(k, n)
@table(20, NN)
def nr2(k: Nat, n: Nat) -> Real:
    return 2*nr(k, n)
@table(20, NN)
def nb(k: Nat, n: Nat) -> Real:
    return nal(k, n)/2
@table(20, NN)
def nA(k: Nat, n: Nat) -> Real:
    return nw(k, n)-nb(k, n)
@table(20, NN)
def ner(k: Nat, n: Nat) -> Real:
    return nal(k, n)*nr(k, n)
@table(20, NN)
def neq(k: Nat, n: Nat) -> Real:
    return ner(k, n)*ner(k, n)
@table(20, NN)
def ne2(k: Nat, n: Nat) -> Real:
    return 2*ner(k, n)
@table(20, NN)
def nD(k: Nat, n: Nat) -> Real:
    return 1.4143*nh(k, n)
@table(20, NN)
def nh2(k: Nat, n: Nat) -> Real:
    return nh(k, n)*nh(k, n)/4
@table(20, NN)
def nw2(k: Nat, n: Nat) -> Real:
    return nw(k, n)+2*nsw(k, n)
@table(20, NN)
def nrad(k: Nat, n: Nat) -> Real:
    return sL(k)*sqrt(nd(n, 0)**2+nd(n, 1)**2)
def pval(m: Nat, n: Nat, s: Nat) -> Real:
    return real(pq(n, pO(m)+s))-4194304
@table(20, NN, 4)
def pA(k: Nat, n: Nat, m: Nat) -> Nat:
    return sum(pq(n, pO(m)+s) for s in range(pS(m)-k*(4-m)))
@table(20, NN, 4)
def pB(k: Nat, n: Nat, m: Nat) -> Nat:
    return sum(pq(n, pO(m)+(s+k*(4-m))) for s in range(pS(m)-k*(4-m)))
def ip(m: Nat, k: Nat, i: Nat, j: Nat) -> Real:
    o = pO(m)
    d = k*(4-m)
    n = pS(m)-d
    return (real(sum(pq(i, o+s)*pq(j, o+(s+d)) for s in range(n))+n*17592186044416)-real(4194304*(pA(k, i, m)+pB(k, j, m))))*sQ(k)
@table(NN)
def npp(n: Nat) -> Real:
    return ip(0, 0, n, n)+ip(1, 0, n, n)+ip(2, 0, n, n)+ip(3, 0, n, n)
@table(NN)
def nun(n: Nat) -> Real:
    return 9*na(0, n)-npp(n)/2
def tk(t: Nat, c: Nat) -> Nat: ...
def cn(t: Nat, c: Nat) -> Nat: ...
def bx(t: Nat, c: Nat) -> Real: ...
assert 0 < NT and bx(NT-1, 0) <= 0 and 256 <= bx(NT-1, 1) and bx(NT-1, 2) <= -256 and 256 <= bx(NT-1, 3) # root
assert all(tk(t, 0) == 0 or (cn(t, 0) < t and cn(t, 1) < t and bx(cn(t, 0), 0) <= bx(t, 0) and bx(cn(t, 0), 2) <= bx(t, 2) and bx(t, 1) <= bx(cn(t, 1), 1) and bx(t, 3) <= bx(cn(t, 1), 3) and ((bx(cn(t, 1), 0) <= bx(cn(t, 0), 1) and bx(cn(t, 1), 2) <= bx(t, 2) and bx(t, 3) <= bx(cn(t, 0), 3)) or (bx(cn(t, 1), 2) <= bx(cn(t, 0), 3) and bx(cn(t, 1), 0) <= bx(t, 0) and bx(t, 1) <= bx(cn(t, 0), 1)))) for t in range(NT)) # tree
assert all(tk(t, 0) != 0 or (tk(t, 1) == 0 and bx(t, 1) <= 128 and -128 <= bx(t, 2) and bx(t, 3) <= 128) or (tk(t, 1) == 1 and all(NM <= cn(t, c) for c in range(4)) and (128 <= bx(t, 0) or 128 <= bx(t, 2) or bx(t, 3) <= -128)) for t in range(NT)) # tail
def cmean(t: Nat, f: Nat) -> Real:
    return sum(nw(0, cn(t, c)) if f == 0 else ner(0, cn(t, c)) if f == 1 else nze(0, cn(t, c)) for c in range(4))/4
def crho(t: Nat) -> Real:
    return 1.00000001*max(max(nrn(0, cn(t, 0)), nrn(0, cn(t, 1))), max(nrn(0, cn(t, 2)), nrn(0, cn(t, 3))))
assert all(tk(t, 0) != 0 or all(cn(t, c) < NN and nr(0, cn(t, c)) == bx(t, c%2) and nz(0, cn(t, c)) == bx(t, 2+c//2) and nrn(0, cn(t, c)) <= crho(t) and crho(t)*max(na(0, cn(t, c))+npp(cn(t, c))/2, 0) <= 0.75*nw(0, cn(t, c))-(pkk if tk(t, 1) == 0 else 0)/2-pC2*crho(t)**2/48 and all(abs(nw(0, cn(t, i))-cmean(t, 0)) <= nsw(0, cn(t, c)) and sqrt((ner(0, cn(t, i))-cmean(t, 1))**2+(nze(0, cn(t, i))-cmean(t, 2))**2) <= nsv(0, cn(t, c)) and all(abs(nr(0, cn(t, i))-nr(0, cn(t, j))) <= nh(0, cn(t, c)) and abs(nz(0, cn(t, i))-nz(0, cn(t, j))) <= nh(0, cn(t, c)) for j in range(4)) for i in range(4)) for c in range(4)) for t in range(NT)) # cell

# ---- The finite elements for the one-body inequality.
def fr(i: Nat) -> Real: ...
def fz(j: Nat) -> Real: ...
def fe(i: Nat, j: Nat, q: Nat, k: Nat) -> Real: ...
def fV(i: Nat, j: Nat) -> Real: ...
def fsk(i: Nat, j: Nat) -> Nat: ...
def fg(k: Nat, i: Nat, j: Nat) -> Real: ...
def fP(e: Nat, j: Nat, n: Nat) -> Real: ...
def fPm(e: Nat, j: Nat, p: Nat, q: Nat) -> Real: ...
assert 0 < fr(0) and all(fr(i) < fr(i+1) for i in range(FN)) and all(fz(j) < fz(j+1) for j in range(FM)) # grid
assert lam*eTU+2*sum((fg(k, i, j)/(fr(i+1)-fr(i)))**2/(fz(j+1)-fz(j))*log(fr(i+1)/fr(i)) for k in range(FK) for i in range(FN) for j in range(FM)) < 10*c00 # sum
def fdet(i: Nat, j: Nat, k: Nat) -> Real:
    return fe(i, j, 0, k)*fe(i, j, 2, k)-fe(i, j, 1, k)*fe(i, j, 1, k)
assert all(0 <= fV(i, j) and all(0 < fe(i, j, 0, k) and 0 < fdet(i, j, k) and 0 < fe(i, j, 3, k) and 0 < fe(i, j, 4, k) for k in range(4)) for i in range(FN) for j in range(FM)) # fpos
def fL(x: Nat, q: Nat) -> Real:
    return ((1.0 if q == 1 else 0.0)-(1.0 if q == (4 if x == 1 else x) else 0.0))*(1.0 if x%2 == 0 else -1.0)
@table(FN, FM, 3, 4)
def fI(i: Nat, j: Nat, q: Nat, k: Nat) -> Real:
    return fe(i, j, q, k)/fdet(i, j, k)/4
@table(FN, FM, 2, 5)
def fY(i: Nat, j: Nat, y: Nat, q: Nat) -> Real:
    def S(a: Nat, b: Nat) -> Real:
        return (fI(i, j, 0, 2*a)+fI(i, j, 0, 2*a+1) if a == b else 0)-sum(fI(i, j, 1, x+2*a)*fI(i, j, 1, x+2*b)/(fI(i, j, 2, x)+fI(i, j, 2, x+2)) for x in range(2))
    def R(a: Nat) -> Real:
        return fL(2+a, q)+sum(fI(i, j, 1, x+2*a)*fL(x, q)/(fI(i, j, 2, x)+fI(i, j, 2, x+2)) for x in range(2))
    return (S(1-y, 1-y)*R(y)-S(0, 1)*R(1-y))/(S(0, 0)*S(1, 1)-S(0, 1)*S(0, 1))
@table(FN, FM, 4, 5)
def ftau(i: Nat, j: Nat, x: Nat, q: Nat) -> Real:
    return (fL(x, q)+sum(fI(i, j, 1, x+2*y)*fY(i, j, y, q) for y in range(2)))/(fI(i, j, 2, x)+fI(i, j, 2, x+2)) if x < 2 else fY(i, j, x-2, q)
@table(FN, FM, 5, 5)
def fQ(i: Nat, j: Nat, p: Nat, q: Nat) -> Real:
    return sum(2*ftau(i, j, k, p)*fL(k, q)-(ftau(i, j, k%2, p)*(fe(i, j, 2, k)*ftau(i, j, k%2, q)-2*fe(i, j, 1, k)*ftau(i, j, 2+k//2, q))+fe(i, j, 0, k)*ftau(i, j, 2+k//2, p)*ftau(i, j, 2+k//2, q))/fdet(i, j, k)/4 for k in range(4))+(4/sum(1/fe(i, j, 3, k) for k in range(4))-fV(i, j) if p == 1 and q == 1 else 0)
def fW(i: Nat, j: Nat) -> Real:
    return 12/sum((fr(i)+fr(i+1)+(fr(i) if k%2 == 0 else fr(i+1)))/fe(i, j, 4, k) for k in range(4))
def fQe(e: Nat, i: Nat, j: Nat, p: Nat, q: Nat) -> Real:
    return fQ(i, j, p, q) if e == 0 else fQ(i, j, p, q)+(fW(i, j) if p == 1 and q == 1 else 0)
def fge(e: Nat, k: Nat, i: Nat, j: Nat) -> Real:
    return fg(k, i, j) if e == 0 else 0
def fR(e: Nat, j: Nat, p: Nat, q: Nat) -> Real:
    return (-1.0 if p == q and FN <= p else 0.0) if j == FM else 0.0 if j == 0 and p < FN else fPm(e, j, max(p, q)-FN, min(p, q)-FN) if FN <= p and FN <= q else fP(e, j, max(p, q)*(max(p, q)+1)//2+min(p, q))
@table(2, FM, FK, 4*(FN+FK)+1)
def fLL(e: Nat, j: Nat, k: Nat, p: Nat) -> Real:
    return 1000*((fge(e, k, p//4, j) if p%4 == 1 and p//4 < FN else 0)+(1.0 if p == 4*(FN+k)+2 else 0.0)-(1.0 if p == 4*(FN+k)+3 else 0.0))
def fS(e: Nat, j: Nat, p: Nat, q: Nat) -> Real:
    return (sum(fQe(e, i, j, p-4*i, q-4*i) if (4*i <= p and p < 4*i+5) and (4*i <= q and q < 4*i+5) else 0 for i in range(FN)) if p < q+5 and q < p+5 else 0)+(fR(e, j, p//4, q//4) if p%4 == 2 and q%4 == 2 else 0)-(fR(e, j+1, p//4, q//4) if p%4 == 3 and q%4 == 3 else 0)+sum(fLL(e, j, k, p)*fLL(e, j, k, q) for k in range(FK))+(1.0 if p == q and 4*FN < p and p%4 < 2 else 0.0)
assert all(psd(4*(FN+FK)+1, lambda p, q: fS(e, j, p, q)) for j in range(FM) for e in range(2)) # ric

# ---- Pointwise inequalities, by bisection.  A test returns 0 if it succeeds.
def t0(tl: Nat, i: Nat, j: Nat, uc: Real, vc: Real, ua: Real, vb: Real, r: Real, z: Real, a: Real, b: Real) -> Nat:
    s0 = r*r+0.5*(a*a)
    S = abs(2*r*a)+0.5*(a*a)
    sm = max(0, s0-S)
    ab = abs(b)
    @table(gn(0))
    def E0(k: Nat) -> Real:
        return exp(-ge(0, k)*(s0+(z-gc(0, k))**2))
    @table(gn(0))
    def Eb0(k: Nat) -> Real:
        return exp(-ge(0, k)*(sm+max(0, abs(z-gc(0, k))-ab)**2))
    @table(gn(0))
    def X0(k: Nat) -> Real:
        return gm(0, k)*(z-gc(0, k))
    @table(gn(0))
    def Xb0(k: Nat) -> Real:
        return gp(0, k)*(abs(z-gc(0, k))+ab)
    @table(5, gn(0))
    def T0(l: Nat, k: Nat) -> Real:
        return herx(l, X0(k), gm(0, k))*E0(k)
    @table(6, gn(0))
    def Tb0(l: Nat, k: Nat) -> Real:
        return herx(l, Xb0(k), gp(0, k))*Eb0(k)
    def D0(f: Nat, p: Nat, q: Nat) -> Real:
        return sum(gC(0, f, p, k)*T0(q, k) for k in range(gn(0)))
    def Db0(f: Nat, p: Nat, q: Nat) -> Real:
        return sum(gA(0, f, p, k)*Tb0(q, k) for k in range(gn(0)))
    def J0(f: Nat, p: Nat, q: Nat, c: Nat) -> Real:
        return (D0(f, p, q)+0.25*(D0(f, p+2, q)*(S*S)+D0(f, p, q+2)*(ab*ab)) if c == 0 else D0(f, p+1, q)*(2*r*a) if c == 1 else D0(f, p, q+1)*b if c == 2 else abs(D0(f, p+1, q))*(0.5*(a*a))+0.25*(abs(D0(f, p+2, q))*(S*S)+abs(D0(f, p, q+2))*(ab*ab))+abs(D0(f, p+1, q+1))*(S*ab)+(S*S*S*Db0(f, p+3, q)+3*S*S*ab*Db0(f, p+2, q+1)+3*S*ab*ab*Db0(f, p+1, q+2)+ab*ab*ab*Db0(f, p, q+3))/6) if tl == 0 else aform(c, 0, 0, 0, gT(0, f, p, q))
    @table(4)
    def n0(c: Nat) -> Real:
        return aform(c, r, a, 0, 0)
    @table(4)
    def n1(c: Nat) -> Real:
        return amul(c, n0(0), n0(1), n0(2), n0(3), n0(0), n0(1), n0(2), n0(3))
    @table(4)
    def n2(c: Nat) -> Real:
        return aform(c, z, 0, b, 0)
    @table(4)
    def n3(c: Nat) -> Real:
        return amul(c, n2(0), n2(1), n2(2), n2(3), n2(0), n2(1), n2(2), n2(3))
    @table(4)
    def n4(c: Nat) -> Real:
        return n1(c)+n3(c)
    @table(4)
    def n5(c: Nat) -> Real:
        return ascl(c, pW, n4(c))
    @table(4)
    def n6(c: Nat) -> Real:
        return J0(0, 0, 0, c)
    @table(4)
    def n7(c: Nat) -> Real:
        return n5(c)+n6(c)
    @table(4)
    def n8(c: Nat) -> Real:
        return aform(c, lam/2, 0, 0, 0)
    @table(4)
    def n9(c: Nat) -> Real:
        return amul(c, n8(0), n8(1), n8(2), n8(3), aone(0, tl), aone(1, tl), aone(2, tl), aone(3, tl))
    @table(4)
    def n10(c: Nat) -> Real:
        return amul(c, n9(0), n9(1), n9(2), n9(3), aone(0, tl), aone(1, tl), aone(2, tl), aone(3, tl))
    @table(4)
    def n11(c: Nat) -> Real:
        return n7(c)+n10(c)
    @table(4)
    def n12(c: Nat) -> Real:
        return abil(c, nw(0, cn(i, 0)), nw(0, cn(i, 1)), nw(0, cn(i, 2)), nw(0, cn(i, 3)), uc, vc, ua, vb)
    @table(4)
    def n13(c: Nat) -> Real:
        return asub(c, n11(c), n12(c))
    @table(4)
    def n14(c: Nat) -> Real:
        return ascl(c, pCa, n4(c))
    @table(4)
    def n15(c: Nat) -> Real:
        return J0(1, 0, 0, c)
    @table(4)
    def n16(c: Nat) -> Real:
        return n14(c)+n15(c)
    @table(4)
    def n17(c: Nat) -> Real:
        return amul(c, n16(0), n16(1), n16(2), n16(3), n0(0), n0(1), n0(2), n0(3))
    @table(4)
    def n18(c: Nat) -> Real:
        return abil(c, ner(0, cn(i, 0)), ner(0, cn(i, 1)), ner(0, cn(i, 2)), ner(0, cn(i, 3)), uc, vc, ua, vb)
    @table(4)
    def n19(c: Nat) -> Real:
        return asub(c, n17(c), n18(c))
    @table(4)
    def n20(c: Nat) -> Real:
        return amul(c, n2(0), n2(1), n2(2), n2(3), n4(0), n4(1), n4(2), n4(3))
    @table(4)
    def n21(c: Nat) -> Real:
        return ascl(c, pCz, n20(c))
    @table(4)
    def n22(c: Nat) -> Real:
        return J0(2, 0, 0, c)
    @table(4)
    def n23(c: Nat) -> Real:
        return n21(c)+n22(c)
    @table(4)
    def n24(c: Nat) -> Real:
        return abil(c, nze(0, cn(i, 0)), nze(0, cn(i, 1)), nze(0, cn(i, 2)), nze(0, cn(i, 3)), uc, vc, ua, vb)
    @table(4)
    def n25(c: Nat) -> Real:
        return asub(c, n23(c), n24(c))
    @table(4)
    def n26(c: Nat) -> Real:
        return ascl(c, 1/2, n7(c))
    @table(4)
    def n27(c: Nat) -> Real:
        return aform(c, lam/4+pkk, 0, 0, 0)
    @table(4)
    def n28(c: Nat) -> Real:
        return amul(c, n27(0), n27(1), n27(2), n27(3), aone(0, tl), aone(1, tl), aone(2, tl), aone(3, tl))
    @table(4)
    def n29(c: Nat) -> Real:
        return amul(c, n28(0), n28(1), n28(2), n28(3), aone(0, tl), aone(1, tl), aone(2, tl), aone(3, tl))
    @table(4)
    def n30(c: Nat) -> Real:
        return n26(c)+n29(c)
    @table(4)
    def n31(c: Nat) -> Real:
        return J0(1, 1, 0, c)
    @table(4)
    def n32(c: Nat) -> Real:
        return aform(c, pCa, 0, 0, 0)
    @table(4)
    def n33(c: Nat) -> Real:
        return n31(c)+n32(c)
    @table(4)
    def n34(c: Nat) -> Real:
        return amul(c, n1(0), n1(1), n1(2), n1(3), n33(0), n33(1), n33(2), n33(3))
    @table(4)
    def n35(c: Nat) -> Real:
        return ascl(c, 2, n34(c))
    @table(4)
    def n36(c: Nat) -> Real:
        return n16(c)+n35(c)
    @table(4)
    def n37(c: Nat) -> Real:
        return asub(c, n30(c), n36(c))
    @table(4)
    def n38(c: Nat) -> Real:
        return ascl(c, pCa+pCz, n2(c))
    @table(4)
    def n39(c: Nat) -> Real:
        return J0(1, 0, 1, c)
    @table(4)
    def n40(c: Nat) -> Real:
        return ascl(c, 1/2, n39(c))
    @table(4)
    def n41(c: Nat) -> Real:
        return n38(c)+n40(c)
    @table(4)
    def n42(c: Nat) -> Real:
        return J0(2, 1, 0, c)
    @table(4)
    def n43(c: Nat) -> Real:
        return n41(c)+n42(c)
    @table(4)
    def n44(c: Nat) -> Real:
        return amul(c, n0(0), n0(1), n0(2), n0(3), n43(0), n43(1), n43(2), n43(3))
    @table(4)
    def n45(c: Nat) -> Real:
        return ascl(c, 3, n3(c))
    @table(4)
    def n46(c: Nat) -> Real:
        return n1(c)+n45(c)
    @table(4)
    def n47(c: Nat) -> Real:
        return ascl(c, pCz, n46(c))
    @table(4)
    def n48(c: Nat) -> Real:
        return J0(2, 0, 1, c)
    … (13 more lines like those above)
    def n53(c: Nat) -> Real:
        return ascl(c, 2, n52(c))
    @table(4)
    def n54(c: Nat) -> Real:
        return aform(c, pC2+2*pW, 0, 0, 0)
    @table(4)
    def n55(c: Nat) -> Real:
        return n53(c)+n54(c)
    … (26 more lines like those above)
        return n63(c)+n54(c)
    return 0 if 0 < alo(n7(0), n7(1), n7(2), n7(3)) and 0 < alo(n13(0), n13(1), n13(2), n13(3)) and sqrt(amag(n19(0), n19(1), n19(2), n19(3))**2+amag(n25(0), n25(1), n25(2), n25(3))**2) < min(min(ne1(0, cn(i, 0)), ne1(0, cn(i, 1))), min(ne1(0, cn(i, 2)), ne1(0, cn(i, 3)))) and (0 < alo(n37(0), n37(1), n37(2), n37(3)) and amag(n44(0), n44(1), n44(2), n44(3))**2 < alo(n37(0), n37(1), n37(2), n37(3))*alo(n50(0), n50(1), n50(2), n50(3))) and 0 < alo(n51(0), n51(1), n51(2), n51(3)) and 0 < alo(n55(0), n55(1), n55(2), n55(3)) and (0 < alo(n59(0), n59(1), n59(2), n59(3)) and amag(n62(0), n62(1), n62(2), n62(3))**2 < alo(n59(0), n59(1), n59(2), n59(3))*alo(n64(0), n64(1), n64(2), n64(3))) else 1
def t1(tl: Nat, i: Nat, j: Nat, uc: Real, vc: Real, ua: Real, vb: Real, r: Real, z: Real, a: Real, b: Real) -> Nat:
    s0 = r*r+0.5*(a*a)
    S = abs(2*r*a)+0.5*(a*a)
    sm = max(0, s0-S)
    ab = abs(b)
    @table(gn(0))
    def E0(k: Nat) -> Real:
        return exp(-ge(0, k)*(s0+(z-gc(0, k))**2))
    @table(gn(0))
    def Eb0(k: Nat) -> Real:
        return exp(-ge(0, k)*(sm+max(0, abs(z-gc(0, k))-ab)**2))
    @table(gn(0))
    def X0(k: Nat) -> Real:
        return gm(0, k)*(z-gc(0, k))
    @table(gn(0))
    def Xb0(k: Nat) -> Real:
        return gp(0, k)*(abs(z-gc(0, k))+ab)
    @table(3, gn(0))
    def T0(l: Nat, k: Nat) -> Real:
        return herx(l, X0(k), gm(0, k))*E0(k)
    @table(4, gn(0))
    def Tb0(l: Nat, k: Nat) -> Real:
        return herx(l, Xb0(k), gp(0, k))*Eb0(k)
    def D0(f: Nat, p: Nat, q: Nat) -> Real:
        return sum(gC(0, f, p, k)*T0(q, k) for k in range(gn(0)))
    def Db0(f: Nat, p: Nat, q: Nat) -> Real:
        return sum(gA(0, f, p, k)*Tb0(q, k) for k in range(gn(0)))
    def J0(f: Nat, p: Nat, q: Nat, c: Nat) -> Real:
        return (D0(f, p, q)+0.25*(D0(f, p+2, q)*(S*S)+D0(f, p, q+2)*(ab*ab)) if c == 0 else D0(f, p+1, q)*(2*r*a) if c == 1 else D0(f, p, q+1)*b if c == 2 else abs(D0(f, p+1, q))*(0.5*(a*a))+0.25*(abs(D0(f, p+2, q))*(S*S)+abs(D0(f, p, q+2))*(ab*ab))+abs(D0(f, p+1, q+1))*(S*ab)+(S*S*S*Db0(f, p+3, q)+3*S*S*ab*Db0(f, p+2, q+1)+3*S*ab*ab*Db0(f, p+1, q+2)+ab*ab*ab*Db0(f, p, q+3))/6) if tl == 0 else aform(c, 0, 0, 0, gT(0, f, p, q))
    @table(gn(1))
    def E1(k: Nat) -> Real:
        return exp(-ge(1, k)*(s0+(z-gc(1, k))**2))
    @table(gn(1))
    def Eb1(k: Nat) -> Real:
        return exp(-ge(1, k)*(sm+max(0, abs(z-gc(1, k))-ab)**2))
    @table(gn(1))
    def X1(k: Nat) -> Real:
        return gm(1, k)*(z-gc(1, k))
    @table(gn(1))
    def Xb1(k: Nat) -> Real:
        return gp(1, k)*(abs(z-gc(1, k))+ab)
    @table(3, gn(1))
    def T1(l: Nat, k: Nat) -> Real:
        return herx(l, X1(k), gm(1, k))*E1(k)
    @table(4, gn(1))
    def Tb1(l: Nat, k: Nat) -> Real:
        return herx(l, Xb1(k), gp(1, k))*Eb1(k)
    def D1(f: Nat, p: Nat, q: Nat) -> Real:
        return sum(gC(1, f, p, k)*T1(q, k) for k in range(gn(1)))
    def Db1(f: Nat, p: Nat, q: Nat) -> Real:
        return sum(gA(1, f, p, k)*Tb1(q, k) for k in range(gn(1)))
    def J1(f: Nat, p: Nat, q: Nat, c: Nat) -> Real:
        return (D1(f, p, q)+0.25*(D1(f, p+2, q)*(S*S)+D1(f, p, q+2)*(ab*ab)) if c == 0 else D1(f, p+1, q)*(2*r*a) if c == 1 else D1(f, p, q+1)*b if c == 2 else abs(D1(f, p+1, q))*(0.5*(a*a))+0.25*(abs(D1(f, p+2, q))*(S*S)+abs(D1(f, p, q+2))*(ab*ab))+abs(D1(f, p+1, q+1))*(S*ab)+(S*S*S*Db1(f, p+3, q)+3*S*S*ab*Db1(f, p+2, q+1)+3*S*ab*ab*Db1(f, p+1, q+2)+ab*ab*ab*Db1(f, p, q+3))/6) if tl == 0 else aform(c, 0, 0, 0, gT(1, f, p, q))
    @table(4)
    def n0(c: Nat) -> Real:
        return abil(c, nun(cn(i, 0)), nun(cn(i, 1)), nun(cn(i, 2)), nun(cn(i, 3)), uc, vc, ua, vb)
    @table(4)
    def n1(c: Nat) -> Real:
        return J1(3, 0, 0, c)
    @table(4)
    def n2(c: Nat) -> Real:
        return amul(c, n1(0), n1(1), n1(2), n1(3), aone(0, tl), aone(1, tl), aone(2, tl), aone(3, tl))
    @table(4)
    def n3(c: Nat) -> Real:
        return asub(c, n0(c), n2(c))
    @table(4)
    def n4(c: Nat) -> Real:
        return aform(c, pU0+c00, 0, 0, 0)
    @table(4)
    def n5(c: Nat) -> Real:
        return amul(c, n4(0), n4(1), n4(2), n4(3), aone(0, tl), aone(1, tl), aone(2, tl), aone(3, tl))
    @table(4)
    def n6(c: Nat) -> Real:
        return asub(c, n3(c), n5(c))
    @table(4)
    def n7(c: Nat) -> Real:
        return aform(c, pU0+c00-ZL*lam*eVt/10, 0, 0, 0)
    @table(4)
    def n8(c: Nat) -> Real:
        return amul(c, n7(0), n7(1), n7(2), n7(3), aone(0, tl), aone(1, tl), aone(2, tl), aone(3, tl))
    @table(4)
    def n9(c: Nat) -> Real:
        return asub(c, n3(c), n8(c))
    @table(4)
    def n10(c: Nat) -> Real:
        return aform(c, r, a, 0, 0)
    @table(4)
    def n11(c: Nat) -> Real:
        return amul(c, n10(0), n10(1), n10(2), n10(3), n10(0), n10(1), n10(2), n10(3))
    @table(4)
    def n12(c: Nat) -> Real:
        return aform(c, z, 0, b, 0)
    @table(4)
    def n13(c: Nat) -> Real:
        return amul(c, n12(0), n12(1), n12(2), n12(3), n12(0), n12(1), n12(2), n12(3))
    @table(4)
    def n14(c: Nat) -> Real:
        return n11(c)+n13(c)
    @table(4)
    def n15(c: Nat) -> Real:
        return ascl(c, pW, n14(c))
    @table(4)
    def n16(c: Nat) -> Real:
        return J0(0, 0, 0, c)
    @table(4)
    def n17(c: Nat) -> Real:
        return n15(c)+n16(c)
    @table(4)
    def n18(c: Nat) -> Real:
        return aform(c, lam, 0, 0, 0)
    @table(4)
    def n19(c: Nat) -> Real:
        return amul(c, n18(0), n18(1), n18(2), n18(3), aone(0, tl), aone(1, tl), aone(2, tl), aone(3, tl))
    @table(4)
    def n20(c: Nat) -> Real:
        return amul(c, n19(0), n19(1), n19(2), n19(3), aone(0, tl), aone(1, tl), aone(2, tl), aone(3, tl))
    @table(4)
    def n21(c: Nat) -> Real:
        return n17(c)+n20(c)
    @table(4)
    def n22(c: Nat) -> Real:
        return aform(c, zA(0), 0, 0, 0)
    @table(4)
    def n23(c: Nat) -> Real:
        return amul(c, n22(0), n22(1), n22(2), n22(3), aone(0, tl), aone(1, tl), aone(2, tl), aone(3, tl))
    @table(4)
    def n24(c: Nat) -> Real:
        return asub(c, n12(c), n23(c))
    @table(4)
    def n25(c: Nat) -> Real:
        return amul(c, n24(0), n24(1), n24(2), n24(3), n24(0), n24(1), n24(2), n24(3))
    @table(4)
    def n26(c: Nat) -> Real:
        return n11(c)+n25(c)
    @table(4)
    def n27(c: Nat) -> Real:
        return aform(c, eH*eH, 0, 0, 0)
    @table(4)
    def n28(c: Nat) -> Real:
        return ascl(c, pCa, n14(c))
    @table(4)
    def n29(c: Nat) -> Real:
        return J0(1, 0, 0, c)
    @table(4)
    def n30(c: Nat) -> Real:
        return n28(c)+n29(c)
    @table(4)
    def n31(c: Nat) -> Real:
        return amul(c, n30(0), n30(1), n30(2), n30(3), n11(0), n11(1), n11(2), n11(3))
    @table(4)
    def n32(c: Nat) -> Real:
        return amul(c, n30(0), n30(1), n30(2), n30(3), n31(0), n31(1), n31(2), n31(3))
    @table(4)
    def n33(c: Nat) -> Real:
        return amul(c, n12(0), n12(1), n12(2), n12(3), n14(0), n14(1), n14(2), n14(3))
    @table(4)
    def n34(c: Nat) -> Real:
        return ascl(c, pCz, n33(c))
    @table(4)
    def n35(c: Nat) -> Real:
        return J0(2, 0, 0, c)
    … (19 more lines like those above)
    def n42(c: Nat) -> Real:
        return ascl(c, 2*(ZL*qA(0))*(ZL*qA(0)), n41(c))
    @table(4)
    def n43(c: Nat) -> Real:
        return amul(c, n27(0), n27(1), n27(2), n27(3), aone(0, tl), aone(1, tl), aone(2, tl), aone(3, tl))
    … (19 more lines like those above)
    def n50(c: Nat) -> Real:
        return aform(c, 0, 0, 0, 0) if 0 < alo(n49(0), n49(1), n49(2), n49(3)) else arsq(c, n26(0), n26(1), n26(2), n26(3))
    @table(4)
    def n51(c: Nat) -> Real:
        return amul(c, n36(0), n36(1), n36(2), n36(3), n24(0), n24(1), n24(2), n24(3))
    … (13 more lines like those above)
    def n56(c: Nat) -> Real:
        return ascl(c, ZL*qA(0), n55(c))
    @table(4)
    def n57(c: Nat) -> Real:
        return ascl(c, eH, n50(c))
    @table(4)
    def n58(c: Nat) -> Real:
        return amul(c, n57(0), n57(1), n57(2), n57(3), aone(0, tl), aone(1, tl), aone(2, tl), aone(3, tl))
    … (16 more lines like those above)
    def n64(c: Nat) -> Real:
        return aform(c, zA(1), 0, 0, 0)
    @table(4)
    def n65(c: Nat) -> Real:
        return amul(c, n64(0), n64(1), n64(2), n64(3), aone(0, tl), aone(1, tl), aone(2, tl), aone(3, tl))
    … (16 more lines like those above)
    def n71(c: Nat) -> Real:
        return ascl(c, 2*(ZL*qA(1))*(ZL*qA(1)), n70(c))
    @table(4)
    def n72(c: Nat) -> Real:
        return asub(c, n48(c), n71(c))
    @table(4)
    def n73(c: Nat) -> Real:
        return aform(c, 0, 0, 0, 0) if 0 < alo(n72(0), n72(1), n72(2), n72(3)) else arsq(c, n68(0), n68(1), n68(2), n68(3))
    @table(4)
    def n74(c: Nat) -> Real:
        return amul(c, n36(0), n36(1), n36(2), n36(3), n66(0), n66(1), n66(2), n66(3))
    … (13 more lines like those above)
    def n79(c: Nat) -> Real:
        return ascl(c, ZL*qA(1), n78(c))
    @table(4)
    def n80(c: Nat) -> Real:
        return ascl(c, eH, n73(c))
    @table(4)
    def n81(c: Nat) -> Real:
        return amul(c, n80(0), n80(1), n80(2), n80(3), aone(0, tl), aone(1, tl), aone(2, tl), aone(3, tl))
    … (16 more lines like those above)
    def n87(c: Nat) -> Real:
        return aform(c, zA(2), 0, 0, 0)
    @table(4)
    def n88(c: Nat) -> Real:
        return amul(c, n87(0), n87(1), n87(2), n87(3), aone(0, tl), aone(1, tl), aone(2, tl), aone(3, tl))
    … (16 more lines like those above)
    def n94(c: Nat) -> Real:
        return ascl(c, 2*(ZL*qA(2))*(ZL*qA(2)), n93(c))
    @table(4)
    def n95(c: Nat) -> Real:
        return asub(c, n48(c), n94(c))
    @table(4)
    def n96(c: Nat) -> Real:
        return aform(c, 0, 0, 0, 0) if 0 < alo(n95(0), n95(1), n95(2), n95(3)) else arsq(c, n91(0), n91(1), n91(2), n91(3))
    @table(4)
    def n97(c: Nat) -> Real:
        return amul(c, n36(0), n36(1), n36(2), n36(3), n89(0), n89(1), n89(2), n89(3))
    … (13 more lines like those above)
    def n102(c: Nat) -> Real:
        return ascl(c, ZL*qA(2), n101(c))
    @table(4)
    def n103(c: Nat) -> Real:
        return ascl(c, eH, n96(c))
    @table(4)
    def n104(c: Nat) -> Real:
        return amul(c, n103(0), n103(1), n103(2), n103(3), aone(0, tl), aone(1, tl), aone(2, tl), aone(3, tl))
    … (83 more lines like those above)
        return asub(c, n109(c), n131(c))
    return 0 if 0 < alo(n6(0), n6(1), n6(2), n6(3)) and (0 < alo(n49(0), n49(1), n49(2), n49(3)) or 0 < alo(n26(0), n26(1), n26(2), n26(3))) and (0 < alo(n72(0), n72(1), n72(2), n72(3)) or 0 < alo(n68(0), n68(1), n68(2), n68(3))) and (0 < alo(n95(0), n95(1), n95(2), n95(3)) or 0 < alo(n91(0), n91(1), n91(2), n91(3))) and (0 < alo(n118(0), n118(1), n118(2), n118(3)) or 0 < alo(n114(0), n114(1), n114(2), n114(3))) and 0 < alo(n132(0), n132(1), n132(2), n132(3)) else 1
# Left out here: 564 repetitive lines, which define t2, t3.

def tst(md: Nat, tl: Nat, i: Nat, j: Nat, uc: Real, vc: Real, ua: Real, vb: Real, r: Real, z: Real, a: Real, b: Real) -> Nat:
    return t0(tl, i, j, uc, vc, ua, vb, r, z, a, b) if md == 0 else t1(tl, i, j, uc, vc, ua, vb, r, z, a, b) if md == 1 else t2(tl, i, j, uc, vc, ua, vb, r, z, a, b) if md == 2 else t3(tl, i, j, uc, vc, ua, vb, r, z, a, b)
def kid(s: Nat, c: Nat) -> Nat: ...
def bis(d: Nat, sk: Nat, asp: Real, md: Nat, tl: Nat, i: Nat, j: Nat, r0: Real, r1: Real, z0: Real, z1: Real, uc: Real, vc: Real, ua: Real, vb: Real) -> Nat:
    return 0 if sk == 0 and tst(md, tl, i, j, uc, vc, ua, vb, li(r0, r1, uc), li(z0, z1, vc), (r1-r0)*ua, (z1-z0)*vb) == 0 else 1 if d == 0 else (0 if bis(d-1, kid(sk, 0), asp, md, tl, i, j, r0, r1, z0, z1, uc-ua/2, vc, ua/2, vb) == 0 and bis(d-1, kid(sk, 1), asp, md, tl, i, j, r0, r1, z0, z1, uc+ua/2, vc, ua/2, vb) == 0 else 1) if kid(sk, 2) == 1 or (sk == 0 and (z1-z0)*vb < 1.0123456789*asp*(r1-r0)*ua) else (0 if bis(d-1, kid(sk, 0), asp, md, tl, i, j, r0, r1, z0, z1, uc, vc-vb/2, ua, vb/2) == 0 and bis(d-1, kid(sk, 1), asp, md, tl, i, j, r0, r1, z0, z1, uc, vc+vb/2, ua, vb/2) == 0 else 1)
def rect(sk: Nat, asp: Real, md: Nat, tl: Nat, i: Nat, j: Nat, r0: Real, r1: Real, z0: Real, z1: Real) -> Nat:
    return bis(44, sk, asp, md, tl, i, j, r0, r1, z0, z1, 0.5, 0.5, 0.5, 0.5)
assert rect(0, 1, 2, 0, 0, 1, 0, fr(0), fz(0), fz(FM)) == 0 # hole
assert all(tk(t, 0) != 0 or (tk(t, 1) == 0 and bx(t, 1) <= fr(FN) and fz(0) < bx(t, 2) and bx(t, 3) <= fz(FM)) or rect(0, 1, 2, tk(t, 1), 0, 0, bx(t, 0), bx(t, 1), bx(t, 2), bx(t, 3)) == 0 for t in range(NT)) # m2
assert all(tk(t, 0) != 0 or rect(tk(t, 2), 1, 0, tk(t, 1), t, 0, bx(t, 0), bx(t, 1), bx(t, 2), bx(t, 3)) == 0 for t in range(NT)) # m0
assert all(tk(t, 0) != 0 or (tk(t, 1) == 0 and rect(tk(t, 3), 1, 1, tk(t, 1), t, 0, bx(t, 0), bx(t, 1), bx(t, 2), bx(t, 3)) == 0) or (tk(t, 1) != 0 and all(rect(0, 1, 1, k+2, t, 0, bx(t, 0), bx(t, 1), bx(t, 2), bx(t, 3)) == 0 for k in range(9))) for t in range(NT)) # m1
assert all(rect(fsk(i, j), 1, 3, 0, i, j, fr(i), fr(i+1), fz(j), fz(j+1)) == 0 for j in range(FM) for i in range(FN)) # m3

# ---- The two-body inequality, for each pair of nodes and all azimuths.
assert all(pS(m) <= 20*(4-m) for m in range(4)) # pS
assert 0 < ceps and ceps < 0.1 and 0 < cch and 0 < ccw and 0 < ccv and 0 < cce and 0 < ccsw and 0 < ccsv and 0 < cca and 2*(1.4143*(1.1*cch)) < 1-ceps # far0
def cerr(m: Real, s: Real, w: Real, e1: Real, sw: Real, sv: Real, vm: Real) -> Real:
    return m**2*(sw*s+e1+m*((w+2*sw)*s**2+2.83*sv*s+m*(6*s**2*(vm+sv))))
assert cca*(1+ceps)+cth+cerr(1/(1-ceps-1.4143*(1.1*cch)), 0.55*cch, 1.1*ccw, 1.1*cce, 1.1*ccsw, 1.1*ccsv, 1.001*ccv) < cw0/(1+ceps)-1.001*ccv/(1-ceps)**2 # far1
assert all(0 <= nd(n, 0) and 0 < nd(n, 2) and 0 < nd(n, 3) and 0 < nd(n, 6) and 0 < nd(n, 7) and 0 < nd(n, 8) and 0 < nd(n, 11) and nd(n, 11) < ceps*100000000 and nrad(0, n) <= nd(n, 11) and nd(n, 2) <= cch*nd(n, 11) and nd(n, 3) <= ccw*nd(n, 11)**2 and sqrt((nd(n, 4)*nd(n, 0))**2+nd(n, 5)**2) <= ccv*nd(n, 11)**3 and nd(n, 6) <= cce*nd(n, 11)**3 and nd(n, 7) <= ccsw*nd(n, 11)**2 and nd(n, 8) <= ccsv*nd(n, 11)**3 and nd(n, 10) <= cca*nd(n, 11) for n in range(NN)) # node
assert all(n < NM or (127 < nrad(0, n) and cw0*nrad(0, n)**2 <= nd(n, 3) and all(abs(pval(m, n, s)) <= pM(pO(m)+s) for m in range(4) for s in range(pS(m))) and nd(n, 2) <= cch*nrad(0, n) and nd(n, 3) <= ccw*nrad(0, n)**2 and sqrt((nd(n, 4)*nd(n, 0))**2+nd(n, 5)**2) <= ccv*nrad(0, n)**3 and nd(n, 6) <= cce*nrad(0, n)**3 and nd(n, 7) <= ccsw*nrad(0, n)**2 and nd(n, 8) <= ccsv*nrad(0, n)**3 and nd(n, 10) <= cca*nrad(0, n)) for n in range(NN)) # big
@table(20, NN)
def need(k: Nat, n: Nat) -> Real:
    return max(nd(n, 11)/ceps, sum(sQ(k)*sum(pM(pO(m)+s)*abs(pval(m, n, s+k*(4-m))) for s in range(pS(m)-k*(4-m))) for m in range(4))/cth)
assert 0 < cth # cth
def ivt(Rl: Real, Rc: Real, k: Real, c0: Real, c1: Real, c2: Real, c3: Real, V: Real, A: Real, B: Real, D: Real, lo: Real, E0: Real, E1: Real, E2: Real, sv: Real) -> Nat:
    dm = max(Rl-D, lo)
    m = 1/dm
    u2 = 1/Rc
    u = sqrt(u2)
    a = A*u
    b = B*u*u2
    x = k*u2
    x2 = x*x
    mm = Rc/(Rl*Rl)
    rm = max(b, 0)*(7+2.4*mm)-a
    p0 = a-b-c0-m*m*(E0+m*(E1+m*E2*(sqrt(V)+sv)))
    p3 = x2*x*(0.3125*a-2.1875*b)-c3
    p4 = abs(p3)
    f0 = p0-p4 if rm < 0 else p0-p4-0.3125*x2*x2*mm*rm
    f1 = x*(0.5*a-1.5*b)-c1+p3
    f2 = x2*(0.375*a-1.875*b)-c2+p4
    return 0 if D < dm and 0 < Rc and abs(f1) < f0+f2 and (f2 < f0 or f1*f1 < 4*f0*f2) else 1
def iv(d: Nat, Rc: Real, k: Real, c0: Real, c1: Real, c2: Real, c3: Real, V0: Real, V1: Real, A: Real, B: Real, D: Real, lo: Real, E0: Real, E1: Real, E2: Real, sv: Real) -> Nat:
    Rm = sqrt(Rc-k)
    return 0 if (Rm < lo and Rc+k < lo*lo) or ivt(max(Rm, lo), Rc, k, c0, c1, c2, c3, V0+abs(V1), A, B, D, lo, E0, E1, E2, sv) == 0 else 1 if d == 0 else 0 if iv(d-1, Rc-0.5*k, 0.5*k, c0+0.5*c1+0.25*c2+0.125*c3, 0.5*(c1+c2)+0.375*c3, 0.25*c2+0.375*c3, 0.125*c3, V0-0.5*V1, 0.5*V1, A, B, D, lo, E0, E1, E2, sv) == 0 and iv(d-1, Rc+0.5*k, 0.5*k, c0-0.5*c1+0.25*c2-0.125*c3, 0.5*(c1-c2)+0.375*c3, 0.25*c2-0.375*c3, 0.125*c3, V0+0.5*V1, 0.5*V1, A, B, D, lo, E0, E1, E2, sv) == 0 else 1
def pair(k: Nat, i: Nat, j: Nat) -> Nat:
    dz = nz(k, i)-nz(0, j)
    de = nze(k, i)-nze(0, j)
    D = nD(k, i)+nD(0, j)
    s2 = nh2(k, i)+nh2(0, j)
    s = sqrt(s2)
    sv = nsv(k, i)+nsv(0, j)
    q2 = ip(2, k, i, j)
    q3 = ip(3, k, i, j)
    return iv(24, nq(k, i)+nq(0, j)+dz*dz, nr2(k, i)*nr(0, j), na(k, i)+na(0, j)+ip(0, k, i, j)-q2, ip(1, k, i, j)-3*q3, q2+q2, 4*q3, neq(k, i)+neq(0, j)+de*de, ne2(k, i)*ner(0, j), nA(k, i)+nA(0, j), (nb(k, i)-nb(0, j))*(nq(k, i)-nq(0, j))+dz*(de-(nb(k, i)+nb(0, j))*dz), D, min(nrn(k, i), nrn(0, j))-D, (nsw(k, i)+nsw(0, j))*s+(ne1(k, i)+ne1(0, j)), (nw2(k, i)+nw2(0, j))*s2+2.83*sv*s, 6*s2, sv)
# A faster sufficient test, in fixed point.  Lengths are scaled by xL(s), and a quantity of degree d is divided by 2^(28(d-1)).
def pE(n: Nat, m: Nat) -> Nat: ...
def pz(k: Nat, n: Nat, m: Nat, s: Nat) -> Nat:
    return pq(n, pO(m)+(s+k*(4-m))) if s < pS(m)-k*(4-m) else 4194304
def xo(k: Nat, n: Nat, m: Nat) -> Nat:
    return 104*(k*NN+n)+26*m
def xW(k: Nat, n: Nat, m: Nat) -> Nat:
    return min((pE(n, m)-k*(4-m)+2)//3, 26)
@table(2080*NN)
def xw(x: Nat) -> Nat:
    k = x//104//NN
    n = x//104%NN
    m = x//26%4
    c = x%26
    return (pz(k, n, m, 3*c)-3145728)+2097152*(pz(k, n, m, 3*c+1)-3145728)+4398046511104*(pz(k, n, m, 3*c+2)-3145728)
def xa0(x: Nat) -> Nat:
    return x%2097152
def xa1(x: Nat) -> Nat:
    return x//2097152%2097152
def xa2(x: Nat) -> Nat:
    return x//4398046511104%2097152
assert all(pS(m) <= 78 and xa0(xw(xo(k, n, m)+c))+3145728 == pz(k, n, m, 3*c) and xa1(xw(xo(k, n, m)+c))+3145728 == pz(k, n, m, 3*c+1) and xa2(xw(xo(k, n, m)+c))+3145728 == pz(k, n, m, 3*c+2) and (c < xW(k, n, m) or xw(xo(k, n, m)+c) == 4611688217451692032) for n in range(NN) for k in range(20) for m in range(4) for c in range(26)) # xw
def xdot(x: Nat, y: Nat) -> Nat:
    return xa0(x)*xa0(y)+xa1(x)*xa1(y)+xa2(x)*xa2(y)+1048576*(12582912-(xa0(x)+xa0(y)+xa1(x)+xa1(y)+xa2(x)+xa2(y)))
def ipX(n: Nat, a: Nat, b: Nat) -> Nat:
    return sum(xdot(xw(a+c), xw(b+c)) for c in range(n))
@table(26)
def xL(s: Nat) -> Real:
    return 33554432/real(2)**s
@table(26, NN, 11)
def xn(s: Nat, n: Nat, f: Nat) -> Nat:
    c = 2**min(s*(1 if f == 0 or f == 1 or f == 4 or 8 < f else 2 if f == 5 or f == 7 else 3), 40)
    return ndn(f, n)//c+1099511627776-1099511627776//c if f < 4 else ndn(f, n)//c if f == 5 or f == 9 else ndn(f, n)//c+1
def xok(s: Nat, n: Nat) -> Nat:
    l = xL(s)
    return 0 if abs(l*nd(n, 0)-(real(xn(s, n, 0))-1099511627776)) <= 1.5 and abs(l*nd(n, 1)-(real(xn(s, n, 1))-1099511627776)) <= 1.5 and abs(l**2*nd(n, 4)*(l*nd(n, 0))/72057594037927936-(real(xn(s, n, 2))-1099511627776)) <= 1.5 and abs(l**3*nd(n, 5)/72057594037927936-(real(xn(s, n, 3))-1099511627776)) <= 1.5 and l*nd(n, 2) <= xn(s, n, 4) and 268435456*real(xn(s, n, 5)) <= l**2*nd(n, 3) and l**2*nd(n, 3) <= 268435456*(real(xn(s, n, 5))+2) and l**3*nd(n, 6) <= 72057594037927936*real(xn(s, n, 6)) and l**2*nd(n, 7) <= 268435456*real(xn(s, n, 7)) and l**3*nd(n, 8) <= 72057594037927936*real(xn(s, n, 8)) and xn(s, n, 9) <= l*nd(n, 9) and l*nd(n, 10) <= xn(s, n, 10) else 1
assert all(xok(s, n) == 0 for n in range(NN) for s in range(26)) # xok
def xs(n: Nat) -> Nat: ...
def xc(s: Nat, k: Nat) -> Nat: ...
def xg(i: Nat) -> Nat: ...
assert all(xs(n) < 6 for n in range(NN)) # xs
assert all(0 < xc(s, k) and xc(s, k)*(xL(s+k)*sQ(k)) <= 12288 and 12288 <= (real(xc(s, k))+2)*(xL(s+k)*sQ(k)) for s in range(6) for k in range(20)) # xc
def xr(i: Nat) -> Nat: ...
def xq0(x: Nat) -> Nat:
    t = xg(min(x//524288, 4100))
    return t%4294967296+t//4294967296*(x%524288)//524288
def xq(x: Nat) -> Nat:
    g = (xq0(x) if 33554432 <= x else xq0(x*64)//8 if 524288 <= x else xq0(x*4096)//64 if 8192 <= x else xq0(x*262144)//512)+1
    return g if x*268435456 <= g*g else x+268435456
def xi(d: Nat) -> Nat:
    g = xr(min(d//65536, 12000))
    return g if 17592186044416 <= g*d else 17592186044416//d+1
def xm(a: Nat, p: Nat) -> Nat:
    return (a//65536+1)*p
def xe(R1: Nat, dm: Nat, D: Nat, E0: Nat, E1: Nat, E2: Nat, E3: Nat) -> Nat:
    m = xi(dm)
    p = min(R1*m//268435456+1, 65536+(D*m//268435456+1))
    return xm(xm(E0*R1+xm(E1+xm(E2, p)+xm(E3, m), p), p), p)
def xb(M0: Nat, M1: Nat, E: Nat, c0: Nat, c1: Nat, c2: Nat, g0: Nat, g1: Nat, g2: Nat, g3: Nat) -> Nat:
    a = 1152921504606846976-(M0+E)
    b = 1152921504606846976-(M1+E)
    return 0 if g0*c0 < a and g3*c2 < b and 3*g1*c0+2*g0*c1 <= 4*a+b and 3*g2*c0+6*g1*c1+g0*c2 <= 6*a+4*b and g3*c0+6*g2*c1+3*g1*c2 <= 4*a+6*b and 2*g3*c1+3*g2*c2 <= a+4*b else 1
def xt(T0: Nat, T1: Nat, S0: Nat, S1: Nat, M0: Nat, M1: Nat, G0: Nat, G1: Nat, G2: Nat, G3: Nat, D: Nat, lo: Nat, E0: Nat, E1: Nat, E2: Nat, E3: Nat) -> Nat:
    R0 = xq(S0)
    R1 = xq(S1)
    Rl = R0-(131072+R0//1024)
    dm = max(Rl-D, lo)
    return 0 if S0 <= S1 and (R1 < lo or (D < dm and Rl*Rl <= min(T0, T1)*268435456 and xb(M0, M1, xe(R1, dm, D, E0, E1, E2, E3), R0*S0//268435456+1, R1*(S1+3*S0)//1073741824+1, R1*S1//268435456+1, G0-1099511627776, G1-1099511627776, G2-1099511627776, G3-1099511627776) == 0)) else 1
def xv(d: Nat, T0: Nat, T1: Nat, S0: Nat, S1: Nat, M0: Nat, M1: Nat, G0: Nat, G1: Nat, G2: Nat, G3: Nat, D: Nat, lo: Nat, E0: Nat, E1: Nat, E2: Nat, E3: Nat) -> Nat:
    return 0 if xt(T0, T1, S0, S1, M0, M1, G0, G1, G2, G3, D, lo, E0, E1, E2, E3) == 0 else 1 if d == 0 else 0 if xv(d-1, T0, (T0+T1)//2, S0, (S0+S1+1)//2, M0, (M0+M1+1)//2, G0, (G0+G1+1)//2, (G0+2*G1+G2+3)//4, (G0+3*G1+3*G2+G3+7)//8, D, lo, E0, E1, E2, E3) == 0 and xv(d-1, (T0+T1)//2, T1, (S0+S1+1)//2, S1, (M0+M1+1)//2, M1, (G0+3*G1+3*G2+G3+7)//8, (G1+2*G2+G3+3)//4, (G2+G3+1)//2, G3, D, lo, E0, E1, E2, E3) == 0 else 1
def xd(a: Nat, b: Nat) -> Nat:
    return (a-b)+(b-a)
def xU(a: Nat, b: Nat) -> Nat:
    return (xd(a, b)+3)*(xd(a, b)+3)
def xT(a: Nat, b: Nat) -> Nat:
    return (xd(a, b)-3)*(xd(a, b)-3)
def xP(a: Nat, b: Nat, c: Nat, d: Nat) -> Nat:
    return 576460752303423488+(a-b)*(c-d)+(b-a)*(d-c)+3*(xd(a, b)+xd(c, d))+9-((a-b)*(d-c)+(b-a)*(c-d))
def xG(a: Nat, c: Nat, P: Nat, Q: Nat) -> Nat:
    return 1099511627776+a+(P-Q)*4096//c+1 if Q <= P else 1099511627776+a-(Q-P)*4096//(c+2)
def xf(r1: Nat, z1: Nat, e1: Nat, v1: Nat, r2: Nat, z2: Nat, e2: Nat, v2: Nat, h1: Nat, h2: Nat, w: Nat, e: Nat, sw: Nat, sv: Nat, rn: Nat, G0: Nat, G1: Nat, G2: Nat, G3: Nat) -> Nat:
    T0 = (xT(r1, r2)+xT(z1, z2))//268435456
    T1 = (xT(r1+r2, 2199023255552)+xT(z1, z2))//268435456
    K = xq(max((xU(e1, e2)+xU(v1, v2))//T0, (xU(e1+e2, 2199023255552)+xU(v1, v2))//T1)+1)
    D = (h1+h2)*14143//10000+1
    s2 = (h1*h1+h2*h2)//1073741824+1
    sg = xq(s2)
    return 0 if 0 < T0 and 0 < T1 and xv(9, T0, T1, (xU(r1, r2)+xU(z1, z2))//268435456+1, (xU(r1+r2, 2199023255552)+xU(z1, z2))//268435456+1, xP(e1, e2, r1, r2)+xP(v1, v2, z1, z2)-w*T0, xP(e1+e2, 2199023255552, r1+r2, 2199023255552)+xP(v1, v2, z1, z2)-w*T1, G0, G1, G2, G3, D, rn-D, sw*sg//268435456+1+e, (w+4+2*sw)*s2+283*(sv*sg//100+1), 6*s2*K, 6*s2*sv) == 0 else 1
def xpair(k: Nat, i: Nat, j: Nat) -> Nat:
    s = xs(i)
    t = s+k
    a = xn(s, i, 10)+xn(t, j, 10)
    c = xc(s, k)
    n0 = xW(k, j, 0)
    X0 = ipX(n0, xo(0, i, 0), xo(k, j, 0))
    Y0 = n0*9895604649984
    n1 = xW(k, j, 1)
    X1 = ipX(n1, xo(0, i, 1), xo(k, j, 1))
    Y1 = n1*9895604649984
    n2 = xW(k, j, 2)
    X2 = ipX(n2, xo(0, i, 2), xo(k, j, 2))
    Y2 = n2*9895604649984
    n3 = xW(k, j, 3)
    X3 = ipX(n3, xo(0, i, 3), xo(k, j, 3))
    Y3 = n3*9895604649984
    return xf(xn(s, i, 0), xn(s, i, 1), xn(s, i, 2), xn(s, i, 3), xn(t, j, 0), xn(t, j, 1), xn(t, j, 2), xn(t, j, 3), xn(s, i, 4), xn(t, j, 4), xn(s, i, 5)+xn(t, j, 5), xn(s, i, 6)+xn(t, j, 6), xn(s, i, 7)+xn(t, j, 7), xn(s, i, 8)+xn(t, j, 8), min(xn(s, i, 9), xn(t, j, 9)), xG(a, c, 3*(X0+X1+X2+X3), 3*(Y0+Y1+Y2+Y3)), xG(a, c, 3*X0+X1+5*Y2+15*Y3, 3*Y0+Y1+5*X2+15*X3), xG(a, c, 3*X0+Y1+5*Y2+15*X3, 3*Y0+X1+5*X2+15*Y3), xG(a, c, 3*(X0+Y1+X2+Y3), 3*(Y0+X1+Y2+X3)))
def ypair(k: Nat, i: Nat, j: Nat) -> Nat:
    return 0 if xpair(k, i, j) == 0 else pair(k, i, j)
assert all(NM-1-(16*b+c) < j or ypair(0, NM-1-(16*b+c), j) == 0 for b in range(NM//16+1) for j in range(NM) for c in range(16)) # pair0
assert all(need(k, j) < nrad(k, NM+i) or ypair(k, NM+i, j) == 0 for i in range(NN-NM) for k in range(20) for j in range(NN)) # pair1
```

The certificate's arrays, by value or by size: par: 19; gn = [42, 146]; ge: 2 × 146; gc: 2 × 146; gw: 4 × 146; gz: 5 × 146; fr: 97; fz: 415; bv: 49; bc: 49; orb: 5 × 49; dim = [22966, 21401, 40081, 146, 96, 414, 6, 49]; nd: 22966 × 12; pS = [76, 60, 38, 20]; pO = [0, 76, 136, 174]; pM: 194; tk: 40081 × 4; cn: 40081 × 4; bx: 40081 × 4; fe: 96 × 414 × 5 × 4; fV: 96 × 414; fg: 6 × 96 × 414; fP: 2 × 414 × 5253; fPm: 2 × 414 × 6 × 6; fsk: 96 × 414; kid: 6059 × 3; pqa: 194 × 22966; pqb: 194 × 22966; pE: 22966 × 4; ndn: 11 × 22966; xs: 22966; xc: 6 × 20; xg: 4101; xr: 12001.

## Proof

Comments that start with `-->` or `/->` are Lean's own output: what is new in the first goal and its hypotheses before the next tactic, apart from very long entries. In them, … is a subterm that hasn't changed since that goal or hypothesis was last shown.

```lean
set_option maxHeartbeats 1000000

/-! ## Part A1 -/
noncomputable section
namespace Bd
open MeasureTheory Filter Topology
open scoped ContDiff

abbrev Cfg (N : ℕ) := Fin N → Space
def e3 (k : Fin 3) : Space := EuclideanSpace.single k 1
def ee {N : ℕ} (i : Fin N) (k : Fin 3) : Cfg N := Pi.single i (e3 k)

section gen
variable {E : Type*} [NormedAddCommGroup E] [NormedSpace ℝ E]
structure Test (f : E → ℝ) : Prop where
  sm : ContDiff ℝ ∞ f
  cs : HasCompactSupport f
def dd (v : E) (f : E → ℝ) (x : E) : ℝ := fderiv ℝ f x v
variable {f g : E → ℝ} {v x : E}
lemma dif {F : Type*} [NormedAddCommGroup F] [NormedSpace ℝ F] {f : E → F} (h : ContDiff ℝ ∞ f) : Differentiable ℝ f := h.differentiable (by simp)
@[fun_prop] lemma dd_sm (h : ContDiff ℝ ∞ f) : ContDiff ℝ ∞ (dd v f) :=
  (h.fderiv_right (m := ∞) (by simp)).clm_apply contDiff_const
@[fun_prop] lemma dd_cont (h : ContDiff ℝ ∞ f) : Continuous (dd v f) := (dd_sm h).continuous
lemma Test.dd (h : Test f) (v : E) : Test (dd v f) := ⟨dd_sm h.sm, h.cs.fderiv_apply ℝ v⟩
lemma Test.cont (h : Test f) : Continuous f := h.sm.continuous
lemma Test.mul (h : Test f) (hg : ContDiff ℝ ∞ g) : Test (fun x => g x * f x) := ⟨hg.mul h.sm, h.cs.mul_left⟩
lemma Test.add (h : Test f) (hg : Test g) : Test (fun x => f x + g x) := ⟨h.sm.add hg.sm, h.cs.add hg.cs⟩
lemma Test.zero : Test (fun _ : E => (0:ℝ)) := ⟨contDiff_const, HasCompactSupport.zero⟩
lemma Test.sum {ι} (s : Finset ι) {f : ι → E → ℝ} (h : ∀ i, Test (f i)) : Test (fun x => ∑ i ∈ s, f i x) := …  -- left out, as it's much like another proof
lemma Test.sq (h : Test f) : Test (fun x => f x ^ 2) := by simpa [pow_two] using h.mul h.sm
lemma line (h : ContDiff ℝ ∞ f) (v x : E) : HasDerivAt (fun t : ℝ => f (x + t • v)) (dd v f x) 0 :=
  (dif h x).hasFDerivAt.hasLineDerivAt v
lemma dd_eq (h : ContDiff ℝ ∞ f) {a : ℝ} (h2 : HasDerivAt (fun t : ℝ => f (x + t • v)) a 0) : dd v f x = a :=
  (line h v x).unique h2
lemma dd_mul (hf : ContDiff ℝ ∞ f) (hg : ContDiff ℝ ∞ g) : dd v (fun x => f x * g x) x = dd v f x * g x + f x * dd v g x := by
  simpa using dd_eq (hf.mul hg) ((line hf v x).mul (line hg v x))
lemma dd_add (hf : ContDiff ℝ ∞ f) (hg : ContDiff ℝ ∞ g) : dd v (fun x => f x + g x) x = dd v f x + dd v g x :=
  dd_eq (hf.add hg) ((line hf v x).add (line hg v x))
lemma dd_sub (hf : ContDiff ℝ ∞ f) (hg : ContDiff ℝ ∞ g) : dd v (fun x => f x - g x) x = dd v f x - dd v g x :=
  dd_eq (hf.sub hg) ((line hf v x).sub (line hg v x))
@[simp] lemma dd_const (c : ℝ) : dd v (fun _ => c) x = 0 := by simp [dd]
lemma dd_sum {ι} (s : Finset ι) {f : ι → E → ℝ} (h : ∀ i, ContDiff ℝ ∞ (f i)) : dd v (fun x => ∑ i ∈ s, f i x) x = ∑ i ∈ s, dd v (f i) x :=
  dd_eq (ContDiff.sum fun i _ => h i) (HasDerivAt.fun_sum fun i _ => line (h i) v x)
lemma dd_comp {φ : ℝ → ℝ} {a : ℝ} (hf : ContDiff ℝ ∞ f) (h : HasDerivAt φ a (f x)) : dd v (fun x => φ (f x)) x = a * dd v f x := by
  have := (h.comp_hasFDerivAt x (dif hf x).hasFDerivAt).fderiv
  simp only [dd]; erw [this]; simp
lemma dd_out (h : x ∉ tsupport f) : dd v f x = 0 := by simp [dd, fderiv_of_notMem_tsupport ℝ h]
lemma dd_aff {F : Type*} [NormedAddCommGroup F] [NormedSpace ℝ F] {A : F → E} {y w : F} (hf : ContDiff ℝ ∞ f) (hA : ContDiff ℝ ∞ A)
    (h : ∀ t : ℝ, A (y + t • w) = A y + t • v) : dd w (fun y => f (A y)) y = dd v f (A y) :=
  dd_eq (hf.comp hA) (by simpa only [Function.comp, h] using line hf v (A y))
@[simp] lemma dd_zero : dd 0 f x = 0 := by simp [dd]
lemma dd_smul (c : ℝ) : dd (c • v) f x = c * dd v f x := by simp [dd]

variable [MeasureSpace E] [BorelSpace E] [FiniteDimensional ℝ E] [(volume : Measure E).IsAddHaarMeasure]
lemma Test.int (h : Test f) : Integrable f := h.cont.integrable_of_hasCompactSupport h.cs
lemma Test.intl (h : Test f) (hg : LocallyIntegrable g) : Integrable fun x => g x * f x :=
  hg.integrable_smul_right_of_hasCompactSupport h.cont h.cs
lemma Test.intc (h : Test f) (hg : Continuous g) : Integrable fun x => g x * f x := h.intl hg.locallyIntegrable
lemma Test.int_dd (h : Test f) (v : E) : ∫ x, Bd.dd v f x = 0 := by
  have := integral_mul_fderiv_eq_neg_fderiv_mul_of_integrable (μ := volume) (f := fun _ : E => (1:ℝ)) (g := f) (v := v)
    (by simp) (by simpa using! (h.dd v).int) (by simpa using h.int) (by simp) (fun x _ => dif h.sm x)
  --> this : ∫ (x : E), 1 * (fderiv ℝ f x) v = -∫ (x : E), (fderiv ℝ (fun x => 1) x) v * f x
  simpa [Bd.dd] using this
end gen

/-- `f` is integrable with integral `a`. -/
structure HI {E : Type*} [MeasureSpace E] (f : E → ℝ) (a : ℝ) : Prop where
  int : Integrable f
  eq : ∫ x, f x = a
section hi
variable {E : Type*} [MeasureSpace E] {f g : E → ℝ} {a b : ℝ}
lemma hi (h : Integrable f) : HI f (∫ x, f x) := ⟨h, rfl⟩
lemma HI.add (h : HI f a) (k : HI g b) : HI (fun x => f x + g x) (a + b) := ⟨h.1.add k.1, by rw [integral_add h.1 k.1, h.2, k.2]⟩
lemma HI.sub (h : HI f a) (k : HI g b) : HI (fun x => f x - g x) (a - b) := ⟨h.1.sub k.1, by rw [integral_sub h.1 k.1, h.2, k.2]⟩
lemma HI.mul (h : HI f a) (c : ℝ) : HI (fun x => c * f x) (c * a) := ⟨h.1.const_mul c, by rw [integral_const_mul, h.2]⟩
lemma HI.sum {ι} (s : Finset ι) {f : ι → E → ℝ} {a : ι → ℝ} (h : ∀ i ∈ s, HI (f i) (a i)) : HI (fun x => ∑ i ∈ s, f i x) (∑ i ∈ s, a i) := …  -- left out, as it's much like another proof
lemma HI.usum {ι} [Fintype ι] {f : ι → E → ℝ} {a : ι → ℝ} (h : ∀ i, HI (f i) (a i)) : HI (fun x => ∑ i, f i x) (∑ i, a i) := HI.sum _ fun i _ => h i
lemma HI.le (h : HI f a) (k : HI g b) (l : ∀ x, f x ≤ g x) : a ≤ b := by rw [← h.2, ← k.2]; exact integral_mono h.1 k.1 l
lemma HI.le_ae (h : HI f a) (k : HI g b) (l : ∀ᵐ x, f x ≤ g x) : a ≤ b := by rw [← h.2, ← k.2]; exact integral_mono_ae h.1 k.1 l
lemma HI.nonneg (h : HI f a) (l : ∀ x, 0 ≤ f x) : 0 ≤ a := by rw [← h.2]; exact integral_nonneg l
lemma HI.congr (h : HI f a) (l : ∀ x, f x = g x) : HI g a := by rwa [← funext l]
lemma HI.uniq (h : HI f a) (k : HI g b) (l : ∀ x, f x = g x) : a = b := by rw [← (h.congr l).2, k.2]
end hi

variable {N : ℕ} {ψ : Cfg N → ℝ} {U V : Cfg N → ℝ}
instance : (volume : Measure (Cfg N)).IsAddHaarMeasure := Measure.pi.isAddHaarMeasure _
def kin (ψ : Cfg N → ℝ) (x : Cfg N) : ℝ := ∑ i, ∑ k, dd (ee i k) ψ x ^ 2
def TT (ψ : Cfg N → ℝ) : ℝ := ∫ x, kin ψ x
def NN (ψ : Cfg N → ℝ) : ℝ := ∫ x, ψ x ^ 2
def den (U ψ : Cfg N → ℝ) (x : Cfg N) : ℝ := 1 / 2 * kin ψ x + U x * ψ x ^ 2
def QF (U ψ : Cfg N → ℝ) : ℝ := ∫ x, den U ψ x
lemma Test.kin (h : Test ψ) : Test (kin ψ) := Test.sum _ fun _ => Test.sum _ fun _ => (h.dd _).sq
lemma Test.hT (h : Test ψ) : HI (Bd.kin ψ) (TT ψ) := hi h.kin.int
lemma Test.hN (h : Test ψ) : HI (fun x => ψ x ^ 2) (NN ψ) := hi h.sq.int
lemma kin_nn (ψ : Cfg N → ℝ) (x) : 0 ≤ kin ψ x := by unfold kin; /-> ⊢ 0 ≤ ∑ i, ∑ k, dd (ee i k) ψ x ^ 2 -/ positivity
lemma TT_nn (ψ : Cfg N → ℝ) : 0 ≤ TT ψ := integral_nonneg (kin_nn ψ)
lemma NN_nn (ψ : Cfg N → ℝ) : 0 ≤ NN ψ := integral_nonneg fun _ => sq_nonneg _
lemma kin_ge (ψ : Cfg N → ℝ) (i x) : ∑ k, dd (ee i k) ψ x ^ 2 ≤ kin ψ x :=
  Finset.single_le_sum (f := fun i => ∑ k, dd (ee i k) ψ x ^ 2) (fun _ _ => by positivity) (Finset.mem_univ i)
lemma nsq (x : Space) : ‖x‖ ^ 2 = x 0 ^ 2 + x 1 ^ 2 + x 2 ^ 2 := by simp [EuclideanSpace.norm_sq_eq, Fin.sum_univ_three]
@[simp] lemma e3_apply (k l : Fin 3) : e3 k l = if l = k then 1 else 0 := by simp [e3]
@[simp] lemma e3_norm (k : Fin 3) : ‖e3 k‖ = 1 := by simp [e3]
@[simp] lemma ee_norm (i : Fin N) (k : Fin 3) : ‖ee i k‖ = 1 := by simp [ee, Pi.norm_single]
@[fun_prop] lemma coord_sm (k : Fin 3) : ContDiff ℝ ∞ (fun x : Space => x k) := (EuclideanSpace.proj k : Space →L[ℝ] ℝ).contDiff
lemma dd_coord (v x : Space) (k : Fin 3) : dd v (fun x : Space => x k) x = v k :=
  dd_eq (coord_sm k) (by simpa using ((hasDerivAt_id (0:ℝ)).mul_const (v k)).const_add (x k))
lemma dd_nsq (x : Space) (k : Fin 3) : dd (e3 k) (fun x : Space => ‖x‖ ^ 2) x = 2 * x k := by
  simp [dd, fderiv_norm_sq_apply, e3, EuclideanSpace.inner_single_right]
lemma dd_at {f : Space → ℝ} (hf : ContDiff ℝ ∞ f) (i j : Fin N) (k : Fin 3) (x : Cfg N) :
    dd (ee i k) (fun x => f (x j)) x = if j = i then dd (e3 k) f (x i) else 0 := by
  rw [dd_aff (v := ee i k j) (A := fun x : Cfg N => x j) hf (by fun_prop) (by simp)]
  --> ⊢ dd (ee i k j) f (x j) = if j = i then dd (e3 k) f (x i) else 0
  split_ifs with h <;> simp [ee, h]

/-- Potentials dominated by the kinetic energy. -/
structure Good (U : Cfg N → ℝ) : Prop where
  meas : Measurable U
  bd : ∃ C ≥ 0, ∀ ψ, Test ψ → Integrable (fun x => U x ^ 2 * ψ x ^ 2) ∧ ∫ x, U x ^ 2 * ψ x ^ 2 ≤ C * (TT ψ + NN ψ)

lemma hardy0 {l : Cfg N → Space} (hl : ContDiff ℝ ∞ l) (i : Fin N) (h : ∀ x k (t : ℝ), l (x + t • ee i k) = l x + t • e3 k)
    (hψ : Test ψ) {s : ℝ} (hs : 0 < s) : ∃ a ≤ 4 * TT ψ, HI (fun x => (‖l x‖ ^ 2 / (‖l x‖ ^ 2 + s) ^ 2) * ψ x ^ 2) a := by
  have n2 : ContDiff ℝ ∞ fun y : Space => ‖y‖ ^ 2 := contDiff_norm_sq ℝ
  have h1 : ContDiff ℝ ∞ fun y : Space => (‖y‖ ^ 2 + s)⁻¹ := (n2.add contDiff_const).inv fun y => by positivity
  have h2 (k : Fin 3) : ContDiff ℝ ∞ fun y : Space => y k * (‖y‖ ^ 2 + s)⁻¹ := (coord_sm k).mul h1
  have h3 (k : Fin 3) : ContDiff ℝ ∞ fun x => l x k * (‖l x‖ ^ 2 + s)⁻¹ := (h2 k).comp hl
  have lc := hl.continuous
  --> lc : Continuous l
  have I := hi (hψ.sq.intc (g := fun x => ‖l x‖ ^ 2 / (‖l x‖ ^ 2 + s) ^ 2) (Continuous.div (by fun_prop) (by fun_prop) fun x => by positivity))
  --> I : HI (fun x => ‖l x‖ ^ 2 / (‖l x‖ ^ 2 + s) ^ 2 * ψ x ^ 2) (∫ (x : Cfg N), ‖l x‖ ^ 2 / (‖l x‖ ^ 2 + s) ^ 2 * ψ x ^ 2)
  refine ⟨_, ?_, I⟩
  --> ⊢ ∫ (x : Cfg N), ‖l x‖ ^ 2 / (‖l x‖ ^ 2 + s) ^ 2 * ψ x ^ 2 ≤ 4 * TT ψ
  have J := HI.usum fun k => HI.mk ((hψ.sq.mul (h3 k)).dd (ee i k)).int ((hψ.sq.mul (h3 k)).int_dd _)
  --> J : HI (fun x => ∑ i_1, dd (ee i i_1) (fun x => (l x).ofLp i_1 * (‖l x‖ ^ 2 + s)⁻¹ * ψ x ^ 2) x) (∑ i, 0)
  refine (I.le ((hψ.hT.mul 4).add (J.mul 2)) fun x => ?_).trans (by simp)
  --> x : Cfg N
  --> ⊢ … ≤ 4 * kin ψ x + 2 * ∑ i_1, dd (ee i i_1) (fun x => (l x).ofLp i_1 * (‖l x‖ ^ 2 + s)⁻¹ * ψ x ^ 2) x
  have e (k : Fin 3) : dd (ee i k) (fun x => l x k * (‖l x‖ ^ 2 + s)⁻¹ * ψ x ^ 2) x =
      ((‖l x‖ ^ 2 + s)⁻¹ - 2 * l x k ^ 2 * (‖l x‖ ^ 2 + s)⁻¹ ^ 2) * ψ x ^ 2 + l x k * (‖l x‖ ^ 2 + s)⁻¹ * (2 * ψ x * dd (ee i k) ψ x) := by
    rw [dd_mul (h3 k) hψ.sq.sm, dd_aff (h2 k) hl (h x k), dd_mul (coord_sm k) h1, dd_coord, dd_comp hψ.sm (hasDerivAt_pow 2 _),
      dd_comp (φ := fun t => (t + s)⁻¹) n2 (((hasDerivAt_id' _).add_const s).inv (by positivity)), dd_nsq]
    --> ⊢ ((e3 k).ofLp k * (‖l x‖ ^ 2 + s)⁻¹ + (l x).ofLp k * (-1 / (‖l x‖ ^ 2 + s) ^ 2 * (2 * (l x).ofLp k))) * ψ x ^ 2 + (l x).ofLp k * (‖l x‖ ^ 2 + s)⁻¹ * (↑2 * ψ x ^ (2 - 1) * dd (ee i k) ψ x) = …
    simp only [e3_apply, if_true, div_eq_mul_inv, ← inv_pow]; /-> ⊢ (1 * (‖l x‖ ^ 2 + s)⁻¹ + (l x).ofLp k * (-1 * (‖l x‖ ^ 2 + s)⁻¹ ^ 2 * (2 * (l x).ofLp k))) * ψ x ^ 2 + … = … -/ ring
  simp only [e, div_eq_mul_inv, ← inv_pow]
  --> ⊢ ‖l x‖ ^ 2 * (‖l x‖ ^ 2 + s)⁻¹ ^ 2 * ψ x ^ 2 ≤ 4 * kin ψ x + 2 * ∑ x_1, (((‖l x‖ ^ 2 + s)⁻¹ - 2 * (l x).ofLp x_1 ^ 2 * (‖l x‖ ^ 2 + s)⁻¹ ^ 2) * ψ x ^ 2 + (l x).ofLp x_1 * (‖l x‖ ^ 2 + s)⁻¹ * (2 * ψ x * dd (ee i x_1) ψ x))
  have k1 := kin_ge ψ i x
  --> k1 : ∑ k, dd (ee i k) ψ x ^ 2 ≤ kin ψ x
  have k2 : ‖l x‖ ^ 2 * (‖l x‖ ^ 2 + s)⁻¹ ^ 2 ≤ (‖l x‖ ^ 2 + s)⁻¹ := by field_simp; /-> ⊢ ‖l x‖ ^ 2 ≤ ‖l x‖ ^ 2 + s -/ linarith
  generalize (‖l x‖ ^ 2 + s)⁻¹ = q at *
  --> q : ℝ
  --> e : ∀ (k : Fin 3), … = (q - 2 * (l x).ofLp k ^ 2 * q ^ 2) * ψ x ^ 2 + (l x).ofLp k * q * (2 * ψ x * dd (ee i k) ψ x)
  --> k2 : ‖l x‖ ^ 2 * q ^ 2 ≤ q
  --> ⊢ ‖l x‖ ^ 2 * q ^ 2 * ψ x ^ 2 ≤ 4 * kin ψ x + 2 * ∑ x_1, ((q - 2 * (l x).ofLp x_1 ^ 2 * q ^ 2) * ψ x ^ 2 + (l x).ofLp x_1 * q * (2 * ψ x * dd (ee i x_1) ψ x))
  have k3 := fun k => sq_nonneg (l x k * q * ψ x + 2 * dd (ee i k) ψ x)
  --> k3 : ∀ (k : Fin 3), 0 ≤ ((l x).ofLp k * q * ψ x + 2 * dd (ee i k) ψ x) ^ 2
  simp only [Fin.sum_univ_three, nsq] at k1 k2 ⊢
  --> k1 : dd (ee i 0) ψ x ^ 2 + dd (ee i 1) ψ x ^ 2 + dd (ee i 2) ψ x ^ 2 ≤ kin ψ x
  --> k2 : ((l x).ofLp 0 ^ 2 + (l x).ofLp 1 ^ 2 + (l x).ofLp 2 ^ 2) * q ^ 2 ≤ q
  --> ⊢ ((l x).ofLp 0 ^ 2 + (l x).ofLp 1 ^ 2 + (l x).ofLp 2 ^ 2) * q ^ 2 * ψ x ^ 2 ≤ 4 * kin ψ x + 2 * ((q - 2 * (l x).ofLp 0 ^ 2 * q ^ 2) * ψ x ^ 2 + (l x).ofLp 0 * q * (2 * ψ x * dd (ee i 0) ψ x) + ((q - 2 * (l x).ofLp 1 ^ 2 * q ^ 2) * ψ x ^ 2 + (l x).ofLp 1 * q * (2 * ψ x * dd (ee i 1) ψ x)) + ((q - 2 * (l x).ofLp 2 ^ 2 * q ^ 2) * ψ x ^ 2 + (l x).ofLp 2 * q * (2 * ψ x * dd (ee i 2) ψ x)))
  nlinarith [k3 0, k3 1, k3 2, mul_le_mul_of_nonneg_right k2 (sq_nonneg (ψ x))]

lemma hardy {l : Cfg N → Space} (hl : ContDiff ℝ ∞ l) (i : Fin N) (h : ∀ x k (t : ℝ), l (x + t • ee i k) = l x + t • e3 k) :
    Good fun x => 1 / ‖l x‖ := by
  have lc := hl.continuous
  --> lc : Continuous l
  refine ⟨by fun_prop, 4, by norm_num, fun ψ hψ => ?_⟩
  --> ψ : Cfg N → ℝ;  hψ : Test ψ
  --> ⊢ Integrable (fun x => (1 / ‖l x‖) ^ 2 * ψ x ^ 2) volume ∧ ∫ (x : Cfg N), (1 / ‖l x‖) ^ 2 * ψ x ^ 2 ≤ 4 * (TT ψ + NN ψ)
  have pc := hψ.cont
  --> pc : Continuous ψ
  have T := TT_nn ψ
  --> T : 0 ≤ TT ψ
  have key : ∫⁻ x, ENNReal.ofReal ((1 / ‖l x‖) ^ 2 * ψ x ^ 2) ≤ ENNReal.ofReal (4 * TT ψ) := by
    have t (x) : Tendsto (fun n : ℕ => ENNReal.ofReal ((‖l x‖ ^ 2 / (‖l x‖ ^ 2 + 1 / (n + 1)) ^ 2) * ψ x ^ 2)) atTop (𝓝 (ENNReal.ofReal ((1 / ‖l x‖) ^ 2 * ψ x ^ 2))) := by
      refine ENNReal.tendsto_ofReal (Tendsto.mul_const _ ?_)
      --> ⊢ Tendsto (fun n => ‖l x‖ ^ 2 / (‖l x‖ ^ 2 + 1 / (↑n + 1)) ^ 2) atTop (𝓝 ((1 / ‖l x‖) ^ 2))
      by_cases h0 : ‖l x‖ = 0
      --> h0 : ‖l x‖ = 0
      · simp [h0]
      --> h0 : ¬‖l x‖ = 0
      · rw [show (1 / ‖l x‖) ^ 2 = ‖l x‖ ^ 2 / (‖l x‖ ^ 2 + 0) ^ 2 by rw [add_zero]; /-> ⊢ (1 / ‖l x‖) ^ 2 = ‖l x‖ ^ 2 / (‖l x‖ ^ 2) ^ 2 -/ field_simp]
        --> ⊢ Tendsto (fun n => ‖l x‖ ^ 2 / (‖l x‖ ^ 2 + 1 / (↑n + 1)) ^ 2) atTop (𝓝 (‖l x‖ ^ 2 / (‖l x‖ ^ 2 + 0) ^ 2))
        exact tendsto_const_nhds.div ((tendsto_one_div_add_atTop_nhds_zero_nat.const_add _).pow 2) (by positivity)
    simp only [← (t _).liminf_eq]
    --> ⊢ ∫⁻ (x : Cfg N), liminf (fun n => ENNReal.ofReal (‖l x‖ ^ 2 / (‖l x‖ ^ 2 + 1 / (↑n + 1)) ^ 2 * ψ x ^ 2)) atTop ≤ ENNReal.ofReal (4 * TT ψ)
    refine (lintegral_liminf_le fun n => by fun_prop).trans (liminf_le_of_frequently_le' (Frequently.of_forall fun n => ?_))
    --> n : ℕ
    --> ⊢ ∫⁻ (a : Cfg N), ENNReal.ofReal (‖l a‖ ^ 2 / (‖l a‖ ^ 2 + 1 / (↑n + 1)) ^ 2 * ψ a ^ 2) ≤ ENNReal.ofReal (4 * TT ψ)
    obtain ⟨a, ha, I⟩ := hardy0 hl i h hψ (s := 1 / ((n:ℕ) + 1)) (by positivity)
    --> a : ℝ;  ha : a ≤ 4 * TT ψ;  I : HI (fun x => ‖l x‖ ^ 2 / (‖l x‖ ^ 2 + 1 / (↑n + 1)) ^ 2 * ψ x ^ 2) a
    rw [← ofReal_integral_eq_lintegral_ofReal I.1 (ae_of_all _ fun x => by positivity), I.2]
    --> ⊢ ENNReal.ofReal a ≤ ENNReal.ofReal (4 * TT ψ)
    exact ENNReal.ofReal_le_ofReal ha
  have nn : 0 ≤ᵐ[volume] fun x => (1 / ‖l x‖) ^ 2 * ψ x ^ 2 := ae_of_all _ fun x => by positivity
  have I : Integrable fun x => (1 / ‖l x‖) ^ 2 * ψ x ^ 2 :=
    ⟨Measurable.aestronglyMeasurable (by fun_prop), (hasFiniteIntegral_iff_ofReal nn).2 (key.trans_lt ENNReal.ofReal_lt_top)⟩
  rw [← ofReal_integral_eq_lintegral_ofReal I nn, ENNReal.ofReal_le_ofReal_iff (by positivity)] at key
  --> key : ∫ (x : Cfg N), (1 / ‖l x‖) ^ 2 * ψ x ^ 2 ≤ 4 * TT ψ
  exact ⟨I, by linarith [NN_nn ψ]⟩

lemma Good.dom {W : Cfg N → ℝ} (hU : Good U) (hV : Good V) (m : Measurable W) {c : ℝ} (hc : 0 ≤ c) (h : ∀ x, W x ^ 2 ≤ c * (U x ^ 2 + V x ^ 2)) : Good W := by
  obtain ⟨C, C0, hC⟩ := hU.bd
  --> C : ℝ;  C0 : C ≥ 0
  --> hC : ∀ (ψ : Cfg N → ℝ), Test ψ → Integrable (fun x => U x ^ 2 * ψ x ^ 2) volume ∧ ∫ (x : Cfg N), U x ^ 2 * ψ x ^ 2 ≤ C * (TT ψ + NN ψ)
  obtain ⟨D, D0, hD⟩ := hV.bd
  --> D : ℝ;  D0 : D ≥ 0
  --> hD : ∀ (ψ : Cfg N → ℝ), Test ψ → Integrable (fun x => V x ^ 2 * ψ x ^ 2) volume ∧ ∫ (x : Cfg N), V x ^ 2 * ψ x ^ 2 ≤ D * (TT ψ + NN ψ)
  refine ⟨m, c * (C + D), by positivity, fun ψ hψ => ?_⟩
  --> ψ : Cfg N → ℝ;  hψ : Test ψ
  --> ⊢ Integrable (fun x => W x ^ 2 * ψ x ^ 2) volume ∧ ∫ (x : Cfg N), W x ^ 2 * ψ x ^ 2 ≤ c * (C + D) * (TT ψ + NN ψ)
  have pc := hψ.cont
  --> pc : Continuous ψ
  have I := ((hi (hC ψ hψ).1).add (hi (hD ψ hψ).1)).mul c
  --> I : HI (fun x => c * (U x ^ 2 * ψ x ^ 2 + V x ^ 2 * ψ x ^ 2)) (c * ((∫ (x : Cfg N), U x ^ 2 * ψ x ^ 2) + ∫ (x : Cfg N), V x ^ 2 * ψ x ^ 2))
  have l (x) : W x ^ 2 * ψ x ^ 2 ≤ c * (U x ^ 2 * ψ x ^ 2 + V x ^ 2 * ψ x ^ 2) := by nlinarith [h x, sq_nonneg (ψ x)]
  have J : Integrable fun x => W x ^ 2 * ψ x ^ 2 := I.1.mono' (Measurable.aestronglyMeasurable (by fun_prop)) (ae_of_all _ fun x => by simpa using l x)
  exact ⟨J, ((hi J).le I l).trans (by nlinarith [(hC ψ hψ).2, (hD ψ hψ).2])⟩
lemma Good.add (hU : Good U) (hV : Good V) : Good fun x => U x + V x :=
  hU.dom hV (hU.1.add hV.1) zero_le_two fun x => by nlinarith [sq_nonneg (U x - V x)]
lemma Good.mono (hU : Good U) (m : Measurable V) (c : ℝ) (h : ∀ x, |V x| ≤ c * U x) : Good V :=
  hU.dom hU m (sq_nonneg c) fun x => by nlinarith [abs_le.1 (h x), sq_nonneg (c * U x)]
lemma Good.mul (hU : Good U) (c : ℝ) : Good fun x => c * U x :=
  hU.dom hU (hU.1.const_mul c) (sq_nonneg c) fun x => by nlinarith [sq_nonneg (c * U x)]
lemma Good.sub (hU : Good U) (hV : Good V) : Good fun x => U x - V x := by simpa [sub_eq_add_neg] using hU.add (hV.mul (-1))
lemma Good.abs (hU : Good U) : Good fun x => |U x| := ⟨hU.1.abs, by simpa using hU.2⟩
lemma Good.const (c : ℝ) : Good fun _ : Cfg N => c :=
  ⟨measurable_const, c ^ 2, sq_nonneg c, fun ψ h => ⟨(h.hN.mul _).1, by rw [(h.hN.mul _).2]; /-> ⊢ c ^ 2 * NN ψ ≤ c ^ 2 * (TT ψ + NN ψ) -/ nlinarith [TT_nn ψ, sq_nonneg c]⟩⟩
lemma Good.sum {ι} (s : Finset ι) {f : ι → Cfg N → ℝ} (h : ∀ i ∈ s, Good (f i)) : Good (fun x => ∑ i ∈ s, f i x) := …  -- left out, as it's much like another proof
lemma Good.loc (hU : Good U) : LocallyIntegrable U := by
  intro x
  --> x : Cfg N  ⊢ IntegrableAtFilter U (𝓝 x) volume
  let b : ContDiffBump x := ⟨1, 2, one_pos, one_lt_two⟩
  have hb : Test b := ⟨b.contDiff, b.hasCompactSupport⟩
  obtain ⟨C, -, hC⟩ := hU.bd
  --> C : ℝ
  --> hC : ∀ (ψ : Cfg N → ℝ), Test ψ → Integrable (fun x => U x ^ 2 * ψ x ^ 2) volume ∧ ∫ (x : Cfg N), U x ^ 2 * ψ x ^ 2 ≤ C * (TT ψ + NN ψ)
  refine ⟨Metric.closedBall x 1, Metric.closedBall_mem_nhds x one_pos, ((hC b hb).1.add hb.int).integrableOn.mono' hU.1.aestronglyMeasurable ?_⟩
  --> ⊢ ∀ᵐ (a : Cfg N) ∂volume.restrict (Metric.closedBall x 1), ‖U a‖ ≤ ((fun x_1 => U x_1 ^ 2 * ↑b x_1 ^ 2) + ↑b) a
  filter_upwards [ae_restrict_mem measurableSet_closedBall] with y hy
  --> y : Cfg N;  hy : y ∈ Metric.closedBall x 1  ⊢ ‖U y‖ ≤ ((fun x_1 => U x_1 ^ 2 * ↑b x_1 ^ 2) + ↑b) y
  simp only [Pi.add_apply, b.one_of_mem_closedBall hy, Real.norm_eq_abs]
  --> ⊢ |U y| ≤ U y ^ 2 * 1 ^ 2 + 1
  nlinarith [sq_abs (U y), sq_nonneg (|U y| - 1), abs_nonneg (U y)]
lemma Good.hQ (hU : Good U) (h : Test ψ) : HI (den U ψ) (QF U ψ) := hi ((h.kin.int.const_mul _).add (h.sq.intl hU.loc))
lemma Good.coer (hU : Good U) : ∃ C ≥ 0, ∀ ψ, Test ψ → TT ψ ≤ 4 * QF U ψ + C * NN ψ := by
  obtain ⟨C, C0, hC⟩ := hU.bd
  --> C : ℝ;  C0 : C ≥ 0
  --> hC : ∀ (ψ : Cfg N → ℝ), Test ψ → Integrable (fun x => U x ^ 2 * ψ x ^ 2) volume ∧ ∫ (x : Cfg N), U x ^ 2 * ψ x ^ 2 ≤ C * (TT ψ + NN ψ)
  refine ⟨4 * (C + 1) + 1, by positivity, fun ψ h => ?_⟩
  --> ψ : Cfg N → ℝ;  h : Test ψ  ⊢ TT ψ ≤ 4 * QF U ψ + (4 * (C + 1) + 1) * NN ψ
  have := (h.hT.mul (2 * (C + 1))).le ((((hU.hQ h).mul (4 * (C + 1))).add (hi (hC ψ h).1)).add (h.hN.mul (4 * (C + 1) ^ 2))) fun x => by
    --> x : Cfg N
    --> ⊢ 2 * (C + 1) * kin ψ x ≤ 4 * (C + 1) * den U ψ x + U x ^ 2 * ψ x ^ 2 + 4 * (C + 1) ^ 2 * ψ x ^ 2
    unfold den; /-> ⊢ 2 * (C + 1) * kin ψ x ≤ 4 * (C + 1) * (1 / 2 * kin ψ x + U x * ψ x ^ 2) + U x ^ 2 * ψ x ^ 2 + 4 * (C + 1) ^ 2 * ψ x ^ 2 -/ nlinarith [sq_nonneg ((U x + 2 * (C + 1)) * ψ x)]
  --> this : 2 * (C + 1) * TT ψ ≤ (4 * (C + 1) * QF U ψ + ∫ (x : Cfg N), U x ^ 2 * ψ x ^ 2) + 4 * (C + 1) ^ 2 * NN ψ
  refine le_of_mul_le_mul_left ?_ (show 0 < C + 1 by positivity)
  --> ⊢ (C + 1) * TT ψ ≤ (C + 1) * (4 * QF U ψ + (4 * (C + 1) + 1) * NN ψ)
  nlinarith [(hC ψ h).2, TT_nn ψ, NN_nn ψ]
lemma Good.up (hU : Good U) : ∃ C ≥ 0, ∀ ψ, Test ψ → ∫ x, U x * ψ x ^ 2 ≤ C * (TT ψ + NN ψ) := by
  obtain ⟨C, C0, hC⟩ := hU.bd
  --> C : ℝ;  C0 : C ≥ 0
  --> hC : ∀ (ψ : Cfg N → ℝ), Test ψ → Integrable (fun x => U x ^ 2 * ψ x ^ 2) volume ∧ ∫ (x : Cfg N), U x ^ 2 * ψ x ^ 2 ≤ C * (TT ψ + NN ψ)
  refine ⟨C + 1, by positivity, fun ψ h => ?_⟩
  --> ψ : Cfg N → ℝ;  h : Test ψ  ⊢ ∫ (x : Cfg N), U x * ψ x ^ 2 ≤ (C + 1) * (TT ψ + NN ψ)
  have := (hi (h.sq.intl hU.loc)).le ((hi (hC ψ h).1).add h.hN) fun x => by
    --> x : Cfg N  ⊢ U x * ψ x ^ 2 ≤ U x ^ 2 * ψ x ^ 2 + ψ x ^ 2
    nlinarith [sq_nonneg ((U x - 1 / 2) * ψ x), sq_nonneg (ψ x)]
  --> this : ∫ (x : Cfg N), U x * ψ x ^ 2 ≤ (∫ (x : Cfg N), U x ^ 2 * ψ x ^ 2) + NN ψ
  nlinarith [(hC ψ h).2, TT_nn ψ, NN_nn ψ]
lemma good_nuc (i : Fin N) (a : Space) : Good fun x : Cfg N => 1 / ‖x i - a‖ :=
  hardy (by fun_prop) i fun x k t => by simp [ee]; /-> ⊢ x i + t • e3 k - a = x i - a + t • e3 k -/ abel
lemma good_pair (i j : Fin N) : Good fun x : Cfg N => 1 / ‖x i - x j‖ := by
  by_cases h : j = i
  --> h : j = i
  · simpa [h] using Good.const 0
  --> h : ¬j = i
  exact hardy (by fun_prop) i fun x k t => by simp [ee, h]; /-> x : Cfg N;  k : Fin 3;  t : ℝ  ⊢ x i + t • e3 k - x j = x i - x j + t • e3 k -/ abel
def Vn (L : List (ℝ × Space)) (y : Space) : ℝ := (L.map fun n => n.1 / ‖y - n.2‖).sum
lemma good_Vn (L) (i : Fin N) : Good fun x : Cfg N => Vn L (x i) := by
  induction L with
  --> ⊢ Good fun x => Vn [] (x i)
  | nil => exact Good.const 0
  --> a : ℝ × Space;  ih : Good fun x => Vn L (x i)  ⊢ Good fun x => Vn (a :: L) (x i)
  | cons a L ih => simpa [Vn, div_eq_mul_inv] using ((good_nuc i a.2).mul a.1).add ih
def pot (L : List (ℝ × Space)) (E : ℝ) (x : Cfg N) : ℝ := coulomb L x - E
lemma good_pot (L E) : Good (pot (N := N) L E) :=
  (Good.sum _ fun i _ => (Good.sum _ fun j _ => good_pair i j).sub (good_Vn L i)).sub (Good.const E)
lemma QF_shift (L) (E F : ℝ) (h : Test ψ) : QF (pot L E) ψ = QF (pot L F) ψ + (F - E) * NN ψ :=
  ((good_pot L E).hQ h).uniq (((good_pot L F).hQ h).add (h.hN.mul _)) fun x => by simp only [den, pot]; /-> ⊢ 1 / 2 * kin ψ x + (coulomb L x - E) * ψ x ^ 2 = 1 / 2 * kin ψ x + (coulomb L x - F) * ψ x ^ 2 + (F - E) * ψ x ^ 2 -/ ring
lemma QF_smul (c : ℝ) (h : Test ψ) : QF U (fun x => c * ψ x) = c ^ 2 * QF U ψ := by
  simp only [QF, ← integral_const_mul, den, kin, dd_mul contDiff_const h.sm, dd_const, zero_mul, zero_add, mul_pow, ← Finset.mul_sum]
  --> ⊢ ∫ (x : Cfg N), 1 / 2 * (c ^ 2 * ∑ i, ∑ i_1, dd (ee i i_1) ψ x ^ 2) + U x * (c ^ 2 * ψ x ^ 2) = ∫ (a : Cfg N), c ^ 2 * (1 / 2 * ∑ i, ∑ k, dd (ee i k) ψ a ^ 2 + U a * ψ a ^ 2)
  congr 1; ext x; /-> x : Cfg N  ⊢ … = c ^ 2 * (1 / 2 * ∑ i, ∑ k, dd (ee i k) ψ x ^ 2 + U x * ψ x ^ 2) -/ ring
lemma NN_smul (c : ℝ) : NN (fun x => c * ψ x) = c ^ 2 * NN ψ := by simp only [NN, mul_pow, integral_const_mul]
lemma Pmul {up : ℕ} {g : Cfg N → ℝ} (h : Pauli up ψ) (hg : ∀ (σ : Equiv.Perm (Fin N)) x, g (x ∘ σ) = g x) : Pauli up fun x => g x * ψ x :=
  fun i j a b x => by simp [h i j a b x, hg]
lemma energy_eq (up L) (ψ : Cfg N → ℝ) : (molecule N up L).energy ψ = QF (pot L (-nuclearRepulsion L)) ψ := by
  simp only [Particles.energy, QF, den, kin, kinetic, molecule, pot, dd, ee, e3, ← Finset.sum_div]
  --> ⊢ ∫ (x : Fin N → Space), (∑ i, ∑ i_1, (fderiv ℝ ψ x) (Pi.single i (EuclideanSpace.single i_1 1)) ^ 2) / (2 * 1) + (coulomb L x + nuclearRepulsion L) * ψ x ^ 2 = ∫ (x : Cfg N), 1 / 2 * ∑ i, ∑ k, (fderiv ℝ ψ x) (Pi.single i (EuclideanSpace.single k 1)) ^ 2 + (coulomb L x - -nuclearRepulsion L) * ψ x ^ 2
  congr 1; ext x; /-> x : Fin N → Space  ⊢ (∑ i, ∑ i_1, (fderiv ℝ ψ x) (Pi.single i (EuclideanSpace.single i_1 1)) ^ 2) / (2 * 1) + (coulomb L x + nuclearRepulsion L) * ψ x ^ 2 = 1 / 2 * ∑ i, ∑ k, (fderiv ℝ ψ x) (Pi.single i (EuclideanSpace.single k 1)) ^ 2 + (coulomb L x - -nuclearRepulsion L) * ψ x ^ 2 -/ ring
/-- The electronic ground state energy. -/
def EE (N : ℕ) (L : List (ℝ × Space)) : ℝ := (molecule N 5 L).groundEnergy - nuclearRepulsion L
lemma energy_eq' {L} (E : ℝ) (h : (molecule N 5 L).IsState ψ) : (molecule N 5 L).energy ψ = QF (pot L E) ψ + E + nuclearRepulsion L := by
  rw [energy_eq, QF_shift L _ E ⟨h.1, h.2.1⟩, show NN ψ = 1 from h.2.2.2]; /-> ⊢ QF (pot L E) ψ + (E - -nuclearRepulsion L) * 1 = QF (pot L E) ψ + E + nuclearRepulsion L -/ ring
lemma NN_zero (h : Test ψ) (h0 : NN ψ = 0) : ψ = fun _ => 0 := by
  have := (h.sq.cont.ae_eq_iff_eq volume (continuous_const (y := (0:ℝ)))).1 ((integral_eq_zero_iff_of_nonneg (fun x => sq_nonneg _) h.sq.int).1 h0)
  ext x; simpa using congrFun this x
lemma normalize (L) (h : Test ψ) (p : Pauli 5 ψ) (h0 : NN ψ ≠ 0) : ∃ c : ℝ, 0 < c ∧ (molecule N 5 L).IsState fun x => c * ψ x := by
  have := (NN_nn ψ).lt_of_ne' h0
  --> this : 0 < NN ψ
  refine ⟨(√(NN ψ))⁻¹, by positivity, (h.mul contDiff_const).1, (h.mul contDiff_const).2, Pmul (g := fun _ => (√(NN ψ))⁻¹) p fun _ _ => rfl, ?_⟩
  --> ⊢ ∫ (x : Fin N → Space), (fun x => (√(NN ψ))⁻¹ * ψ x) x ^ 2 = 1
  refine (NN_smul _).trans ?_
  --> ⊢ (√(NN ψ))⁻¹ ^ 2 * NN ψ = 1
  rw [inv_pow, Real.sq_sqrt this.le]; /-> ⊢ (NN ψ)⁻¹ * NN ψ = 1 -/ field_simp
lemma QF_nn (L) (h : Test ψ) (p : Pauli 5 ψ) : 0 ≤ QF (pot L (EE N L)) ψ := by
  by_cases h0 : NN ψ = 0
  --> h0 : NN ψ = 0
  · simp [NN_zero h h0, QF, den, kin]
  --> h0 : ¬NN ψ = 0
  obtain ⟨c, c0, s⟩ := normalize L h p h0
  --> c : ℝ;  c0 : 0 < c;  s : (molecule N 5 L).IsState fun x => c * ψ x
  obtain ⟨C, -, hC⟩ := (good_pot (N := N) L (-nuclearRepulsion L)).coer
  --> C : ℝ;  hC : ∀ (ψ : Cfg N → ℝ), Test ψ → TT ψ ≤ 4 * QF (pot L (-nuclearRepulsion L)) ψ + C * NN ψ
  have : (molecule N 5 L).groundEnergy ≤ _ := csInf_le ⟨-C / 4, by
    --> ⊢ -C / 4 ∈ lowerBounds ((molecule N 5 L).energy '' {ψ | (molecule N 5 L).IsState ψ})
    rintro _ ⟨φ, s, rfl⟩
    --> φ : (Fin N → Space) → ℝ;  s : φ ∈ {ψ | (molecule N 5 L).IsState ψ}
    --> ⊢ -C / 4 ≤ (molecule N 5 L).energy φ
    have := hC φ ⟨s.1, s.2.1⟩
    --> this : TT φ ≤ 4 * QF (pot L (-nuclearRepulsion L)) φ + C * NN φ
    rw [show NN φ = 1 from s.2.2.2] at this
    --> this : TT φ ≤ 4 * QF (pot L (-nuclearRepulsion L)) φ + C * 1
    rw [energy_eq]; linarith [TT_nn φ]⟩ ⟨_, s, rfl⟩
  --> this : (molecule N 5 L).groundEnergy ≤ (molecule N 5 L).energy fun x => c * ψ x
  rw [energy_eq' (EE N L) s, QF_smul c h] at this
  --> this : (molecule N 5 L).groundEnergy ≤ c ^ 2 * QF (pot L (EE N L)) ψ + EE N L + nuclearRepulsion L
  refine nonneg_of_mul_nonneg_right ?_ (pow_pos c0 2)
  --> ⊢ 0 ≤ c ^ 2 * QF (pot L (EE N L)) ψ
  have e : EE N L = _ - _ := rfl
  --> e : EE N L = (molecule N 5 L).groundEnergy - nuclearRepulsion L
  linarith
lemma near_min (L) (h : Test ψ) (p : Pauli 5 ψ) (h0 : NN ψ ≠ 0) {ε : ℝ} (e : 0 < ε) :
    ∃ φ : Cfg N → ℝ, Test φ ∧ Pauli 5 φ ∧ NN φ = 1 ∧ QF (pot L (EE N L)) φ ≤ ε := by
  obtain ⟨c, c0, s⟩ := normalize L h p h0
  --> c : ℝ;  c0 : 0 < c;  s : (molecule N 5 L).IsState fun x => c * ψ x
  obtain ⟨_, ⟨φ, s, rfl⟩, l⟩ := Real.lt_sInf_add_pos (s := (molecule N 5 L).energy '' {ψ | (molecule N 5 L).IsState ψ}) ⟨_, _, s, rfl⟩ e
  --> φ : (Fin N → Space) → ℝ;  s : φ ∈ {ψ | (molecule N 5 L).IsState ψ}
  --> l : (molecule N 5 L).energy φ < sInf ((molecule N 5 L).energy '' {ψ | (molecule N 5 L).IsState ψ}) + ε
  refine ⟨φ, ⟨s.1, s.2.1⟩, s.2.2.1, s.2.2.2, ?_⟩
  --> ⊢ QF (pot L (EE N L)) φ ≤ ε
  rw [energy_eq' (EE N L) s] at l
  --> l : QF (pot L (EE N L)) φ + EE N L + nuclearRepulsion L < …
  have e : EE N L = sInf _ - _ := rfl
  --> e : EE N L = sInf ((molecule N 5 L).energy '' {ψ | (molecule N 5 L).IsState ψ}) - nuclearRepulsion L
  linarith
lemma norm_perm (σ : Equiv.Perm (Fin N)) (x : Cfg N) : ‖x ∘ σ‖ = ‖x‖ := …  -- left out, as it's much like another proof
lemma exists_min (N L) {ε : ℝ} (e : 0 < ε) : ∃ φ : Cfg N → ℝ, Test φ ∧ Pauli 5 φ ∧ NN φ = 1 ∧ QF (pot L (EE N L)) φ ≤ ε := by
  let b : ContDiffBump (0 : Space) := ⟨N + 1, N + 2, by positivity, by linarith⟩
  have bs : ContDiff ℝ ∞ b := b.contDiff
  have t : Test fun x : Cfg N => ∏ i, b (x i) := ⟨contDiff_prod fun i _ => by fun_prop,
    HasCompactSupport.intro (isCompact_univ_pi fun _ => b.hasCompactSupport) fun x hx => by
      --> x : Cfg N;  hx : x ∉ Set.univ.pi fun x => tsupport ↑b  ⊢ ∏ i, ↑b (x i) = 0
      simp only [Set.mem_univ_pi, not_forall] at hx
      --> hx : ∃ x_1, x x_1 ∉ tsupport ↑b
      obtain ⟨i, hi⟩ := hx
      --> i : Fin N;  hi : x i ∉ tsupport ↑b
      exact Finset.prod_eq_zero (Finset.mem_univ i) (image_eq_zero_of_notMem_tsupport hi)⟩
  have t2 := t.mul (g := fun x => (Matrix.vandermonde fun i => x i 0).det) (by
    --> ⊢ ContDiff ℝ ∞ fun x => (Matrix.vandermonde fun i => (x i).ofLp 0).det
    simp only [Matrix.det_vandermonde]; /-> ⊢ ContDiff ℝ ∞ fun x => ∏ i, ∏ j > i, ((x j).ofLp 0 - (x i).ofLp 0) -/ exact contDiff_prod fun i _ => contDiff_prod fun j _ => by fun_prop)
  --> t2 : Test fun x => (Matrix.vandermonde fun i => (x i).ofLp 0).det * ∏ i, ↑b (x i)
  refine near_min L t2 (fun i j ij _ x => ?_) (fun h0 => ?_) e
  --> i j : Fin N;  ij : i ≠ j;  x✝ : ↑i < 5 ↔ ↑j < 5;  x : Fin N → Space
  --> ⊢ (fun x => (Matrix.vandermonde fun i => (x i).ofLp 0).det * ∏ i, ↑b (x i)) (x ∘ ⇑(Equiv.swap i j)) = -(fun x => (Matrix.vandermonde fun i => (x i).ofLp 0).det * ∏ i, ↑b (x i)) x
  · have := Matrix.det_permute (Equiv.swap i j) (Matrix.vandermonde fun i => x i 0)
    --> this : ((Matrix.vandermonde fun i => (x i).ofLp 0).submatrix (⇑(Equiv.swap i j)) id).det = ↑↑(Equiv.Perm.sign (Equiv.swap i j)) * (Matrix.vandermonde fun i => (x i).ofLp 0).det
    simp only [Function.comp, Equiv.prod_comp (Equiv.swap i j) fun i => b (x i)]
    --> ⊢ (Matrix.vandermonde fun i_1 => (x ((Equiv.swap i j) i_1)).ofLp 0).det * ∏ i, ↑b (x i) = -(… * ∏ i, ↑b (x i))
    erw [this]; /-> ⊢ ↑↑(Equiv.Perm.sign (Equiv.swap i j)) * … * ∏ i, ↑b (x i) = -((Matrix.vandermonde fun i => (x i).ofLp 0).det * ∏ i, ↑b (x i)) -/ simp [ij]
  --> h0 : (NN fun x => (Matrix.vandermonde fun i => (x i).ofLp 0).det * ∏ i, ↑b (x i)) = 0  ⊢ False
  · have := congrFun (NN_zero t2 h0) fun i => (i.val : ℝ) • e3 0
    --> this : (Matrix.vandermonde fun i => ((fun i => ↑↑i • e3 0) i).ofLp 0).det * ∏ i, ↑b ((fun i => ↑↑i • e3 0) i) = 0
    refine mul_ne_zero (Matrix.det_vandermonde_ne_zero_iff.2 fun i j h => ?_) (Finset.prod_ne_zero_iff.2 fun i _ => ?_) this
    --> i j : Fin N;  h : ((fun i => ↑↑i • e3 0) i).ofLp 0 = ((fun i => ↑↑i • e3 0) j).ofLp 0  ⊢ i = j
    · simpa [Fin.ext_iff] using h
    --> i : Fin N;  x✝ : i ∈ Finset.univ  ⊢ ↑b ((fun i => ↑↑i • e3 0) i) ≠ 0
    · rw [b.one_of_mem_closedBall]; /-> ⊢ 1 ≠ 0 -/ simp
      --> ⊢ (fun i => ↑↑i • e3 0) i ∈ Metric.closedBall 0 b.rIn
      simp [norm_smul, b]; norm_cast; /-> ⊢ ↑i ≤ N + 1 -/ omega

lemma ims {θ : Cfg N → ℝ} (L) (h : Test ψ) (p : Pauli 5 ψ) (hθ : ContDiff ℝ ∞ θ) (sy : ∀ (σ : Equiv.Perm (Fin N)) x, θ (x ∘ σ) = θ x) :
    ∃ a, HI (fun x => kin θ x * ψ x ^ 2) a ∧ QF (pot L (EE N L)) (fun x => Real.sin (θ x) * ψ x) ≤ QF (pot L (EE N L)) ψ + a := by
  have I := hi (h.sq.intc (g := kin θ) (by unfold kin; /-> ⊢ Continuous fun x => ∑ i, ∑ k, dd (ee i k) θ x ^ 2 -/ fun_prop))
  --> I : HI (fun x => kin θ x * ψ x ^ 2) (∫ (x : Cfg N), kin θ x * ψ x ^ 2)
  refine ⟨_, I, ?_⟩
  --> ⊢ (QF (pot L (EE N L)) fun x => Real.sin (θ x) * ψ x) ≤ QF (pot L (EE N L)) ψ + ∫ (x : Cfg N), kin θ x * ψ x ^ 2
  have G := good_pot (N := N) L (EE N L)
  --> G : Good (pot L (EE N L))
  have := ((G.hQ (h.mul hθ.sin)).add (G.hQ (h.mul hθ.cos))).uniq ((G.hQ h).add (I.mul (1 / 2))) fun x => by
    --> x : Cfg N
    --> ⊢ den (pot L (EE N L)) (fun x => Real.sin (θ x) * ψ x) x + den (pot L (EE N L)) (fun x => Real.cos (θ x) * ψ x) x = den (pot L (EE N L)) ψ x + 1 / 2 * (kin θ x * ψ x ^ 2)
    have sc := Real.sin_sq_add_cos_sq (θ x)
    --> sc : Real.sin (θ x) ^ 2 + Real.cos (θ x) ^ 2 = 1
    have : kin (fun x => Real.sin (θ x) * ψ x) x + kin (fun x => Real.cos (θ x) * ψ x) x = kin ψ x + kin θ x * ψ x ^ 2 := by
      simp only [kin, Finset.sum_mul, ← Finset.sum_add_distrib, dd_mul hθ.sin h.sm, dd_mul hθ.cos h.sm, dd_comp hθ (Real.hasDerivAt_sin _), dd_comp hθ (Real.hasDerivAt_cos _)]
      --> ⊢ ∑ x_1, ∑ x_2, ((Real.cos (θ x) * dd (ee x_1 x_2) θ x * ψ x + Real.sin (θ x) * dd (ee x_1 x_2) ψ x) ^ 2 + (-Real.sin (θ x) * dd (ee x_1 x_2) θ x * ψ x + Real.cos (θ x) * dd (ee x_1 x_2) ψ x) ^ 2) = ∑ x_1, ∑ x_2, (dd (ee x_1 x_2) ψ x ^ 2 + dd (ee x_1 x_2) θ x ^ 2 * ψ x ^ 2)
      refine Finset.sum_congr rfl fun i _ => Finset.sum_congr rfl fun k _ => ?_
      --> i : Fin N;  x✝¹ : i ∈ Finset.univ;  k : Fin 3;  x✝ : k ∈ Finset.univ
      --> ⊢ (Real.cos (θ x) * dd (ee i k) θ x * ψ x + Real.sin (θ x) * dd (ee i k) ψ x) ^ 2 + (-Real.sin (θ x) * dd (ee i k) θ x * ψ x + Real.cos (θ x) * dd (ee i k) ψ x) ^ 2 = dd (ee i k) ψ x ^ 2 + dd (ee i k) θ x ^ 2 * ψ x ^ 2
      linear_combination (dd (ee i k) ψ x ^ 2 + dd (ee i k) θ x ^ 2 * ψ x ^ 2) * sc
    unfold den; /-> ⊢ 1 / 2 * kin (fun x => Real.sin (θ x) * ψ x) x + pot L (EE N L) x * (fun x => Real.sin (θ x) * ψ x) x ^ 2 + (1 / 2 * kin (fun x => Real.cos (θ x) * ψ x) x + pot L (EE N L) x * (fun x => Real.cos (θ x) * ψ x) x ^ 2) = 1 / 2 * kin ψ x + pot L (EE N L) x * ψ x ^ 2 + 1 / 2 * (kin θ x * ψ x ^ 2) -/ linear_combination 1 / 2 * this + pot L (EE N L) x * ψ x ^ 2 * sc
  --> this : ((QF (pot L (EE N L)) fun x => Real.sin (θ x) * ψ x) + QF (pot L (EE N L)) fun x => Real.cos (θ x) * ψ x) = QF (pot L (EE N L)) ψ + 1 / 2 * ∫ (x : Cfg N), kin θ x * ψ x ^ 2
  have n := QF_nn L (h.mul hθ.cos) (Pmul p fun σ x => by rw [sy])
  --> n : 0 ≤ QF (pot L (EE N L)) fun x => Real.cos (θ x) * ψ x
  have := I.nonneg fun x => mul_nonneg (kin_nn _ _) (sq_nonneg _)
  --> this : 0 ≤ ∫ (x : Cfg N), kin θ x * ψ x ^ 2
  linarith
end Bd
end


/-! ## Part A2 -/
noncomputable section
namespace Bd
open MeasureTheory Filter Topology
open scoped ContDiff
section
variable {N : ℕ} {ψ : Cfg N → ℝ}

lemma half_sum (f : Fin N → Fin N → ℝ) (s : ∀ i j, f i j = f j i) (d : ∀ i, f i i = 0) : ∑ i, ∑ j ∈ Finset.Iio i, f i j = 1 / 2 * ∑ i, ∑ j, f i j := …  -- left out, as it's proved elsewhere
lemma coul_eq (L) (x : Cfg N) : coulomb L x = 1 / 2 * ∑ i, ∑ j, 1 / ‖x i - x j‖ - ∑ i, Vn L (x i) := by
  rw [coulomb, Finset.sum_sub_distrib, half_sum _ (fun i j => by rw [norm_sub_rev]) (by simp)]; /-> ⊢ 1 / 2 * ∑ i, ∑ j, 1 / ‖x i - x j‖ - ∑ x_1, (List.map (fun n => n.1 / ‖x x_1 - n.2‖) L).sum = … -/ rfl
lemma pot_perm (L E) (σ : Equiv.Perm (Fin N)) (x : Cfg N) : pot L E (x ∘ σ) = pot L E x := by
  simp only [pot, coul_eq, Function.comp]
  --> ⊢ 1 / 2 * ∑ x_1, ∑ x_2, 1 / ‖x (σ x_1) - x (σ x_2)‖ - ∑ x_1, Vn L (x (σ x_1)) - E = 1 / 2 * ∑ i, ∑ j, 1 / ‖x i - x j‖ - ∑ i, Vn L (x i) - E
  rw [Equiv.sum_comp σ fun i => Vn L (x i), Equiv.sum_comp σ fun i => ∑ j, 1 / ‖x i - x (σ j)‖]
  --> ⊢ 1 / 2 * ∑ i, ∑ j, 1 / ‖x i - x (σ j)‖ - ∑ i, Vn L (x i) - E = …
  simp only [fun i => Equiv.sum_comp σ fun j => 1 / ‖x i - x j‖]
lemma int_perm (σ : Equiv.Perm (Fin N)) (F : Cfg N → ℝ) : ∫ x : Cfg N, F (x ∘ σ) = ∫ x, F x :=
  (volume_measurePreserving_piCongrLeft (fun _ => Space) σ).symm.integral_comp' F
lemma perm_sm (σ : Equiv.Perm (Fin N)) : ContDiff ℝ ∞ fun x : Cfg N => x ∘ σ := contDiff_pi.2 fun i => contDiff_apply ℝ _ _
lemma Test.comp {E F : Type*} [NormedAddCommGroup E] [NormedSpace ℝ E] [NormedAddCommGroup F] [NormedSpace ℝ F] {f : E → ℝ} (h : Test f) {A : F → E} (B : E → F)
    (a : ContDiff ℝ ∞ A) (b : Continuous B) (i : ∀ x, B (A x) = x) : Test fun x => f (A x) :=
  ⟨h.sm.comp a, HasCompactSupport.intro (h.cs.image b) fun x hx => image_eq_zero_of_notMem_tsupport fun k => hx ⟨_, k, i x⟩⟩
lemma Test.perm (h : Test ψ) (σ : Equiv.Perm (Fin N)) : Test fun x : Cfg N => ψ (x ∘ σ) :=
  h.comp _ (perm_sm σ) (perm_sm σ.symm).continuous fun x => by funext i; simp
lemma QF_perm (L E) (h : Test ψ) (σ : Equiv.Perm (Fin N)) : QF (pot L E) (fun x : Cfg N => ψ (x ∘ σ)) = QF (pot L E) ψ := by
  rw [QF, QF, ← int_perm σ (den _ ψ)]; congr 1; ext x
  --> x : Cfg N  ⊢ den (pot L E) (fun x => ψ (x ∘ ⇑σ)) x = den (pot L E) ψ (x ∘ ⇑σ)
  simp only [den, pot_perm, kin]; rw [← Equiv.sum_comp σ]; congr 2
  --> ⊢ ∑ i, ∑ k, dd (ee (σ i) k) (fun x => ψ (x ∘ ⇑σ)) x ^ 2 = ∑ i, ∑ k, dd (ee i k) ψ (x ∘ ⇑σ) ^ 2
  refine Finset.sum_congr rfl fun i _ => Finset.sum_congr rfl fun k _ => ?_
  --> i : Fin N;  x✝¹ : i ∈ Finset.univ;  k : Fin 3;  x✝ : k ∈ Finset.univ
  --> ⊢ dd (ee (σ i) k) (fun x => ψ (x ∘ ⇑σ)) x ^ 2 = dd (ee i k) ψ (x ∘ ⇑σ) ^ 2
  rw [dd_aff (v := ee i k) h.sm (perm_sm σ)]
  --> ⊢ ∀ (t : ℝ), (x + t • ee (σ i) k) ∘ ⇑σ = x ∘ ⇑σ + t • ee i k
  intro t; funext j; /-> t : ℝ;  j : Fin N  ⊢ ((x + t • ee (σ i) k) ∘ ⇑σ) j = (x ∘ ⇑σ + t • ee i k) j -/ simp [ee, Pi.single_apply]
lemma sq_orth {ι} (s : Finset ι) (a : ι → ℝ) (h : ∀ i j, i ≠ j → a i * a j = 0) : (∑ i ∈ s, a i) ^ 2 = ∑ i ∈ s, a i ^ 2 := by
  simp only [pow_two, Finset.sum_mul_sum]
  --> ⊢ ∑ i ∈ s, ∑ j ∈ s, a i * a j = ∑ x ∈ s, a x * a x
  exact Finset.sum_congr rfl fun i hi => Finset.sum_eq_single_of_mem i hi fun j _ n => h i j n.symm
lemma dd_orth {f g : Cfg N → ℝ} (hf : ContDiff ℝ ∞ f) (hg : ContDiff ℝ ∞ g) (h : ∀ x, f x * g x = 0) (v x) : dd v g x * f x = 0 := by
  have := dd_mul (v := v) (x := x) hf hg
  --> this : dd v (fun x => f x * g x) x = dd v f x * g x + f x * dd v g x
  simp only [h, dd_const] at this
  --> this : 0 = dd v f x * g x + f x * dd v g x
  rcases mul_eq_zero.1 (h x) with k | k
  --> k : f x = 0
  · simp [k]
  --> k : g x = 0
  · rw [k] at this; /-> this : 0 = dd v f x * 0 + f x * dd v g x -/ linarith
lemma QF_orth {ι} (s : Finset ι) {U} (G : Good U) {f : ι → Cfg N → ℝ} (t : ∀ i, Test (f i)) (h : ∀ i j, i ≠ j → ∀ x, f i x * f j x = 0) :
    QF U (fun x => ∑ i ∈ s, f i x) = ∑ i ∈ s, QF U (f i) := by
  refine (G.hQ (Test.sum s t)).uniq (HI.sum s fun i _ => G.hQ (t i)) fun x => ?_
  --> x : Cfg N  ⊢ den U (fun x => ∑ i ∈ s, f i x) x = ∑ i ∈ s, den U (f i) x
  have e := fun v => sq_orth s (fun i => dd v (f i) x) fun i j n => dd_orth (dd_sm (t j).sm) (t i).sm (dd_orth (t i).sm (t j).sm (h i j n) v) v x
  --> e : ∀ (v : Cfg N), (∑ i ∈ s, dd v (f i) x) ^ 2 = ∑ i ∈ s, dd v (f i) x ^ 2
  simp only [den, kin, dd_sum s fun i => (t i).sm, e, sq_orth s _ fun i j n => h i j n x, Finset.sum_add_distrib, ← Finset.mul_sum]
  --> ⊢ 1 / 2 * ∑ x_1, ∑ x_2, ∑ i ∈ s, dd (ee x_1 x_2) (f i) x ^ 2 + U x * ∑ i ∈ s, f i x ^ 2 = 1 / 2 * ∑ i ∈ s, ∑ i_1, ∑ k, dd (ee i_1 k) (f i) x ^ 2 + U x * ∑ i ∈ s, f i x ^ 2
  rw [Finset.sum_comm (s := s)]; /-> ⊢ … = 1 / 2 * ∑ y, ∑ x_1 ∈ s, ∑ k, dd (ee y k) (f x_1) x ^ 2 + U x * ∑ i ∈ s, f i x ^ 2 -/ simp only [Finset.sum_comm (s := s)]

def k3 (f : Space → ℝ) (y : Space) : ℝ := ∑ k, dd (e3 k) f y ^ 2
lemma k3_nn (f y) : 0 ≤ k3 f y := by unfold k3; positivity
lemma Test.k3 {f : Space → ℝ} (h : Test f) : Test (k3 f) := Test.sum _ fun _ => (h.dd _).sq
def ins (i : Fin (N + 1)) (y : Space) (X : Cfg N) : Cfg (N + 1) := Fin.insertNth (α := fun _ => Space) i y X
@[simp] lemma ins_same (i : Fin (N + 1)) (y X) : ins i y X i = y := by simp [ins]
@[simp] lemma ins_succ (i : Fin (N + 1)) (y X j) : ins i y X (i.succAbove j) = X j := by simp [ins]
lemma ins_sm (i : Fin (N + 1)) : ContDiff ℝ ∞ fun p : Space × Cfg N => ins i p.1 p.2 :=
  contDiff_pi.2 fun j => by induction j using Fin.succAboveCases i <;> simp <;> fun_prop
lemma ins_smX (i : Fin (N + 1)) (y) : ContDiff ℝ ∞ fun X : Cfg N => ins i y X := (ins_sm i).comp (contDiff_const.prodMk contDiff_id)
lemma ins_smY (i : Fin (N + 1)) (X) : ContDiff ℝ ∞ fun y => ins i y X := (ins_sm i).comp (contDiff_id.prodMk contDiff_const)
variable {Ψ : Cfg (N + 1) → ℝ}
lemma Test.slX (h : Test Ψ) (i y) : Test fun X => Ψ (ins i y X) := h.comp (fun x j => x (i.succAbove j)) (ins_smX i y) (by fun_prop) (by simp)
lemma Test.slY (h : Test Ψ) (i X) : Test fun y => Ψ (ins i y X) := h.comp (fun x => x i) (ins_smY i X) (by fun_prop) (by simp)
lemma dd_slX (h : Test Ψ) (i y X j k) : dd (ee j k) (fun X => Ψ (ins i y X)) X = dd (ee (i.succAbove j) k) Ψ (ins i y X) :=
  dd_aff h.sm (ins_smX i y) fun t => by funext m; /-> m : Fin (N + 1)  ⊢ ins i y (X + t • ee j k) m = (ins i y X + t • ee (i.succAbove j) k) m -/ induction m using Fin.succAboveCases i <;> simp [ee, Pi.single_apply]
lemma dd_slY (h : Test Ψ) (i y X k) : dd (e3 k) (fun y => Ψ (ins i y X)) y = dd (ee i k) Ψ (ins i y X) :=
  dd_aff h.sm (ins_smY i X) fun t => by funext m; /-> m : Fin (N + 1)  ⊢ ins i (y + t • e3 k) X m = (ins i y X + t • ee i k) m -/ induction m using Fin.succAboveCases i <;> simp [ee, Pi.single_apply]
lemma HI.ins {a} (h : HI Ψ a) (i) : HI (fun p : Space × Cfg N => Ψ (ins i p.1 p.2)) a := by
  have m := (volume_preserving_piFinSuccAbove (fun _ => Space) i).symm
  --> m : MeasurePreserving (⇑(MeasurableEquiv.piFinSuccAbove (fun x => Space) i).symm) volume volume
  exact ⟨m.integrable_comp_of_integrable h.1, (m.integral_comp' Ψ).trans h.2⟩
lemma HI.prod {A B : Type*} [MeasureSpace A] [MeasureSpace B] [SFinite (volume : Measure A)] [SFinite (volume : Measure B)] {f : A → ℝ} {g : B → ℝ} {a b} (h : HI f a) (k : HI g b) :
    HI (fun p : A × B => f p.1 * g p.2) (a * b) := ⟨h.1.mul_prod k.1, by rw [← h.2, ← k.2]; exact integral_prod_mul f g⟩
lemma den_ins (L E) (h : Test Ψ) (i y X) : den (pot L E) Ψ (ins i y X) = den (pot L E) (fun X => Ψ (ins i y X)) X + 1 / 2 * k3 (fun y => Ψ (ins i y X)) y
    + (∑ j, 1 / ‖y - X j‖ - Vn L y) * Ψ (ins i y X) ^ 2 := by
  simp only [den, kin, k3, dd_slX h, dd_slY h, pot, coul_eq, Fin.sum_univ_succAbove _ i, ins_same, ins_succ, Finset.sum_add_distrib, norm_sub_rev (X _) y, sub_self, norm_zero]
  ring
end

lemma antisym (L) {Ψ : Cfg 10 → ℝ} (h : Test Ψ) (p : ∀ a b : Fin 9, a ≠ b → (a.val < 5 ↔ b.val < 5) → ∀ x, Ψ (x ∘ Equiv.swap a.castSucc b.castSucc) = -Ψ x)
    (o : ∀ i j : Fin 10, i ≠ j → ∀ x : Cfg 10, Ψ (x ∘ Equiv.swap i 9) * Ψ (x ∘ Equiv.swap j 9) = 0) : 0 ≤ QF (pot L (EE 10 L)) Ψ := by
  let s : Fin 10 → ℤ := fun k => if k.val < 5 then 0 else if k = 9 then 1 else -1
  have t : ∀ k, Test fun x : Cfg 10 => (s k : ℝ) * Ψ (x ∘ Equiv.swap k 9) := fun k => (h.perm _).mul contDiff_const
  have D : ∀ i j : Fin 10, i ≠ j → (i.val < 5 ↔ j.val < 5) → ∀ k, (s k = 0 ∧ s (Equiv.swap i j k) = 0) ∨
      (s k = -s (Equiv.swap i j k) ∧ ∀ m, Equiv.swap i j (Equiv.swap k 9 m) = Equiv.swap (Equiv.swap i j k) 9 m) ∨
      (s k = s (Equiv.swap i j k) ∧ ∃ a b : Fin 9, a ≠ b ∧ (a.val < 5 ↔ b.val < 5) ∧ ∀ m, Equiv.swap i j (Equiv.swap k 9 m) = Equiv.swap (Equiv.swap i j k) 9 (Equiv.swap a.castSucc b.castSucc m)) := by
    set_option synthInstance.maxSize 2000 in decide +kernel
  have := QF_nn L (Test.sum Finset.univ t) fun i j n e x => by
    --> i j : Fin 10;  n : i ≠ j;  e : ↑i < 5 ↔ ↑j < 5;  x : Fin 10 → Space
    --> ⊢ ∑ i_1, ↑(s i_1) * Ψ ((x ∘ ⇑(Equiv.swap i j)) ∘ ⇑(Equiv.swap i_1 9)) = -∑ i, ↑(s i) * Ψ (x ∘ ⇑(Equiv.swap i 9))
    rw [← Finset.sum_neg_distrib]
    --> ⊢ … = ∑ x_1, -(↑(s x_1) * Ψ (x ∘ ⇑(Equiv.swap x_1 9)))
    refine Fintype.sum_equiv (Equiv.swap i j) _ _ fun k => ?_
    --> k : Fin 10
    --> ⊢ ↑(s k) * Ψ ((x ∘ ⇑(Equiv.swap i j)) ∘ ⇑(Equiv.swap k 9)) = -(↑(s ((Equiv.swap i j) k)) * Ψ (x ∘ ⇑(Equiv.swap ((Equiv.swap i j) k) 9)))
    rcases D i j n e k with ⟨a, b⟩ | ⟨a, b⟩ | ⟨c, a, b, n, e, d⟩
    --> a : s k = 0;  b : s ((Equiv.swap i j) k) = 0
    · simp [a, b]
    --> a : s k = -s ((Equiv.swap i j) k)
    --> b : ∀ (m : Fin 10), (Equiv.swap i j) ((Equiv.swap k 9) m) = (Equiv.swap ((Equiv.swap i j) k) 9) m
    · simp [Function.comp_def, a, b]
    --> c : s k = s ((Equiv.swap i j) k);  a b : Fin 9;  n : a ≠ b;  e : ↑a < 5 ↔ ↑b < 5
    --> d : ∀ (m : Fin 10), (Equiv.swap i j) ((Equiv.swap k 9) m) = (Equiv.swap ((Equiv.swap i j) k) 9) ((Equiv.swap a.castSucc b.castSucc) m)
    · rw [← mul_neg, ← p a b n e, c]; /-> ⊢ ↑(s ((Equiv.swap i j) k)) * … = ↑(s ((Equiv.swap i j) k)) * Ψ (… ∘ ⇑(Equiv.swap a.castSucc b.castSucc)) -/ simp [Function.comp_def, d]
  --> this : 0 ≤ QF (pot L (EE 10 L)) fun x => ∑ i, ↑(s i) * Ψ (x ∘ ⇑(Equiv.swap i 9))
  rw [QF_orth _ (good_pot _ _) t fun i j n x => by linear_combination (s i * s j : ℝ) * o i j n x] at this
  --> this : 0 ≤ ∑ i, QF (pot L (EE 10 L)) fun x => ↑(s i) * Ψ (x ∘ ⇑(Equiv.swap i 9))
  simp only [QF_smul _ (h.perm _), QF_perm _ _ h, ← Finset.sum_mul] at this
  --> this : 0 ≤ (∑ i, ↑(s i) ^ 2) * QF (pot L (EE 10 L)) Ψ
  exact nonneg_of_mul_nonneg_right this (by exact_mod_cast (by decide : 0 < ∑ i, s i ^ 2))

lemma add_elec (L) {f : Cfg 9 → ℝ} {φ : Space → ℝ} (hf : Test f) (p : Pauli 5 f) (hφ : Test φ) {c : ℝ}
    (h : ∀ X y, f X ≠ 0 → φ y ≠ 0 → (∀ j, X j ≠ y) ∧ ∑ j, 1 / ‖y - X j‖ - Vn L y ≤ -c) :
    0 ≤ (∫ y, φ y ^ 2) * QF (pot L (EE 10 L)) f + ((∫ y, k3 φ y) - c * ∫ y, φ y ^ 2) * NN f := by
  let Ψ : Cfg 10 → ℝ := fun x => φ (x 9) * f fun j => x j.castSucc
  have sa : ∀ j : Fin 9, j.castSucc = (9 : Fin 10).succAbove j := by decide
  have e : ∀ y X, Ψ (ins 9 y X) = φ y * f X := fun y X => by simp only [Ψ, sa, ins_same, ins_succ]
  have t : Test Ψ := ⟨(hφ.sm.comp (by fun_prop)).mul (hf.sm.comp (by fun_prop)), HasCompactSupport.intro ((hφ.cs.prod hf.cs).image (ins_sm 9).continuous) fun x hx => by
    --> x : Cfg 10;  hx : x ∉ (fun p => ins 9 p.1 p.2) '' tsupport φ ×ˢ tsupport f  ⊢ Ψ x = 0
    by_contra k
    --> k : ¬Ψ x = 0  ⊢ False
    refine hx ⟨(x 9, fun j => x j.castSucc), ⟨subset_tsupport _ (left_ne_zero_of_mul k), subset_tsupport _ (right_ne_zero_of_mul k)⟩, ?_⟩
    --> ⊢ (fun p => ins 9 p.1 p.2) (x 9, fun j => x j.castSucc) = x
    funext m; /-> m : Fin (9 + 1)  ⊢ (fun p => ins 9 p.1 p.2) (x 9, fun j => x j.castSucc) m = x m -/ induction m using Fin.succAboveCases (9 : Fin 10) <;> simp only [sa, ins_same, ins_succ]⟩
  refine (antisym L t (fun a b n s x => ?_) fun i j n x => ?_).trans ?_
  --> a b : Fin 9;  n : a ≠ b;  s : ↑a < 5 ↔ ↑b < 5;  x : Fin (9 + 1) → Space
  --> ⊢ Ψ (x ∘ ⇑(Equiv.swap a.castSucc b.castSucc)) = -Ψ x
  · have h1 : ∀ a b : Fin 9, Equiv.swap a.castSucc b.castSucc 9 = 9 := by decide
    simp only [Ψ, Function.comp, h1, ← mul_neg, ← p a b n s, Function.comp_def, (Fin.castSucc_injective 9).swap_apply]
  --> i j : Fin 10;  n : i ≠ j;  x : Cfg 10  ⊢ Ψ (x ∘ ⇑(Equiv.swap i 9)) * Ψ (x ∘ ⇑(Equiv.swap j 9)) = 0
  · by_contra k
    --> k : ¬Ψ (x ∘ ⇑(Equiv.swap i 9)) * Ψ (x ∘ ⇑(Equiv.swap j 9)) = 0  ⊢ False
    obtain ⟨m, hm⟩ := (by decide : ∀ i j : Fin 10, i ≠ j → ∃ m : Fin 9, Equiv.swap i 9 m.castSucc = Equiv.swap j 9 9) i j n
    --> m : Fin 9;  hm : (Equiv.swap i 9) m.castSucc = (Equiv.swap j 9) 9
    exact (h _ _ (right_ne_zero_of_mul (left_ne_zero_of_mul k)) (left_ne_zero_of_mul (right_ne_zero_of_mul k))).1 m (congrArg x hm)
  --> ⊢ QF (pot L (EE 10 L)) Ψ ≤ …
  refine (((good_pot L _).hQ t).ins 9).le (((hi hφ.sq.int).prod ((good_pot L _).hQ hf)).add (((hi hφ.k3.int).sub ((hi hφ.sq.int).mul c)).prod hf.hN)) fun ⟨y, X⟩ => ?_
  --> x✝ : Space × Cfg 9;  y : Space;  X : Cfg 9
  --> ⊢ den (pot L (EE 10 L)) Ψ (ins 9 (y, X).1 (y, X).2) ≤ φ (y, X).1 ^ 2 * den (pot L (EE 10 L)) f (y, X).2 + (k3 φ (y, X).1 - c * φ (y, X).1 ^ 2) * f (y, X).2 ^ 2
  rw [den_ins L _ t]
  --> ⊢ den (pot L (EE 10 L)) (fun X_1 => Ψ (ins 9 (y, X).1 X_1)) (y, X).2 + 1 / 2 * k3 (fun y_1 => Ψ (ins 9 y_1 (y, X).2)) (y, X).1 + (∑ j, 1 / ‖(y, X).1 - (y, X).2 j‖ - Vn L (y, X).1) * Ψ (ins 9 (y, X).1 (y, X).2) ^ 2 ≤ …
  have : (∑ j, 1 / ‖y - X j‖ - Vn L y) * (φ y * f X) ^ 2 ≤ -c * (φ y * f X) ^ 2 := by
    by_cases k : φ y * f X = 0
    --> k : φ y * f X = 0
    · simp [k]
    --> k : ¬φ y * f X = 0
    exact mul_le_mul_of_nonneg_right (h X y (right_ne_zero_of_mul k) (left_ne_zero_of_mul k)).2 (sq_nonneg _)
  have n := mul_nonneg (k3_nn φ y) (sq_nonneg (f X))
  --> n : 0 ≤ k3 φ y * f X ^ 2
  simp only [e, den, kin, k3, dd_mul contDiff_const hf.sm, dd_mul hφ.sm contDiff_const, dd_const, zero_mul, mul_zero, zero_add, add_zero, mul_pow, ← Finset.mul_sum, ← Finset.sum_mul] at this n ⊢
  --> n : 0 ≤ (∑ k, dd (e3 k) φ y ^ 2) * f X ^ 2
  --> this : (∑ j, 1 / ‖y - X j‖ - Vn L y) * (φ y ^ 2 * f X ^ 2) ≤ -c * (φ y ^ 2 * f X ^ 2)
  --> ⊢ 1 / 2 * (φ y ^ 2 * ∑ i, ∑ i_1, dd (ee i i_1) f X ^ 2) + pot L (EE 10 L) X * (φ y ^ 2 * f X ^ 2) + 1 / 2 * ((∑ i, dd (e3 i) φ y ^ 2) * f X ^ 2) + (∑ x, 1 / ‖y - X x‖ - Vn L y) * (φ y ^ 2 * f X ^ 2) ≤ φ y ^ 2 * (1 / 2 * ∑ x, ∑ x_1, dd (ee x x_1) f X ^ 2 + pot L (EE 10 L) X * f X ^ 2) + (∑ x, dd (e3 x) φ y ^ 2 - c * φ y ^ 2) * f X ^ 2
  linarith

lemma bump (c : Space) {a b : ℝ} (h : 0 < a) (k : a < b) : ∃ C ≥ 0, ∀ R > 0, ∃ f : Space → ℝ, Test f ∧ (∀ y, 0 ≤ f y ∧ f y ≤ 1) ∧ (∀ y, ‖y - R • c‖ ≤ a * R → f y = 1) ∧
    (∀ y, b * R ≤ ‖y - R • c‖ → f y = 0) ∧ (∀ y, k3 f y ≤ C / R ^ 2) ∧ 0 < ∫ y, f y ^ 2 ∧ ∫ y, k3 f y ≤ C / R ^ 2 * ∫ y, f y ^ 2 := by
  let g : ContDiffBump c := ⟨a, b, h, k⟩
  have t : Test g := ⟨g.contDiff, g.hasCompactSupport⟩
  obtain ⟨C, hC⟩ := t.k3.cs.exists_bound_of_continuous t.k3.cont
  --> C : ℝ;  hC : ∀ (x : Space), ‖k3 (↑g) x‖ ≤ C
  have P : 0 < ∫ y, g y ^ 2 := t.sq.cont.integral_pos_of_hasCompactSupport_nonneg_nonzero t.sq.cs (fun _ => sq_nonneg _) (x := c) (by
    --> ⊢ ↑g c ^ 2 ≠ 0
    rw [g.one_of_mem_closedBall (Metric.mem_closedBall_self h.le)]; /-> ⊢ 1 ^ 2 ≠ 0 -/ simp)
  refine ⟨max C ((∫ y, k3 g y) / ∫ y, g y ^ 2), le_max_of_le_left ((norm_nonneg _).trans (hC 0)), fun R R0 => ?_⟩
  --> R : ℝ;  R0 : R > 0
  --> ⊢ ∃ f, Test f ∧ (∀ (y : Space), 0 ≤ f y ∧ f y ≤ 1) ∧ … ∧ … ∧ (∀ (y : Space), k3 f y ≤ max C ((∫ (y : Space), k3 (↑g) y) / ∫ (y : Space), ↑g y ^ 2) / R ^ 2) ∧ 0 < ∫ (y : Space), f y ^ 2 ∧ ∫ (y : Space), k3 f y ≤ max C ((∫ (y : Space), k3 (↑g) y) / ∫ (y : Space), ↑g y ^ 2) / R ^ 2 * ∫ (y : Space), f y ^ 2
  have d : ∀ y, dist (R⁻¹ • y) c = ‖y - R • c‖ / R := fun y => by
    --> y : Space  ⊢ dist (R⁻¹ • y) c = ‖y - R • c‖ / R
    rw [dist_eq_norm, show R⁻¹ • y - c = R⁻¹ • (y - R • c) by simp [smul_sub, R0.ne'], norm_smul]; simp [abs_of_pos R0]; /-> ⊢ R⁻¹ * ‖y - R • c‖ = ‖y - R • c‖ / R -/ ring
  have e : ∀ y, k3 (fun y => g (R⁻¹ • y)) y = k3 g (R⁻¹ • y) / R ^ 2 := fun y => by
    --> y : Space  ⊢ k3 (fun y => ↑g (R⁻¹ • y)) y = k3 (↑g) (R⁻¹ • y) / R ^ 2
    simp only [k3, Finset.sum_div]; refine Finset.sum_congr rfl fun k _ => ?_
    --> k : Fin 3;  x✝ : k ∈ Finset.univ
    --> ⊢ dd (e3 k) (fun y => ↑g (R⁻¹ • y)) y ^ 2 = dd (e3 k) (↑g) (R⁻¹ • y) ^ 2 / R ^ 2
    rw [dd_aff (v := R⁻¹ • e3 k) (A := fun y : Space => R⁻¹ • y) t.sm (by fun_prop) fun t => by module, dd_smul]; /-> ⊢ (R⁻¹ * dd (e3 k) (↑g) (R⁻¹ • y)) ^ 2 = dd (e3 k) (↑g) (R⁻¹ • y) ^ 2 / R ^ 2 -/ ring
  refine ⟨fun y => g (R⁻¹ • y), t.comp (fun y => R • y) (by fun_prop) (by fun_prop) (by simp [R0.ne']), fun y => ⟨g.nonneg, g.le_one⟩,
    fun y l => g.one_of_mem_closedBall ?_, fun y l => g.zero_of_le_dist ?_, fun y => ?_, ?_⟩
  --> y : Space;  l : ‖y - R • c‖ ≤ a * R  ⊢ R⁻¹ • y ∈ Metric.closedBall c g.rIn
  · rwa [Metric.mem_closedBall, d, div_le_iff₀ R0]
  --> y : Space;  l : b * R ≤ ‖y - R • c‖  ⊢ g.rOut ≤ dist (R⁻¹ • y) c
  · rwa [d, le_div_iff₀ R0]
  --> y : Space
  --> ⊢ k3 (fun y => ↑g (R⁻¹ • y)) y ≤ max C ((∫ (y : Space), k3 (↑g) y) / ∫ (y : Space), ↑g y ^ 2) / R ^ 2
  · rw [e]; gcongr; /-> ⊢ k3 (↑g) (R⁻¹ • y) ≤ max C ((∫ (y : Space), k3 (↑g) y) / ∫ (y : Space), ↑g y ^ 2) -/ exact le_max_of_le_left ((le_abs_self _).trans (hC _))
  --> ⊢ 0 < ∫ (y : Space), (fun y => ↑g (R⁻¹ • y)) y ^ 2 ∧ ∫ (y : Space), k3 (fun y => ↑g (R⁻¹ • y)) y ≤ … * ∫ (y : Space), (fun y => ↑g (R⁻¹ • y)) y ^ 2
  simp only [e, integral_div]
  --> ⊢ 0 < ∫ (y : Space), ↑g (R⁻¹ • y) ^ 2 ∧ (∫ (a : Space), k3 (↑g) (R⁻¹ • a)) / R ^ 2 ≤ … * ∫ (y : Space), ↑g (R⁻¹ • y) ^ 2
  rw [Measure.integral_comp_inv_smul_of_nonneg volume (fun y => g y ^ 2) R0.le, Measure.integral_comp_inv_smul_of_nonneg volume (k3 g) R0.le]
  --> ⊢ 0 < R ^ Module.finrank ℝ Space • ∫ (x : Space), ↑g x ^ 2 ∧ (R ^ Module.finrank ℝ Space • ∫ (x : Space), k3 (↑g) x) / R ^ 2 ≤ … * R ^ Module.finrank ℝ Space • ∫ (x : Space), ↑g x ^ 2
  simp only [smul_eq_mul]
  --> ⊢ 0 < R ^ Module.finrank ℝ Space * ∫ (x : Space), ↑g x ^ 2 ∧ (R ^ Module.finrank ℝ Space * ∫ (x : Space), k3 (↑g) x) / R ^ 2 ≤ max C ((∫ (x : Space), k3 (↑g) x) / ∫ (x : Space), ↑g x ^ 2) / R ^ 2 * (R ^ Module.finrank ℝ Space * ∫ (x : Space), ↑g x ^ 2)
  refine ⟨by positivity, le_trans (le_of_eq ?_) (mul_le_mul_of_nonneg_right (div_le_div_of_nonneg_right (le_max_right _ _) (sq_nonneg R)) (by positivity))⟩
  --> ⊢ … = … / R ^ 2 * …
  field_simp

lemma dd_osum {N} {b : Space → ℝ} (hb : ContDiff ℝ ∞ b) (i : Fin N) (k x) : dd (ee i k) (fun x : Cfg N => ∑ j, b (x j)) x = dd (e3 k) b (x i) := by
  rw [dd_sum _ fun j => by fun_prop]; /-> ⊢ ∑ i_1, dd (ee i k) (fun x => b (x i_1)) x = dd (e3 k) b (x i) -/ simp [dd_at hb]
lemma cutoff : ∃ C ≥ 0, ∀ {N} (L) {ψ : Cfg N → ℝ} {b : Space → ℝ}, Test ψ → Pauli 5 ψ → ContDiff ℝ ∞ b → (∀ y, 0 ≤ b y) → ∀ (B : Cfg N → ℝ) (a), HI (fun x => B x * ψ x ^ 2) a → (∀ x, ∑ i, k3 b (x i) ≤ B x) →
    ∃ f, Test f ∧ Pauli 5 f ∧ NN f ≤ NN ψ ∧ (∀ x, (∀ i, b (x i) = 0) → f x = ψ x) ∧ (∀ x i, b (x i) = 1 → f x = 0) ∧ QF (pot L (EE N L)) f ≤ QF (pot L (EE N L)) ψ + C * a := by
  let g : ContDiffBump (0 : ℝ) := ⟨1 / 2, 1, by norm_num, by norm_num⟩
  have t : Test fun x => Real.pi / 2 * g x := Test.mul ⟨g.contDiff, g.hasCompactSupport⟩ contDiff_const
  obtain ⟨C, hC⟩ := t.cs.deriv.exists_bound_of_continuous (t.sm.continuous_deriv (by simp))
  --> C : ℝ;  hC : ∀ (x : ℝ), ‖deriv (fun x => Real.pi / 2 * ↑g x) x‖ ≤ C
  refine ⟨C ^ 2, sq_nonneg _, fun {N} L ψ b h p hb b0 B a I l => ?_⟩
  --> N : ℕ;  L : List (ℝ × Space);  ψ : Cfg N → ℝ;  b : Space → ℝ;  h : Test ψ;  p : Pauli 5 ψ
  --> hb : ContDiff ℝ ∞ b;  b0 : ∀ (y : Space), 0 ≤ b y;  B : Cfg N → ℝ;  a : ℝ
  --> I : HI (fun x => B x * ψ x ^ 2) a;  l : ∀ (x : Cfg N), ∑ i, k3 b (x i) ≤ B x
  --> ⊢ ∃ f, Test f ∧ Pauli 5 f ∧ NN f ≤ NN ψ ∧ … ∧ … ∧ QF (pot L (EE N L)) f ≤ QF (pot L (EE N L)) ψ + C ^ 2 * a
  have s : ContDiff ℝ ∞ fun x : Cfg N => ∑ j, b (x j) := by fun_prop
  have s2 : ContDiff ℝ ∞ fun x : Cfg N => Real.pi / 2 * g (∑ j, b (x j)) := t.sm.comp s
  have sy : ∀ (σ : Equiv.Perm (Fin N)) (x : Cfg N), ∑ j, b ((x ∘ σ) j) = ∑ j, b (x j) := fun σ x => Equiv.sum_comp σ fun j => b (x j)
  obtain ⟨a', J, q⟩ := ims L h p s2 fun σ x => by rw [sy]
  --> a' : ℝ;  J : HI (fun x => kin (fun x => Real.pi / 2 * ↑g (∑ j, b (x j))) x * ψ x ^ 2) a'
  --> q : (QF (pot L (EE N L)) fun x => Real.sin (Real.pi / 2 * ↑g (∑ j, b (x j))) * ψ x) ≤ QF (pot L (EE N L)) ψ + a'
  refine ⟨_, h.mul s2.sin, Pmul p fun σ x => by rw [sy], (h.mul s2.sin).hN.le h.hN fun x => ?_, fun x z => ?_, fun x i z => ?_, q.trans ?_⟩
  --> x : Cfg N  ⊢ (Real.sin (Real.pi / 2 * ↑g (∑ j, b (x j))) * ψ x) ^ 2 ≤ ψ x ^ 2
  · rw [mul_pow]; /-> ⊢ Real.sin (Real.pi / 2 * ↑g (∑ j, b (x j))) ^ 2 * ψ x ^ 2 ≤ ψ x ^ 2 -/ exact mul_le_of_le_one_left (sq_nonneg _) (Real.sin_sq_le_one _)
  --> x : Fin N → Space;  z : ∀ (i : Fin N), b (x i) = 0
  --> ⊢ Real.sin (Real.pi / 2 * ↑g (∑ j, b (x j))) * ψ x = ψ x
  · simp [z, g.one_of_mem_closedBall (Metric.mem_closedBall_self g.rIn_pos.le)]
  --> x : Fin N → Space;  i : Fin N;  z : b (x i) = 1
  --> ⊢ Real.sin (Real.pi / 2 * ↑g (∑ j, b (x j))) * ψ x = 0
  · rw [g.zero_of_le_dist]; /-> ⊢ Real.sin (Real.pi / 2 * 0) * ψ x = 0 -/ simp
    --> ⊢ g.rOut ≤ dist (∑ j, b (x j)) 0
    rw [dist_zero_right]; /-> ⊢ g.rOut ≤ ‖∑ j, b (x j)‖ -/ exact (z.ge.trans (Finset.single_le_sum (fun j _ => b0 (x j)) (Finset.mem_univ i))).trans (le_abs_self _)
  --> ⊢ QF (pot L (EE N L)) ψ + a' ≤ QF (pot L (EE N L)) ψ + C ^ 2 * a
  gcongr
  --> ⊢ a' ≤ C ^ 2 * a
  refine J.le (I.mul _) fun x => ?_
  --> x : Cfg N  ⊢ kin (fun x => Real.pi / 2 * ↑g (∑ j, b (x j))) x * ψ x ^ 2 ≤ C ^ 2 * (B x * ψ x ^ 2)
  rw [← mul_assoc]; gcongr
  --> ⊢ kin (fun x => Real.pi / 2 * ↑g (∑ j, b (x j))) x ≤ C ^ 2 * B x
  simp only [kin, dd_comp s (dif t.sm _).hasDerivAt, dd_osum hb, mul_pow, ← Finset.mul_sum]
  --> ⊢ deriv (fun x => Real.pi / 2 * ↑g x) (∑ j, b (x j)) ^ 2 * ∑ i, ∑ i_1, dd (e3 i_1) b (x i) ^ 2 ≤ C ^ 2 * B x
  exact mul_le_mul (sq_le_sq' (abs_le.1 (hC _)).1 (abs_le.1 (hC _)).2) (l x) (by positivity) (sq_nonneg _)

lemma Vn_low {η : ℝ} (h : 0 < η) (k : η < 1 / 4) (L : List (ℝ × Space)) (p : ∀ n ∈ L, 0 ≤ n.1) :
    ∀ᶠ R : ℝ in atTop, ∀ y, ‖y - R • e3 0‖ ≤ η * R → (L.map Prod.fst).sum / ((1 + 2 * η) * R) ≤ Vn L y := by
  induction L with
  --> p : ∀ n ∈ [], 0 ≤ n.1
  --> ⊢ ∀ᶠ (R : ℝ) in atTop, ∀ (y : Space), ‖y - R • e3 0‖ ≤ η * R → (List.map Prod.fst []).sum / ((1 + 2 * η) * R) ≤ Vn [] y
  | nil => simp [Vn]
  | cons a L ih =>
    --> a : ℝ × Space
    --> ih : (∀ n ∈ L, 0 ≤ n.1) → ∀ᶠ (R : ℝ) in atTop, ∀ (y : Space), ‖y - R • e3 0‖ ≤ η * R → (List.map Prod.fst L).sum / ((1 + 2 * η) * R) ≤ Vn L y
    --> p : ∀ n ∈ a :: L, 0 ≤ n.1
    --> ⊢ ∀ᶠ (R : ℝ) in atTop, ∀ (y : Space), ‖y - R • e3 0‖ ≤ η * R → (List.map Prod.fst (a :: L)).sum / ((1 + 2 * η) * R) ≤ Vn (a :: L) y
    filter_upwards [ih fun n hn => p n (by simp [hn]), eventually_gt_atTop 0, eventually_ge_atTop (‖a.2‖ / η)] with R i R0 R1 y l
    --> R : ℝ
    --> i : ∀ (y : Space), ‖y - R • e3 0‖ ≤ η * R → (List.map Prod.fst L).sum / ((1 + 2 * η) * R) ≤ Vn L y
    --> R0 : 0 < R;  R1 : ‖a.2‖ / η ≤ R;  y : Space;  l : ‖y - R • e3 0‖ ≤ η * R
    rw [div_le_iff₀ h] at R1
    --> R1 : ‖a.2‖ ≤ R * η
    simp only [Vn, List.map_cons, List.sum_cons, add_div]
    --> ⊢ a.1 / ((1 + 2 * η) * R) + (List.map Prod.fst L).sum / ((1 + 2 * η) * R) ≤ a.1 / ‖y - a.2‖ + (List.map (fun n => n.1 / ‖y - n.2‖) L).sum
    have n := abs_le.1 ((abs_norm_sub_norm_le _ _).trans l)
    --> n : -(η * R) ≤ ‖y‖ - ‖R • e3 0‖ ∧ ‖y‖ - ‖R • e3 0‖ ≤ η * R
    simp only [norm_smul, e3_norm, Real.norm_of_nonneg R0.le] at n
    --> n : -(η * R) ≤ ‖y‖ - R * 1 ∧ ‖y‖ - R * 1 ≤ η * R
    exact add_le_add (div_le_div_of_nonneg_left (p a (by simp)) (by nlinarith [norm_sub_norm_le y a.2]) (by nlinarith [norm_sub_le y a.2])) (i y l)

theorem zhislin (L : List (ℝ × Space)) (p : ∀ n ∈ L, 0 ≤ n.1) (hZ : 9 < (L.map Prod.fst).sum) : EE 10 L < EE 9 L := by
  by_contra! con
  --> con : EE 9 L ≤ EE 10 L  ⊢ False
  obtain ⟨η, ⟨c0, k⟩, h⟩ : ∃ η : ℝ, (0 < (L.map Prod.fst).sum / (1 + 2 * η) - 9 / (1 - 3 * η) ∧ η < 1 / 4) ∧ 0 < η := by
    have : ContinuousAt (fun η : ℝ => (L.map Prod.fst).sum / (1 + 2 * η) - 9 / (1 - 3 * η)) 0 := by fun_prop (disch := simp)
    exact ((((this.eventually (lt_mem_nhds (a := 0) (by simpa))).and (gt_mem_nhds (by norm_num))).filter_mono (nhdsWithin_le_nhds (s := Set.Ioi 0))).and self_mem_nhdsWithin).exists
  set c := (L.map Prod.fst).sum / (1 + 2 * η) - 9 / (1 - 3 * η) with hc
  obtain ⟨A, A0, hA⟩ := bump (e3 0) (a := 1 - 2 * η) (b := 1 - η) (by linarith) (by linarith)
  --> A : ℝ;  A0 : A ≥ 0
  --> hA : ∀ R > 0, ∃ f, Test f ∧ (∀ (y : Space), 0 ≤ f y ∧ f y ≤ 1) ∧ (∀ (y : Space), ‖y - R • e3 0‖ ≤ (1 - 2 * η) * R → f y = 1) ∧ (∀ (y : Space), (1 - η) * R ≤ ‖y - R • e3 0‖ → f y = 0) ∧ (∀ (y : Space), k3 f y ≤ A / R ^ 2) ∧ 0 < ∫ (y : Space), f y ^ 2 ∧ ∫ (y : Space), k3 f y ≤ A / R ^ 2 * ∫ (y : Space), f y ^ 2
  obtain ⟨B, B0, hB⟩ := bump (e3 0) (a := η / 2) (b := η) (by linarith) (by linarith)
  --> B : ℝ;  B0 : B ≥ 0
  --> hB : ∀ R > 0, ∃ f, Test f ∧ (∀ (y : Space), 0 ≤ f y ∧ f y ≤ 1) ∧ (∀ (y : Space), ‖y - R • e3 0‖ ≤ η / 2 * R → f y = 1) ∧ (∀ (y : Space), η * R ≤ ‖y - R • e3 0‖ → f y = 0) ∧ (∀ (y : Space), k3 f y ≤ B / R ^ 2) ∧ 0 < ∫ (y : Space), f y ^ 2 ∧ ∫ (y : Space), k3 f y ≤ B / R ^ 2 * ∫ (y : Space), f y ^ 2
  obtain ⟨C, C0, hC⟩ := cutoff
  --> C : ℝ;  C0 : C ≥ 0
  have key : ∀ᶠ R : ℝ in atTop, ∀ ψ : Cfg 9 → ℝ, Test ψ → Pauli 5 ψ → NN ψ = 1 → QF (pot L (EE 9 L)) ψ ≤ 1 / R ^ 2 →
      ∃ f, Test f ∧ NN f ≤ 1 / 20 ∧ ∀ x, (∀ j, (1 - η) * R ≤ ‖x j - R • e3 0‖) → f x = ψ x := by
    filter_upwards [Vn_low h k L p, eventually_gt_atTop 0, eventually_ge_atTop (20 * (1 + 9 * C * A + B) / c)] with R V R0 R1 ψ t pa n q
    --> R : ℝ
    --> V : ∀ (y : Space), ‖y - R • e3 0‖ ≤ η * R → (List.map Prod.fst L).sum / ((1 + 2 * η) * R) ≤ Vn L y
    --> R0 : 0 < R;  R1 : 20 * (1 + 9 * C * A + B) / c ≤ R;  ψ : Cfg 9 → ℝ;  t : Test ψ;  pa : Pauli 5 ψ
    --> n : NN ψ = 1;  q : QF (pot L (EE 9 L)) ψ ≤ 1 / R ^ 2
    obtain ⟨b, tb, b0, b1, b2, b3, -⟩ := hA R R0
    --> b : Space → ℝ;  tb : Test b;  b0 : ∀ (y : Space), 0 ≤ b y ∧ b y ≤ 1
    --> b1 : ∀ (y : Space), ‖y - R • e3 0‖ ≤ (1 - 2 * η) * R → b y = 1
    --> b2 : ∀ (y : Space), (1 - η) * R ≤ ‖y - R • e3 0‖ → b y = 0;  b3 : ∀ (y : Space), k3 b y ≤ A / R ^ 2
    obtain ⟨φ, tφ, -, -, φ2, -, φ3, φ4⟩ := hB R R0
    --> φ : Space → ℝ;  tφ : Test φ;  φ2 : ∀ (y : Space), η * R ≤ ‖y - R • e3 0‖ → φ y = 0
    --> φ3 : 0 < ∫ (y : Space), φ y ^ 2;  φ4 : ∫ (y : Space), k3 φ y ≤ B / R ^ 2 * ∫ (y : Space), φ y ^ 2
    obtain ⟨f, tf, pf, nf, f1, f2, qf⟩ := hC L t pa tb.sm (fun y => (b0 y).1) (fun _ => 9 * (A / R ^ 2)) _ (t.hN.mul _) fun x => by
      --> x : Cfg 9  ⊢ ∑ i, k3 b (x i) ≤ 9 * (A / R ^ 2)
      simpa using Finset.sum_le_sum fun i (_ : i ∈ Finset.univ) => b3 (x i)
    --> f : (Fin 9 → Space) → ℝ;  tf : Test f;  pf : Pauli 5 f;  nf : NN f ≤ NN ψ
    --> f1 : ∀ (x : Fin 9 → Space), (∀ (i : Fin 9), b (x i) = 0) → f x = ψ x
    --> f2 : ∀ (x : Fin 9 → Space) (i : Fin 9), b (x i) = 1 → f x = 0
    --> qf : QF (pot L (EE 9 L)) f ≤ QF (pot L (EE 9 L)) ψ + C * (9 * (A / R ^ 2) * NN ψ)
    refine ⟨f, tf, ?_, fun x l => f1 x fun i => b2 _ (l i)⟩
    --> ⊢ NN f ≤ 1 / 20
    have := add_elec L tf pf tφ (c := c / R) fun X y n1 n2 => by
      --> X : Cfg 9;  y : Space;  n1 : f X ≠ 0;  n2 : φ y ≠ 0
      --> ⊢ (∀ (j : Fin 9), X j ≠ y) ∧ ∑ j, 1 / ‖y - X j‖ - Vn L y ≤ -(c / R)
      have l1 := (not_le.1 (mt (φ2 y) n2)).le
      --> l1 : ‖y - R • e3 0‖ ≤ η * R
      have P : 0 < (1 - 3 * η) * R := mul_pos (by linarith) R0
      have l2 : ∀ j, (1 - 3 * η) * R ≤ ‖y - X j‖ := fun j => by
        --> j : Fin 9  ⊢ (1 - 3 * η) * R ≤ ‖y - X j‖
        have := not_le.1 (mt (fun l => f2 X j (b1 _ l)) n1)
        --> this : (1 - 2 * η) * R < ‖X j - R • e3 0‖
        have t := norm_sub_le_norm_sub_add_norm_sub (X j) y (R • e3 0)
        --> t : ‖X j - R • e3 0‖ ≤ ‖X j - y‖ + ‖y - R • e3 0‖
        rw [norm_sub_rev]; /-> ⊢ (1 - 3 * η) * R ≤ ‖X j - y‖ -/ linarith
      refine ⟨fun j e => by have := l2 j; rw [e, sub_self, norm_zero] at this; linarith, ?_⟩
      --> ⊢ ∑ j, 1 / ‖y - X j‖ - Vn L y ≤ -(c / R)
      refine (sub_le_sub (Finset.sum_le_sum fun j _ => one_div_le_one_div_of_le P (l2 j)) (V y l1)).trans (le_of_eq ?_)
      --> ⊢ ∑ i, 1 / ((1 - 3 * η) * R) - (List.map Prod.fst L).sum / ((1 + 2 * η) * R) = -(c / R)
      simp only [hc, ← div_div, Finset.sum_const, Finset.card_univ, Fintype.card_fin, nsmul_eq_mul]; push_cast; /-> ⊢ 9 * (1 / (1 - 3 * η) / R) - (List.map Prod.fst L).sum / (1 + 2 * η) / R = -(((List.map Prod.fst L).sum / (1 + 2 * η) - 9 / (1 - 3 * η)) / R) -/ ring
    --> this : 0 ≤ (∫ (y : Space), φ y ^ 2) * QF (pot L (EE 10 L)) f + ((∫ (y : Space), k3 φ y) - c / R * ∫ (y : Space), φ y ^ 2) * NN f
    have n0 := NN_nn f
    --> n0 : 0 ≤ NN f
    have l : 0 ≤ QF (pot L (EE 10 L)) f + (B / R ^ 2 - c / R) * NN f := nonneg_of_mul_nonneg_right (by nlinarith) φ3
    rw [QF_shift L _ (EE 9 L) tf] at l; rw [n] at qf nf
    --> nf : NN f ≤ 1;  qf : QF (pot L (EE 9 L)) f ≤ QF (pot L (EE 9 L)) ψ + C * (9 * (A / R ^ 2) * 1)
    --> l : 0 ≤ QF (pot L (EE 9 L)) f + (EE 9 L - EE 10 L) * NN f + (B / R ^ 2 - c / R) * NN f
    have l : c / R * NN f ≤ (1 + 9 * C * A + B) / R ^ 2 := by
      have := mul_le_of_le_one_right (show 0 ≤ B / R ^ 2 by positivity) nf
      --> this : B / R ^ 2 * NN f ≤ B / R ^ 2
      have := mul_le_mul_of_nonneg_right con n0
      --> this : EE 9 L * NN f ≤ EE 10 L * NN f
      simp only [div_eq_mul_inv] at *; linarith
    rw [div_le_iff₀ c0] at R1; field_simp at l
    --> R1 : 20 * (1 + 9 * C * A + B) ≤ R * c;  l : c * R * NN f ≤ 1 + 9 * C * A + B
    nlinarith [mul_pos c0 R0]
  obtain ⟨R, hR⟩ := eventually_atTop.1 (key.and (eventually_gt_atTop 0))
  --> R : ℝ
  --> hR : ∀ (b : ℝ), R ≤ b → (∀ (ψ : Cfg 9 → ℝ), Test ψ → Pauli 5 ψ → NN ψ = 1 → QF (pot L (EE 9 L)) ψ ≤ 1 / b ^ 2 → ∃ f, Test f ∧ NN f ≤ 1 / 20 ∧ ∀ (x : Cfg 9), (∀ (j : Fin 9), (1 - η) * b ≤ ‖x j - b • e3 0‖) → f x = ψ x) ∧ 0 < b
  have R0 := (hR R le_rfl).2
  --> R0 : 0 < R
  have q1 : 1 ≤ 2 / η := by rw [le_div_iff₀ h]; /-> ⊢ 1 * η ≤ 2 -/ linarith
  obtain ⟨ψ, t, pa, n, q⟩ := exists_min 9 L (ε := 1 / (R * (2 / η) ^ 10) ^ 2) (by positivity)
  --> ψ : Cfg 9 → ℝ;  t : Test ψ;  pa : Pauli 5 ψ;  n : NN ψ = 1
  --> q : QF (pot L (EE 9 L)) ψ ≤ 1 / (R * (2 / η) ^ 10) ^ 2
  choose f tf nf ef using fun m : Fin 10 => (hR (R * (2 / η) ^ m.val) (le_mul_of_one_le_right R0.le (one_le_pow₀ q1))).1 ψ t pa n (q.trans (by have := m.2.le; /-> m : Fin 10;  this : ↑m ≤ 10  ⊢ 1 / (R * (2 / η) ^ 10) ^ 2 ≤ 1 / (R * (2 / η) ^ ↑m) ^ 2 -/ gcongr))
  --> f : Fin 10 → Cfg 9 → ℝ;  tf : ∀ (m : Fin 10), Test (f m);  nf : ∀ (m : Fin 10), NN (f m) ≤ 1 / 20
  --> ef : ∀ (m : Fin 10) (x : Cfg 9), (∀ (j : Fin 9), (1 - η) * (R * (2 / η) ^ ↑m) ≤ ‖x j - (R * (2 / η) ^ ↑m) • e3 0‖) → f m x = ψ x
  have := t.hN.le (HI.usum fun m => (tf m).hN) fun x => by
    --> x : Cfg 9  ⊢ ψ x ^ 2 ≤ ∑ i, f i x ^ 2
    obtain ⟨m, hm⟩ : ∃ m : Fin 10, ∀ j, (1 - η) * (R * (2 / η) ^ m.val) ≤ ‖x j - (R * (2 / η) ^ m.val) • e3 0‖ := by
      by_contra! H; choose j hj using H
      --> j : Fin 10 → Fin 9
      --> hj : ∀ (m : Fin 10), ‖x (j m) - (R * (2 / η) ^ ↑m) • e3 0‖ < (1 - η) * (R * (2 / η) ^ ↑m)  ⊢ False
      have N : ∀ m : Fin 10, |‖x (j m)‖ - R * (2 / η) ^ m.val| < (1 - η) * (R * (2 / η) ^ m.val) := fun m => by
        --> m : Fin 10  ⊢ |‖x (j m)‖ - R * (2 / η) ^ ↑m| < (1 - η) * (R * (2 / η) ^ ↑m)
        have := (abs_norm_sub_norm_le _ _).trans_lt (hj m)
        --> this : |‖x (j m)‖ - ‖(R * (2 / η) ^ ↑m) • e3 0‖| < (1 - η) * (R * (2 / η) ^ ↑m)
        rwa [norm_smul, e3_norm, mul_one, Real.norm_of_nonneg (by positivity)] at this
      have := Fintype.card_le_of_injective j (Function.Injective.of_lt_imp_ne fun a b l e => by
        --> a b : Fin 10;  l : a < b;  e : j a = j b
        have h1 := (abs_lt.1 (N a)).2; have h2 := (abs_lt.1 (N b)).1
        --> h1 : ‖x (j a)‖ - R * (2 / η) ^ ↑a < (1 - η) * (R * (2 / η) ^ ↑a)
        --> h2 : -((1 - η) * (R * (2 / η) ^ ↑b)) < ‖x (j b)‖ - R * (2 / η) ^ ↑b
        have : η * (R * (2 / η) ^ (a.val + 1)) ≤ η * (R * (2 / η) ^ b.val) := by have : a.val + 1 ≤ b.val := l; gcongr
        rw [show η * (R * (2 / η) ^ (a.val + 1)) = 2 * (R * (2 / η) ^ a.val) by rw [pow_succ]; field_simp] at this
        --> this : 2 * (R * (2 / η) ^ ↑a) ≤ η * (R * (2 / η) ^ ↑b)
        rw [e] at h1; /-> h1 : ‖x (j b)‖ - R * (2 / η) ^ ↑a < (1 - η) * (R * (2 / η) ^ ↑a) -/ linarith [show 0 < η * (R * (2 / η) ^ a.val) by positivity])
      --> this : Fintype.card (Fin 10) ≤ Fintype.card (Fin 9)
      simp at this
    rw [← ef m x hm]; /-> ⊢ f m x ^ 2 ≤ ∑ i, f i x ^ 2 -/ exact Finset.single_le_sum (fun m _ => sq_nonneg (f m x)) (Finset.mem_univ m)
  --> this : NN ψ ≤ ∑ i, NN (f i)
  have := this.trans (Finset.sum_le_sum fun m _ => nf m)
  --> this : NN ψ ≤ ∑ i, 1 / 20
  norm_num [n] at this
end Bd
end


/-! ## Part A3 -/
noncomputable section
namespace Bd
open MeasureTheory Filter Topology
open scoped ContDiff RealInnerProductSpace

structure Jet (Λ S f f0 f1 : ℝ) : Prop where
  l0 : 0 ≤ Λ
  l1 : Λ ≤ 1
  a : |f0| ≤ S
  b : |f1| ≤ Λ * S
  c : |f - f0 - f1| ≤ Λ ^ 2 * S
section jet
variable {Λ S T f f0 f1 g g0 g1 : ℝ}
lemma Jet.add (h : Jet Λ S f f0 f1) (k : Jet Λ T g g0 g1) : Jet Λ (S + T) (f + g) (f0 + g0) (f1 + g1) := by
  obtain ⟨l0, l1, a, b, c⟩ := h; obtain ⟨-, -, a', b', c'⟩ := k
  --> l0 : 0 ≤ Λ;  l1 : Λ ≤ 1;  a : |f0| ≤ S;  b : |f1| ≤ Λ * S;  c : |f - f0 - f1| ≤ Λ ^ 2 * S
  --> a' : |g0| ≤ T;  b' : |g1| ≤ Λ * T;  c' : |g - g0 - g1| ≤ Λ ^ 2 * T
  rw [abs_le] at *
  --> a : -S ≤ f0 ∧ f0 ≤ S;  b : -(Λ * S) ≤ f1 ∧ f1 ≤ Λ * S
  --> c : -(Λ ^ 2 * S) ≤ f - f0 - f1 ∧ f - f0 - f1 ≤ Λ ^ 2 * S;  a' : -T ≤ g0 ∧ g0 ≤ T
  --> b' : -(Λ * T) ≤ g1 ∧ g1 ≤ Λ * T;  c' : -(Λ ^ 2 * T) ≤ g - g0 - g1 ∧ g - g0 - g1 ≤ Λ ^ 2 * T
  refine ⟨l0, l1, ?_, ?_, ?_⟩ <;> rw [abs_le] <;> constructor <;> linarith [a.1, a.2, b.1, b.2, c.1, c.2, a'.1, a'.2, b'.1, b'.2, c'.1, c'.2]
lemma Jet.conv (h : Jet Λ S f f0 f1) (s : S ≤ T) (e : f = g) (e0 : f0 = g0) (e1 : f1 = g1) : Jet Λ T g g0 g1 := by
  subst e e0 e1; have := h.l0
  --> this : 0 ≤ Λ  ⊢ Jet Λ T f f0 f1
  exact ⟨h.l0, h.l1, h.a.trans s, h.b.trans (by gcongr), h.c.trans (by gcongr)⟩
lemma Jet.smul (h : Jet Λ S f f0 f1) (c : ℝ) : Jet Λ (|c| * S) (c * f) (c * f0) (c * f1) := by
  refine ⟨h.l0, h.l1, ?_, ?_, ?_⟩ <;> simp only [← mul_sub, abs_mul] <;> nlinarith [h.a, h.b, h.c, abs_nonneg c]
lemma Jet.pmul (h : Jet Λ S f f0 f1) {c : ℝ} (p : 0 ≤ c) : Jet Λ (c * S) (c * f) (c * f0) (c * f1) := by simpa [abs_of_nonneg p] using h.smul c
lemma Jet.sub (h : Jet Λ S f f0 f1) (k : Jet Λ T g g0 g1) : Jet Λ (S + T) (f - g) (f0 - g0) (f1 - g1) := by
  simpa [sub_eq_add_neg] using h.add (k.smul (-1))
lemma abm {a b A B : ℝ} (h : |a| ≤ A) (k : |b| ≤ B) : |a * b| ≤ A * B := by
  rw [abs_mul]; exact mul_le_mul h k (abs_nonneg _) ((abs_nonneg _).trans h)
lemma aba {a b A B : ℝ} (h : |a| ≤ A) (k : |b| ≤ B) : |a + b| ≤ A + B := (abs_add_le _ _).trans (add_le_add h k)
lemma abb {a b A B : ℝ} (h : |a| ≤ A) (k : |b| ≤ B) : |a - b| ≤ A + B := (abs_sub _ _).trans (add_le_add h k)
lemma absum {n : ℕ} {a : Fin n → ℝ} {A : ℝ} (h : ∀ i, |a i| ≤ A) : |∑ i, a i| ≤ n * A :=
  (Finset.abs_sum_le_sum_abs _ _).trans (by simpa using Finset.sum_le_sum (s := Finset.univ) fun i _ => h i)
lemma Jet.mul (h : Jet Λ S f f0 f1) (k : Jet Λ T g g0 g1) : Jet Λ (6 * S * T) (f * g) (f0 * g0) (f0 * g1 + f1 * g0) := by
  have S0 := (abs_nonneg _).trans h.a; have T0 := (abs_nonneg _).trans k.a
  --> S0 : 0 ≤ S;  T0 : 0 ≤ T
  have l0 := h.l0; have l2 : Λ ^ 2 ≤ 1 := pow_le_one₀ l0 h.l1
  --> l0 : 0 ≤ Λ
  have ST := mul_nonneg S0 T0
  --> ST : 0 ≤ S * T
  refine ⟨l0, h.l1, (abm h.a k.a).trans (by linarith), (aba (abm h.a k.b) (abm h.b k.a)).trans (by nlinarith), ?_⟩
  --> ⊢ |f * g - f0 * g0 - (f0 * g1 + f1 * g0)| ≤ Λ ^ 2 * (6 * S * T)
  have := aba (aba (abm h.b k.b) (abm h.c (aba (aba k.a (k.b.trans (mul_le_of_le_one_left T0 h.l1))) (k.c.trans (mul_le_of_le_one_left T0 l2)))))
    (abm (aba h.a (h.b.trans (mul_le_of_le_one_left S0 h.l1))) k.c)
  --> this : |f1 * g1 + (f - f0 - f1) * (g0 + g1 + (g - g0 - g1)) + (f0 + f1) * (g - g0 - g1)| ≤ Λ * S * (Λ * T) + Λ ^ 2 * S * (T + T + T) + (S + S) * (Λ ^ 2 * T)
  exact (le_of_eq (by congr 1; ring)).trans (this.trans (le_of_eq (by ring)))
lemma Jet.const (l0 : 0 ≤ Λ) (l1 : Λ ≤ 1) (c : ℝ) : Jet Λ |c| c c 0 := ⟨l0, l1, le_rfl, by simp; positivity, by simp; /-> ⊢ 0 ≤ Λ ^ 2 * |c| -/ positivity⟩
lemma Jet.sum {ι} (s : Finset ι) (l0 : 0 ≤ Λ) (l1 : Λ ≤ 1) {S f f0 f1 : ι → ℝ} (h : ∀ i, Jet Λ (S i) (f i) (f0 i) (f1 i)) :
    Jet Λ (∑ i ∈ s, S i) (∑ i ∈ s, f i) (∑ i ∈ s, f0 i) (∑ i ∈ s, f1 i) := by
  classical
  induction s using Finset.induction_on with
  --> ⊢ Jet Λ (∑ i ∈ ∅, S i) (∑ i ∈ ∅, f i) (∑ i ∈ ∅, f0 i) (∑ i ∈ ∅, f1 i)
  | empty => simpa using Jet.const l0 l1 0
  --> a : ι;  ha : a ∉ s;  ih : Jet Λ (∑ i ∈ s, S i) (∑ i ∈ s, f i) (∑ i ∈ s, f0 i) (∑ i ∈ s, f1 i)
  --> ⊢ Jet Λ (∑ i ∈ insert a s, S i) (∑ i ∈ insert a s, f i) (∑ i ∈ insert a s, f0 i) (∑ i ∈ insert a s, f1 i)
  | insert a s ha ih => simpa [Finset.sum_insert ha] using (h a).add ih
lemma Jet.prod {ι} (s : Finset ι) (l0 : 0 ≤ Λ) (l1 : Λ ≤ 1) {f f1 : ι → ℝ} (h : ∀ i, Jet Λ S (f i) 1 (f1 i)) :
    Jet Λ ((6 * S) ^ s.card) (∏ i ∈ s, f i) 1 (∑ i ∈ s, f1 i) := by
  classical
  induction s using Finset.induction_on with
  --> ⊢ Jet Λ ((6 * S) ^ ∅.card) (∏ i ∈ ∅, f i) 1 (∑ i ∈ ∅, f1 i)
  | empty => simpa using Jet.const l0 l1 1
  --> a : ι;  ha : a ∉ s;  ih : Jet Λ ((6 * S) ^ s.card) (∏ i ∈ s, f i) 1 (∑ i ∈ s, f1 i)
  --> ⊢ Jet Λ ((6 * S) ^ (insert a s).card) (∏ i ∈ insert a s, f i) 1 (∑ i ∈ insert a s, f1 i)
  | insert a s ha ih => exact ((h a).mul ih).conv (by simp [ha, pow_succ']) (by simp [ha]) (by simp) (by simp [ha, add_comm])
lemma jet_det (l0 : 0 ≤ Λ) (l1 : Λ ≤ 1) (A : Fin 3 → Fin 3 → ℝ) (h : ∀ k l, |A k l| ≤ Λ) :
    Jet Λ 216 (Matrix.of fun k l => (if k = l then 1 else 0) + A k l).det 1 (∑ k, A k k) := by
  have j k l : Jet Λ 1 ((if k = l then 1 else 0) + A k l) (if k = l then 1 else 0) (A k l) :=
    ⟨l0, l1, by split_ifs <;> simp, by simpa using h k l, by simp; /-> k l : Fin 3  ⊢ 0 ≤ Λ ^ 2 -/ positivity⟩
  have m a b c := ((j 0 a).mul (j 1 b)).mul (j 2 c)
  --> m : ∀ (a b c : Fin 3), Jet Λ (6 * (6 * 1 * 1) * 1) (((if 0 = a then 1 else 0) + A 0 a) * ((if 1 = b then 1 else 0) + A 1 b) * ((if 2 = c then 1 else 0) + A 2 c)) (((if 0 = a then 1 else 0) * if 1 = b then 1 else 0) * if 2 = c then 1 else 0) (((if 0 = a then 1 else 0) * if 1 = b then 1 else 0) * A 2 c + ((if 0 = a then 1 else 0) * A 1 b + A 0 a * if 1 = b then 1 else 0) * if 2 = c then 1 else 0)
  refine ((((((m 0 1 2).sub (m 0 2 1)).sub (m 1 0 2)).add (m 1 2 0)).add (m 2 0 1)).sub (m 2 1 0)).conv (by norm_num) (by simp [Matrix.det_fin_three]) (by simp) ?_
  simp [Fin.sum_univ_three]; /-> ⊢ A 2 2 + (A 1 1 + A 0 0) = A 0 0 + A 1 1 + A 2 2 -/ ring
lemma jet_kin (l0 : 0 ≤ Λ) (l1 : Λ ≤ 1 / 6) (A : Fin 3 → Fin 3 → ℝ) (h : ∀ k l, |A k l| ≤ Λ) (p q : Fin 3 → ℝ) (e : ∀ k, p k = q k + ∑ l, A k l * q l) :
    Jet Λ (5832 * ∑ k, p k ^ 2) (∑ k, q k ^ 2) (∑ k, p k ^ 2) (-2 * ∑ k, ∑ l, A k l * p k * p l) := by
  set P := √(∑ k, p k ^ 2)
  have P0 : 0 ≤ P := by positivity
  have P2 : P ^ 2 = ∑ k, p k ^ 2 := Real.sq_sqrt (by positivity)
  have hp k : |p k| ≤ P := Real.abs_le_sqrt (Finset.single_le_sum (f := fun k => p k ^ 2) (fun _ _ => sq_nonneg _) (Finset.mem_univ k))
  obtain ⟨m, hm⟩ := Finite.exists_max fun k => |q k|
  --> m : Fin 3;  hm : ∀ (x : Fin 3), |q x| ≤ |q m|
  have hq k : |q k| ≤ 2 * P := by
    have := abb (hp m) (absum fun l => abm (h m l) (hm l))
    --> this : |p m - ∑ i, A m i * q i| ≤ P + ↑3 * (Λ * |q m|)
    rw [e m, add_sub_cancel_right] at this; push_cast at this
    --> this : |q m| ≤ P + 3 * (Λ * |q m|)
    nlinarith [hm k, abs_nonneg (q m)]
  have he k : |p k - q k| ≤ 3 * (Λ * (2 * P)) := by rw [e k]; /-> ⊢ |q k + ∑ l, A k l * q l - q k| ≤ 3 * (Λ * (2 * P)) -/ simpa using absum fun l => abm (h k l) (hq l)
  have j k : Jet Λ (18 * P) (q k) (p k) (-∑ l, A k l * p l) := by
    refine ⟨l0, by linarith, by linarith [hp k], ?_, ?_⟩
    --> ⊢ |(-∑ l, A k l * p l)| ≤ Λ * (18 * P)
    · rw [abs_neg]; /-> ⊢ |∑ l, A k l * p l| ≤ Λ * (18 * P) -/ exact (absum fun l => abm (h k l) (hp l)).trans (by push_cast; /-> ⊢ 3 * (Λ * P) ≤ Λ * (18 * P) -/ nlinarith)
    --> ⊢ |q k - p k - -∑ l, A k l * p l| ≤ Λ ^ 2 * (18 * P)
    · refine (le_of_eq ?_).trans ((absum fun l => abm (h k l) (he l)).trans (by push_cast; /-> ⊢ 3 * (Λ * (3 * (Λ * (2 * P)))) ≤ Λ ^ 2 * (18 * P) -/ linarith))
      --> ⊢ |q k - p k - -∑ l, A k l * p l| = |∑ i, A k i * (p i - q i)|
      congr 1; simp only [mul_sub, Finset.sum_sub_distrib]; /-> ⊢ q k - p k - -∑ l, A k l * p l = ∑ x, A k x * p x - ∑ x, A k x * q x -/ linarith [e k]
  refine (Jet.sum Finset.univ l0 (by linarith) fun k => (j k).mul (j k)).conv ?_ ?_ ?_ ?_
  --> ⊢ ∑ i, 6 * (18 * P) * (18 * P) ≤ 5832 * ∑ k, p k ^ 2
  · rw [← P2]; simp; /-> ⊢ 3 * (6 * (18 * P) * (18 * P)) ≤ 5832 * P ^ 2 -/ linarith
  --> ⊢ ∑ i, q i * q i = ∑ k, q k ^ 2
  all_goals (simp only [Fin.sum_univ_three]; ring)
def cd (u v : Space) : ℝ := -⟪u, v⟫ / ‖u‖ ^ 3
lemma jet_coul (l0 : 0 ≤ Λ) (l1 : Λ ≤ 1 / 6) {u v : Space} (h : ‖v‖ ≤ Λ * ‖u‖) : Jet Λ (3 * (1 / ‖u‖)) (1 / ‖u + v‖) (1 / ‖u‖) (cd u v) := by
  by_cases u0 : u = 0
  --> u0 : u = 0
  · have : v = 0 := by simpa [u0] using h
    simpa [u0, this, cd] using Jet.const l0 (by linarith) 0
  --> u0 : ¬u = 0
  have a0 : 0 < ‖u‖ := by positivity
  have d : |‖u + v‖ - ‖u‖| ≤ Λ * ‖u‖ := (abs_norm_sub_norm_le _ _).trans (by simpa using h)
  have b1 : ‖u‖ / 2 ≤ ‖u + v‖ := by nlinarith [(abs_le.1 d).1]
  have b0 : 0 < ‖u + v‖ := by linarith
  have i0 : 0 < 1 / ‖u‖ := by positivity
  refine ⟨l0, by linarith, by rw [abs_of_pos i0]; linarith, ?_, ?_⟩
  --> ⊢ |cd u v| ≤ Λ * (3 * (1 / ‖u‖))
  · rw [cd, abs_div, abs_neg, abs_of_pos (pow_pos a0 3), div_le_iff₀ (pow_pos a0 3)]
    --> ⊢ |⟪u, v⟫| ≤ Λ * (3 * (1 / ‖u‖)) * ‖u‖ ^ 3
    refine (abs_real_inner_le_norm u v).trans ?_
    --> ⊢ ‖u‖ * ‖v‖ ≤ Λ * (3 * (1 / ‖u‖)) * ‖u‖ ^ 3
    field_simp; /-> ⊢ ‖v‖ ≤ ‖u‖ * Λ * 3 -/ nlinarith
  --> ⊢ |1 / ‖u + v‖ - 1 / ‖u‖ - cd u v| ≤ Λ ^ 2 * (3 * (1 / ‖u‖))
  have e : 1 / ‖u + v‖ - 1 / ‖u‖ - cd u v = ((‖u + v‖ - ‖u‖) * (‖u + v‖ - ‖u‖) * ((‖u + v‖ + 2 * ‖u‖) / ‖u + v‖) - ‖v‖ * ‖v‖) * (1 / (2 * ‖u‖ ^ 3)) := by
    rw [cd, show ⟪u, v⟫ = (‖u + v‖ ^ 2 - ‖u‖ ^ 2 - ‖v‖ ^ 2) / 2 by rw [norm_add_sq_real]; ring]; field_simp; /-> ⊢ ‖u‖ ^ 2 * (‖u‖ - ‖u + v‖) * 2 - -(‖u + v‖ * (‖u + v‖ ^ 2 - ‖u‖ ^ 2 - ‖v‖ ^ 2)) = (‖u + v‖ - ‖u‖) ^ 2 * (‖u + v‖ + ‖u‖ * 2) - ‖u + v‖ * ‖v‖ ^ 2 -/ ring
  have v1 : |‖v‖| ≤ Λ * ‖u‖ := by simpa using h
  rw [e]
  --> ⊢ |((‖u + v‖ - ‖u‖) * (‖u + v‖ - ‖u‖) * ((‖u + v‖ + 2 * ‖u‖) / ‖u + v‖) - ‖v‖ * ‖v‖) * (1 / (2 * ‖u‖ ^ 3))| ≤ Λ ^ 2 * (3 * (1 / ‖u‖))
  refine (abm (abb (abm (abm d d) (B := 5) ?_) (abm v1 v1)) (abs_of_pos (by positivity)).le).trans (le_of_eq (by field_simp; /-> ⊢ Λ ^ 2 * (5 + 1) = Λ ^ 2 * 2 * 3 -/ ring))
  --> ⊢ |(‖u + v‖ + 2 * ‖u‖) / ‖u + v‖| ≤ 5
  rw [abs_of_pos (by positivity), div_le_iff₀ b0]; /-> ⊢ ‖u + v‖ + 2 * ‖u‖ ≤ 5 * ‖u + v‖ -/ linarith
end jet

def vec (η : Fin 3 → Space → ℝ) (y : Space) : Space := WithLp.toLp 2 fun k => η k y
@[simp] lemma vec_apply (η y k) : vec η y k = η k y := rfl
lemma vec_sm {η} (h : ∀ k, ContDiff ℝ ∞ (η k)) : ContDiff ℝ ∞ (vec η) := contDiff_euclidean.2 h
lemma e3_sum (v : Space) : ∑ k, v k • e3 k = v := by ext k; fin_cases k <;> simp [Fin.sum_univ_three]
lemma dd_exp (f : Space → ℝ) (v y) : dd v f y = ∑ k, v k * dd (e3 k) f y := by
  conv_lhs => rw [← e3_sum v]
  simp [dd]
lemma lip1 {f : Space → ℝ} (s : ContDiff ℝ ∞ f) {c : ℝ} (h : ∀ y k, |dd (e3 k) f y| ≤ c) (x y) : |f x - f y| ≤ 3 * c * ‖x - y‖ := by
  have c0 := (abs_nonneg _).trans (h 0 0)
  --> c0 : 0 ≤ c
  refine convex_univ.norm_image_sub_le_of_norm_fderiv_le (𝕜 := ℝ) (f := f) (fun x _ => dif s x) (fun x _ => ?_) trivial trivial
  --> x✝ : x ∈ Set.univ  ⊢ ‖fderiv ℝ f x‖ ≤ 3 * c
  refine ContinuousLinearMap.opNorm_le_bound _ (by positivity) fun v => ?_
  --> v : Space  ⊢ ‖(fderiv ℝ f x) v‖ ≤ 3 * c * ‖v‖
  show |dd v f x| ≤ _
  --> ⊢ |dd v f x| ≤ 3 * c * ‖v‖
  rw [dd_exp]; /-> ⊢ |∑ k, v.ofLp k * dd (e3 k) f x| ≤ 3 * c * ‖v‖ -/ exact (absum fun k => abm (PiLp.norm_apply_le v k) (h x k)).trans (by push_cast; /-> ⊢ 3 * (‖v‖ * c) ≤ 3 * c * ‖v‖ -/ linarith)
lemma norm3 (v : Space) {c : ℝ} (h : ∀ k, |v k| ≤ c) : ‖v‖ ≤ 3 * c := by
  rw [← e3_sum v]; refine (norm_sum_le _ _).trans ?_
  simp [norm_smul, Fin.sum_univ_three]; linarith [h 0, h 1, h 2]
variable {N : ℕ} {ψ : Cfg N → ℝ}
def Vd (L : List (ℝ × Space)) (y v : Space) : ℝ := (L.map fun n => n.1 * cd (y - n.2) v).sum
def dv (η : Fin 3 → Space → ℝ) (y : Space) : ℝ := ∑ k, dd (e3 k) (η k) y
def vden (L : List (ℝ × Space)) (E : ℝ) (η : Fin 3 → Space → ℝ) (ψ : Cfg N → ℝ) (x : Cfg N) : ℝ :=
  (∑ i, dv η (x i)) * den (pot L E) ψ x - ∑ i, ∑ k, ∑ l, dd (e3 k) (η l) (x i) * dd (ee i k) ψ x * dd (ee i l) ψ x
    + (1 / 2 * ∑ i, ∑ j, cd (x i - x j) (vec η (x i) - vec η (x j)) - ∑ i, Vd L (x i) (vec η (x i))) * ψ x ^ 2
lemma Vn_nn {L : List (ℝ × Space)} (p : ∀ n ∈ L, 0 ≤ n.1) (y) : 0 ≤ Vn L y :=
  List.sum_nonneg (by simp only [List.forall_mem_map]; /-> ⊢ ∀ j ∈ L, 0 ≤ j.1 / ‖y - j.2‖ -/ exact fun n h => div_nonneg (p n h) (norm_nonneg _))
lemma vir (L : List (ℝ × Space)) (p : ∀ n ∈ L, 0 ≤ n.1) : ∃ C ≥ 0, ∀ (ξ : Fin 3 → Space → ℝ) (Λ : ℝ), Λ ≤ 1 / 1000 → (∀ k, ContDiff ℝ ∞ (ξ k)) →
    (∀ l y k, |dd (e3 k) (ξ l) y| ≤ Λ / 9) → (∀ n ∈ L, vec ξ n.2 = 0) → ∀ ψ : Cfg N → ℝ, Test ψ → Pauli 5 ψ →
    ∃ a, HI (vden L (EE N L) ξ ψ) a ∧ 0 ≤ QF (pot L (EE N L)) ψ + a + C * Λ ^ 2 * (TT ψ + NN ψ) := by
  set E := EE N L
  --> ⊢ ∃ C ≥ 0, ∀ (ξ : Fin 3 → Space → ℝ), ∀ Λ ≤ 1 / 1000, (∀ (k : Fin 3), ContDiff ℝ ∞ (ξ k)) → … → (∀ n ∈ L, vec ξ n.2 = 0) → ∀ (ψ : Cfg N → ℝ), Test ψ → Pauli 5 ψ → ∃ a, HI (vden L E ξ ψ) a ∧ 0 ≤ QF (pot L E) ψ + a + C * Λ ^ 2 * (TT ψ + NN ψ)
  let W (x : Cfg N) : ℝ := 1 / 2 * ∑ i, ∑ j, 3 * (1 / ‖x i - x j‖) + ∑ i, 3 * Vn L (x i) + |E|
  have GW : Good W := (((Good.sum _ fun i _ => Good.sum _ fun j _ => (good_pair i j).mul 3).mul _).add (Good.sum _ fun i _ => (good_Vn L i).mul 3)).add (Good.const _)
  obtain ⟨C, C0, hC⟩ := GW.up
  --> C : ℝ;  C0 : C ≥ 0;  hC : ∀ (ψ : Cfg N → ℝ), Test ψ → ∫ (x : Cfg N), W x * ψ x ^ 2 ≤ C * (TT ψ + NN ψ)
  obtain ⟨D, hD⟩ : ∃ D : ℝ, D = 6 * (6 * 216) ^ N := ⟨_, rfl⟩
  have D0 : 0 ≤ D := by rw [hD]; /-> ⊢ 0 ≤ 6 * (6 * 216) ^ N -/ positivity
  refine ⟨D * (2916 + C), by positivity, fun ξ Λ l2 sm bd z ψ t P => ?_⟩
  --> ξ : Fin 3 → Space → ℝ;  Λ : ℝ;  l2 : Λ ≤ 1 / 1000;  sm : ∀ (k : Fin 3), ContDiff ℝ ∞ (ξ k)
  --> bd : ∀ (l : Fin 3) (y : Space) (k : Fin 3), |dd (e3 k) (ξ l) y| ≤ Λ / 9;  z : ∀ n ∈ L, vec ξ n.2 = 0
  --> ψ : Cfg N → ℝ;  t : Test ψ;  P : Pauli 5 ψ
  --> ⊢ ∃ a, HI (vden L E ξ ψ) a ∧ 0 ≤ QF (pot L E) ψ + a + D * (2916 + C) * Λ ^ 2 * (TT ψ + NN ψ)
  have l0 : 0 ≤ Λ := by linarith [(abs_nonneg _).trans (bd 0 0 0)]
  have l1 : Λ ≤ 1 := by linarith
  have l6 : Λ ≤ 1 / 6 := by linarith
  have bd' l y k : |dd (e3 k) (ξ l) y| ≤ Λ := by linarith [bd l y k]
  have lip x y : ‖vec ξ x - vec ξ y‖ ≤ Λ * ‖x - y‖ := (norm3 _ fun k => lip1 (sm k) (bd k) x y).trans (by linarith)
  obtain ⟨φ, hφ⟩ : ∃ φ : Space ≃ₜ Space, ∀ y, φ y = y + vec ξ y :=
    ⟨ApproximatesLinearOn.toHomeomorph (f' := ContinuousLinearEquiv.refl ℝ Space) (c := 1 / 2) (fun y => y + vec ξ y) (fun x _ y _ => by
      --> x : Space;  x✝¹ : x ∈ Set.univ;  y : Space;  x✝ : y ∈ Set.univ
      --> ⊢ ‖(fun y => y + vec ξ y) x - (fun y => y + vec ξ y) y - ↑(ContinuousLinearEquiv.refl ℝ Space) (x - y)‖ ≤ ↑(1 / 2) * ‖x - y‖
      refine (le_of_eq ?_).trans ((lip x y).trans (by push_cast; gcongr; /-> ⊢ Λ ≤ 1 / 2 -/ linarith))
      --> ⊢ … = ‖vec ξ x - vec ξ y‖
      congr 1; simp; abel) (Or.inr (by simp; norm_num)), fun _ => rfl⟩
  have φs : ContDiff ℝ ∞ φ := by rw [funext hφ]; /-> ⊢ ContDiff ℝ ∞ fun x => x + vec ξ x -/ exact contDiff_id.add (vec_sm sm)
  have ent y k l : fderiv ℝ φ y (e3 k) l = (if l = k then 1 else 0) + dd (e3 k) (ξ l) y := by
    have := congrArg (· (e3 k)) ((EuclideanSpace.proj l : Space →L[ℝ] ℝ).hasFDerivAt.comp y (dif φs y).hasFDerivAt).fderiv
    --> this : (fderiv ℝ (⇑(EuclideanSpace.proj l) ∘ ⇑φ) y) (e3 k) = (EuclideanSpace.proj l ∘SL fderiv ℝ (⇑φ) y) (e3 k)
    refine this.symm.trans ?_
    --> ⊢ (fderiv ℝ (⇑(EuclideanSpace.proj l) ∘ ⇑φ) y) (e3 k) = (if l = k then 1 else 0) + dd (e3 k) (ξ l) y
    show dd (e3 k) (fun y => φ y l) y = _
    --> ⊢ dd (e3 k) (fun y => (φ y).ofLp l) y = (if l = k then 1 else 0) + dd (e3 k) (ξ l) y
    simp [hφ, dd_add (coord_sm l) (sm l), dd_coord]
  have jd y : Jet Λ 216 (fderiv ℝ φ y).det 1 (dv ξ y) := by
    refine (jet_det l0 l1 (fun l k => dd (e3 k) (ξ l) y) fun l k => bd' l y k).conv le_rfl ?_ rfl rfl
    --> ⊢ (Matrix.of fun k l => (if k = l then 1 else 0) + dd (e3 l) (ξ k) y).det = (fderiv ℝ (⇑φ) y).det
    rw [ContinuousLinearMap.det, ← LinearMap.det_toMatrix (EuclideanSpace.basisFun (Fin 3) ℝ).toBasis]
    --> ⊢ … = ((LinearMap.toMatrix (EuclideanSpace.basisFun (Fin 3) ℝ).toBasis (EuclideanSpace.basisFun (Fin 3) ℝ).toBasis) ↑(fderiv ℝ (⇑φ) y)).det
    congr 1; ext l k; simp only [Matrix.of_apply, ← ent]; /-> l k : Fin 3  ⊢ ((fderiv ℝ (⇑φ) y) (e3 k)).ofLp l = … (↑(fderiv ℝ (⇑φ) y)) l k -/ simp [LinearMap.toMatrix_apply, e3]
  have dp y : 0 < (fderiv ℝ φ y).det := by nlinarith [(abs_le.1 (jd y).b).1, (abs_le.1 (jd y).c).1]
  have φi : ContDiff ℝ ∞ φ.symm := φ.contDiff_symm (f₀' := fun y => (fderiv ℝ φ y).toContinuousLinearEquivOfDetNeZero (dp y).ne')
    (fun y => by simpa using (dif φs y).hasFDerivAt) φs
  let Φ (x : Cfg N) : Cfg N := fun i => φ (x i)
  let χ (x : Cfg N) : ℝ := ψ fun i => φ.symm (x i)
  have χt : Test χ := t.comp Φ (contDiff_pi.2 fun i => φi.comp (contDiff_apply ℝ _ i)) (by fun_prop) (by simp [Φ])
  have χe x : χ (Φ x) = ψ x := by simp [χ, Φ]
  have Q0 : 0 ≤ QF (pot L E) χ := QF_nn L χt fun i j a b x => P i j a b fun i => φ.symm (x i)
  let Φ' (x : Cfg N) : Cfg N →L[ℝ] Cfg N := ContinuousLinearMap.pi fun i => (fderiv ℝ φ (x i)).comp (ContinuousLinearMap.proj i)
  have Φd x : HasFDerivAt Φ (Φ' x) x := hasFDerivAt_pi.2 fun i => (dif φs (x i)).hasFDerivAt.comp x (hasFDerivAt_apply i x)
  have bij : Function.Bijective Φ := φ.bijective.comp_left
  have cv : HI (fun x : Cfg N => (∏ i, (fderiv ℝ φ (x i)).det) * den (pot L E) χ (Φ x)) (QF (pot L E) χ) := by
    have a := integral_image_eq_integral_abs_det_fderiv_smul volume MeasurableSet.univ (fun x _ => (Φd x).hasFDerivWithinAt) bij.1.injOn (den (pot L E) χ)
    --> a : ∫ (x : Cfg N) in Φ '' Set.univ, den (pot L E) χ x = ∫ (x : Cfg N) in Set.univ, |(Φ' x).det| • den (pot L E) χ (Φ x)
    have b := integrableOn_image_iff_integrableOn_abs_det_fderiv_smul volume MeasurableSet.univ (fun x _ => (Φd x).hasFDerivWithinAt) bij.1.injOn (den (pot L E) χ)
    --> b : IntegrableOn (den (pot L E) χ) (Φ '' Set.univ) volume ↔ IntegrableOn (fun x => |(Φ' x).det| • den (pot L E) χ (Φ x)) Set.univ volume
    have e x : |(Φ' x).det| = ∏ i, (fderiv ℝ φ (x i)).det := by rw [ContinuousLinearMap.det_pi]; /-> ⊢ |∏ i, (fderiv ℝ (⇑φ) (x i)).det| = ∏ i, (fderiv ℝ (⇑φ) (x i)).det -/ exact abs_of_pos (Finset.prod_pos fun i _ => dp _)
    simp only [Set.image_univ, bij.2.range_eq, Measure.restrict_univ, integrableOn_univ, e, smul_eq_mul] at a b
    --> a : ∫ (x : Cfg N), den (pot L E) χ x = ∫ (x : Cfg N), (∏ i, (fderiv ℝ (⇑φ) (x i)).det) * den (pot L E) χ (Φ x)
    --> b : Integrable (den (pot L E) χ) volume ↔ Integrable (fun x => (∏ i, (fderiv ℝ (⇑φ) (x i)).det) * den (pot L E) χ (Φ x)) volume
    exact ⟨b.1 ((good_pot L E).hQ χt).1, a.symm⟩
  have ch x i k : dd (ee i k) ψ x = dd (ee i k) χ (Φ x) + ∑ l, dd (e3 k) (ξ l) (x i) * dd (ee i l) χ (Φ x) := by
    have := ((dif χt.sm (Φ x)).hasFDerivAt.comp x (Φd x)).fderiv
    --> this : fderiv ℝ (χ ∘ Φ) x = fderiv ℝ χ (Φ x) ∘SL Φ' x
    rw [show χ ∘ Φ = ψ from funext χe] at this
    --> this : fderiv ℝ ψ x = fderiv ℝ χ (Φ x) ∘SL Φ' x
    have e : Φ' x (ee i k) = ee i k + ∑ l, dd (e3 k) (ξ l) (x i) • ee i l := by
      ext j m; by_cases h : j = i
      --> j : Fin N;  m : Fin 3;  h : j = i
      --> ⊢ ((Φ' x) (ee i k) j).ofLp m = ((ee i k + ∑ l, dd (e3 k) (ξ l) (x i) • ee i l) j).ofLp m
      · subst h; /-> ⊢ ((Φ' x) (ee j k) j).ofLp m = ((ee j k + ∑ l, dd (e3 k) (ξ l) (x j) • ee j l) j).ofLp m -/ simp [Φ', ee, ent]
      --> j : Fin N;  m : Fin 3;  h : ¬j = i
      --> ⊢ ((Φ' x) (ee i k) j).ofLp m = ((ee i k + ∑ l, dd (e3 k) (ξ l) (x i) • ee i l) j).ofLp m
      · simp [Φ', ee, h]
    rw [dd, this, ContinuousLinearMap.comp_apply, e]; /-> ⊢ (fderiv ℝ χ (Φ x)) (ee i k + ∑ l, dd (e3 k) (ξ l) (x i) • ee i l) = … -/ simp [dd]
  have jv y : Jet Λ (3 * Vn L y) (Vn L (φ y)) (Vn L y) (Vd L y (vec ξ y)) := by
    have : ∀ K : List (ℝ × Space), K ⊆ L → Jet Λ (3 * Vn K y) (Vn K (φ y)) (Vn K y) (Vd K y (vec ξ y)) := by
      intro K; induction K with
      --> ⊢ [] ⊆ L → Jet Λ (3 * Vn [] y) (Vn [] (φ y)) (Vn [] y) (Vd [] y (vec ξ y))
      | nil => intro _; /-> a✝ : [] ⊆ L -/ simpa [Vn, Vd] using Jet.const l0 l1 0
      | cons n K ih =>
        --> n : ℝ × Space;  K : List (ℝ × Space)
        --> ih : K ⊆ L → Jet Λ (3 * Vn K y) (Vn K (φ y)) (Vn K y) (Vd K y (vec ξ y))
        --> ⊢ n :: K ⊆ L → Jet Λ (3 * Vn (n :: K) y) (Vn (n :: K) (φ y)) (Vn (n :: K) y) (Vd (n :: K) y (vec ξ y))
        intro s; rw [List.cons_subset] at s
        --> s : n ∈ L ∧ K ⊆ L
        refine (((jet_coul l0 l6 (u := y - n.2) (v := vec ξ y) (by simpa [z n s.1] using lip y n.2)).pmul (p n s.1)).add (ih s.2)).conv (le_of_eq ?_) ?_ ?_ ?_ <;>
          simp only [Vn, Vd, List.map_cons, List.sum_cons, hφ, add_sub_right_comm] <;> ring
    exact this L (List.Subset.refl _)
  have J x : Jet Λ (D * (2916 * kin ψ x + W x * ψ x ^ 2)) ((∏ i, (fderiv ℝ φ (x i)).det) * den (pot L E) χ (Φ x)) (den (pot L E) ψ x) (vden L E ξ ψ x) := by
    have a := Jet.sum Finset.univ l0 l1 fun i => jet_kin l0 l6 (fun k l => dd (e3 k) (ξ l) (x i)) (fun k l => bd' l _ k) _ _ (ch x i)
    --> a : Jet Λ (∑ i, 5832 * ∑ k, dd (ee i k) ψ x ^ 2) (∑ i, ∑ k, dd (ee i k) χ (Φ x) ^ 2) (∑ i, ∑ k, dd (ee i k) ψ x ^ 2) (∑ i, -2 * ∑ k, ∑ l, dd (e3 k) (ξ l) (x i) * dd (ee i k) ψ x * dd (ee i l) ψ x)
    have b := Jet.sum Finset.univ l0 l1 fun i => Jet.sum Finset.univ l0 l1 fun j => (jet_coul l0 l6 (lip (x i) (x j))).conv le_rfl
      (g := 1 / ‖φ (x i) - φ (x j)‖) (by simp only [hφ]; congr 2; abel) rfl rfl
    --> b : Jet Λ (∑ i, ∑ i_1, 3 * (1 / ‖x i - x i_1‖)) (∑ i, ∑ i_1, 1 / ‖φ (x i) - φ (x i_1)‖) (∑ i, ∑ i_1, 1 / ‖x i - x i_1‖) (∑ i, ∑ i_1, cd (x i - x i_1) (vec ξ (x i) - vec ξ (x i_1)))
    have c := ((b.pmul (c := 1 / 2) (by norm_num)).sub (Jet.sum Finset.univ l0 l1 fun i => jv (x i))).sub (Jet.const l0 l1 E)
    --> c : Jet Λ (1 / 2 * ∑ i, ∑ i_1, 3 * (1 / ‖x i - x i_1‖) + ∑ i, 3 * Vn L (x i) + |E|) (1 / 2 * ∑ i, ∑ i_1, 1 / ‖φ (x i) - φ (x i_1)‖ - ∑ i, Vn L (φ (x i)) - E) (1 / 2 * ∑ i, ∑ i_1, 1 / ‖x i - x i_1‖ - ∑ i, Vn L (x i) - E) (1 / 2 * ∑ i, ∑ i_1, cd (x i - x i_1) (vec ξ (x i) - vec ξ (x i_1)) - ∑ i, Vd L (x i) (vec ξ (x i)) - 0)
    refine ((Jet.prod Finset.univ l0 l1 fun i => jd (x i)).mul ((a.pmul (c := 1 / 2) (by norm_num)).add (c.pmul (sq_nonneg (ψ x))))).conv (le_of_eq ?_) ?_ ?_ ?_
    --> ⊢ 6 * (6 * 216) ^ Finset.univ.card * (1 / 2 * ∑ i, 5832 * ∑ k, dd (ee i k) ψ x ^ 2 + ψ x ^ 2 * (1 / 2 * ∑ i, ∑ i_1, 3 * (1 / ‖x i - x i_1‖) + ∑ i, 3 * Vn L (x i) + |E|)) = D * (2916 * kin ψ x + W x * ψ x ^ 2)
    · simp only [hD, W, kin, ← Finset.mul_sum, Finset.card_univ, Fintype.card_fin]; /-> ⊢ 6 * (6 * 216) ^ N * (1 / 2 * (5832 * ∑ i, ∑ k, dd (ee i k) ψ x ^ 2) + ψ x ^ 2 * (1 / 2 * (3 * ∑ i, ∑ i_1, 1 / ‖x i - x i_1‖) + 3 * ∑ i, Vn L (x i) + |E|)) = 6 * (6 * 216) ^ N * (2916 * ∑ i, ∑ k, dd (ee i k) ψ x ^ 2 + (1 / 2 * (3 * ∑ i, ∑ i_1, 1 / ‖x i - x i_1‖) + 3 * ∑ i, Vn L (x i) + |E|) * ψ x ^ 2) -/ ring
    --> ⊢ (∏ i, (fderiv ℝ (⇑φ) (x i)).det) * (1 / 2 * ∑ i, ∑ k, dd (ee i k) χ (Φ x) ^ 2 + ψ x ^ 2 * (1 / 2 * ∑ i, ∑ i_1, 1 / ‖φ (x i) - φ (x i_1)‖ - ∑ i, Vn L (φ (x i)) - E)) = (∏ i, (fderiv ℝ (⇑φ) (x i)).det) * den (pot L E) χ (Φ x)
    · simp only [den, pot, coul_eq, kin, χe]; simp only [Φ]; /-> ⊢ (∏ i, (fderiv ℝ (⇑φ) (x i)).det) * (1 / 2 * ∑ x_1, ∑ x_2, (dd (ee x_1 x_2) χ fun i => φ (x i)) ^ 2 + …) = (∏ i, (fderiv ℝ (⇑φ) (x i)).det) * (1 / 2 * ∑ x_1, ∑ x_2, (dd (ee x_1 x_2) χ fun i => φ (x i)) ^ 2 + (1 / 2 * ∑ i, ∑ i_1, 1 / ‖φ (x i) - φ (x i_1)‖ - ∑ i, Vn L (φ (x i)) - E) * ψ x ^ 2) -/ ring
    --> ⊢ 1 * (1 / 2 * ∑ i, ∑ k, dd (ee i k) ψ x ^ 2 + ψ x ^ 2 * (1 / 2 * ∑ i, ∑ i_1, 1 / ‖x i - x i_1‖ - ∑ i, Vn L (x i) - E)) = den (pot L E) ψ x
    · simp only [den, pot, coul_eq, kin]; /-> ⊢ … = 1 / 2 * ∑ i, ∑ k, dd (ee i k) ψ x ^ 2 + (1 / 2 * ∑ i, ∑ i_1, 1 / ‖x i - x i_1‖ - ∑ i, Vn L (x i) - E) * ψ x ^ 2 -/ ring
    --> ⊢ 1 * (1 / 2 * ∑ i, -2 * ∑ k, ∑ l, dd (e3 k) (ξ l) (x i) * dd (ee i k) ψ x * dd (ee i l) ψ x + ψ x ^ 2 * (1 / 2 * ∑ i, ∑ i_1, cd (x i - x i_1) (vec ξ (x i) - vec ξ (x i_1)) - ∑ i, Vd L (x i) (vec ξ (x i)) - 0)) + (∑ i, dv ξ (x i)) * (1 / 2 * ∑ i, ∑ k, dd (ee i k) ψ x ^ 2 + ψ x ^ 2 * (1 / 2 * ∑ i, ∑ i_1, 1 / ‖x i - x i_1‖ - ∑ i, Vn L (x i) - E)) = vden L E ξ ψ x
    · simp only [vden, den, pot, coul_eq, kin]; rw [← Finset.mul_sum _ _ (-2 : ℝ)]; /-> ⊢ 1 * (1 / 2 * (-2 * ∑ i, …) + …) + … = (∑ i, dv ξ (x i)) * (1 / 2 * ∑ i, ∑ k, dd (ee i k) ψ x ^ 2 + (1 / 2 * ∑ i, ∑ i_1, 1 / ‖x i - x i_1‖ - ∑ i, Vn L (x i) - E) * ψ x ^ 2) - ∑ i, ∑ k, ∑ l, dd (e3 k) (ξ l) (x i) * dd (ee i k) ψ x * dd (ee i l) ψ x + (1 / 2 * ∑ i, ∑ i_1, cd (x i - x i_1) (vec ξ (x i) - vec ξ (x i_1)) - ∑ i, Vd L (x i) (vec ξ (x i))) * ψ x ^ 2 -/ ring
  have S := ((t.hT.mul 2916).add (hi (t.sq.intl GW.loc))).mul D
  --> S : HI (fun x => D * (2916 * kin ψ x + W x * ψ x ^ 2)) (D * (2916 * TT ψ + ∫ (x : Cfg N), W x * ψ x ^ 2))
  have I : Integrable (vden L E ξ ψ) := by
    refine (S.mul Λ).1.mono' (Measurable.aestronglyMeasurable ?_) (ae_of_all _ fun x => (J x).b)
    --> ⊢ Measurable (vden L E ξ ψ)
    have v := (vec_sm sm).continuous.measurable
    --> v : Measurable (vec ξ)
    have m1 : ∀ K, Measurable fun y => Vd K y (vec ξ y) := by
      intro K; induction K with
      --> ⊢ Measurable fun y => Vd [] y (vec ξ y)
      | nil => simp [Vd]
      --> n : ℝ × Space;  K : List (ℝ × Space);  ih : Measurable fun y => Vd K y (vec ξ y)
      --> ⊢ Measurable fun y => Vd (n :: K) y (vec ξ y)
      | cons n K ih => exact Measurable.add (by unfold cd; fun_prop) ih
    have m2 : Measurable fun x : Cfg N => ∑ i, Vd L (x i) (vec ξ (x i)) := Finset.measurable_sum _ fun i _ => (m1 L).comp (measurable_pi_apply i)
    have m3 := (good_pot (N := N) L E).1
    --> m3 : Measurable (pot L E)
    have m4 := t.cont.measurable
    --> m4 : Measurable ψ
    have m5 v := (t.dd v).cont.measurable
    --> m5 : ∀ (v : Cfg N), Measurable (dd v ψ)
    have m6 v l := (dd_cont (v := v) (sm l)).measurable
    --> m6 : ∀ (v : Space) (l : Fin 3), Measurable (dd v (ξ l))
    refine Measurable.add ?_ (Measurable.mul (Measurable.sub ?_ m2) ?_) <;> (try simp only [dv, den, kin, cd]) <;> fun_prop
  refine ⟨_, hi I, ?_⟩
  --> ⊢ 0 ≤ (QF (pot L E) ψ + ∫ (x : Cfg N), vden L E ξ ψ x) + D * (2916 + C) * Λ ^ 2 * (TT ψ + NN ψ)
  have := cv.le ((((good_pot L E).hQ t).add (hi I)).add (S.mul (Λ ^ 2))) fun x => by linarith [(abs_le.1 (J x).c).2]
  --> this : QF (pot L E) χ ≤ (QF (pot L E) ψ + ∫ (x : Cfg N), vden L E ξ ψ x) + Λ ^ 2 * (D * (2916 * TT ψ + ∫ (x : Cfg N), W x * ψ x ^ 2))
  have h : 2916 * TT ψ + ∫ x, W x * ψ x ^ 2 ≤ (2916 + C) * (TT ψ + NN ψ) := by linarith [hC ψ t, NN_nn ψ]
  linarith [mul_le_mul_of_nonneg_left h (mul_nonneg (sq_nonneg Λ) D0)]

def mden (U Γ ψ : Cfg N → ℝ) (x : Cfg N) : ℝ := Γ x * den U ψ x + 1 / 2 * (∑ i, ∑ k, dd (ee i k) Γ x * dd (ee i k) ψ x) * ψ x
lemma int_den {U Γ : Cfg N → ℝ} (G : Good U) (t : Test ψ) (s : Continuous Γ) : Integrable fun x => Γ x * den U ψ x := by
  have := G.loc.integrable_smul_right_of_hasCompactSupport (s.mul t.sq.cont) t.sq.cs.mul_left
  --> this : Integrable (fun x => U x • (Γ * fun x => ψ x ^ 2) x) volume
  exact (((hi (t.kin.intc s)).mul (1 / 2)).add (hi this)).congr (fun x => by simp [den]; ring) |>.1
lemma int_mden {U Γ : Cfg N → ℝ} (G : Good U) (t : Test ψ) (s : ContDiff ℝ ∞ Γ) : Integrable (mden U Γ ψ) :=
  (int_den G t s.continuous).add (t.intc (by have := t.sm; /-> this : ContDiff ℝ ∞ ψ  ⊢ Continuous fun x => 1 / 2 * ∑ i, ∑ k, dd (ee i k) Γ x * dd (ee i k) ψ x -/ fun_prop))
lemma mult (L) : ∃ C ≥ 0, ∀ (γ : Space → ℝ) (Λ : ℝ) (ψ : Cfg N → ℝ), ContDiff ℝ ∞ γ → Test ψ → Pauli 5 ψ →
    (∀ x ∈ tsupport ψ, ∀ i, |γ (x i)| ≤ Λ ∧ ∀ k, |dd (e3 k) γ (x i)| ≤ Λ) → ∀ t : ℝ,
    t * ∫ x, mden (pot L (EE N L)) (fun x => ∑ i, γ (x i)) ψ x ≤ QF (pot L (EE N L)) ψ + C * (t * Λ) ^ 2 * (TT ψ + NN ψ) := by
  have G := good_pot (N := N) L (EE N L)
  --> G : Good (pot L (EE N L))
  obtain ⟨C, C0, hC⟩ := G.abs.up
  --> C : ℝ;  C0 : C ≥ 0
  --> hC : ∀ (ψ : Cfg N → ℝ), Test ψ → ∫ (x : Cfg N), |pot L (EE N L) x| * ψ x ^ 2 ≤ C * (TT ψ + NN ψ)
  refine ⟨N ^ 2 * (1 + C) + 3 * N, by positivity, fun γ Λ ψ s h P b t => ?_⟩
  --> γ : Space → ℝ;  Λ : ℝ;  ψ : Cfg N → ℝ;  s : ContDiff ℝ ∞ γ;  h : Test ψ;  P : Pauli 5 ψ
  --> b : ∀ x ∈ tsupport ψ, ∀ (i : Fin N), |γ (x i)| ≤ Λ ∧ ∀ (k : Fin 3), |dd (e3 k) γ (x i)| ≤ Λ;  t : ℝ
  --> ⊢ … ≤ QF (pot L (EE N L)) ψ + (↑N ^ 2 * (1 + C) + 3 * ↑N) * (t * Λ) ^ 2 * (TT ψ + NN ψ)
  set Γ : Cfg N → ℝ := fun x => ∑ i, γ (x i)
  --> ⊢ t * ∫ (x : Cfg N), mden (pot L (EE N L)) Γ ψ x ≤ …
  have Γs : ContDiff ℝ ∞ Γ := by fun_prop
  have s2 : ContDiff ℝ ∞ fun x => 1 - t / 2 * Γ x := by fun_prop
  have n := QF_nn L (h.mul s2) (Pmul P fun σ x => by simp only [Γ, Function.comp, Equiv.sum_comp σ fun i => γ (x i)])
  --> n : 0 ≤ QF (pot L (EE N L)) fun x => (1 - t / 2 * Γ x) * ψ x
  generalize pot L (EE N L) = U at *
  --> U : Cfg N → ℝ;  G : Good U
  --> hC : ∀ (ψ : Cfg N → ℝ), Test ψ → ∫ (x : Cfg N), |U x| * ψ x ^ 2 ≤ C * (TT ψ + NN ψ)
  --> n : 0 ≤ QF U fun x => (1 - t / 2 * Γ x) * ψ x
  --> ⊢ t * ∫ (x : Cfg N), mden U Γ ψ x ≤ QF U ψ + (↑N ^ 2 * (1 + C) + 3 * ↑N) * (t * Λ) ^ 2 * (TT ψ + NN ψ)
  have := (G.hQ (h.mul s2)).le (((G.hQ h).sub ((hi (int_mden G h Γs)).mul t)).add
    ((((h.hT.add (hi (h.sq.intl G.abs.loc))).mul (N ^ 2)).add (h.hN.mul (3 * N))).mul ((t * Λ) ^ 2))) fun x => by
    --> x : Cfg N
    --> ⊢ den U (fun x => (1 - t / 2 * Γ x) * ψ x) x ≤ den U ψ x - t * mden U Γ ψ x + (t * Λ) ^ 2 * (↑N ^ 2 * (kin ψ x + |U x| * ψ x ^ 2) + 3 * ↑N * ψ x ^ 2)
    simp only [mden, den, kin, dd_mul s2 h.sm, dd_sub contDiff_const (contDiff_const.mul Γs), dd_mul contDiff_const Γs, dd_const]
    by_cases hx : x ∈ tsupport ψ
    swap; /-> hx : x ∉ tsupport ψ  ⊢ (long) -/ simp [dd_out hx, image_eq_zero_of_notMem_tsupport hx]
    --> hx : x ∈ tsupport ψ  ⊢ (long)
    have b1 : Γ x ^ 2 ≤ (N * Λ) ^ 2 := by rw [← sq_abs]; gcongr; /-> ⊢ |Γ x| ≤ ↑N * Λ -/ exact absum fun i => (b x hx i).1
    have b2 i k : dd (ee i k) Γ x ^ 2 ≤ Λ ^ 2 := by rw [← sq_abs, dd_osum s]; gcongr; /-> ⊢ |dd (e3 k) γ (x i)| ≤ Λ -/ exact (b x hx i).2 k
    have k i k : ((0 - (0 * Γ x + t / 2 * dd (ee i k) Γ x)) * ψ x + (1 - t / 2 * Γ x) * dd (ee i k) ψ x) ^ 2 ≤
        (1 - t * Γ x + 2 * (t * N * Λ) ^ 2) * dd (ee i k) ψ x ^ 2 - t * ψ x * (dd (ee i k) Γ x * dd (ee i k) ψ x) + 2 * (t * Λ * ψ x) ^ 2 := by
      linarith [mul_le_mul_of_nonneg_left b1 (sq_nonneg (t * dd (ee i k) ψ x)), mul_le_mul_of_nonneg_left (b2 i k) (sq_nonneg (t * ψ x)),
        sq_nonneg (t * (dd (ee i k) Γ x * ψ x - Γ x * dd (ee i k) ψ x)), sq_nonneg (t * Λ * ψ x), sq_nonneg (t * N * Λ * dd (ee i k) ψ x)]
    have := Finset.sum_le_sum (s := Finset.univ) fun i _ => Finset.sum_le_sum (s := Finset.univ) fun l _ => k i l
    --> this : ∑ i, ∑ i_1, ((0 - (0 * Γ x + t / 2 * dd (ee i i_1) Γ x)) * ψ x + (1 - t / 2 * Γ x) * dd (ee i i_1) ψ x) ^ 2 ≤ ∑ i, ∑ i_1, ((1 - t * Γ x + 2 * (t * ↑N * Λ) ^ 2) * dd (ee i i_1) ψ x ^ 2 - t * ψ x * (dd (ee i i_1) Γ x * dd (ee i i_1) ψ x) + 2 * (t * Λ * ψ x) ^ 2)
    --> ⊢ (long)
    simp only [Finset.sum_add_distrib, Finset.sum_sub_distrib, ← Finset.mul_sum, Finset.sum_const, Finset.card_univ, Fintype.card_fin, nsmul_eq_mul] at this
    --> this : … ≤ … * ∑ i, ∑ i_1, dd (ee i i_1) ψ x ^ 2 - t * ψ x * ∑ i, ∑ i_1, dd (ee i i_1) Γ x * dd (ee i i_1) ψ x + 2 * (↑3 * (↑N * (t * Λ * ψ x) ^ 2))
    --> ⊢ (long)
    have u : U x / 4 * Γ x ^ 2 ≤ |U x| * (N * Λ) ^ 2 := mul_le_mul (by linarith [le_abs_self (U x), abs_nonneg (U x)]) b1 (sq_nonneg _) (abs_nonneg _)
    push_cast at this
    --> this : … ≤ … + 2 * (3 * (↑N * (t * Λ * ψ x) ^ 2))  ⊢ (long)
    linarith [mul_le_mul_of_nonneg_left u (sq_nonneg (t * ψ x))]
  --> this : (QF U fun x => (1 - t / 2 * Γ x) * ψ x) ≤ (QF U ψ - t * ∫ (x : Cfg N), mden U Γ ψ x) + (t * Λ) ^ 2 * (↑N ^ 2 * (TT ψ + ∫ (x : Cfg N), |U x| * ψ x ^ 2) + 3 * ↑N * NN ψ)
  have k : N ^ 2 * (TT ψ + ∫ x, |U x| * ψ x ^ 2) + 3 * N * NN ψ ≤ (N ^ 2 * (1 + C) + 3 * N) * (TT ψ + NN ψ) := by
    linarith [mul_le_mul_of_nonneg_left (hC ψ h) (sq_nonneg (N:ℝ)), mul_nonneg (sq_nonneg (N:ℝ)) (NN_nn ψ), mul_nonneg N.cast_nonneg (TT_nn ψ)]
  linarith [mul_le_mul_of_nonneg_left k (sq_nonneg (t * Λ))]
end Bd
end


/-! ## Part A4 -/
noncomputable section
namespace Bd
open MeasureTheory Filter Topology
open scoped ContDiff RealInnerProductSpace

lemma ins_swap {N} (i : Fin (N + 1)) (y) (X : Cfg N) (a b) : ins i y (X ∘ Equiv.swap a b) = ins i y X ∘ Equiv.swap (i.succAbove a) (i.succAbove b) := by
  funext j; induction j using Fin.succAboveCases i with
  | x => simp [Equiv.swap_apply_of_ne_of_ne]
  | p j => simp [Fin.succAbove_right_injective.swap_apply]
lemma slice_nn {U : Cfg 9 → ℝ} (sy : ∀ (σ : Equiv.Perm (Fin 9)) X, U (X ∘ σ) = U X) (h : ∀ f, Test f → Pauli 5 f → 0 ≤ QF U f)
    {ψ : Cfg 10 → ℝ} (t : Test ψ) (P : Pauli 5 ψ) (i y) : 0 ≤ QF U fun X => ψ (ins i y X) := by
  obtain ⟨σ, hσ⟩ : ∃ σ : Equiv.Perm (Fin 9), ∀ a b : Fin 9, (a.val < 5 ↔ b.val < 5) → ((i.succAbove (σ.symm a)).val < 5 ↔ (i.succAbove (σ.symm b)).val < 5) :=
    ⟨if i.val < 5 then Fin.revPerm else 1, by revert i; /-> ⊢ ∀ (i : Fin (9 + 1)) (a b : Fin 9), (↑a < 5 ↔ ↑b < 5) → (↑(i.succAbove ((Equiv.symm (if ↑i < 5 then Fin.revPerm else 1)) a)) < 5 ↔ ↑(i.succAbove ((Equiv.symm (if ↑i < 5 then Fin.revPerm else 1)) b)) < 5) -/ decide +kernel⟩
  refine (h _ ((t.slX i y).perm σ) fun a b n s X => ?_).trans (le_of_eq ?_)
  --> a b : Fin 9;  n : a ≠ b;  s : ↑a < 5 ↔ ↑b < 5;  X : Fin 9 → Space
  --> ⊢ ψ (ins i y ((X ∘ ⇑(Equiv.swap a b)) ∘ ⇑σ)) = -ψ (ins i y (X ∘ ⇑σ))
  · rw [← P _ _ (by simpa using n) (hσ a b s), ← ins_swap]; congr 2; funext j
    --> j : Fin 9
    --> ⊢ ((X ∘ ⇑(Equiv.swap a b)) ∘ ⇑σ) j = ((X ∘ ⇑σ) ∘ ⇑(Equiv.swap ((Equiv.symm σ) a) ((Equiv.symm σ) b))) j
    simp [← σ.injective.swap_apply]
  --> ⊢ (QF U fun x => ψ (ins i y (x ∘ ⇑σ))) = QF U fun X => ψ (ins i y X)
  rw [QF, QF, ← int_perm σ (den _ fun X => ψ (ins i y X))]; congr 1; ext x
  --> x : Cfg 9  ⊢ den U (fun x => ψ (ins i y (x ∘ ⇑σ))) x = den U (fun X => ψ (ins i y X)) (x ∘ ⇑σ)
  simp only [den, sy, kin]; rw [← Equiv.sum_comp σ]; congr 2
  --> ⊢ ∑ i_1, ∑ k, dd (ee (σ i_1) k) (fun x => ψ (ins i y (x ∘ ⇑σ))) x ^ 2 = ∑ i_1, ∑ k, dd (ee i_1 k) (fun X => ψ (ins i y X)) (x ∘ ⇑σ) ^ 2
  refine Finset.sum_congr rfl fun j _ => Finset.sum_congr rfl fun k _ => ?_
  --> j : Fin 9;  x✝¹ : j ∈ Finset.univ;  k : Fin 3;  x✝ : k ∈ Finset.univ
  --> ⊢ dd (ee (σ j) k) (fun x => ψ (ins i y (x ∘ ⇑σ))) x ^ 2 = dd (ee j k) (fun X => ψ (ins i y X)) (x ∘ ⇑σ) ^ 2
  rw [dd_aff (v := ee j k) (t.slX i y).sm (perm_sm σ)]
  --> ⊢ ∀ (t : ℝ), (x + t • ee (σ j) k) ∘ ⇑σ = x ∘ ⇑σ + t • ee j k
  intro t; funext j; /-> x✝¹ : j✝ ∈ Finset.univ;  t : ℝ  ⊢ ((x + t • ee (σ j✝) k) ∘ ⇑σ) j = (x ∘ ⇑σ + t • ee j✝ k) j -/ simp [ee, Pi.single_apply]
variable {ψ : Cfg 10 → ℝ} {L : List (ℝ × Space)}
def sden (L : List (ℝ × Space)) (E : ℝ) (g : Space → ℝ) (i : Fin 10) (ψ : Cfg 10 → ℝ) (x : Cfg 10) : ℝ :=
  den (pot L E) ψ x - 1 / 2 * ∑ k, dd (ee i k) ψ x ^ 2 - (∑ j, 1 / ‖x i - x j‖ - Vn L (x i) + (∑ j, g (x j) - g (x i))) * ψ x ^ 2
lemma slice {E : ℝ} {g w : Space → ℝ} (gc : Continuous g) (wc : Continuous w) (w0 : ∀ y, 0 ≤ w y)
    (h : ∀ f : Cfg 9 → ℝ, Test f → Pauli 5 f → 0 ≤ QF (fun X => pot L E X - ∑ j, g (X j)) f) (t : Test ψ) (P : Pauli 5 ψ) :
    ∃ a ≥ 0, HI (fun x => ∑ i, w (x i) * sden L E g i ψ x) a := by
  have I i : Integrable fun x => w (x i) * sden L E g i ψ x := by
    have c : Continuous fun x : Cfg 10 => w (x i) := by fun_prop
    have l := (((Good.sum Finset.univ fun j _ => good_pair i j).sub (good_Vn L i)).loc.add
      (Continuous.locallyIntegrable (f := fun x : Cfg 10 => ∑ j, g (x j) - g (x i)) (by fun_prop))).integrable_smul_right_of_hasCompactSupport (c.mul t.sq.cont) t.sq.cs.mul_left
    --> l : Integrable (fun x => ((fun x => ∑ i_1, 1 / ‖x i - x i_1‖ - Vn L (x i)) + fun x => ∑ j, g (x j) - g (x i)) x • ((fun x => w (x i)) * fun x => ψ x ^ 2) x) volume
    exact (((hi (int_den (good_pot L E) t c)).sub ((hi ((Test.sum Finset.univ fun k => (t.dd (ee i k)).sq).intc c)).mul (1 / 2))).sub (hi l)).congr
      (fun x => by simp only [sden, Pi.add_apply, Pi.mul_apply, smul_eq_mul]; ring) |>.1
  refine ⟨_, Finset.sum_nonneg fun i _ => ?_, HI.usum fun i => hi (I i)⟩
  --> i : Fin 10;  x✝ : i ∈ Finset.univ  ⊢ 0 ≤ ∫ (x : Cfg 10), w (x i) * sden L E g i ψ x
  have k := (hi (I i)).ins i
  --> k : HI (fun p => w (ins i p.1 p.2 i) * sden L E g i ψ (ins i p.1 p.2)) (∫ (x : Cfg 10), w (x i) * sden L E g i ψ x)
  rw [← k.2]; refine le_of_le_of_eq (integral_nonneg fun y => ?_) (integral_prod _ k.1).symm
  --> y : Space
  --> ⊢ 0 y ≤ ∫ (y_1 : Cfg 9), w (ins i (y, y_1).1 (y, y_1).2 i) * sden L E g i ψ (ins i (y, y_1).1 (y, y_1).2)
  simp only [ins_same, integral_const_mul]
  --> ⊢ 0 y ≤ w y * ∫ (a : Cfg 9), sden L E g i ψ (ins i y a)
  refine mul_nonneg (w0 y) ((slice_nn (fun σ X => by simp only [pot_perm, Function.comp, Equiv.sum_comp σ fun j => g (X j)]) h t P i y).trans (le_of_eq ?_))
  --> ⊢ (QF (fun X => pot L E X - ∑ j, g (X j)) fun X => ψ (ins i y X)) = ∫ (a : Cfg 9), sden L E g i ψ (ins i y a)
  rw [QF]; congr 1; ext X
  --> X : Cfg 9
  --> ⊢ den (fun X => pot L E X - ∑ j, g (X j)) (fun X => ψ (ins i y X)) X = sden L E g i ψ (ins i y X)
  rw [sden, den_ins L E t]
  --> ⊢ … = den (pot L E) (fun X => ψ (ins i y X)) X + 1 / 2 * k3 (fun y => ψ (ins i y X)) y + (∑ j, 1 / ‖y - X j‖ - Vn L y) * ψ (ins i y X) ^ 2 - 1 / 2 * ∑ k, dd (ee i k) ψ (ins i y X) ^ 2 - (∑ j, 1 / ‖ins i y X i - ins i y X j‖ - Vn L (ins i y X i) + (∑ j, g (ins i y X j) - g (ins i y X i))) * ψ (ins i y X) ^ 2
  simp only [den, k3, dd_slY t, Fin.sum_univ_succAbove _ i, ins_same, ins_succ, sub_self, norm_zero]; /-> ⊢ 1 / 2 * kin (fun X => ψ (ins i y X)) X + (pot L E X - ∑ j, g (X j)) * ψ (ins i y X) ^ 2 = 1 / 2 * kin (fun X => ψ (ins i y X)) X + pot L E X * ψ (ins i y X) ^ 2 + 1 / 2 * ∑ x, dd (ee i x) ψ (ins i y X) ^ 2 + … - … - (1 / 0 + ∑ j, 1 / ‖y - X j‖ - Vn L y + (g y + ∑ j, g (X j) - g y)) * ψ (ins i y X) ^ 2 -/ ring
lemma slice0 {E : ℝ} {w : Space → ℝ} (wc : Continuous w) (w0 : ∀ y, 0 ≤ w y) (e : E ≤ EE 9 L) (t : Test ψ) (P : Pauli 5 ψ) :
    ∃ a ≥ 0, HI (fun x => ∑ i, w (x i) * sden L E (fun _ => 0) i ψ x) a :=
  slice continuous_const wc w0 (fun f t P => by
    --> ⊢ 0 ≤ QF (fun X => pot L E X - ∑ j, 0) f
    simp only [Finset.sum_const_zero, sub_zero]; rw [QF_shift L E (EE 9 L) t]; nlinarith [QF_nn L t P, NN_nn f]) t P
lemma Vn_small (L) {μ : ℝ} (h : 0 < μ) : ∀ᶠ R : ℝ in atTop, ∀ y, R ≤ ‖y‖ → Vn L y ≤ μ := by
  induction L generalizing μ with
  --> ⊢ ∀ᶠ (R : ℝ) in atTop, ∀ (y : Space), R ≤ ‖y‖ → Vn [] y ≤ μ
  | nil => exact .of_forall fun _ _ _ => h.le
  | cons n L ih =>
    --> n : ℝ × Space;  ih : ∀ {μ : ℝ}, 0 < μ → ∀ᶠ (R : ℝ) in atTop, ∀ (y : Space), R ≤ ‖y‖ → Vn L y ≤ μ
    --> ⊢ ∀ᶠ (R : ℝ) in atTop, ∀ (y : Space), R ≤ ‖y‖ → Vn (n :: L) y ≤ μ
    filter_upwards [ih (half_pos h), eventually_ge_atTop (‖n.2‖ + n.1 / (μ / 2))] with R a b y c
    --> R : ℝ;  a : ∀ (y : Space), R ≤ ‖y‖ → Vn L y ≤ μ / 2;  b : ‖n.2‖ + n.1 / (μ / 2) ≤ R;  y : Space
    --> c : R ≤ ‖y‖
    have : n.1 / ‖y - n.2‖ ≤ μ / 2 := div_le_of_le_mul₀ (norm_nonneg _) (half_pos h).le ((div_le_iff₀' (half_pos h)).1 (by linarith [norm_sub_norm_le y n.2]))
    have := add_le_add this (a y c)
    --> this : n.1 / ‖y - n.2‖ + Vn L y ≤ μ / 2 + μ / 2
    rwa [add_halves] at this
def out (R : ℝ) (y : Space) : ℝ := if R ≤ ‖y‖ then 1 else 0
lemma out_nn (R y) : 0 ≤ out R y := by unfold out; /-> ⊢ 0 ≤ if R ≤ ‖y‖ then 1 else 0 -/ positivity
lemma out_le (R) (x : Cfg 10) : |∑ i, out R (x i)| ≤ 10 := by simpa using absum (A := 1) fun i : Fin 10 => show |out R (x i)| ≤ 1 by unfold out; /-> ⊢ |if R ≤ ‖x i‖ then 1 else 0| ≤ 1 -/ split_ifs <;> simp
def mass (R : ℝ) (ψ : Cfg 10 → ℝ) : ℝ := ∫ x, (∑ i, out R (x i)) * ψ x ^ 2
lemma Test.hm (t : Test ψ) (R) : HI (fun x => (∑ i, out R (x i)) * ψ x ^ 2) (mass R ψ) :=
  hi (t.sq.int.bdd_mul (Finset.measurable_sum _ fun i _ => Measurable.ite (measurableSet_le measurable_const (by fun_prop)) measurable_const measurable_const).aestronglyMeasurable
    (ae_of_all _ (out_le R)))
lemma outer : ∃ C ≥ 0, ∀ R > 0, ∃ χ : Space → ℝ, ContDiff ℝ ∞ χ ∧ (∀ y, 0 ≤ χ y ∧ χ y ≤ 1) ∧ (∀ y, ‖y‖ ≤ R → χ y = 0) ∧ (∀ y, 2 * R ≤ ‖y‖ → χ y = 1) ∧ ∀ y, k3 χ y ≤ C / R ^ 2 * out R y := by
  obtain ⟨C, C0, h⟩ := bump 0 one_pos one_lt_two
  --> C : ℝ;  C0 : C ≥ 0
  --> h : ∀ R > 0, ∃ f, Test f ∧ (∀ (y : Space), 0 ≤ f y ∧ f y ≤ 1) ∧ (∀ (y : Space), ‖y - R • 0‖ ≤ 1 * R → f y = 1) ∧ (∀ (y : Space), 2 * R ≤ ‖y - R • 0‖ → f y = 0) ∧ (∀ (y : Space), k3 f y ≤ C / R ^ 2) ∧ 0 < ∫ (y : Space), f y ^ 2 ∧ ∫ (y : Space), k3 f y ≤ C / R ^ 2 * ∫ (y : Space), f y ^ 2
  refine ⟨C, C0, fun R R0 => ?_⟩
  --> R : ℝ;  R0 : R > 0
  obtain ⟨f, t, a, b, c, d, -⟩ := h R R0
  --> f : Space → ℝ;  t : Test f;  a : ∀ (y : Space), 0 ≤ f y ∧ f y ≤ 1
  --> b : ∀ (y : Space), ‖y - R • 0‖ ≤ 1 * R → f y = 1;  c : ∀ (y : Space), 2 * R ≤ ‖y - R • 0‖ → f y = 0
  --> d : ∀ (y : Space), k3 f y ≤ C / R ^ 2
  simp only [smul_zero, sub_zero, one_mul] at b c
  --> b : ∀ (y : Space), ‖y‖ ≤ R → f y = 1;  c : ∀ (y : Space), 2 * R ≤ ‖y‖ → f y = 0
  refine ⟨fun y => 1 - f y, contDiff_const.sub t.sm, fun y => by simp [a], fun y h => by simp [b y h], fun y h => by simp [c y h], fun y => ?_⟩
  --> y : Space  ⊢ k3 (fun y => 1 - f y) y ≤ C / R ^ 2 * out R y
  simp only [k3, dd_sub contDiff_const t.sm, dd_const, zero_sub, neg_sq, out]
  --> ⊢ ∑ x, dd (e3 x) f y ^ 2 ≤ C / R ^ 2 * if R ≤ ‖y‖ then 1 else 0
  split_ifs with k
  --> k : R ≤ ‖y‖  ⊢ ∑ x, dd (e3 x) f y ^ 2 ≤ C / R ^ 2 * 1
  · rw [mul_one]; /-> ⊢ ∑ x, dd (e3 x) f y ^ 2 ≤ C / R ^ 2 -/ exact d y
  --> k : ¬R ≤ ‖y‖  ⊢ ∑ x, dd (e3 x) f y ^ 2 ≤ C / R ^ 2 * 0
  have : IsLocalMax f y := .of_forall fun z => by simpa [b y (not_le.1 k).le] using (a z).2
  simp [dd, this.fderiv_eq_zero]
lemma kin_bd (L) : ∃ B > 0, ∀ ψ : Cfg 10 → ℝ, Test ψ → NN ψ ≤ 1 → QF (pot L (EE 10 L)) ψ ≤ 1 → TT ψ + NN ψ ≤ B := by
  obtain ⟨C, C0, h⟩ := (good_pot (N := 10) L (EE 10 L)).coer
  --> C : ℝ;  C0 : C ≥ 0;  h : ∀ (ψ : Cfg 10 → ℝ), Test ψ → TT ψ ≤ 4 * QF (pot L (EE 10 L)) ψ + C * NN ψ
  exact ⟨C + 5, by positivity, fun ψ t a b => by nlinarith [h ψ t]⟩
lemma decay0 (b : EE 10 L < EE 9 L) : ∃ C ≥ 0, ∀ᶠ R : ℝ in atTop, ∀ ε > 0, ∃ δ > 0, ∀ ψ : Cfg 10 → ℝ, Test ψ → Pauli 5 ψ → NN ψ = 1 → QF (pot L (EE 10 L)) ψ ≤ δ →
    mass (2 * R) ψ ≤ ε + C / R ^ 2 * mass R ψ := by
  obtain ⟨μ, μ0, hμ⟩ : ∃ μ > 0, EE 9 L = EE 10 L + 2 * μ := ⟨(EE 9 L - EE 10 L) / 2, by linarith, by ring⟩
  obtain ⟨C, C0, hC⟩ := outer
  --> C : ℝ;  C0 : C ≥ 0
  --> hC : ∀ R > 0, ∃ χ, ContDiff ℝ ∞ χ ∧ (∀ (y : Space), 0 ≤ χ y ∧ χ y ≤ 1) ∧ (∀ (y : Space), ‖y‖ ≤ R → χ y = 0) ∧ (∀ (y : Space), 2 * R ≤ ‖y‖ → χ y = 1) ∧ ∀ (y : Space), k3 χ y ≤ C / R ^ 2 * out R y
  obtain ⟨D, D0, hD⟩ := mult (N := 10) L
  --> D : ℝ;  D0 : D ≥ 0
  --> hD : ∀ (γ : Space → ℝ) (Λ : ℝ) (ψ : Cfg 10 → ℝ), ContDiff ℝ ∞ γ → Test ψ → Pauli 5 ψ → (∀ x ∈ tsupport ψ, ∀ (i : Fin 10), |γ (x i)| ≤ Λ ∧ ∀ (k : Fin 3), |dd (e3 k) γ (x i)| ≤ Λ) → ∀ (t : ℝ), t * ∫ (x : Cfg 10), mden (pot L (EE 10 L)) (fun x => ∑ i, γ (x i)) ψ x ≤ QF (pot L (EE 10 L)) ψ + D * (t * Λ) ^ 2 * (TT ψ + NN ψ)
  obtain ⟨B, B0, hB⟩ := kin_bd L
  --> B : ℝ;  B0 : B > 0
  --> hB : ∀ (ψ : Cfg 10 → ℝ), Test ψ → NN ψ ≤ 1 → QF (pot L (EE 10 L)) ψ ≤ 1 → TT ψ + NN ψ ≤ B
  refine ⟨C / μ, by positivity, ?_⟩
  --> ⊢ ∀ᶠ (R : ℝ) in atTop, ∀ ε > 0, ∃ δ > 0, ∀ (ψ : Cfg 10 → ℝ), Test ψ → Pauli 5 ψ → NN ψ = 1 → QF (pot L (EE 10 L)) ψ ≤ δ → mass (2 * R) ψ ≤ ε + C / μ / R ^ 2 * mass R ψ
  filter_upwards [Vn_small L μ0, eventually_ge_atTop 1, eventually_ge_atTop C] with R v R1 RC ε ε0
  --> R : ℝ;  v : ∀ (y : Space), R ≤ ‖y‖ → Vn L y ≤ μ;  R1 : 1 ≤ R;  RC : C ≤ R;  ε : ℝ;  ε0 : ε > 0
  obtain ⟨χ, s, c0, c1, c2, c3⟩ := hC R (by linarith)
  --> χ : Space → ℝ;  s : ContDiff ℝ ∞ χ;  c0 : ∀ (y : Space), 0 ≤ χ y ∧ χ y ≤ 1
  --> c1 : ∀ (y : Space), ‖y‖ ≤ R → χ y = 0;  c2 : ∀ (y : Space), 2 * R ≤ ‖y‖ → χ y = 1
  --> c3 : ∀ (y : Space), k3 χ y ≤ C / R ^ 2 * out R y
  obtain ⟨τ, τ0, hτ⟩ := exists_pos_mul_lt (show 0 < μ * ε / 2 by positivity) (4 * D * B)
  --> τ : ℝ;  τ0 : 0 < τ;  hτ : 4 * D * B * τ < μ * ε / 2
  refine ⟨min 1 (τ * (μ * ε / 2)), by positivity, fun ψ t P n q => ?_⟩
  --> ψ : Cfg 10 → ℝ;  t : Test ψ;  P : Pauli 5 ψ;  n : NN ψ = 1
  --> q : QF (pot L (EE 10 L)) ψ ≤ min 1 (τ * (μ * ε / 2))
  rw [le_min_iff] at q
  --> q : QF (pot L (EE 10 L)) ψ ≤ 1 ∧ QF (pot L (EE 10 L)) ψ ≤ τ * (μ * ε / 2)
  have m := hD (fun y => χ y * χ y) 2 ψ (s.mul s) t P (fun x _ i => by
    --> x : Cfg 10;  x✝ : x ∈ tsupport ψ;  i : Fin 10
    --> ⊢ |χ (x i) * χ (x i)| ≤ 2 ∧ ∀ (k : Fin 3), |dd (e3 k) (fun y => χ y * χ y) (x i)| ≤ 2
    have a : |χ (x i)| ≤ 1 := by rw [abs_of_nonneg (c0 _).1]; /-> ⊢ χ (x i) ≤ 1 -/ exact (c0 _).2
    refine ⟨by linarith [abm a a], fun k => ?_⟩
    --> k : Fin 3
    have : |dd (e3 k) χ (x i)| ≤ 1 := (sq_le_one_iff_abs_le_one _).1 ((Finset.single_le_sum (f := fun k => dd (e3 k) χ (x i) ^ 2) (fun _ _ => sq_nonneg _) (Finset.mem_univ k)).trans
      ((c3 _).trans (mul_le_one₀ (div_le_one_of_le₀ (by nlinarith) (sq_nonneg _)) (out_nn _ _) (by unfold out; /-> ⊢ (if R ≤ ‖x i‖ then 1 else 0) ≤ 1 -/ split_ifs <;> simp))))
    rw [dd_mul s s]; linarith [aba (abm this a) (abm a this)]) τ
  --> m : τ * ∫ (x : Cfg 10), mden (pot L (EE 10 L)) (fun x => ∑ i, χ (x i) * χ (x i)) ψ x ≤ QF (pot L (EE 10 L)) ψ + D * (τ * 2) ^ 2 * (TT ψ + NN ψ)
  obtain ⟨a, a0, ha⟩ := slice0 (L := L) (w := fun y => χ y * χ y) (s.mul s).continuous (fun y => mul_self_nonneg _) le_rfl t P
  --> a : ℝ;  a0 : a ≥ 0;  ha : HI (fun x => ∑ i, χ (x i) * χ (x i) * sden L (EE 9 L) (fun x => 0) i ψ x) a
  have I := hi (int_mden (Γ := fun x : Cfg 10 => ∑ i, χ (x i) * χ (x i)) (good_pot L (EE 10 L)) t (by fun_prop))
  --> I : HI (mden (pot L (EE 10 L)) (fun x => ∑ i, χ (x i) * χ (x i)) ψ) (∫ (x : Cfg 10), mden (pot L (EE 10 L)) (fun x => ∑ i, χ (x i) * χ (x i)) ψ x)
  have k := (ha.add ((t.hm (2 * R)).mul μ)).le (I.add ((t.hm R).mul (C / R ^ 2))) fun x => by
    --> x : Cfg 10
    --> ⊢ ∑ i, χ (x i) * χ (x i) * sden L (EE 9 L) (fun x => 0) i ψ x + μ * ((∑ i, out (2 * R) (x i)) * ψ x ^ 2) ≤ mden (pot L (EE 10 L)) (fun x => ∑ i, χ (x i) * χ (x i)) ψ x + C / R ^ 2 * ((∑ i, out R (x i)) * ψ x ^ 2)
    simp only [mden, dd_osum (s.mul s), dd_mul s s]
    --> ⊢ … ≤ (∑ i, χ (x i) * χ (x i)) * den (pot L (EE 10 L)) ψ x + (1 / 2 * ∑ x_1, ∑ x_2, (dd (e3 x_2) χ (x x_1) * χ (x x_1) + χ (x x_1) * dd (e3 x_2) χ (x x_1)) * dd (ee x_1 x_2) ψ x) * ψ x + …
    simp only [Finset.sum_mul, Finset.mul_sum, ← Finset.sum_add_distrib]
    --> ⊢ ∑ x_1, (χ (x x_1) * χ (x x_1) * sden L (EE 9 L) (fun x => 0) x_1 ψ x + μ * (out (2 * R) (x x_1) * ψ x ^ 2)) ≤ ∑ x_1, (χ (x x_1) * χ (x x_1) * den (pot L (EE 10 L)) ψ x + ∑ i, 1 / 2 * ((dd (e3 i) χ (x x_1) * χ (x x_1) + χ (x x_1) * dd (e3 i) χ (x x_1)) * dd (ee x_1 i) ψ x) * ψ x + C / R ^ 2 * (out R (x x_1) * ψ x ^ 2))
    refine Finset.sum_le_sum fun i _ => ?_
    --> i : Fin 10;  x✝ : i ∈ Finset.univ
    --> ⊢ χ (x i) * χ (x i) * sden L (EE 9 L) (fun x => 0) i ψ x + μ * (out (2 * R) (x i) * ψ x ^ 2) ≤ χ (x i) * χ (x i) * den (pot L (EE 10 L)) ψ x + ∑ i_1, 1 / 2 * ((dd (e3 i_1) χ (x i) * χ (x i) + χ (x i) * dd (e3 i_1) χ (x i)) * dd (ee i i_1) ψ x) * ψ x + C / R ^ 2 * (out R (x i) * ψ x ^ 2)
    have h1 : χ (x i) ^ 2 * Vn L (x i) ≤ χ (x i) ^ 2 * μ := by
      rcases le_total R ‖x i‖ with h | h
      --> h : R ≤ ‖x i‖
      · gcongr; /-> ⊢ Vn L (x i) ≤ μ -/ exact v _ h
      --> h : ‖x i‖ ≤ R
      · simp [c1 _ h]
    have h2 : out (2 * R) (x i) ≤ χ (x i) ^ 2 := by
      unfold out; split_ifs with h
      --> h : 2 * R ≤ ‖x i‖  ⊢ 1 ≤ χ (x i) ^ 2
      · simp [c2 _ h]
      --> h : ¬2 * R ≤ ‖x i‖  ⊢ 0 ≤ χ (x i) ^ 2
      · positivity
    have h3 : 0 ≤ (∑ j, 1 / ‖x i - x j‖) * (χ (x i) * ψ x) ^ 2 := by positivity
    have h4 := mul_le_mul_of_nonneg_right (c3 (x i)) (sq_nonneg (ψ x))
    --> h4 : k3 χ (x i) * ψ x ^ 2 ≤ C / R ^ 2 * out R (x i) * ψ x ^ 2
    have h5 k := add_nonneg (sq_nonneg (χ (x i) * dd (ee i k) ψ x + dd (e3 k) χ (x i) * ψ x)) (sq_nonneg (dd (e3 k) χ (x i) * ψ x))
    --> h5 : ∀ (k : Fin 3), 0 ≤ (χ (x i) * dd (ee i k) ψ x + dd (e3 k) χ (x i) * ψ x) ^ 2 + (dd (e3 k) χ (x i) * ψ x) ^ 2
    simp only [sden, den, pot, hμ, k3, Fin.sum_univ_three, Finset.sum_const_zero] at h4 ⊢
    --> h4 : (dd (e3 0) χ (x i) ^ 2 + dd (e3 1) χ (x i) ^ 2 + dd (e3 2) χ (x i) ^ 2) * ψ x ^ 2 ≤ C / R ^ 2 * out R (x i) * ψ x ^ 2
    --> ⊢ (long)
    linarith [h5 0, h5 1, h5 2, mul_le_mul_of_nonneg_right h1 (sq_nonneg (ψ x)), mul_le_mul_of_nonneg_right h2 (mul_nonneg μ0.le (sq_nonneg (ψ x)))]
  --> k : a + μ * mass (2 * R) ψ ≤ (∫ (x : Cfg 10), mden (pot L (EE 10 L)) (fun x => ∑ i, χ (x i) * χ (x i)) ψ x) + C / R ^ 2 * mass R ψ
  refine le_of_mul_le_mul_left ?_ μ0
  --> ⊢ μ * mass (2 * R) ψ ≤ μ * (ε + C / μ / R ^ 2 * mass R ψ)
  rw [show μ * (ε + C / μ / R ^ 2 * mass R ψ) = μ * ε + C / R ^ 2 * mass R ψ by field_simp]
  --> ⊢ μ * mass (2 * R) ψ ≤ μ * ε + C / R ^ 2 * mass R ψ
  refine le_of_mul_le_mul_left ?_ τ0
  --> ⊢ τ * (μ * mass (2 * R) ψ) ≤ τ * (μ * ε + C / R ^ 2 * mass R ψ)
  linarith [mul_le_mul_of_nonneg_left k τ0.le, mul_nonneg τ0.le a0, mul_le_mul_of_nonneg_left hτ.le τ0.le, q.2,
    mul_le_mul_of_nonneg_left (hB ψ t n.le q.1) (mul_nonneg D0 (sq_nonneg τ))]
lemma decay1 (b : EE 10 L < EE 9 L) (k : ℕ) : ∀ᶠ R : ℝ in atTop, ∃ δ > 0, ∀ ψ : Cfg 10 → ℝ, Test ψ → Pauli 5 ψ → NN ψ = 1 → QF (pot L (EE 10 L)) ψ ≤ δ →
    mass R ψ ≤ 10 / R ^ k := by
  induction k with
  --> ⊢ ∀ᶠ (R : ℝ) in atTop, ∃ δ > 0, ∀ (ψ : Cfg 10 → ℝ), Test ψ → Pauli 5 ψ → NN ψ = 1 → QF (pot L (EE 10 L)) ψ ≤ δ → mass R ψ ≤ 10 / R ^ 0
  | zero => exact .of_forall fun R => ⟨1, one_pos, fun ψ t _ n _ => by
      --> R : ℝ;  ψ : Cfg 10 → ℝ;  t : Test ψ;  x✝¹ : Pauli 5 ψ;  n : NN ψ = 1;  x✝ : QF (pot L (EE 10 L)) ψ ≤ 1
      simpa [n] using (t.hm R).le (t.hN.mul 10) fun x => mul_le_mul_of_nonneg_right (abs_le.1 (out_le R x)).2 (sq_nonneg _)⟩
  | succ k ih =>
    --> ih : ∀ᶠ (R : ℝ) in atTop, ∃ δ > 0, ∀ (ψ : Cfg 10 → ℝ), Test ψ → Pauli 5 ψ → NN ψ = 1 → QF (pot L (EE 10 L)) ψ ≤ δ → mass R ψ ≤ 10 / R ^ k
    --> ⊢ ∀ᶠ (R : ℝ) in atTop, ∃ δ > 0, ∀ (ψ : Cfg 10 → ℝ), Test ψ → Pauli 5 ψ → NN ψ = 1 → QF (pot L (EE 10 L)) ψ ≤ δ → mass R ψ ≤ 10 / R ^ (k + 1)
    obtain ⟨C, C0, h⟩ := decay0 b
    --> C : ℝ;  C0 : C ≥ 0
    --> h : ∀ᶠ (R : ℝ) in atTop, ∀ ε > 0, ∃ δ > 0, ∀ (ψ : Cfg 10 → ℝ), Test ψ → Pauli 5 ψ → NN ψ = 1 → QF (pot L (EE 10 L)) ψ ≤ δ → mass (2 * R) ψ ≤ ε + C / R ^ 2 * mass R ψ
    filter_upwards [(tendsto_id.atTop_div_const two_pos).eventually (ih.and (h.and (eventually_gt_atTop (4 * 2 ^ k * C))))] with S
    --> S : ℝ  ⊢ (long)
    obtain ⟨R, rfl⟩ : ∃ R, S = 2 * R := ⟨S / 2, by ring⟩
    rw [show id (2 * R) / 2 = R by simp]
    --> ⊢ (∃ δ > 0, ∀ (ψ : Cfg 10 → ℝ), Test ψ → Pauli 5 ψ → NN ψ = 1 → QF (pot L (EE 10 L)) ψ ≤ δ → mass R ψ ≤ 10 / R ^ k) ∧ (∀ ε > 0, ∃ δ > 0, ∀ (ψ : Cfg 10 → ℝ), Test ψ → Pauli 5 ψ → NN ψ = 1 → QF (pot L (EE 10 L)) ψ ≤ δ → mass (2 * R) ψ ≤ ε + C / R ^ 2 * mass R ψ) ∧ 4 * 2 ^ k * C < R → ∃ δ > 0, ∀ (ψ : Cfg 10 → ℝ), Test ψ → Pauli 5 ψ → NN ψ = 1 → QF (pot L (EE 10 L)) ψ ≤ δ → mass (2 * R) ψ ≤ 10 / (2 * R) ^ (k + 1)
    rintro ⟨⟨δ, δ0, h1⟩, h, r⟩
    --> δ : ℝ;  δ0 : δ > 0
    --> h1 : ∀ (ψ : Cfg 10 → ℝ), Test ψ → Pauli 5 ψ → NN ψ = 1 → QF (pot L (EE 10 L)) ψ ≤ δ → mass R ψ ≤ 10 / R ^ k
    --> h : ∀ ε > 0, ∃ δ > 0, ∀ (ψ : Cfg 10 → ℝ), Test ψ → Pauli 5 ψ → NN ψ = 1 → QF (pot L (EE 10 L)) ψ ≤ δ → mass (2 * R) ψ ≤ ε + C / R ^ 2 * mass R ψ
    --> r : 4 * 2 ^ k * C < R
    have R0 : 0 < R := lt_of_le_of_lt (by positivity) r
    obtain ⟨δ', δ1, h2⟩ := h (5 / (2 * R) ^ (k + 1)) (by positivity)
    --> δ' : ℝ;  δ1 : δ' > 0
    --> h2 : ∀ (ψ : Cfg 10 → ℝ), Test ψ → Pauli 5 ψ → NN ψ = 1 → QF (pot L (EE 10 L)) ψ ≤ δ' → mass (2 * R) ψ ≤ 5 / (2 * R) ^ (k + 1) + C / R ^ 2 * mass R ψ
    refine ⟨min δ δ', by positivity, fun ψ t P n q => ?_⟩
    --> ψ : Cfg 10 → ℝ;  t : Test ψ;  P : Pauli 5 ψ;  n : NN ψ = 1;  q : QF (pot L (EE 10 L)) ψ ≤ min δ δ'
    rw [le_min_iff] at q
    --> q : QF (pot L (EE 10 L)) ψ ≤ δ ∧ QF (pot L (EE 10 L)) ψ ≤ δ'
    grw [h2 ψ t P n q.2, h1 ψ t P n q.1]
    --> ⊢ 5 / (2 * R) ^ (k + 1) + C / R ^ 2 * (10 / R ^ k) ≤ 10 / (2 * R) ^ (k + 1)
    simp only [mul_pow, pow_succ]; field_simp; /-> ⊢ 5 * R + 2 ^ k * 2 * C * 10 ≤ R * 10 -/ linarith
structure Near (L : List (ℝ × Space)) (k : ℕ) (R : ℝ) (ψ : Cfg 10 → ℝ) : Prop where
  t : Test ψ
  P : Pauli 5 ψ
  r : 4 ≤ R
  s : ∀ x ∈ tsupport ψ, ∀ i, ‖x i‖ ≤ R
  n0 : 1 / 2 ≤ NN ψ
  n1 : NN ψ ≤ 1
  q : QF (pot L (EE 10 L)) ψ ≤ 1 / R ^ k
lemma decay (b : EE 10 L < EE 9 L) (k : ℕ) : ∃ R ψ, Near L k R ψ := by
  obtain ⟨C, C0, hC⟩ := outer
  --> C : ℝ;  C0 : C ≥ 0
  --> hC : ∀ R > 0, ∃ χ, ContDiff ℝ ∞ χ ∧ (∀ (y : Space), 0 ≤ χ y ∧ χ y ≤ 1) ∧ (∀ (y : Space), ‖y‖ ≤ R → χ y = 0) ∧ (∀ (y : Space), 2 * R ≤ ‖y‖ → χ y = 1) ∧ ∀ (y : Space), k3 χ y ≤ C / R ^ 2 * out R y
  obtain ⟨D, D0, hD⟩ := cutoff
  --> D : ℝ;  D0 : D ≥ 0
  obtain ⟨R, ⟨δ, δ0, h⟩, r1, r2⟩ := ((decay1 b (k + 1)).and ((eventually_ge_atTop 20).and (eventually_ge_atTop (20 * 2 ^ k * D * C)))).exists
  --> R δ : ℝ;  δ0 : δ > 0
  --> h : ∀ (ψ : Cfg 10 → ℝ), Test ψ → Pauli 5 ψ → NN ψ = 1 → QF (pot L (EE 10 L)) ψ ≤ δ → mass R ψ ≤ 10 / R ^ (k + 1)
  --> r1 : 20 ≤ R;  r2 : 20 * 2 ^ k * D * C ≤ R
  have R0 : 0 < R := by linarith
  obtain ⟨χ, s, c0, c1, c2, c3⟩ := hC R R0
  --> χ : Space → ℝ;  s : ContDiff ℝ ∞ χ;  c0 : ∀ (y : Space), 0 ≤ χ y ∧ χ y ≤ 1
  --> c1 : ∀ (y : Space), ‖y‖ ≤ R → χ y = 0;  c2 : ∀ (y : Space), 2 * R ≤ ‖y‖ → χ y = 1
  --> c3 : ∀ (y : Space), k3 χ y ≤ C / R ^ 2 * out R y
  obtain ⟨ψ, t, P, n, q⟩ := exists_min 10 L (ε := min δ (1 / 2 / (2 * R) ^ k)) (by positivity)
  --> ψ : Cfg 10 → ℝ;  t : Test ψ;  P : Pauli 5 ψ;  n : NN ψ = 1
  --> q : QF (pot L (EE 10 L)) ψ ≤ min δ (1 / 2 / (2 * R) ^ k)
  rw [le_min_iff] at q
  --> q : QF (pot L (EE 10 L)) ψ ≤ δ ∧ QF (pot L (EE 10 L)) ψ ≤ 1 / 2 / (2 * R) ^ k
  have m := h ψ t P n q.1
  --> m : mass R ψ ≤ 10 / R ^ (k + 1)
  obtain ⟨f, ft, fP, f1, f2, f3, f4⟩ := hD L t P s (fun y => (c0 y).1) (fun x => C * ∑ i, out R (x i)) _ (((t.hm R).mul C).congr fun x => by ring) fun x => by
    --> x : Cfg 10  ⊢ ∑ i, k3 χ (x i) ≤ C * ∑ i, out R (x i)
    rw [Finset.mul_sum]; /-> ⊢ ∑ i, k3 χ (x i) ≤ ∑ i, C * out R (x i) -/ exact Finset.sum_le_sum fun i _ => (c3 _).trans (mul_le_mul_of_nonneg_right (div_le_self C0 (by nlinarith)) (out_nn _ _))
  --> f : (Fin 10 → Space) → ℝ;  ft : Test f;  fP : Pauli 5 f;  f1 : NN f ≤ NN ψ
  --> f2 : ∀ (x : Fin 10 → Space), (∀ (i : Fin 10), χ (x i) = 0) → f x = ψ x
  --> f3 : ∀ (x : Fin 10 → Space) (i : Fin 10), χ (x i) = 1 → f x = 0
  --> f4 : QF (pot L (EE 10 L)) f ≤ QF (pot L (EE 10 L)) ψ + D * (C * mass R ψ)
  refine ⟨2 * R, f, ft, fP, by linarith, fun x hx i => ?_, ?_, by linarith, ?_⟩
  --> x : Cfg 10;  hx : x ∈ tsupport f;  i : Fin 10  ⊢ ‖x i‖ ≤ 2 * R
  · exact closure_minimal (s := Function.support f) (t := {x : Cfg 10 | ‖x i‖ ≤ 2 * R}) (fun x h => le_of_not_ge fun k => h (f3 x i (c2 _ k))) (isClosed_le (by fun_prop) continuous_const) hx
  --> ⊢ 1 / 2 ≤ NN f
  · have := t.hN.le (ft.hN.add (t.hm R)) fun x => by
      --> x : Cfg 10  ⊢ ψ x ^ 2 ≤ f x ^ 2 + (∑ i, out R (x i)) * ψ x ^ 2
      by_cases! h : ∀ i, ‖x i‖ ≤ R
      --> h : ∀ (i : Fin 10), ‖x i‖ ≤ R
      · rw [f2 x fun i => c1 _ (h i)]; /-> ⊢ ψ x ^ 2 ≤ ψ x ^ 2 + (∑ i, out R (x i)) * ψ x ^ 2 -/ exact le_add_of_nonneg_right (mul_nonneg (Finset.sum_nonneg fun i _ => out_nn _ _) (sq_nonneg _))
      --> h : ∃ i, R < ‖x i‖
      obtain ⟨i, h⟩ := h
      --> i : Fin 10;  h : R < ‖x i‖
      have := Finset.single_le_sum (fun i _ => out_nn R (x i)) (Finset.mem_univ i)
      --> this : out R (x i) ≤ ∑ x_1, out R (x x_1)
      rw [show out R (x i) = 1 from if_pos h.le] at this
      --> this : 1 ≤ ∑ x_1, out R (x x_1)
      nlinarith [sq_nonneg (f x), sq_nonneg (ψ x)]
    --> this : NN ψ ≤ NN f + mass R ψ
    have : 10 / R ^ (k + 1) ≤ 10 / 20 := by gcongr; /-> ⊢ 20 ≤ R ^ (k + 1) -/ exact r1.trans (le_self_pow₀ (by linarith) (by simp))
    linarith
  --> ⊢ QF (pot L (EE 10 L)) f ≤ 1 / (2 * R) ^ k
  · grw [f4, q.2, m]
    --> ⊢ 1 / 2 / (2 * R) ^ k + D * (C * (10 / R ^ (k + 1))) ≤ 1 / (2 * R) ^ k
    simp only [mul_pow, pow_succ]; field_simp; /-> ⊢ R + 2 * 2 ^ k * D * C * 10 ≤ 2 * R -/ linarith

/-- Polynomials in the coordinates and in Gaussians. -/
inductive PG : (Space → ℝ) → Prop
  | const (c : ℝ) : PG fun _ => c
  | coord (k : Fin 3) : PG fun y => y k
  | add {f g} : PG f → PG g → PG fun y => f y + g y
  | mul {f g} : PG f → PG g → PG fun y => f y * g y
  | exp {f} : PG f → (∀ y, f y ≤ 0) → PG fun y => Real.exp (f y)
section
variable {f g : Space → ℝ}
lemma PG.sm (h : PG f) : ContDiff ℝ ∞ f := by induction h <;> fun_prop
lemma PG.congr (h : PG f) (e : ∀ y, g y = f y) : PG g := by rwa [funext e]
lemma PG.dd (h : PG f) (v) : PG (dd v f) := by
  induction h with
  --> c : ℝ  ⊢ PG (Bd.dd v fun x => c)
  | const c => exact (PG.const 0).congr fun _ => dd_const _
  --> k : Fin 3  ⊢ PG (Bd.dd v fun y => y.ofLp k)
  | coord k => exact (PG.const _).congr fun _ => dd_coord _ _ _
  --> a : PG f✝;  b : PG g✝;  c : PG (Bd.dd v f✝);  d : PG (Bd.dd v g✝)
  --> ⊢ PG (Bd.dd v fun y => f✝ y + g✝ y)
  | add a b c d => exact (c.add d).congr fun _ => dd_add a.sm b.sm
  --> a : PG f✝;  b : PG g✝;  c : PG (Bd.dd v f✝);  d : PG (Bd.dd v g✝)
  --> ⊢ PG (Bd.dd v fun y => f✝ y * g✝ y)
  | mul a b c d => exact ((c.mul b).add (a.mul d)).congr fun _ => dd_mul a.sm b.sm
  --> a : PG f✝;  b : ∀ (y : Space), f✝ y ≤ 0;  c : PG (Bd.dd v f✝)
  --> ⊢ PG (Bd.dd v fun y => Real.exp (f✝ y))
  | exp a b c => exact ((a.exp b).mul c).congr fun _ => dd_comp a.sm (Real.hasDerivAt_exp _)
lemma PG.sub (h : PG f) (k : PG g) : PG fun y => f y - g y := (h.add ((PG.const (-1)).mul k)).congr fun _ => by ring
lemma PG.sum {ι} (s : Finset ι) {f : ι → Space → ℝ} (h : ∀ i, PG (f i)) : PG fun x => ∑ i ∈ s, f i x := …  -- left out, as it's much like another proof
lemma PG.bd (h : PG f) : ∀ᶠ p : ℕ in atTop, ∀ R ≥ (4:ℝ), ∀ y, ‖y‖ ≤ 4 * R → |f y| ≤ R ^ p := by
  have : ∃ p : ℕ, ∀ R ≥ (4:ℝ), ∀ y, ‖y‖ ≤ 4 * R → |f y| ≤ R ^ p := by
    induction h with
    --> c : ℝ  ⊢ ∃ p, ∀ R ≥ 4, ∀ (y : Space), ‖y‖ ≤ 4 * R → |(fun x => c) y| ≤ R ^ p
    | const c => obtain ⟨p, h⟩ := pow_unbounded_of_one_lt |c| (by norm_num : (1:ℝ) < 4); /-> p : ℕ;  h : |c| < 4 ^ p -/ exact ⟨p, fun R r _ _ => h.le.trans (by gcongr)⟩
    --> k : Fin 3  ⊢ ∃ p, ∀ R ≥ 4, ∀ (y : Space), ‖y‖ ≤ 4 * R → |(fun y => y.ofLp k) y| ≤ R ^ p
    | coord k => exact ⟨2, fun R r y h => (PiLp.norm_apply_le y k).trans (by nlinarith)⟩
    | add _ _ a b =>
      --> a✝¹ : PG f✝;  a✝ : PG g✝;  a : ∃ p, ∀ R ≥ 4, ∀ (y : Space), ‖y‖ ≤ 4 * R → |f✝ y| ≤ R ^ p
      --> b : ∃ p, ∀ R ≥ 4, ∀ (y : Space), ‖y‖ ≤ 4 * R → |g✝ y| ≤ R ^ p
      --> ⊢ ∃ p, ∀ R ≥ 4, ∀ (y : Space), ‖y‖ ≤ 4 * R → |(fun y => f✝ y + g✝ y) y| ≤ R ^ p
      obtain ⟨p, a⟩ := a; obtain ⟨q, b⟩ := b
      --> p : ℕ;  a : ∀ R ≥ 4, ∀ (y : Space), ‖y‖ ≤ 4 * R → |f✝ y| ≤ R ^ p;  q : ℕ
      --> b : ∀ R ≥ 4, ∀ (y : Space), ‖y‖ ≤ 4 * R → |g✝ y| ≤ R ^ q
      refine ⟨p + q + 1, fun R r y h => ?_⟩
      --> R : ℝ;  r : R ≥ 4;  y : Space;  h : ‖y‖ ≤ 4 * R  ⊢ |(fun y => f✝ y + g✝ y) y| ≤ R ^ (p + q + 1)
      have R1 : 1 ≤ R := by linarith
      refine (aba ((a R r y h).trans (pow_le_pow_right₀ R1 (p.le_add_right q))) ((b R r y h).trans (pow_le_pow_right₀ R1 (q.le_add_left p)))).trans ?_
      --> ⊢ R ^ (p + q) + R ^ (p + q) ≤ R ^ (p + q + 1)
      rw [pow_succ]; /-> ⊢ R ^ (p + q) + R ^ (p + q) ≤ R ^ (p + q) * R -/ nlinarith [one_le_pow₀ (n := p + q) R1]
    --> a✝¹ : PG f✝;  a✝ : PG g✝;  a : ∃ p, ∀ R ≥ 4, ∀ (y : Space), ‖y‖ ≤ 4 * R → |f✝ y| ≤ R ^ p
    --> b : ∃ p, ∀ R ≥ 4, ∀ (y : Space), ‖y‖ ≤ 4 * R → |g✝ y| ≤ R ^ p
    --> ⊢ ∃ p, ∀ R ≥ 4, ∀ (y : Space), ‖y‖ ≤ 4 * R → |(fun y => f✝ y * g✝ y) y| ≤ R ^ p
    | mul _ _ a b => obtain ⟨p, a⟩ := a; obtain ⟨q, b⟩ := b; /-> p : ℕ;  a : ∀ R ≥ 4, ∀ (y : Space), ‖y‖ ≤ 4 * R → |f✝ y| ≤ R ^ p;  q : ℕ;  b : ∀ R ≥ 4, ∀ (y : Space), ‖y‖ ≤ 4 * R → |g✝ y| ≤ R ^ q -/ exact ⟨p + q, fun R r y h => pow_add R p q ▸ abm (a R r y h) (b R r y h)⟩
    --> a✝ : PG f✝;  a : ∀ (y : Space), f✝ y ≤ 0
    --> a_ih✝ : ∃ p, ∀ R ≥ 4, ∀ (y : Space), ‖y‖ ≤ 4 * R → |f✝ y| ≤ R ^ p
    --> ⊢ ∃ p, ∀ R ≥ 4, ∀ (y : Space), ‖y‖ ≤ 4 * R → |(fun y => Real.exp (f✝ y)) y| ≤ R ^ p
    | exp _ a _ => exact ⟨0, fun R _ y _ => by simpa using a y⟩
  obtain ⟨p, h⟩ := this
  --> p : ℕ;  h : ∀ R ≥ 4, ∀ (y : Space), ‖y‖ ≤ 4 * R → |f y| ≤ R ^ p
  filter_upwards [eventually_ge_atTop p] with q l R r y k using (h R r y k).trans (pow_le_pow_right₀ (by linarith) l)
lemma PG.bd1 (h : PG f) : ∀ᶠ p : ℕ in atTop, ∀ R ≥ (4:ℝ), ∀ y, ‖y‖ ≤ 4 * R → |f y| ≤ R ^ p ∧ ∀ k, |Bd.dd (e3 k) f y| ≤ R ^ p := by
  filter_upwards [h.bd, eventually_all.2 fun k => (h.dd (e3 k)).bd] with p a b R r y l using ⟨a R r y l, fun k => b k R r y l⟩
end
lemma near_q (L) (p : ℕ) {ε : ℝ} (e : 0 < ε) : ∀ᶠ k in atTop, ∀ R ψ, Near L k R ψ → R ^ p * QF (pot L (EE 10 L)) ψ ≤ ε := by
  obtain ⟨j, h⟩ := exists_pow_lt_of_lt_one e (by norm_num : (1 / 4 : ℝ) < 1)
  --> j : ℕ;  h : (1 / 4) ^ j < ε
  filter_upwards [eventually_ge_atTop (p + j)] with k l R ψ n
  --> k : ℕ;  l : p + j ≤ k;  R : ℝ;  ψ : Cfg 10 → ℝ;  n : Near L k R ψ
  have r := n.r
  --> r : 4 ≤ R
  calc _ ≤ R ^ p * (1 / R ^ (p + j)) := by gcongr; refine n.q.trans ?_; gcongr; /-> ⊢ 1 ≤ R -/ linarith
    _ = (1 / R) ^ j := by rw [pow_add, one_div_pow]; /-> ⊢ R ^ p * (1 / (R ^ p * R ^ j)) = 1 / R ^ j -/ field_simp
    _ ≤ _ := le_trans (by gcongr) h.le
lemma small (L) {F : (Cfg 10 → ℝ) → Cfg 10 → ℝ} (p : ℕ) {C l ε : ℝ} (C0 : 0 ≤ C) (l0 : 0 < l) (e : 0 < ε)
    (h : ∀ k R ψ, Near L k R ψ → ∀ t > 0, t * R ^ p ≤ l → ∃ a, HI (F ψ) a ∧ t * a ≤ QF (pot L (EE 10 L)) ψ + C * (t * R ^ p) ^ 2 * (TT ψ + NN ψ)) :
    ∀ᶠ k in atTop, ∀ R ψ, Near L k R ψ → ∃ a ≤ ε, HI (F ψ) a := by
  obtain ⟨B, B0, hB⟩ := kin_bd L
  --> B : ℝ;  B0 : B > 0
  --> hB : ∀ (ψ : Cfg 10 → ℝ), Test ψ → NN ψ ≤ 1 → QF (pot L (EE 10 L)) ψ ≤ 1 → TT ψ + NN ψ ≤ B
  obtain ⟨s, s0, s1, s2⟩ : ∃ s > 0, s ≤ l ∧ C * B * s ≤ ε / 2 := by
    obtain ⟨s, s0, h⟩ := exists_pos_mul_lt (half_pos e) (C * B)
    --> s : ℝ;  s0 : 0 < s;  h : C * B * s < ε / 2
    exact ⟨min l s, by positivity, min_le_left _ _, le_trans (by gcongr; exact min_le_right _ _) h.le⟩
  filter_upwards [near_q L 0 one_pos, near_q L (p * 2) (mul_pos s0 (half_pos e))] with k a b R ψ n
  --> k : ℕ;  a : ∀ (R : ℝ) (ψ : Cfg 10 → ℝ), Near L k R ψ → R ^ 0 * QF (pot L (EE 10 L)) ψ ≤ 1
  --> b : ∀ (R : ℝ) (ψ : Cfg 10 → ℝ), Near L k R ψ → R ^ (p * 2) * QF (pot L (EE 10 L)) ψ ≤ s * (ε / 2)
  --> R : ℝ;  ψ : Cfg 10 → ℝ;  n : Near L k R ψ
  have r : 1 ≤ R ^ p := one_le_pow₀ (by linarith [n.r])
  have h := h k R ψ n; have b := b R ψ n
  --> h : ∀ t > 0, t * R ^ p ≤ l → ∃ a, HI (F ψ) a ∧ t * a ≤ QF (pot L (EE 10 L)) ψ + C * (t * R ^ p) ^ 2 * (TT ψ + NN ψ)
  --> b : R ^ (p * 2) * QF (pot L (EE 10 L)) ψ ≤ s * (ε / 2)
  rw [pow_mul] at b
  --> b : (R ^ p) ^ 2 * QF (pot L (EE 10 L)) ψ ≤ s * (ε / 2)
  generalize R ^ p = X at *
  --> X : ℝ;  r : 1 ≤ X
  --> h : ∀ t > 0, t * X ≤ l → ∃ a, HI (F ψ) a ∧ t * a ≤ QF (pot L (EE 10 L)) ψ + C * (t * X) ^ 2 * (TT ψ + NN ψ)
  --> b : X ^ 2 * QF (pot L (EE 10 L)) ψ ≤ s * (ε / 2)
  obtain ⟨v, I, hv⟩ := h (s / X ^ 2) (by positivity) (by field_simp; /-> ⊢ s ≤ X * l -/ nlinarith)
  --> v : ℝ;  I : HI (F ψ) v
  --> hv : s / X ^ 2 * v ≤ QF (pot L (EE 10 L)) ψ + C * (s / X ^ 2 * X) ^ 2 * (TT ψ + NN ψ)
  refine ⟨v, ?_, I⟩
  --> ⊢ v ≤ ε
  grw [hB ψ n.t n.n1 (by simpa using a R ψ n)] at hv
  --> hv : s / X ^ 2 * v ≤ QF (pot L (EE 10 L)) ψ + C * (s / X ^ 2 * X) ^ 2 * B
  field_simp at hv
  --> hv : s * v ≤ X ^ 2 * QF (pot L (EE 10 L)) ψ + s ^ 2 * C * B
  nlinarith
theorem key (p : ∀ n ∈ L, 0 ≤ n.1) (b : EE 10 L < EE 9 L) {γ : Space → ℝ} {η : Fin 3 → Space → ℝ} (hγ : PG γ) (hη : ∀ k, PG (η k)) (z : ∀ n ∈ L, ∀ k, η k n.2 = 0) {ε : ℝ} (e : 0 < ε) :
    ∃ ψ : Cfg 10 → ℝ, Test ψ ∧ Pauli 5 ψ ∧ 1 / 2 ≤ NN ψ ∧ (∃ a ≤ ε, HI (mden (pot L (EE 10 L)) (fun x => ∑ i, γ (x i)) ψ) a) ∧ ∃ a ≤ ε, HI (vden L (EE 10 L) η ψ) a := by
  obtain ⟨C, C0, hC⟩ := mult (N := 10) L
  --> C : ℝ;  C0 : C ≥ 0
  --> hC : ∀ (γ : Space → ℝ) (Λ : ℝ) (ψ : Cfg 10 → ℝ), ContDiff ℝ ∞ γ → Test ψ → Pauli 5 ψ → (∀ x ∈ tsupport ψ, ∀ (i : Fin 10), |γ (x i)| ≤ Λ ∧ ∀ (k : Fin 3), |dd (e3 k) γ (x i)| ≤ Λ) → ∀ (t : ℝ), t * ∫ (x : Cfg 10), mden (pot L (EE 10 L)) (fun x => ∑ i, γ (x i)) ψ x ≤ QF (pot L (EE 10 L)) ψ + C * (t * Λ) ^ 2 * (TT ψ + NN ψ)
  obtain ⟨D, D0, hD⟩ := vir (N := 10) L p
  --> D : ℝ;  D0 : D ≥ 0
  --> hD : ∀ (ξ : Fin 3 → Space → ℝ), ∀ Λ ≤ 1 / 1000, (∀ (k : Fin 3), ContDiff ℝ ∞ (ξ k)) → (∀ (l : Fin 3) (y : Space) (k : Fin 3), |dd (e3 k) (ξ l) y| ≤ Λ / 9) → (∀ n ∈ L, vec ξ n.2 = 0) → ∀ (ψ : Cfg 10 → ℝ), Test ψ → Pauli 5 ψ → ∃ a, HI (vden L (EE 10 L) ξ ψ) a ∧ 0 ≤ QF (pot L (EE 10 L)) ψ + a + D * Λ ^ 2 * (TT ψ + NN ψ)
  obtain ⟨B, B0, hB⟩ := bump 0 two_pos (by norm_num : (2:ℝ) < 3)
  --> B : ℝ;  B0 : B ≥ 0
  --> hB : ∀ R > 0, ∃ f, Test f ∧ (∀ (y : Space), 0 ≤ f y ∧ f y ≤ 1) ∧ (∀ (y : Space), ‖y - R • 0‖ ≤ 2 * R → f y = 1) ∧ (∀ (y : Space), 3 * R ≤ ‖y - R • 0‖ → f y = 0) ∧ (∀ (y : Space), k3 f y ≤ B / R ^ 2) ∧ 0 < ∫ (y : Space), f y ^ 2 ∧ ∫ (y : Space), k3 f y ≤ B / R ^ 2 * ∫ (y : Space), f y ^ 2
  obtain ⟨q, g1, g2⟩ := (hγ.bd1.and (eventually_all.2 fun k => (hη k).bd1)).exists
  --> q : ℕ
  --> g1 : ∀ R ≥ 4, ∀ (y : Space), ‖y‖ ≤ 4 * R → |γ y| ≤ R ^ q ∧ ∀ (k : Fin 3), |dd (e3 k) γ y| ≤ R ^ q
  --> g2 : ∀ (i : Fin 3), ∀ R ≥ 4, ∀ (y : Space), ‖y‖ ≤ 4 * R → |η i y| ≤ R ^ q ∧ ∀ (k : Fin 3), |dd (e3 k) (η i) y| ≤ R ^ q
  have s1 := small L (F := mden (pot L (EE 10 L)) fun x => ∑ i, γ (x i)) q C0 one_pos e fun k R ψ n t _ _ =>
    ⟨_, hi (int_mden (good_pot _ _) n.t (by have := hγ.sm; fun_prop)), hC γ _ ψ hγ.sm n.t n.P (fun x h i => g1 R n.r _ (by linarith [n.s x h i, n.r])) t⟩
  --> s1 : ∀ᶠ (k : ℕ) in atTop, ∀ (R : ℝ) (ψ : Cfg 10 → ℝ), Near L k R ψ → ∃ a ≤ ε, HI (mden (pot L (EE 10 L)) (fun x => ∑ i, γ (x i)) ψ) a
  obtain ⟨A, A0, hA⟩ : ∃ A > 0, A = 9 * (√B + 1) := ⟨_, by positivity, rfl⟩
  have s2 := small L (F := vden L (EE 10 L) η) q (C := D * A ^ 2) (l := 1 / 1000 / A) (by positivity) (by positivity) e fun k R ψ n t t0 tl => by
    --> k : ℕ;  R : ℝ;  ψ : Cfg 10 → ℝ;  n : Near L k R ψ;  t : ℝ;  t0 : t > 0;  tl : t * R ^ q ≤ 1 / 1000 / A
    --> ⊢ ∃ a, HI (vden L (EE 10 L) η ψ) a ∧ t * a ≤ QF (pot L (EE 10 L)) ψ + D * A ^ 2 * (t * R ^ q) ^ 2 * (TT ψ + NN ψ)
    have r := n.r
    --> r : 4 ≤ R
    obtain ⟨f, ft, f0, f1, f2, f3, -⟩ := hB R (by linarith)
    --> f : Space → ℝ;  ft : Test f;  f0 : ∀ (y : Space), 0 ≤ f y ∧ f y ≤ 1
    --> f1 : ∀ (y : Space), ‖y - R • 0‖ ≤ 2 * R → f y = 1;  f2 : ∀ (y : Space), 3 * R ≤ ‖y - R • 0‖ → f y = 0
    --> f3 : ∀ (y : Space), k3 f y ≤ B / R ^ 2
    simp only [smul_zero, sub_zero] at f1 f2
    --> f1 : ∀ (y : Space), ‖y‖ ≤ 2 * R → f y = 1;  f2 : ∀ (y : Space), 3 * R ≤ ‖y‖ → f y = 0
    have d1 y v (h : ‖y‖ ≤ 2 * R) : dd v f y = 0 := by
      have : IsLocalMax f y := .of_forall fun z => by simpa [f1 y h] using (f0 z).2
      simp [dd, this.fderiv_eq_zero]
    have d2 y v (h : 3 * R ≤ ‖y‖) : dd v f y = 0 := by
      have : IsLocalMin f y := .of_forall fun z => by simpa [f2 y h] using (f0 z).1
      simp [dd, this.fderiv_eq_zero]
    have de l y v : dd v (fun y => -t * (f y * η l y)) y = -t * (dd v f y * η l y + f y * dd v (η l) y) := by
      rw [dd_mul contDiff_const (ft.sm.mul (hη l).sm), dd_mul ft.sm (hη l).sm]; /-> ⊢ dd v (fun x => -t) y * (f y * η l y) + … = -t * (dd v f y * η l y + f y * dd v (η l) y) -/ simp
    obtain ⟨a, I, ha⟩ := hD (fun l y => -t * (f y * η l y)) (t * R ^ q * A) ((le_div_iff₀ A0).1 tl) (fun l => contDiff_const.mul (ft.sm.mul (hη l).sm)) (fun l y k => by
      --> n : Near L k✝ R ψ;  l : Fin 3;  y : Space;  k : Fin 3
      --> ⊢ |dd (e3 k) (fun y => -t * (f y * η l y)) y| ≤ t * R ^ q * A / 9
      rw [de]; rcases le_total (3 * R) ‖y‖ with h | h
      --> h : 3 * R ≤ ‖y‖  ⊢ |-t * (dd (e3 k) f y * η l y + f y * dd (e3 k) (η l) y)| ≤ t * R ^ q * A / 9
      · simp [f2 y h, d2 y _ h]; /-> ⊢ 0 ≤ t * R ^ q * A / 9 -/ positivity
      --> h : ‖y‖ ≤ 3 * R  ⊢ |-t * (dd (e3 k) f y * η l y + f y * dd (e3 k) (η l) y)| ≤ t * R ^ q * A / 9
      have g := g2 l R r y (by linarith)
      --> g : |η l y| ≤ R ^ q ∧ ∀ (k : Fin 3), |dd (e3 k) (η l) y| ≤ R ^ q
      have a : |dd (e3 k) f y| ≤ √B := Real.abs_le_sqrt ((Finset.single_le_sum (f := fun k => dd (e3 k) f y ^ 2) (fun _ _ => sq_nonneg _) (Finset.mem_univ k)).trans
        ((f3 y).trans (div_le_self B0 (by nlinarith))))
      refine (abm (A := t) (by simp [abs_of_pos t0]) (aba (abm a g.1) (abm ((abs_of_nonneg (f0 y).1).le.trans (f0 y).2) (g.2 k)))).trans (le_of_eq ?_)
      --> ⊢ t * (√B * R ^ q + 1 * R ^ q) = t * R ^ q * A / 9
      rw [hA]; ring) (fun m h => by ext k; simp [z m h]) ψ n.t n.P
    --> a : ℝ;  I : HI (vden L (EE 10 L) (fun l y => -t * (f y * η l y)) ψ) a
    --> ha : 0 ≤ QF (pot L (EE 10 L)) ψ + a + D * (t * R ^ q * A) ^ 2 * (TT ψ + NN ψ)
    refine ⟨_, (I.mul (-1 / t)).congr fun x => ?_, by rw [show t * (-1 / t * a) = -a by field_simp]; /-> ⊢ -a ≤ QF (pot L (EE 10 L)) ψ + D * A ^ 2 * (t * R ^ q) ^ 2 * (TT ψ + NN ψ) -/ linarith⟩
    --> x : Cfg 10  ⊢ -1 / t * vden L (EE 10 L) (fun l y => -t * (f y * η l y)) ψ x = vden L (EE 10 L) η ψ x
    by_cases hx : x ∈ tsupport ψ
    swap; /-> hx : x ∉ tsupport ψ -/ simp [vden, den, kin, dd_out hx, image_eq_zero_of_notMem_tsupport hx]
    --> hx : x ∈ tsupport ψ
    have x2 i : ‖x i‖ ≤ 2 * R := by linarith [n.s x hx i]
    have ve i : vec (fun l y => -t * (f y * η l y)) (x i) = (-t) • vec η (x i) := by ext k; /-> n : Near L k✝ R ψ;  k : Fin 3  ⊢ (vec (fun l y => -t * (f y * η l y)) (x i)).ofLp k = (-t • vec η (x i)).ofLp k -/ simp [f1 _ (x2 i)]
    have ce (u v : Space) (c : ℝ) : cd u (c • v) = c * cd u v := by simp only [cd, real_inner_smul_right]; /-> ⊢ -(c * ⟪u, v⟫) / ‖u‖ ^ 3 = c * (-⟪u, v⟫ / ‖u‖ ^ 3) -/ ring
    have Ve (u v : Space) (c : ℝ) : Vd L u (c • v) = c * Vd L u v := by simp only [Vd, ce, mul_left_comm _ c, List.sum_map_mul_left]
    simp only [vden, dv, de, ve, ← smul_sub, ce, Ve, fun i => f1 _ (x2 i), fun i v => d1 _ v (x2 i), zero_mul, zero_add, one_mul, mul_assoc (-t), ← Finset.mul_sum _ _ (-t)]
    field_simp; ring
  --> s2 : ∀ᶠ (k : ℕ) in atTop, ∀ (R : ℝ) (ψ : Cfg 10 → ℝ), Near L k R ψ → ∃ a ≤ ε, HI (vden L (EE 10 L) η ψ) a
  obtain ⟨k, a, c⟩ := (s1.and s2).exists
  --> k : ℕ
  --> a : ∀ (R : ℝ) (ψ : Cfg 10 → ℝ), Near L k R ψ → ∃ a ≤ ε, HI (mden (pot L (EE 10 L)) (fun x => ∑ i, γ (x i)) ψ) a
  --> c : ∀ (R : ℝ) (ψ : Cfg 10 → ℝ), Near L k R ψ → ∃ a ≤ ε, HI (vden L (EE 10 L) η ψ) a
  obtain ⟨R, ψ, n⟩ := decay b k
  --> R : ℝ;  ψ : Cfg 10 → ℝ;  n : Near L k R ψ
  exact ⟨ψ, n.t, n.P, n.n0, a R ψ n, c R ψ n⟩
end Bd
end


/-! ## Part B1 -/
noncomputable section
namespace Bd
open MeasureTheory Filter Topology
open scoped ContDiff RealInnerProductSpace
lemma hardy1 {N} {l : Cfg N → Space} (hl : ContDiff ℝ ∞ l) (i : Fin N) (h : ∀ x k (t : ℝ), l (x + t • ee i k) = l x + t • e3 k) {ψ} (hψ : Test ψ) :
    ∃ a ≤ 4 * TT ψ, HI (fun x => (1 / ‖l x‖) ^ 2 * ψ x ^ 2) a := …  -- left out, as it's much like another proof
lemma HI.mp {A B : Type*} [MeasureSpace A] [MeasureSpace B] {e : A ≃ᵐ B} (m : MeasurePreserving e) (f : B → ℝ) (a) : HI (fun x => f (e x)) a ↔ HI f a :=
  ⟨fun h => ⟨(m.integrable_comp_emb e.measurableEmbedding).1 h.1, (m.integral_comp' f).symm.trans h.2⟩, fun h => ⟨m.integrable_comp_of_integrable h.1, (m.integral_comp' f).trans h.2⟩⟩
lemma hardyA {N} (i : Fin N) (A : Space) {ψ : Cfg N → ℝ} (t : Test ψ) : ∃ a ≤ 4 * TT ψ, HI (fun x => (1 / ‖x i - A‖) ^ 2 * ψ x ^ 2) a :=
  hardy1 (by fun_prop) i (fun x k t => by simp [ee]; abel) t
lemma hardy3 (A : Space) {f : Space → ℝ} (t : Test f) : ∃ a ≤ 4 * ∫ y, k3 f y, HI (fun y => (1 / ‖y - A‖) ^ 2 * f y ^ 2) a := by
  have m := HI.mp (volume_preserving_funUnique (Fin 1) Space)
  --> m : ∀ (f : Space → ℝ) (a : ℝ), HI (fun x => f ((MeasurableEquiv.funUnique (Fin 1) Space) x)) a ↔ HI f a
  have T : Test fun x : Cfg 1 => f (x 0) := t.comp (fun y _ => y) (by fun_prop) (by fun_prop) fun x => funext fun i => by rw [Subsingleton.elim i 0]
  obtain ⟨a, h, I⟩ := hardyA 0 A T
  --> a : ℝ;  h : a ≤ 4 * TT fun x => f (x 0);  I : HI (fun x => (1 / ‖x 0 - A‖) ^ 2 * f (x 0) ^ 2) a
  refine ⟨a, ?_, (m _ _).1 I⟩
  --> ⊢ a ≤ 4 * ∫ (y : Space), k3 f y
  rwa [T.hT.uniq ((m _ _).2 (hi t.k3.int)) fun x => by simp [kin, k3, dd_at t.sm]] at h
lemma HI.unins {N} {Ψ : Cfg (N + 1) → ℝ} {a} (i) (h : HI (fun p : Space × Cfg N => Ψ (Bd.ins i p.1 p.2)) a) : HI Ψ a :=
  (HI.mp (volume_preserving_piFinSuccAbove (fun _ => Space) i).symm Ψ a).1 h
lemma HI.inner {N} {Ψ : Cfg (N + 1) → ℝ} {a} (h : HI Ψ a) (i) : HI (fun X : Cfg N => ∫ y, Ψ (Bd.ins i y X)) a :=
  ⟨(h.ins i).1.integral_prod_right, (integral_prod_symm _ (h.ins i).1).symm.trans (h.ins i).2⟩
lemma upd_ins {N} (i : Fin (N + 1)) (y y' X) : Function.update (ins i y X) i y' = ins i y' X := by simp [ins]

lemma pauli {ψ : Cfg 10 → ℝ} (t : Test ψ) (P : Pauli 5 ψ) {g : Space → ℝ} (gm : Measurable g) (gc : Integrable g) {G} (hg : HI (fun y => g y ^ 2) G) :
    ∃ n : Fin 10 → ℝ, (∀ i, HI (fun X : Cfg 9 => (∫ y, g y * ψ (ins i y X)) ^ 2) (n i)) ∧ ∑ i, n i ≤ 2 * G * NN ψ := by
  have pc := t.cont
  --> pc : Continuous ψ
  obtain ⟨B, hB⟩ := pc.bounded_above_of_compact_support t.cs
  --> B : ℝ;  hB : ∀ (x : Cfg 10), ‖ψ x‖ ≤ B
  set c := fun (i : Fin 10) (X : Cfg 9) => ∫ y, g y * ψ (ins i y X) with hc
  have cc (i) : Continuous (c i) := by
    have := (ins_sm (N := 9) i).continuous.comp continuous_swap
    --> this : Continuous ((fun p => ins i p.1 p.2) ∘ Prod.swap)
    exact continuous_of_dominated (bound := fun y => ‖g y‖ * B) (fun X => gc.1.mul (pc.comp (ins_smY (N := 9) i X).continuous).aestronglyMeasurable)
      (fun X => ae_of_all _ fun y => by rw [norm_mul]; gcongr; exact hB _) (gc.norm.mul_const _) (ae_of_all _ fun y => continuous_const.mul (pc.comp (this.comp (Continuous.prodMk_left y))))
  have cs (i) : HasCompactSupport (c i) := HasCompactSupport.intro (t.cs.image (f := fun x j => x (i.succAbove j)) (by fun_prop)) fun X h => by
    --> i : Fin 10;  X : Cfg 9;  h : X ∉ (fun x j => x (i.succAbove j)) '' tsupport ψ  ⊢ c i X = 0
    have this (y) : ψ (ins i y X) = 0 := image_eq_zero_of_notMem_tsupport fun k => h ⟨_, k, by simp⟩
    simp [hc, this]
  have hn (i) : HI (fun X => c i X ^ 2) (∫ X, c i X ^ 2) := hi (by simpa [pow_two] using! ((cc i).mul (cc i)).integrable_of_hasCompactSupport (μ := volume) (cs i).mul_left)
  refine ⟨_, hn, ?_⟩
  --> ⊢ ∑ i, ∫ (X : Cfg 9), c i X ^ 2 ≤ 2 * G * NN ψ
  rcases (hg.nonneg fun _ => sq_nonneg _).eq_or_lt with G0 | G0
  --> G0 : 0 = G
  · have := (integral_eq_zero_iff_of_nonneg (fun y => sq_nonneg (g y)) hg.1).1 (hg.2.trans G0.symm)
    --> this : (fun y => g y ^ 2) =ᵐ[volume] 0
    have z (i X) : c i X = 0 := integral_eq_zero_of_ae (this.mono fun y h => by simp at h; /-> i : Fin 10;  X : Cfg 9;  y : Space;  h : g y = 0  ⊢ (fun y => g y * ψ (ins i y X)) y = 0 y -/ simp [h])
    simp [z, ← G0]
  --> G0 : 0 < G
  obtain ⟨φ, hφ⟩ : ∃ φ : Fin 10 → Cfg 10 → ℝ, φ = fun i x => g (x i) * c i fun j => x (i.succAbove j) := ⟨_, rfl⟩
  have e1 (i y X) : φ i (ins i y X) = g y * c i X := by simp [hφ]
  have e2 (i x) : φ i x = g (x i) * ∫ y, g y * ψ (Function.update x i y) := by
    simp only [hφ, hc, ← Fin.insertNth_removeNth]; /-> ⊢ g (x i) * ∫ (y : Space), g y * ψ (ins i y fun j => x (i.succAbove j)) = g (x i) * ∫ (y : Space), g y * ψ (i.insertNth y (i.removeNth x)) -/ rfl
  have h1 (i) : HI (fun x => φ i x ^ 2) (G * ∫ X, c i X ^ 2) := HI.unins i ((hg.prod (hn i)).congr fun p => by rw [e1]; /-> i : Fin 10;  p : Space × Cfg 9  ⊢ g p.1 ^ 2 * c i p.2 ^ 2 = (g p.1 * c i p.2) ^ 2 -/ ring)
  have L2 (i) : MemLp (φ i) 2 := (memLp_two_iff_integrable_sq (Measurable.aestronglyMeasurable (by have := (cc i).measurable; simp only [hφ]; fun_prop))).2 (h1 i).1
  have h2 (i) : HI (fun x => φ i x * ψ x) (∫ X, c i X ^ 2) := by
    have I : HI (fun x => φ i x * ψ x) _ := hi ((L2 i).integrable_mul (pc.memLp_of_hasCompactSupport (p := 2) t.cs))
    --> I : HI (fun x => φ i x * ψ x) (∫ (x : Cfg 10), φ i x * ψ x)
    rwa [(I.inner i).uniq (hn i) fun X => by simp only [e1, mul_right_comm _ (c i X), integral_mul_const]; rw [pow_two]] at I
  have h3 (i j : Fin 10) (s : i.val < 5 ↔ j.val < 5) : HI (fun x => φ i x * φ j x) (if i = j then G * ∫ X, c i X ^ 2 else 0) := by
    split_ifs with h
    --> h : i = j  ⊢ HI (fun x => φ i x * φ j x) (G * ∫ (X : Cfg 9), c i X ^ 2)
    · subst h; /-> s : ↑i < 5 ↔ ↑i < 5  ⊢ HI (fun x => φ i x * φ i x) (G * ∫ (X : Cfg 9), c i X ^ 2) -/ exact (h1 i).congr fun _ => by ring
    --> h : ¬i = j  ⊢ HI (fun x => φ i x * φ j x) 0
    have I : HI (fun x => φ i x * φ j x) _ := hi ((L2 i).integrable_mul (L2 j))
    --> I : HI (fun x => φ i x * φ j x) (∫ (x : Cfg 10), φ i x * φ j x)
    suffices ∀ X, ∫ y, φ i (ins i y X) * φ j (ins i y X) = 0 by
      --> this : ∀ (X : Cfg 9), ∫ (y : Space), φ i (ins i y X) * φ j (ins i y X) = 0
      have k := (I.inner i).2; simp only [this, integral_zero] at k; /-> k : 0 = ∫ (x : Cfg 10), φ i x * φ j x -/ rwa [← k] at I
    intro X
    --> X : Cfg 9
    obtain ⟨l, rfl⟩ := Fin.exists_succAbove_eq (Ne.symm h)
    --> l : Fin 9;  s : ↑i < 5 ↔ ↑(i.succAbove l) < 5;  h : ¬i = i.succAbove l
    --> I : HI (fun x => φ i x * φ (i.succAbove l) x) (∫ (x : Cfg 10), φ i x * φ (i.succAbove l) x)
    --> ⊢ ∫ (y : Space), φ i (ins i y X) * φ (i.succAbove l) (ins i y X) = 0
    set F := fun y y' => g y * (g y' * ψ (Function.update (ins i y X) (i.succAbove l) y')) with hF
    have ic := (ins_smY (N := 9) i X).continuous
    --> ic : Continuous fun y => ins i y X
    have FI : Integrable (Function.uncurry F) (volume.prod volume) := by
      exact ((gc.mul_prod gc).mul_bdd (g := fun p : Space × Space => ψ (Function.update (ins i p.1 X) (i.succAbove l) p.2)) (Continuous.aestronglyMeasurable (by fun_prop)) (ae_of_all _ fun p => hB _)).congr (ae_of_all _ fun p => mul_assoc _ _ _)
    have an (y y') : F y' y = -F y y' := by
      have := P i _ h s (Function.update (ins i y X) (i.succAbove l) y')
      --> this : ψ (Function.update (ins i y X) (i.succAbove l) y' ∘ ⇑(Equiv.swap i (i.succAbove l))) = -ψ (Function.update (ins i y X) (i.succAbove l) y')
      rw [Equiv.comp_swap_eq_update] at this
      --> this : ψ (Function.update (Function.update … (i.succAbove l) (Function.update (ins i y X) (i.succAbove l) y' i)) i (Function.update (ins i y X) (i.succAbove l) y' (i.succAbove l))) = -ψ (Function.update (ins i y X) (i.succAbove l) y')
      simp only [Function.update_self, Function.update_of_ne h, ins_same, Function.update_idem] at this
      --> this : ψ (Function.update (Function.update (ins i y X) (i.succAbove l) y) i y') = …
      rw [Function.update_comm (Ne.symm h), upd_ins] at this
      --> this : ψ (Function.update (ins i y' X) (i.succAbove l) y) = -ψ (Function.update (ins i y X) (i.succAbove l) y')
      simp only [hF, this]; /-> ⊢ g y' * (g y * -ψ (Function.update (ins i y X) (i.succAbove l) y')) = -(g y * (g y' * ψ (Function.update (ins i y X) (i.succAbove l) y'))) -/ ring
    have k := integral_integral_swap FI
    --> k : ∫ (x : Space) (y : Space), F x y = ∫ (y : Space) (x : Space), F x y
    rw [show (fun y' => ∫ y, F y y') = fun y' => -∫ y, F y' y from funext fun y' => by rw [← integral_neg]; exact integral_congr_ae (ae_of_all _ (an y')), integral_neg] at k
    --> k : ∫ (x : Space) (y : Space), F x y = -∫ (a : Space) (y : Space), F a y
    have : (fun y => φ i (ins i y X) * φ (i.succAbove l) (ins i y X)) = fun y => c i X * g (X l) * ∫ y', F y y' := by
      funext y; rw [e1, e2]; simp only [hF, integral_const_mul, ins_succ]; /-> y : Space  ⊢ g y * c i X * (g (X l) * ∫ (y_1 : Space), g y_1 * ψ (Function.update (ins i y X) (i.succAbove l) y_1)) = c i X * g (X l) * (g y * ∫ (y_1 : Space), g y_1 * ψ (Function.update (ins i y X) (i.succAbove l) y_1)) -/ ring
    rw [this, integral_const_mul, show ∫ y, ∫ y', F y y' = 0 by linarith, mul_zero]
  have h4 (S : Finset (Fin 10)) (s : ∀ i ∈ S, ∀ j ∈ S, (i.val < 5 ↔ j.val < 5)) : ∑ i ∈ S, ∫ X, c i X ^ 2 ≤ G * NN ψ := by
    have := (((t.hN.mul (G ^ 2)).sub ((HI.sum S fun i _ => h2 i).mul (2 * G))).add (HI.sum S fun i a => HI.sum S fun j b => h3 i j (s i a j b))).nonneg fun x => by
      --> x : Cfg 10
      --> ⊢ 0 ≤ G ^ 2 * ψ x ^ 2 - 2 * G * ∑ i ∈ S, φ i x * ψ x + ∑ i ∈ S, ∑ i_1 ∈ S, φ i x * φ i_1 x
      rw [← Finset.sum_mul_sum, ← Finset.sum_mul]; /-> ⊢ 0 ≤ G ^ 2 * ψ x ^ 2 - 2 * G * ((∑ i ∈ S, φ i x) * ψ x) + (∑ i ∈ S, φ i x) * ∑ j ∈ S, φ j x -/ nlinarith [sq_nonneg (G * ψ x - ∑ i ∈ S, φ i x)]
    --> this : 0 ≤ (G ^ 2 * NN ψ - 2 * G * ∑ i ∈ S, ∫ (X : Cfg 9), c i X ^ 2) + ∑ i ∈ S, ∑ i_1 ∈ S, if i = i_1 then G * ∫ (X : Cfg 9), c i X ^ 2 else 0
    simp +contextual only [Finset.sum_ite_eq, if_true, ← Finset.mul_sum] at this
    --> this : 0 ≤ (G ^ 2 * NN ψ - 2 * G * ∑ i ∈ S, ∫ (X : Cfg 9), c i X ^ 2) + G * ∑ i ∈ S, ∫ (X : Cfg 9), c i X ^ 2
    nlinarith
  rw [← Finset.sum_filter_add_sum_filter_not _ fun i : Fin 10 => i.val < 5]
  --> ⊢ (∑ x with ↑x < 5, ∫ (X : Cfg 9), c x X ^ 2) + ∑ x with ¬↑x < 5, ∫ (X : Cfg 9), c x X ^ 2 ≤ 2 * G * NN ψ
  linarith [h4 {i | i.val < 5} (by decide), h4 {i | ¬i.val < 5} (by decide)]

def GG (w : Space → ℝ) (V : Space → Space) (x y : Space) : ℝ := (w x + w y) / ‖x - y‖ + cd (x - y) (V x - V y)
def o1 (m γ U : Space → ℝ) (η : Fin 3 → Space → ℝ) (y : Space) (v : Fin 3 → ℝ) (f : ℝ) : ℝ :=
  m y / 2 * ∑ k, v k ^ 2 - ∑ k, ∑ l, dd (e3 k) (η l) y * v k * v l + 1 / 2 * (∑ k, dd (e3 k) γ y * v k) * f + U y * f ^ 2
def q1 (m γ U : Space → ℝ) (η : Fin 3 → Space → ℝ) (f : Space → ℝ) (y : Space) : ℝ := o1 m γ U η y (fun k => dd (e3 k) f y) (f y)
lemma ae_inj : ∀ᵐ x : Cfg 10, ∀ i j, i ≠ j → x i ≠ x j := by
  simp only [ae_all_iff]; intro i j h
  have := Measure.addHaar_submodule (volume : Measure (Cfg 10)) (LinearMap.eqLocus (LinearMap.proj (φ := fun _ : Fin 10 => Space) i) (LinearMap.proj j)) fun e => by
    have := congrArg (fun y : Space => y 0) (LinearMap.mem_eqLocus.1 (Submodule.eq_top_iff'.1 e (ee i 0)))
    simp [ee, e3, h.symm] at this
  exact measure_eq_zero_iff_ae_notMem.1 this

theorem assemble {L : List (ℝ × Space)} (p : ∀ n ∈ L, 0 ≤ n.1) {w U : Space → ℝ} {η : Fin 3 → Space → ℝ} {lam eH Et c0 : ℝ} (A : Fin 4 → Space) {n : ℕ} {g : Fin n → Space → ℝ} {G : Fin n → ℝ}
    (hw : PG w) (hη : ∀ k, PG (η k)) (hU : Continuous U) (z : ∀ n ∈ L, ∀ k, η k n.2 = 0) (w0 : ∀ y, lam / 2 ≤ w y) (l0 : 0 ≤ lam) (e0 : 0 ≤ eH) (hE : EE 10 L ≤ Et)
    (gm : ∀ k, Measurable (g k)) (gc : ∀ k, Integrable (g k)) (hg : ∀ k, HI (fun y => g k y ^ 2) (G k)) (hc : lam * Et + 2 * ∑ k, G k < 10 * c0)
    (one : ∀ f, Test f → ∃ a, HI (q1 (fun y => w y + (lam / 2 - 32 * eH)) (fun y => w y - dv η y) U η f) a ∧ 0 ≤ a + ∑ k, (∫ y, g k y * f y) ^ 2)
    (two : ∀ x : Cfg 10, (∀ i j, i ≠ j → x i ≠ x j) →
      ∑ i, (U (x i) - eH * ∑ a, (1 / ‖x i - A a‖) ^ 2 + ((w (x i) + lam / 2) * Vn L (x i) + Vd L (x i) (vec η (x i))) + c0) ≤ 1 / 2 * ∑ i, ∑ j, GG w (vec η) (x i) (x j)) :
    ¬EE 10 L < EE 9 L := by
  intro b
  --> b : EE 10 L < EE 9 L  ⊢ False
  have hγ : PG fun y => w y - dv η y := hw.sub (PG.sum _ fun k => (hη k).dd _)
  have hΓ := hγ.add (PG.const (-2 * lam / 5))
  --> hΓ : PG fun y => w y - dv η y + -2 * lam / 5
  obtain ⟨ψ, t, P, N, ⟨a1, l1, I1⟩, a2, l2, I2⟩ := key p b hΓ hη z (ε := (10 * c0 - (lam * Et + 2 * ∑ k, G k)) / 5) (by linarith)
  --> ψ : Cfg 10 → ℝ;  t : Test ψ;  P : Pauli 5 ψ;  N : 1 / 2 ≤ NN ψ;  a1 : ℝ
  --> l1 : a1 ≤ (10 * c0 - (lam * Et + 2 * ∑ k, G k)) / 5
  --> I1 : HI (mden (pot L (EE 10 L)) (fun x => ∑ i, (w (x i) - dv η (x i) + -2 * lam / 5)) ψ) a1;  a2 : ℝ
  --> l2 : a2 ≤ (10 * c0 - (lam * Et + 2 * ∑ k, G k)) / 5;  I2 : HI (vden L (EE 10 L) η ψ) a2
  have wc := hw.sm.continuous
  --> wc : Continuous w
  obtain ⟨a3, l3, I3⟩ := slice0 (w := fun y => w y - lam / 2) (by fun_prop) (fun y => sub_nonneg.2 (w0 y)) b.le t P
  --> a3 : ℝ;  l3 : a3 ≥ 0
  --> I3 : HI (fun x => ∑ i, (w (x i) - lam / 2) * sden L (EE 10 L) (fun x => 0) i ψ x) a3
  choose nn hn ln using fun k => pauli t P (gm k) (gc k) (hg k)
  --> nn : Fin n → Fin 10 → ℝ
  --> hn : ∀ (k : Fin n) (i : Fin (9 + 1)), HI (fun X => (∫ (y : Space), g k y * ψ (ins i y X)) ^ 2) (nn k i)
  --> ln : ∀ (k : Fin n), ∑ i, nn k i ≤ 2 * G k * NN ψ
  set O := fun (i : Fin 10) (x : Cfg 10) => o1 (fun y => w y + lam / 2) (fun y => w y - dv η y) U η (x i) (fun k => dd (ee i k) ψ x) (ψ x) - eH * ∑ a, (1 / ‖x i - A a‖) ^ 2 * ψ x ^ 2 with hO
  have IO (i) : HI (O i) (∫ x, O i x) := by
    refine hi (Integrable.sub ?_ (Integrable.const_mul (integrable_finsetSum _ fun a _ => (hardyA i (A a) t).choose_spec.2.1) _))
    --> ⊢ Integrable (fun x => o1 (fun y => w y + lam / 2) (fun y => w y - dv η y) U η (x i) (fun k => dd (ee i k) ψ x) (ψ x)) volume
    have := t.sm; have := t.cont; have := hγ.sm; have := fun k => (hη k).sm
    --> this✝² : ContDiff ℝ ∞ ψ;  this✝¹ : Continuous ψ;  this✝ : ContDiff ℝ ∞ fun y => w y - dv η y
    --> this : ∀ (k : Fin 3), ContDiff ℝ ∞ (η k)
    exact Continuous.integrable_of_hasCompactSupport (by unfold o1; fun_prop) (HasCompactSupport.intro t.cs fun x h => by simp [o1, dd_out h, image_eq_zero_of_notMem_tsupport h])
  have lo (i) : 0 ≤ (∫ x, O i x) + ∑ k, nn k i := (((IO i).inner i).add (HI.usum fun k => hn k i)).nonneg fun X => by
    --> i : Fin 10;  X : Cfg 9
    --> ⊢ 0 ≤ (∫ (y : Space), O i (ins i y X)) + ∑ i_1, (∫ (y : Space), g i_1 y * ψ (ins i y X)) ^ 2
    have T := t.slY i X
    --> T : Test fun y => ψ (ins i y X)
    obtain ⟨a, I, h⟩ := one _ T
    --> a : ℝ
    --> I : HI (q1 (fun y => w y + (lam / 2 - 32 * eH)) (fun y => w y - dv η y) U η fun y => ψ (ins i y X)) a
    --> h : 0 ≤ a + ∑ k, (∫ (y : Space), g k y * ψ (ins i y X)) ^ 2
    choose u lu Iu using fun a => hardy3 (A a) T
    --> u : Fin 4 → ℝ;  lu : ∀ (a : Fin 4), u a ≤ 4 * ∫ (y : Space), k3 (fun y => ψ (ins i y X)) y
    --> Iu : ∀ (a : Fin 4), HI (fun y => (1 / ‖y - A a‖) ^ 2 * ψ (ins i y X) ^ 2) (u a)
    rw [(((I.add ((hi T.k3.int).mul (16 * eH))).sub ((HI.usum Iu).mul eH)).congr (g := fun y => O i (ins i y X)) fun y => by simp only [hO, q1, o1, k3, dd_slY t, ins_same]; ring).2]
    --> ⊢ 0 ≤ (a + 16 * eH * ∫ (x : Space), k3 (fun y => ψ (ins i y X)) x) - eH * ∑ i, u i + …
    have := mul_le_mul_of_nonneg_left (Finset.sum_le_sum fun a (_ : a ∈ Finset.univ) => lu a) e0
    --> this : eH * ∑ i, u i ≤ eH * ∑ i_1, 4 * ∫ (y : Space), k3 (fun y => ψ (ins i y X)) y
    simp only [Finset.sum_const, Finset.card_univ, Fintype.card_fin, nsmul_eq_mul] at this; push_cast at this; /-> this : eH * ∑ i, u i ≤ eH * (4 * (4 * ∫ (y : Space), k3 (fun y => ψ (ins i y X)) y)) -/ linarith
  have := ((HI.usum IO).add (t.hN.mul (10 * c0 - lam * EE 10 L))).le_ae ((I1.add I2).sub I3) (ae_inj.mono fun x h => by
    --> x : Cfg 10;  h : ∀ (i j : Fin 10), i ≠ j → x i ≠ x j
    --> ⊢ ∑ i, O i x + (10 * c0 - lam * EE 10 L) * ψ x ^ 2 ≤ mden (pot L (EE 10 L)) (fun x => ∑ i, (w (x i) - dv η (x i) + -2 * lam / 5)) ψ x + vden L (EE 10 L) η ψ x - ∑ i, (w (x i) - lam / 2) * sden L (EE 10 L) (fun x => 0) i ψ x
    have k := mul_le_mul_of_nonneg_right (two x h) (sq_nonneg (ψ x))
    --> k : (∑ i, (U (x i) - eH * ∑ a, (1 / ‖x i - A a‖) ^ 2 + ((w (x i) + lam / 2) * Vn L (x i) + Vd L (x i) (vec η (x i))) + c0)) * ψ x ^ 2 ≤ (1 / 2 * ∑ i, ∑ j, GG w (vec η) (x i) (x j)) * ψ x ^ 2
    have e : ∑ i, ∑ j, GG w (vec η) (x i) (x j) = 2 * ∑ i, w (x i) * ∑ j, 1 / ‖x i - x j‖ + ∑ i, ∑ j, cd (x i - x j) (vec η (x i) - vec η (x j)) := by
      have : ∑ i, ∑ j, w (x j) / ‖x i - x j‖ = ∑ i, ∑ j, w (x i) / ‖x i - x j‖ := by rw [Finset.sum_comm]; /-> ⊢ ∑ y, ∑ x_1, w (x y) / ‖x x_1 - x y‖ = ∑ i, ∑ j, w (x i) / ‖x i - x j‖ -/ simp only [norm_sub_rev]
      rw [two_mul]; /-> ⊢ ∑ i, ∑ j, GG w (vec η) (x i) (x j) = ∑ i, w (x i) * ∑ j, 1 / ‖x i - x j‖ + ∑ i, w (x i) * ∑ j, 1 / ‖x i - x j‖ + … -/ simp only [GG, add_div, Finset.sum_add_distrib, this, Finset.mul_sum, mul_one_div]
    rw [e] at k
    --> k : … ≤ 1 / 2 * (2 * ∑ i, w (x i) * ∑ j, 1 / ‖x i - x j‖ + ∑ i, ∑ j, cd (x i - x j) (vec η (x i) - vec η (x j))) * ψ x ^ 2
    have s := Finset.sum_congr (s₁ := Finset.univ) rfl fun i _ => show O i x + (w (x i) - lam / 2) * sden L (EE 10 L) (fun _ => 0) i ψ x =
      (w (x i) - dv η (x i) + -2 * lam / 5) * den (pot L (EE 10 L)) ψ x + dv η (x i) * den (pot L (EE 10 L)) ψ x - (1:ℝ) * (lam / 10 * den (pot L (EE 10 L)) ψ x + c0 * ψ x ^ 2)
      + (∑ k, dd (ee i k) ψ x ^ 2) * (lam / 2) - (∑ k, ∑ l, dd (e3 k) (η l) (x i) * dd (ee i k) ψ x * dd (ee i l) ψ x) + (∑ k, dd (e3 k) (fun y => w y - dv η y) (x i) * dd (ee i k) ψ x) * (ψ x / 2)
      + (U (x i) - eH * ∑ a, (1 / ‖x i - A a‖) ^ 2 + ((w (x i) + lam / 2) * Vn L (x i) + Vd L (x i) (vec η (x i))) + c0) * ψ x ^ 2 - Vd L (x i) (vec η (x i)) * ψ x ^ 2 - Vn L (x i) * (lam * ψ x ^ 2)
      - (w (x i) * ∑ j, 1 / ‖x i - x j‖) * ψ x ^ 2 + (∑ j, 1 / ‖x i - x j‖) * (lam / 2 * ψ x ^ 2) by simp only [hO, o1, sden, Finset.sum_const_zero, ← Finset.sum_mul]; ring
    have d : den (pot L (EE 10 L)) ψ x = 1 / 2 * ∑ i, ∑ k, dd (ee i k) ψ x ^ 2 + (1 / 2 * ∑ i, ∑ j, 1 / ‖x i - x j‖ - ∑ i, Vn L (x i) - EE 10 L) * ψ x ^ 2 := by simp only [den, kin, pot, coul_eq]
    simp only [mden, vden, dd_osum hΓ.sm, dd_add hγ.sm contDiff_const, dd_const, add_zero]
    --> ⊢ … ≤ (∑ i, …) * den (pot L (EE 10 L)) ψ x + (1 / 2 * ∑ x_1, ∑ x_2, dd (e3 x_2) (fun y => w y - dv η y) (x x_1) * dd (ee x_1 x_2) ψ x) * ψ x + ((∑ i, dv η (x i)) * den (pot L (EE 10 L)) ψ x - ∑ i, ∑ k, ∑ l, dd (e3 k) (η l) (x i) * dd (ee i k) ψ x * dd (ee i l) ψ x + (1 / 2 * ∑ i, ∑ j, cd (x i - x j) (vec η (x i) - vec η (x j)) - ∑ i, Vd L (x i) (vec η (x i))) * ψ x ^ 2) - …
    simp only [Finset.sum_add_distrib, Finset.sum_sub_distrib, ← Finset.sum_mul, Finset.sum_const, Finset.card_univ, Fintype.card_fin, nsmul_eq_mul, Nat.cast_ofNat] at s k ⊢
    --> k : (∑ x_1, U (x x_1) - ∑ x_1, eH * ∑ a, (1 / ‖x x_1 - A a‖) ^ 2 + (∑ x_1, (w (x x_1) + lam / 2) * Vn L (x x_1) + ∑ x_1, Vd L (x x_1) (vec η (x x_1))) + 10 * c0) * ψ x ^ 2 ≤ …
    --> ⊢ … ≤ (∑ x_1, w (x x_1) - ∑ x_1, dv η (x x_1) + 10 * (-2 * lam / 5)) * den (pot L (EE 10 L)) ψ x + … + ((∑ x_1, dv η (x x_1)) * den (pot L (EE 10 L)) ψ x - … + …) - …
    linear_combination s + k - lam * d)
  --> this : (∑ i, ∫ (x : Cfg 10), O i x) + (10 * c0 - lam * EE 10 L) * NN ψ ≤ a1 + a2 - a3
  have s1 := Finset.sum_nonneg fun i (_ : i ∈ Finset.univ) => lo i
  --> s1 : 0 ≤ ∑ i, ((∫ (x : Cfg 10), O i x) + ∑ k, nn k i)
  have s2 := Finset.sum_le_sum fun k (_ : k ∈ Finset.univ) => ln k
  --> s2 : ∑ i, ∑ i_1, nn i i_1 ≤ ∑ i, 2 * G i * NN ψ
  rw [Finset.sum_add_distrib, Finset.sum_comm] at s1
  --> s1 : 0 ≤ (∑ x, ∫ (x_1 : Cfg 10), O x x_1) + ∑ y, ∑ x, nn y x
  rw [← Finset.sum_mul, ← Finset.mul_sum] at s2
  --> s2 : ∑ i, ∑ i_1, nn i i_1 ≤ (2 * ∑ i, G i) * NN ψ
  nlinarith [mul_nonneg (mul_nonneg l0 (sub_nonneg.2 hE)) (NN_nn ψ), mul_nonneg (sub_nonneg.2 hc.le) (sub_nonneg.2 N)]
end Bd
end


/-! ## Part B2 -/
noncomputable section
namespace Bd
open MeasureTheory Filter Topology
open scoped ContDiff RealInnerProductSpace
lemma two_vec {U u v : Space} {A B K : ℝ} (k : 0 ≤ K) (h : A ^ 2 * ‖U‖ ^ 2 + 2 * A * B * ⟪U, u⟫ + B ^ 2 * ‖u‖ ^ 2 ≤ K ^ 2) :
    A * ⟪U, v⟫ + B * ⟪u, v⟫ ≤ K * ‖v‖ := by
  have : ‖A • U + B • u‖ ≤ K := by
    refine le_of_sq_le_sq (le_of_eq_of_le ?_ h) k
    --> ⊢ ‖A • U + B • u‖ ^ 2 = A ^ 2 * ‖U‖ ^ 2 + 2 * A * B * ⟪U, u⟫ + B ^ 2 * ‖u‖ ^ 2
    simp only [norm_add_sq_real, norm_smul, mul_pow, Real.norm_eq_abs, sq_abs, real_inner_smul_left, real_inner_smul_right]; /-> ⊢ A ^ 2 * ‖U‖ ^ 2 + 2 * (B * (A * ⟪U, u⟫)) + B ^ 2 * ‖u‖ ^ 2 = … -/ ring
  rw [← real_inner_smul_left, ← real_inner_smul_left, ← inner_add_left]
  --> ⊢ ⟪A • U + B • u, v⟫ ≤ K * ‖v‖
  exact (real_inner_le_norm _ _).trans (by gcongr)

lemma cd_tay {U u : Space} {m : ℝ} (R0 : 0 < ‖U‖) (d0 : 0 < ‖u‖) (hR : ‖U‖⁻¹ ≤ m) (hd : ‖u‖⁻¹ ≤ m) (v) :
    cd U v - cd u v ≤ 2 * m ^ 3 * ‖U - u‖ * ‖v‖ ∧
    cd U v - cd u v - (3 * ⟪u, v⟫ / ‖u‖ ^ 5 * ⟪u, U - u⟫ - (‖u‖ ^ 3)⁻¹ * ⟪v, U - u⟫) ≤ 3 * m ^ 4 * ‖U - u‖ ^ 2 * ‖v‖ := by
  obtain ⟨q, q0, hq⟩ : ∃ q, 0 ≤ q ∧ ⟪U, u⟫ = ‖U‖ * ‖u‖ - q / 2 := ⟨2 * (‖U‖ * ‖u‖ - ⟪U, u⟫), by linarith [real_inner_le_norm U u], by ring⟩
  have hn : ‖U - u‖ ^ 2 = (‖U‖ - ‖u‖) ^ 2 + q := by rw [norm_sub_sq_real, hq]; /-> ⊢ ‖U‖ ^ 2 - 2 * (‖U‖ * ‖u‖ - q / 2) + ‖u‖ ^ 2 = (‖U‖ - ‖u‖) ^ 2 + q -/ ring
  have i0 := inv_pos.2 R0
  --> i0 : 0 < ‖U‖⁻¹
  have j0 := inv_pos.2 d0
  --> j0 : 0 < ‖u‖⁻¹
  have m0 := i0.trans_le hR
  --> m0 : 0 < m
  have a0 := sq_nonneg (‖U‖ - ‖u‖)
  --> a0 : 0 ≤ (‖U‖ - ‖u‖) ^ 2
  generalize hi : ‖U‖⁻¹ = i at *
  --> i : ℝ;  hi : ‖U‖⁻¹ = i;  hR : i ≤ m;  i0 : 0 < i
  generalize hj : ‖u‖⁻¹ = j at *
  --> j : ℝ;  hj : ‖u‖⁻¹ = j;  hd : j ≤ m;  j0 : 0 < j
  generalize ha : (‖U‖ - ‖u‖) ^ 2 = a at *
  --> a : ℝ;  ha : (‖U‖ - ‖u‖) ^ 2 = a;  hn : ‖U - u‖ ^ 2 = a + q;  a0 : 0 ≤ a
  constructor
  --> ⊢ cd U v - cd u v ≤ 2 * m ^ 3 * ‖U - u‖ * ‖v‖
  · refine le_of_eq_of_le (by subst hi hj; unfold cd; ring) (two_vec (U := U) (u := u) (A := -i ^ 3) (B := j ^ 3) (by positivity) ?_)
    --> ⊢ (-i ^ 3) ^ 2 * ‖U‖ ^ 2 + 2 * -i ^ 3 * j ^ 3 * ⟪U, u⟫ + (j ^ 3) ^ 2 * ‖u‖ ^ 2 ≤ (2 * m ^ 3 * ‖U - u‖) ^ 2
    calc _ = a * (i ^ 2 * j + i * j ^ 2) ^ 2 + q * i ^ 3 * j ^ 3 := by subst hi hj ha; rw [hq]; field_simp; /-> hR : ‖U‖⁻¹ ≤ m;  i0 : 0 < ‖U‖⁻¹;  hd : ‖u‖⁻¹ ≤ m;  j0 : 0 < ‖u‖⁻¹;  hn : ‖U - u‖ ^ 2 = (‖U‖ - ‖u‖) ^ 2 + q;  a0 : 0 ≤ (‖U‖ - ‖u‖) ^ 2  ⊢ ‖u‖ * (‖u‖ ^ 3 + -(‖U‖ * (‖U‖ * 2 * ‖u‖ - q))) + ‖U‖ ^ 4 = (‖U‖ - ‖u‖) ^ 2 * (‖u‖ + ‖U‖) ^ 2 + ‖U‖ * ‖u‖ * q -/ ring
      _ ≤ a * (m ^ 2 * m + m * m ^ 2) ^ 2 + q * m ^ 3 * m ^ 3 := by gcongr
      _ ≤ _ := by rw [mul_pow _ ‖U - u‖, hn]; /-> ⊢ a * (m ^ 2 * m + m * m ^ 2) ^ 2 + q * m ^ 3 * m ^ 3 ≤ (2 * m ^ 3) ^ 2 * (a + q) -/ nlinarith only [show 0 ≤ q * m ^ 6 by positivity]
  --> ⊢ cd U v - cd u v - (3 * ⟪u, v⟫ / ‖u‖ ^ 5 * ⟪u, U - u⟫ - (‖u‖ ^ 3)⁻¹ * ⟪v, U - u⟫) ≤ 3 * m ^ 4 * ‖U - u‖ ^ 2 * ‖v‖
  · refine le_of_eq_of_le ?_ (two_vec (U := U) (u := u) (A := j ^ 3 - i ^ 3) (B := -3 * (⟪U, u⟫ - ‖u‖ ^ 2) * j ^ 5) (by positivity) ?_)
    --> ⊢ … = (j ^ 3 - i ^ 3) * ⟪U, v⟫ + -3 * (⟪U, u⟫ - ‖u‖ ^ 2) * j ^ 5 * ⟪u, v⟫
    · subst hi hj; simp only [cd, inner_sub_right, real_inner_self_eq_norm_sq, real_inner_comm U, real_inner_comm u v]; /-> hR : ‖U‖⁻¹ ≤ m;  i0 : 0 < ‖U‖⁻¹;  hd : ‖u‖⁻¹ ≤ m;  j0 : 0 < ‖u‖⁻¹  ⊢ -⟪U, v⟫ / ‖U‖ ^ 3 - -⟪u, v⟫ / ‖u‖ ^ 3 - (3 * ⟪u, v⟫ / ‖u‖ ^ 5 * (⟪U, u⟫ - ‖u‖ ^ 2) - (‖u‖ ^ 3)⁻¹ * (⟪U, v⟫ - ⟪u, v⟫)) = (‖u‖⁻¹ ^ 3 - ‖U‖⁻¹ ^ 3) * ⟪U, v⟫ + -3 * (⟪U, u⟫ - ‖u‖ ^ 2) * ‖u‖⁻¹ ^ 5 * ⟪u, v⟫ -/ ring
    --> ⊢ (j ^ 3 - i ^ 3) ^ 2 * ‖U‖ ^ 2 + 2 * (j ^ 3 - i ^ 3) * (-3 * (⟪U, u⟫ - ‖u‖ ^ 2) * j ^ 5) * ⟪U, u⟫ + (-3 * (⟪U, u⟫ - ‖u‖ ^ 2) * j ^ 5) ^ 2 * ‖u‖ ^ 2 ≤ (3 * m ^ 4 * ‖U - u‖ ^ 2) ^ 2
    calc _ = (2 * i * j ^ 3 + i ^ 2 * j ^ 2) ^ 2 * a ^ 2 + 9 / 4 * j ^ 8 * q ^ 2 + (j ^ 3 + i * j ^ 2 + i ^ 2 * j) * i * j ^ 4 * (3 * a * q + 3 / 2 * q ^ 2)
          - (3 * (2 * i * j ^ 3 + i ^ 2 * j ^ 2) * j ^ 4 * a * q + 3 / 2 * j ^ 5 * (j ^ 3 + i * j ^ 2 + i ^ 2 * j) * q ^ 2) := by
            subst hi hj ha; rw [hq]; field_simp; /-> hR : ‖U‖⁻¹ ≤ m;  i0 : 0 < ‖U‖⁻¹;  hd : ‖u‖⁻¹ ≤ m;  j0 : 0 < ‖u‖⁻¹;  hn : ‖U - u‖ ^ 2 = (‖U‖ - ‖u‖) ^ 2 + q;  a0 : 0 ≤ (‖U‖ - ‖u‖) ^ 2  ⊢ (long) -/ ring
      _ ≤ (2 * m * m ^ 3 + m ^ 2 * m ^ 2) ^ 2 * a ^ 2 + 9 / 4 * m ^ 8 * q ^ 2 + (m ^ 3 + m * m ^ 2 + m ^ 2 * m) * m * m ^ 4 * (3 * a * q + 3 / 2 * q ^ 2) - 0 :=
            sub_le_sub (by gcongr) (by positivity)
      _ ≤ _ := by rw [hn]; /-> ⊢ … ≤ (3 * m ^ 4 * (a + q)) ^ 2 -/ nlinarith only [show 0 ≤ q ^ 2 * m ^ 8 by positivity, show 0 ≤ a * q * m ^ 8 by positivity]

section
variable {ι : Type*} [Fintype ι] {θ θ' : ι → ℝ} {F : Type*} [NormedAddCommGroup F] [InnerProductSpace ℝ F]
structure Wt (θ : ι → ℝ) : Prop where
  nn : ∀ i, 0 ≤ θ i
  one : ∑ i, θ i = 1
def mn (θ f : ι → ℝ) : ℝ := ∑ i, θ i * f i
lemma mn_add (f g : ι → ℝ) : mn θ (fun i => f i + g i) = mn θ f + mn θ g := by simp [mn, mul_add, Finset.sum_add_distrib]
lemma mn_sub (f g : ι → ℝ) : mn θ (fun i => f i - g i) = mn θ f - mn θ g := by simp [mn, mul_sub]
lemma mn_mul (c : ℝ) (f : ι → ℝ) : mn θ (fun i => c * f i) = c * mn θ f := by simp [mn, Finset.mul_sum, mul_left_comm]
lemma mn_div (c : ℝ) (f : ι → ℝ) : mn θ (fun i => f i / c) = mn θ f / c := by simp [mn, Finset.sum_div, mul_div_assoc]
lemma mn_inner (v : F) (f : ι → F) : mn θ (fun i => ⟪v, f i⟫) = ⟪v, ∑ i, θ i • f i⟫ := by simp [mn, inner_sum, real_inner_smul_right]
lemma Wt.c (t : Wt θ) (c : ℝ) : mn θ (fun _ => c) = c := by simp [mn, ← Finset.sum_mul, t.one]
lemma Wt.le (t : Wt θ) {f g : ι → ℝ} (h : ∀ i, f i ≤ g i) : mn θ f ≤ mn θ g := Finset.sum_le_sum fun i _ => mul_le_mul_of_nonneg_left (h i) (t.nn i)
lemma Wt.sub (t : Wt θ) (f : ι → F) (x : F) : ∑ i, θ i • (f i - x) = ∑ i, θ i • f i - x := by simp [smul_sub, ← Finset.sum_smul, t.one]
lemma Wt.sq (t : Wt θ) {f : ι → ℝ} {s : ℝ} (s0 : 0 ≤ s) (h : mn θ (fun i => f i ^ 2) ≤ s ^ 2) : mn θ f ≤ s := by
  have := t.le (f := fun i => 2 * mn θ f * f i - mn θ f ^ 2) (g := fun i => f i ^ 2) fun i => by nlinarith only [sq_nonneg (f i - mn θ f)]
  --> this : (mn θ fun i => 2 * mn θ f * f i - mn θ f ^ 2) ≤ mn θ fun i => f i ^ 2
  rw [mn_sub, mn_mul, t.c] at this
  --> this : 2 * mn θ f * mn θ f - mn θ f ^ 2 ≤ mn θ fun i => f i ^ 2
  exact le_of_sq_le_sq (by linarith) s0
lemma Wt.norm (t : Wt θ) {f : ι → F} {s : ℝ} (h : ∀ i, ‖f i‖ ≤ s) : ‖∑ i, θ i • f i‖ ≤ s :=
  (norm_sum_le _ _).trans (le_of_eq_of_le (by simp [mn, norm_smul, abs_of_nonneg (t.nn _)]) ((t.le h).trans_eq (t.c s)))
def pw (θ θ' : ι → ℝ) (i : ι × ι) : ℝ := θ i.1 * θ' i.2
lemma Wt.pr (t : Wt θ) (s : Wt θ') : Wt (pw θ θ') :=
  ⟨fun i => mul_nonneg (t.nn _) (s.nn _), by simp [pw, Fintype.sum_prod_type, ← Finset.mul_sum, t.one, s.one]⟩
lemma Wt.p1 (s : Wt θ') (f : ι → F) : ∑ i, pw θ θ' i • f i.1 = ∑ i, θ i • f i := by
  simp [pw, Fintype.sum_prod_type, ← Finset.sum_smul, ← Finset.mul_sum, s.one]
lemma Wt.p2 (s : Wt θ) (f : ι → F) : ∑ i, pw θ θ' i • f i.2 = ∑ i, θ' i • f i := by
  simp [pw, Fintype.sum_prod_type_right, ← Finset.sum_smul, ← Finset.sum_mul, s.one]
lemma Wt.padd (t : Wt θ) (s : Wt θ') (f g : ι → ℝ) : mn (pw θ θ') (fun i => f i.1 + g i.2) = mn θ f + mn θ' g := by
  rw [mn_add]; /-> ⊢ ((mn (pw θ θ') fun i => f i.1) + mn (pw θ θ') fun i => g i.2) = mn θ f + mn θ' g -/ exact congrArg₂ _ (s.p1 f) (t.p2 g)
lemma Wt.psub (t : Wt θ) (s : Wt θ') (f g : ι → F) : ∑ i, pw θ θ' i • (f i.1 - g i.2) = ∑ i, θ i • f i - ∑ i, θ' i • g i := by
  simp only [smul_sub, Finset.sum_sub_distrib, s.p1 f, t.p2 g]
lemma pinner (f g : ι → F) : mn (pw θ θ') (fun i => ⟪f i.1, g i.2⟫) = ⟪∑ i, θ i • f i, ∑ i, θ' i • g i⟫ := by
  rw [sum_inner]; simp only [mn, pw, Fintype.sum_prod_type, inner_sum, real_inner_smul_left, real_inner_smul_right]
  --> ⊢ ∑ x, ∑ x_1, θ x * θ' x_1 * ⟪f x, g x_1⟫ = ∑ x, ∑ x_1, θ' x_1 * (θ x * ⟪f x, g x_1⟫)
  congr! 2; /-> x✝¹ : ι;  a✝¹ : x✝¹ ∈ Finset.univ;  x✝ : ι;  a✝ : x✝ ∈ Finset.univ  ⊢ θ x✝¹ * θ' x✝ * ⟪f x✝¹, g x✝⟫ = θ' x✝ * (θ x✝¹ * ⟪f x✝¹, g x✝⟫) -/ ring
lemma Wt.pvar (t : Wt θ) (s : Wt θ') (f g : ι → F) (h : ∑ i, θ i • f i = 0) :
    mn (pw θ θ') (fun i => ‖f i.1 - g i.2‖ ^ 2) = mn θ (fun i => ‖f i‖ ^ 2) + mn θ' (fun i => ‖g i‖ ^ 2) := by
  rw [← t.padd s]; simp only [norm_sub_sq_real, mn_add, mn_sub, mn_mul, pinner f g, h, inner_zero_left]; /-> ⊢ ((mn (pw θ θ') fun i => ‖f i.1‖ ^ 2) - 2 * 0 + mn (pw θ θ') fun i => ‖g i.2‖ ^ 2) = (mn (pw θ θ') fun i => ‖f i.1‖ ^ 2) + mn (pw θ θ') fun i => ‖g i.2‖ ^ 2 -/ ring

def err (m σ w e1 sw sv vm : ℝ) : ℝ := m ^ 2 * (sw * σ + e1 + m * ((w + 2 * sw) * σ ^ 2 + 2.83 * sv * σ + m * (6 * σ ^ 2 * (vm + sv))))

lemma mean_err (t : Wt θ) {U V : ι → Space} {W : ι → ℝ} {u V0 v : Space} {W0 w dm σ sw sv e1 vm : ℝ} (c : ι)
    (hm : ∑ i, θ i • U i = u) (m0 : 0 < dm) (hd : dm ≤ ‖u‖) (hR : ∀ i, dm ≤ ‖U i‖) (hδ : ∀ i, ‖U i - u‖ ≤ dm) (s0 : 0 ≤ σ)
    (v2 : mn θ (fun i => ‖U i - u‖ ^ 2) ≤ 2 * σ ^ 2) (v1 : mn θ (fun i => ⟪u, U i - u⟫ ^ 2) ≤ ‖u‖ ^ 2 * σ ^ 2)
    (w0 : ∀ i, 0 ≤ W i) (hW : ∀ i, |W i - W0| ≤ sw) (hV : ∀ i, ‖V i - V0‖ ≤ sv) (hw : mn θ W ≤ w) (he : ‖v - ∑ i, θ i • V i‖ ≤ e1) (hv : ‖V c‖ ≤ vm) :
    mn θ (fun i => W i / ‖U i‖ + cd (U i) (V i)) ≤ w / ‖u‖ + cd u v + err dm⁻¹ σ (W c) e1 sw sv vm := by
  have d0 := m0.trans_le hd
  --> d0 : 0 < ‖u‖
  have sw0 := (abs_nonneg _).trans (hW c)
  --> sw0 : 0 ≤ sw
  have sv0 := (norm_nonneg _).trans (hV c)
  --> sv0 : 0 ≤ sv
  have vm0 := (norm_nonneg _).trans hv
  --> vm0 : 0 ≤ vm
  have wc := w0 c
  --> wc : 0 ≤ W c
  have jm := inv_anti₀ m0 hd
  --> jm : ‖u‖⁻¹ ≤ dm⁻¹
  have im (i) := inv_anti₀ m0 (hR i)
  --> im : ∀ (i : ι), ‖U i‖⁻¹ ≤ dm⁻¹
  have mm := inv_pos.2 m0
  --> mm : 0 < dm⁻¹
  generalize dm⁻¹ = m at *
  --> m : ℝ;  jm : ‖u‖⁻¹ ≤ m;  im : ∀ (i : ι), ‖U i‖⁻¹ ≤ m;  mm : 0 < m
  --> ⊢ (mn θ fun i => W i / ‖U i‖ + cd (U i) (V i)) ≤ w / ‖u‖ + cd u v + err m σ (W c) e1 sw sv vm
  have V0m : ‖V0‖ ≤ vm + sv := by linarith only [norm_le_norm_add_norm_sub (V c) V0, hv, hV c]
  obtain ⟨δ, hd1⟩ : ∃ δ : ι → ℝ, ∀ i, δ i = ⟪u, U i - u⟫ / ‖u‖ := ⟨_, fun _ => rfl⟩
  have z (v) : mn θ (fun i => ⟪v, U i - u⟫) = 0 := by rw [mn_inner, t.sub, hm]; /-> ⊢ ⟪v, u - u⟫ = 0 -/ simp
  have z1 : mn θ δ = 0 := by rw [funext hd1, mn_div, z]; /-> ⊢ 0 / ‖u‖ = 0 -/ simp
  have b1 : mn θ (fun i => δ i ^ 2) ≤ σ ^ 2 := by simp only [hd1, div_pow, mn_div]; /-> ⊢ (mn θ fun i => ⟪u, U i - u⟫ ^ 2) / ‖u‖ ^ 2 ≤ σ ^ 2 -/ rwa [div_le_iff₀' (by positivity)]
  have b2 : mn θ (fun i => |δ i|) ≤ σ := t.sq s0 (by simpa using b1)
  have b3 : mn θ (fun i => ‖U i - u‖) ≤ 1.415 * σ := t.sq (by positivity) (by nlinarith only [v2, sq_nonneg σ])
  have p (i) : W i / ‖U i‖ + cd (U i) (V i) ≤ W i / ‖u‖ - ⟪u, V i⟫ / ‖u‖ ^ 3 - W0 / ‖u‖ ^ 2 * δ i
      + (3 * ⟪u, V0⟫ / ‖u‖ ^ 5 * ⟪u, U i - u⟫ - (‖u‖ ^ 3)⁻¹ * ⟪V0, U i - u⟫) + m ^ 2 * sw * |δ i| + (W c + 2 * sw) * m ^ 3 * δ i ^ 2
      + 2 * m ^ 3 * sv * ‖U i - u‖ + 3 * m ^ 4 * (vm + sv) * ‖U i - u‖ ^ 2 := by
    have R0 := m0.trans_le (hR i)
    --> R0 : 0 < ‖U i‖
    have a1 := (cd_tay R0 d0 (im i) jm (V i - V0)).1.trans (mul_le_mul_of_nonneg_left (hV i) (by positivity))
    --> a1 : cd (U i) (V i - V0) - cd u (V i - V0) ≤ 2 * m ^ 3 * ‖U i - u‖ * sv
    have a2 := (cd_tay R0 d0 (im i) jm V0).2.trans (mul_le_mul_of_nonneg_left V0m (by positivity))
    --> a2 : cd (U i) V0 - cd u V0 - (3 * ⟪u, V0⟫ / ‖u‖ ^ 5 * ⟪u, U i - u⟫ - (‖u‖ ^ 3)⁻¹ * ⟪V0, U i - u⟫) ≤ 3 * m ^ 4 * ‖U i - u‖ ^ 2 * (vm + sv)
    have c1 : δ i ≤ ‖u‖ := by rw [hd1, div_le_iff₀' d0]; /-> ⊢ ⟪u, U i - u⟫ ≤ ‖u‖ * ‖u‖ -/ exact (real_inner_le_norm _ _).trans (by gcongr; /-> ⊢ ‖U i - u‖ ≤ ‖u‖ -/ exact (hδ i).trans hd)
    have c2 : δ i ≤ ‖U i‖ - ‖u‖ := by rw [hd1, div_le_iff₀' d0, inner_sub_right, real_inner_self_eq_norm_sq]; /-> ⊢ ⟪u, U i⟫ - ‖u‖ ^ 2 ≤ ‖u‖ * (‖U i‖ - ‖u‖) -/ linarith only [real_inner_le_norm u (U i)]
    have a3 : ‖U i‖⁻¹ ≤ ‖u‖⁻¹ - δ i / ‖u‖ ^ 2 + ‖u‖⁻¹ ^ 2 * ‖U i‖⁻¹ * δ i ^ 2 := by
      field_simp; /-> ⊢ ‖u‖ ^ 2 ≤ ‖U i‖ * (‖u‖ - δ i) + δ i ^ 2 -/ nlinarith only [mul_nonneg (sub_nonneg.2 c1) (sub_nonneg.2 c2)]
    have a4 := mul_le_mul_of_nonneg_left a3 (w0 i)
    --> a4 : W i * ‖U i‖⁻¹ ≤ W i * (‖u‖⁻¹ - δ i / ‖u‖ ^ 2 + ‖u‖⁻¹ ^ 2 * ‖U i‖⁻¹ * δ i ^ 2)
    have a5 : W i * (‖u‖⁻¹ ^ 2 * ‖U i‖⁻¹ * δ i ^ 2) ≤ (W c + 2 * sw) * (m ^ 2 * m * δ i ^ 2) := by
      have := im i
      --> this : ‖U i‖⁻¹ ≤ m
      gcongr; /-> ⊢ W i ≤ W c + 2 * sw -/ linarith only [(abs_le.1 (hW i)).2, (abs_le.1 (hW c)).1]
    have a6 := (abs_le.1 (abm (abm (a := ‖u‖⁻¹ ^ 2) (A := m ^ 2) (by rw [abs_sq]; gcongr) (hW i)) (le_refl |δ i|))).1
    --> a6 : -(m ^ 2 * sw * |δ i|) ≤ ‖u‖⁻¹ ^ 2 * (W i - W0) * δ i
    simp only [cd, inner_sub_right _ (V i)] at a1 a2 ⊢
    --> a2 : -⟪U i, V0⟫ / ‖U i‖ ^ 3 - -⟪u, V0⟫ / ‖u‖ ^ 3 - … ≤ …
    --> a1 : -(⟪U i, V i⟫ - ⟪U i, V0⟫) / ‖U i‖ ^ 3 - -(⟪u, V i⟫ - ⟪u, V0⟫) / ‖u‖ ^ 3 ≤ 2 * m ^ 3 * ‖U i - u‖ * sv
    --> ⊢ W i / ‖U i‖ + -⟪U i, V i⟫ / ‖U i‖ ^ 3 ≤ …
    linear_combination a1 + a2 + a4 + a5 + a6
  refine (t.le p).trans ?_
  --> ⊢ (mn θ fun i => W i / ‖u‖ - ⟪u, V i⟫ / ‖u‖ ^ 3 - W0 / ‖u‖ ^ 2 * δ i + (3 * ⟪u, V0⟫ / ‖u‖ ^ 5 * ⟪u, U i - u⟫ - (‖u‖ ^ 3)⁻¹ * ⟪V0, U i - u⟫) + m ^ 2 * sw * |δ i| + (W c + 2 * sw) * m ^ 3 * δ i ^ 2 + 2 * m ^ 3 * sv * ‖U i - u‖ + 3 * m ^ 4 * (vm + sv) * ‖U i - u‖ ^ 2) ≤ …
  simp only [mn_add, mn_sub, mn_mul, mn_div, z, z1]
  --> ⊢ ((((mn θ W / ‖u‖ - (mn θ fun i => ⟪u, V i⟫) / ‖u‖ ^ 3 - W0 / ‖u‖ ^ 2 * 0 + (3 * ⟪u, V0⟫ / ‖u‖ ^ 5 * 0 - (‖u‖ ^ 3)⁻¹ * 0) + m ^ 2 * sw * mn θ fun i => |δ i|) + (W c + 2 * sw) * m ^ 3 * mn θ fun i => δ i ^ 2) + 2 * m ^ 3 * sv * mn θ fun i => ‖U i - u‖) + 3 * m ^ 4 * (vm + sv) * mn θ fun i => ‖U i - u‖ ^ 2) ≤ …
  have a7 : ‖u‖⁻¹ ^ 2 * (⟪u, v - ∑ i, θ i • V i⟫ / ‖u‖) ≤ m ^ 2 * e1 := by
    refine (mul_le_mul_of_nonneg_left ((div_le_iff₀' d0).2 (real_inner_le_norm _ _)) (by positivity)).trans ?_
    --> ⊢ ‖u‖⁻¹ ^ 2 * ‖v - ∑ i, θ i • V i‖ ≤ m ^ 2 * e1
    gcongr
  rw [inner_sub_right, ← mn_inner] at a7
  --> a7 : ‖u‖⁻¹ ^ 2 * ((⟪u, v⟫ - mn θ fun i => ⟪u, V i⟫) / ‖u‖) ≤ m ^ 2 * e1
  unfold err cd
  --> ⊢ … ≤ w / ‖u‖ + -⟪u, v⟫ / ‖u‖ ^ 3 + m ^ 2 * (sw * σ + e1 + m * ((W c + 2 * sw) * σ ^ 2 + 2.83 * sv * σ + m * (6 * σ ^ 2 * (vm + sv))))
  linear_combination a7 + ‖u‖⁻¹ * hw + m ^ 2 * sw * b2 + (W c + 2 * sw) * m ^ 3 * b1 + 2 * m ^ 3 * sv * b3 + 3 * m ^ 4 * (vm + sv) * v2
end

lemma line' {f : Space → ℝ} (h : ContDiff ℝ ∞ f) (v x : Space) (t : ℝ) : HasDerivAt (fun t : ℝ => f (x + t • v)) (dd v f (x + t • v)) t := …  -- left out, as it's much like another proof
lemma mono0 {f f' : ℝ → ℝ} (h : ∀ t, HasDerivAt f (f' t) t) (p : ∀ t, 0 ≤ t → 0 ≤ f' t) {t} (ht : 0 ≤ t) : f 0 ≤ f t :=
  monotoneOn_of_hasDerivWithinAt_nonneg (convex_Ici 0) (fun x _ => (h x).continuousAt.continuousWithinAt) (fun x _ => (h x).hasDerivWithinAt)
    (fun x hx => p x (interior_subset hx)) (le_refl (0:ℝ)) ht ht

lemma near_zone {w : Space → ℝ} {η : Fin 3 → Space → ℝ} (hw : ContDiff ℝ ∞ w) (hη : ∀ k, ContDiff ℝ ∞ (η k)) {k1 kk C2 : ℝ} (k0 : 0 ≤ k1)
    (h1 : ∀ y u : Space, ∑ k, u k * dd u (η k) y ≤ (k1 * w y + kk) * ‖u‖ ^ 2) (h2 : ∀ y u, -C2 * ‖u‖ ^ 2 ≤ dd u (dd u w) y) {x y} (n : x ≠ y) :
    (1 - k1 / 2) * (w x + w y) - kk - k1 * C2 * ‖x - y‖ ^ 2 / 12 ≤ ‖x - y‖ * GG w (vec η) x y := by
  have d0 : 0 < ‖x - y‖ := norm_pos_iff.2 (sub_ne_zero.2 n)
  unfold GG
  --> ⊢ … ≤ ‖x - y‖ * ((w x + w y) / ‖x - y‖ + cd (x - y) (vec η x - vec η y))
  have e : y + (x - y) = x := by simp
  generalize x - y = u at *
  --> u : Space;  d0 : 0 < ‖u‖;  e : y + u = x
  --> ⊢ (1 - k1 / 2) * (w x + w y) - kk - k1 * C2 * ‖u‖ ^ 2 / 12 ≤ ‖u‖ * ((w x + w y) / ‖u‖ + cd u (vec η x - vec η y))
  have W := line' hw u y
  --> W : ∀ (t : ℝ), HasDerivAt (fun t => w (y + t • u)) (dd u w (y + t • u)) t
  have I (t : ℝ) := hasDerivAt_id' t
  --> I : ∀ (t : ℝ), HasDerivAt (fun x => x) 1 t
  have a (t) (ht : 0 ≤ t) := mono0 (fun t => (((I t).fun_mul (line' (dd_sm (v := u) hw) u y t)).fun_sub (W t)).fun_add (((I t).fun_mul (I t)).const_mul (C2 * ‖u‖ ^ 2 / 2)))
    (fun t ht => by linear_combination t * h2 (y + t • u) u) ht
  --> a : ∀ (t : ℝ), 0 ≤ t → 0 * dd u w (y + 0 • u) - w (y + 0 • u) + C2 * ‖u‖ ^ 2 / 2 * (0 * 0) ≤ t * dd u w (y + t • u) - w (y + t • u) + C2 * ‖u‖ ^ 2 / 2 * (t * t)
  have b := mono0 (fun t => ((((I t).fun_mul ((W t).const_add (w y))).fun_add ((((I t).fun_mul (I t)).fun_mul (I t)).const_mul (C2 * ‖u‖ ^ 2 / 6))).const_mul (k1 * ‖u‖ ^ 2 / 2)).fun_add
      (((I t).const_mul (kk * ‖u‖ ^ 2)).fun_sub (HasDerivAt.fun_sum (u := Finset.univ) fun k _ => (line' (hη k) u y t).const_mul (u k))))
    (fun t ht => by
      --> t : ℝ;  ht : 0 ≤ t
      --> ⊢ 0 ≤ k1 * ‖u‖ ^ 2 / 2 * (1 * (w y + w (y + t • u)) + t * dd u w (y + t • u) + C2 * ‖u‖ ^ 2 / 6 * ((1 * t + t * 1) * t + t * t * 1)) + (kk * ‖u‖ ^ 2 * 1 - ∑ i, u.ofLp i * dd u (η i) (y + t • u))
      have := a t ht
      --> this : 0 * dd u w (y + 0 • u) - w (y + 0 • u) + C2 * ‖u‖ ^ 2 / 2 * (0 * 0) ≤ t * dd u w (y + t • u) - w (y + t • u) + C2 * ‖u‖ ^ 2 / 2 * (t * t)
      simp only [zero_smul, add_zero] at this
      --> this : 0 * dd u w y - w y + C2 * ‖u‖ ^ 2 / 2 * (0 * 0) ≤ …
      linear_combination k1 * ‖u‖ ^ 2 / 2 * this + h1 (y + t • u) u) zero_le_one
  --> b : k1 * ‖u‖ ^ 2 / 2 * (0 * (w y + w (y + 0 • u)) + C2 * ‖u‖ ^ 2 / 6 * (0 * 0 * 0)) + (kk * ‖u‖ ^ 2 * 0 - ∑ i, u.ofLp i * η i (y + 0 • u)) ≤ k1 * ‖u‖ ^ 2 / 2 * (1 * (w y + w (y + 1 • u)) + C2 * ‖u‖ ^ 2 / 6 * (1 * 1 * 1)) + (kk * ‖u‖ ^ 2 * 1 - ∑ i, u.ofLp i * η i (y + 1 • u))
  simp only [zero_smul, add_zero, one_smul, e, Fin.sum_univ_three] at b
  --> b : k1 * ‖u‖ ^ 2 / 2 * (0 * (w y + w y) + C2 * ‖u‖ ^ 2 / 6 * (0 * 0 * 0)) + (kk * ‖u‖ ^ 2 * 0 - (u.ofLp 0 * η 0 y + u.ofLp 1 * η 1 y + u.ofLp 2 * η 2 y)) ≤ k1 * ‖u‖ ^ 2 / 2 * (1 * (w y + w x) + C2 * ‖u‖ ^ 2 / 6 * (1 * 1 * 1)) + (kk * ‖u‖ ^ 2 * 1 - (u.ofLp 0 * η 0 x + u.ofLp 1 * η 1 x + u.ofLp 2 * η 2 x))
  have c : ⟪u, vec η x - vec η y⟫ ≤ ‖u‖ ^ 2 * (k1 / 2 * (w x + w y) + kk + k1 * C2 * ‖u‖ ^ 2 / 12) := by
    simp only [PiLp.inner_apply, Fin.sum_univ_three, PiLp.sub_apply, vec_apply, RCLike.inner_apply, conj_trivial]
    --> ⊢ (η 0 x - η 0 y) * u.ofLp 0 + (η 1 x - η 1 y) * u.ofLp 1 + (η 2 x - η 2 y) * u.ofLp 2 ≤ …
    linear_combination b
  unfold cd; field_simp; /-> ⊢ ‖u‖ ^ 2 * (((2 - k1) * (w x + w y) - 2 * kk) * 12 - k1 * 2 * C2 * ‖u‖ ^ 2) ≤ 2 * 12 * ((w x + w y) * ‖u‖ ^ 2 + -⟪u, vec η x - vec η y⟫) -/ linarith only [c]

abbrev HH := lp (fun _ : ℕ => ℝ) 2
structure Nd where
  (r z h w al ze e1 sw sv rn a : ℝ)
  p : ℕ → HH
def cy (φ r z : ℝ) : Space := !₂[r * Real.cos φ, r * Real.sin φ, z]
lemma cy_in (n : Space) (φ r z) : ⟪n, cy φ r z⟫ = (n 0 * Real.cos φ + n 1 * Real.sin φ) * r + n 2 * z := by
  simp [cy, PiLp.inner_apply, Fin.sum_univ_three]; /-> ⊢ r * Real.cos φ * n.ofLp 0 + r * Real.sin φ * n.ofLp 1 + z * n.ofLp 2 = … -/ ring
lemma cy_inner (φ r z φ' r' z') : ⟪cy φ r z, cy φ' r' z'⟫ = r * r' * Real.cos (φ - φ') + z * z' := by
  rw [cy_in]; simp [cy, Real.cos_sub]; /-> ⊢ (r * Real.cos φ * Real.cos φ' + r * Real.sin φ * Real.sin φ') * r' = r * r' * (Real.cos φ * Real.cos φ' + Real.sin φ * Real.sin φ') -/ ring
lemma cy_sq (φ r z) : ‖cy φ r z‖ ^ 2 = r ^ 2 + z ^ 2 := by rw [← real_inner_self_eq_norm_sq, cy_inner]; /-> ⊢ r * r * Real.cos (φ - φ) + z * z = r ^ 2 + z ^ 2 -/ simp [sq]
lemma cy_norm (φ r z) : ‖cy φ r z‖ = √(r ^ 2 + z ^ 2) := by rw [← cy_sq φ]; /-> ⊢ ‖cy φ r z‖ = √(‖cy φ r z‖ ^ 2) -/ simp
lemma cy_sub (φ r z r' z') : cy φ r z - cy φ r' z' = cy φ (r - r') (z - z') := by ext k; /-> k : Fin 3  ⊢ (cy φ r z - cy φ r' z').ofLp k = (cy φ (r - r') (z - z')).ofLp k -/ fin_cases k <;> simp [cy, sub_mul]
lemma cy_sum (θ r z : Fin 4 → ℝ) (φ) : ∑ i, θ i • cy φ (r i) (z i) = cy φ (mn θ r) (mn θ z) := by
  ext k; /-> k : Fin 3  ⊢ (∑ i, θ i • cy φ (r i) (z i)).ofLp k = (cy φ (mn θ r) (mn θ z)).ofLp k -/ fin_cases k <;> simp [cy, mn, Finset.sum_mul, mul_assoc]
lemma cy_ex (x : Space) : ∃ φ r z, 0 ≤ r ∧ x = cy φ r z := by
  refine ⟨Complex.arg ⟨x 0, x 1⟩, ‖(⟨x 0, x 1⟩ : ℂ)‖, x 2, norm_nonneg _, ?_⟩
  --> ⊢ x = cy { re := x.ofLp 0, im := x.ofLp 1 }.arg ‖{ re := x.ofLp 0, im := x.ofLp 1 }‖ (x.ofLp 2)
  ext k; /-> k : Fin 3  ⊢ x.ofLp k = (cy { re := x.ofLp 0, im := x.ofLp 1 }.arg ‖{ re := x.ofLp 0, im := x.ofLp 1 }‖ (x.ofLp 2)).ofLp k -/ fin_cases k <;> simp [cy]
def qq (A B : Nd) (t : ℝ) : ℝ := ⟪A.p 0, B.p 0⟫ + ⟪A.p 1, B.p 1⟫ * t + ⟪A.p 2, B.p 2⟫ * (2 * t ^ 2 - 1) + ⟪A.p 3, B.p 3⟫ * (4 * t ^ 3 - 3 * t)
def pv (φ : ℝ) (A : Nd) : PiLp 2 fun _ : Fin 4 × Bool => HH := WithLp.toLp 2 fun m => (if m.2 then Real.cos (m.1.val * φ) else Real.sin (m.1.val * φ)) • A.p m.1
lemma pv_inner (φ φ' A B) : ⟪pv φ A, pv φ' B⟫ = qq A B (Real.cos (φ - φ')) := by
  have : ⟪pv φ A, pv φ' B⟫ = ∑ m : Fin 4, ⟪A.p m, B.p m⟫ * Real.cos (m.val * (φ - φ')) := by
    rw [PiLp.inner_apply, Fintype.sum_prod_type]; congr! 1 with m
    --> m : Fin 4;  a✝ : m ∈ Finset.univ
    --> ⊢ ∑ y, ⟪(pv φ A).ofLp (m, y), (pv φ' B).ofLp (m, y)⟫ = ⟪A.p ↑m, B.p ↑m⟫ * Real.cos (↑↑m * (φ - φ'))
    simp [pv, real_inner_smul_left, real_inner_smul_right, mul_sub, Real.cos_sub]; /-> ⊢ Real.cos (↑↑m * φ') * (Real.cos (↑↑m * φ) * ⟪A.p ↑m, B.p ↑m⟫) + Real.sin (↑↑m * φ') * (Real.sin (↑↑m * φ) * ⟪A.p ↑m, B.p ↑m⟫) = ⟪A.p ↑m, B.p ↑m⟫ * (Real.cos (↑↑m * φ) * Real.cos (↑↑m * φ') + Real.sin (↑↑m * φ) * Real.sin (↑↑m * φ')) -/ ring
  rw [this, qq, ← Real.cos_two_mul, ← Real.cos_three_mul]; /-> ⊢ ∑ m, ⟪A.p ↑m, B.p ↑m⟫ * Real.cos (↑↑m * (φ - φ')) = ⟪A.p 0, B.p 0⟫ + ⟪A.p 1, B.p 1⟫ * Real.cos (φ - φ') + ⟪A.p 2, B.p 2⟫ * Real.cos (2 * (φ - φ')) + ⟪A.p 3, B.p 3⟫ * Real.cos (3 * (φ - φ')) -/ simp [Fin.sum_univ_four]
def PairAt (A B : Nd) (t R : ℝ) : Prop :=
  R < min A.rn B.rn - 1.4143 * (A.h + B.h) ∨ ∃ dm vm σ, 1.4143 * (A.h + B.h) ≤ dm ∧ dm + 1.4143 * (A.h + B.h) ≤ max R (min A.rn B.rn) ∧ 0 ≤ vm ∧ 0 ≤ σ ∧
    (A.al * A.r) ^ 2 + (B.al * B.r) ^ 2 - 2 * (A.al * A.r) * (B.al * B.r) * t + (A.ze - B.ze) ^ 2 ≤ vm ^ 2 ∧ (A.h ^ 2 + B.h ^ 2) / 4 ≤ σ ^ 2 ∧
    A.a + B.a + qq A B t + err dm⁻¹ σ (A.w + B.w) (A.e1 + B.e1) (A.sw + B.sw) (A.sv + B.sv) vm ≤
      (A.w + B.w) / R - (A.al * A.r * (A.r - B.r * t) + B.al * B.r * (B.r - A.r * t) + (A.ze - B.ze) * (A.z - B.z)) / R ^ 3
def PairOK (A B : Nd) : Prop := ∀ t R, -1 ≤ t → t ≤ 1 → 0 ≤ R → R ^ 2 = A.r ^ 2 + B.r ^ 2 - 2 * A.r * B.r * t + (A.z - B.z) ^ 2 → PairAt A B t R

structure CellOK (k1 kk C2 : ℝ) (C : Fin 4 → Nd) : Prop where
  sq : (C 2).r = (C 0).r ∧ (C 3).r = (C 1).r ∧ (C 1).z = (C 0).z ∧ (C 3).z = (C 2).z
  hp : ∀ c, 0 < (C c).h ∧ 0 ≤ (C c).w
  dr : ∀ c i j, |(C i).r - (C j).r| ≤ (C c).h ∧ |(C i).z - (C j).z| ≤ (C c).h
  sw : ∃ w0 v1 v2, ∀ c i, |(C i).w - w0| ≤ (C c).sw ∧ √(((C i).al * (C i).r - v1) ^ 2 + ((C i).ze - v2) ^ 2) ≤ (C c).sv
  nr : ∃ ρ, ∀ c, (C c).rn ≤ ρ ∧ ρ * max ((C c).a + qq (C c) (C c) 1 / 2) 0 ≤ (1 - k1 / 2) * (C c).w - kk / 2 - k1 * C2 * ρ ^ 2 / 24
def bl (u v : ℝ) : Fin 4 → ℝ := ![(1 - u) * (1 - v), u * (1 - v), (1 - u) * v, u * v]
structure Rep (k1 kk C2 : ℝ) (w : ℝ) (V x : Space) (φ : ℝ) (θ : Fin 4 → ℝ) (C : Fin 4 → Nd) : Prop where
  ok : CellOK k1 kk C2 C
  th : ∃ u v, 0 ≤ u ∧ 0 ≤ 1 - u ∧ 0 ≤ v ∧ 0 ≤ 1 - v ∧ θ = bl u v
  x : x = cy φ (mn θ fun c => (C c).r) (mn θ fun c => (C c).z)
  w : mn θ (fun c => (C c).w) ≤ w
  e : ∀ i, ‖V - cy φ (mn θ fun c => (C c).al * (C c).r) (mn θ fun c => (C c).ze)‖ ≤ (C i).e1
section
variable {k1 kk C2 w w' φ φ' : ℝ} {V V' x y : Space} {θ θ' : Fin 4 → ℝ} {C C' : Fin 4 → Nd}
lemma Rep.wt (h : Rep k1 kk C2 w V x φ θ C) : Wt θ := by
  obtain ⟨u, v, a, b, c, d, rfl⟩ := h.th
  --> u v : ℝ;  a : 0 ≤ u;  b : 0 ≤ 1 - u;  c : 0 ≤ v;  d : 0 ≤ 1 - v;  h : Rep k1 kk C2 w V x φ (bl u v) C
  --> ⊢ Wt (bl u v)
  refine ⟨fun i => ?_, by simp [bl, Fin.sum_univ_four]; /-> ⊢ (1 - u) * (1 - v) + u * (1 - v) + (1 - u) * v + u * v = 1 -/ ring⟩
  --> i : Fin 4  ⊢ 0 ≤ bl u v i
  fin_cases i <;> exact mul_nonneg ‹_› ‹_›
lemma Rep.var (h : Rep k1 kk C2 w V x φ θ C) (i) (a b : ℝ) :
    mn θ (fun c => (a * ((C c).r - mn θ fun c => (C c).r) + b * ((C c).z - mn θ fun c => (C c).z)) ^ 2) ≤ (a ^ 2 + b ^ 2) * ((C i).h ^ 2 / 4) := by
  obtain ⟨u, v, _, _, _, _, rfl⟩ := h.th
  --> u v : ℝ;  left✝³ : 0 ≤ u;  left✝² : 0 ≤ 1 - u;  left✝¹ : 0 ≤ v;  left✝ : 0 ≤ 1 - v
  --> h : Rep k1 kk C2 w V x φ (bl u v) C
  --> ⊢ (mn (bl u v) fun c => (a * ((C c).r - mn (bl u v) fun c => (C c).r) + b * ((C c).z - mn (bl u v) fun c => (C c).z)) ^ 2) ≤ (a ^ 2 + b ^ 2) * ((C i).h ^ 2 / 4)
  obtain ⟨e1, e2, e3, e4⟩ := h.ok.sq
  --> e1 : (C 2).r = (C 0).r;  e2 : (C 3).r = (C 1).r;  e3 : (C 1).z = (C 0).z;  e4 : (C 3).z = (C 2).z
  have h1 := (h.ok.dr i 1 0).1
  --> h1 : |(C 1).r - (C 0).r| ≤ (C i).h
  have h2 := (h.ok.dr i 2 0).2
  --> h2 : |(C 2).z - (C 0).z| ≤ (C i).h
  have h3 (u : ℝ) : u * (1 - u) ≤ 1 / 4 := by nlinarith only [sq_nonneg (u - 1 / 2)]
  calc _ = a ^ 2 * |(C 1).r - (C 0).r| ^ 2 * (u * (1 - u)) + b ^ 2 * |(C 2).z - (C 0).z| ^ 2 * (v * (1 - v)) := by
        simp [mn, bl, Fin.sum_univ_four, e1, e2, e3, e4]; ring
    _ ≤ a ^ 2 * (C i).h ^ 2 * (1 / 4) + b ^ 2 * (C i).h ^ 2 * (1 / 4) := by gcongr _ * ?_ ^ 2 * ?_ + _ * ?_ ^ 2 * ?_ <;> apply h3
    _ = _ := by ring
lemma Rep.cloud (h : Rep k1 kk C2 w V x φ θ C) {X : Fin 4 → Space} (hX : ∀ c, X c = cy φ (C c).r (C c).z) (i) :
    ∑ c, θ c • X c = x ∧ (∀ a b, ‖X a - X b‖ ≤ 1.4143 * (C i).h) ∧ (∀ a, ‖X a - x‖ ≤ 1.4143 * (C i).h) ∧ mn θ (fun c => ‖X c - x‖ ^ 2) ≤ (C i).h ^ 2 / 2 ∧
    ∀ n, mn θ (fun c => ⟪n, X c - x⟫ ^ 2) ≤ ‖n‖ ^ 2 * ((C i).h ^ 2 / 4) := by
  have m : ∑ c, θ c • X c = x := by simp only [hX, cy_sum, h.x]
  have d (a b) : ‖X a - X b‖ ≤ 1.4143 * (C i).h := by
    refine le_of_sq_le_sq ?_ (by linarith [(h.ok.hp i).1])
    --> ⊢ ‖X a - X b‖ ^ 2 ≤ (1.4143 * (C i).h) ^ 2
    rw [hX, hX, cy_sub, cy_sq]
    --> ⊢ ((C a).r - (C b).r) ^ 2 + ((C a).z - (C b).z) ^ 2 ≤ (1.4143 * (C i).h) ^ 2
    have h1 := pow_le_pow_left₀ (abs_nonneg _) (h.ok.dr i a b).1 2
    --> h1 : |(C a).r - (C b).r| ^ 2 ≤ (C i).h ^ 2
    have h2 := pow_le_pow_left₀ (abs_nonneg _) (h.ok.dr i a b).2 2
    --> h2 : |(C a).z - (C b).z| ^ 2 ≤ (C i).h ^ 2
    rw [sq_abs] at h1 h2
    --> h1 : ((C a).r - (C b).r) ^ 2 ≤ (C i).h ^ 2;  h2 : ((C a).z - (C b).z) ^ 2 ≤ (C i).h ^ 2
    nlinarith only [h1, h2, sq_nonneg (C i).h]
  refine ⟨m, d, fun a => ?_, ?_, fun n => ?_⟩
  --> a : Fin 4  ⊢ ‖X a - x‖ ≤ 1.4143 * (C i).h
  · rw [norm_sub_rev, ← m, ← h.wt.sub]; /-> ⊢ ‖∑ i, θ i • (X i - X a)‖ ≤ 1.4143 * (C i).h -/ exact h.wt.norm fun _ => d _ _
  --> ⊢ (mn θ fun c => ‖X c - x‖ ^ 2) ≤ (C i).h ^ 2 / 2
  · have h1 := h.var i 1 0
    --> h1 : (mn θ fun c => (1 * ((C c).r - mn θ fun c => (C c).r) + 0 * ((C c).z - mn θ fun c => (C c).z)) ^ 2) ≤ (1 ^ 2 + 0 ^ 2) * ((C i).h ^ 2 / 4)
    have h2 := h.var i 0 1
    --> h2 : (mn θ fun c => (0 * ((C c).r - mn θ fun c => (C c).r) + 1 * ((C c).z - mn θ fun c => (C c).z)) ^ 2) ≤ (0 ^ 2 + 1 ^ 2) * ((C i).h ^ 2 / 4)
    simp only [one_mul, zero_mul, add_zero, zero_add] at h1 h2
    --> h1 : (mn θ fun c => ((C c).r - mn θ fun c => (C c).r) ^ 2) ≤ (1 ^ 2 + 0 ^ 2) * ((C i).h ^ 2 / 4)
    --> h2 : (mn θ fun c => ((C c).z - mn θ fun c => (C c).z) ^ 2) ≤ (0 ^ 2 + 1 ^ 2) * ((C i).h ^ 2 / 4)
    simp only [hX, h.x, cy_sub, cy_sq, mn_add]; /-> ⊢ ((mn θ fun i => ((C i).r - mn θ fun c => (C c).r) ^ 2) + mn θ fun i => ((C i).z - mn θ fun c => (C c).z) ^ 2) ≤ (C i).h ^ 2 / 2 -/ linarith
  --> n : Space
  · simp only [hX, h.x, cy_sub, cy_in]
    --> ⊢ (mn θ fun c => ((n.ofLp 0 * Real.cos φ + n.ofLp 1 * Real.sin φ) * ((C c).r - mn θ fun c => (C c).r) + n.ofLp 2 * ((C c).z - mn θ fun c => (C c).z)) ^ 2) ≤ ‖n‖ ^ 2 * ((C i).h ^ 2 / 4)
    refine (h.var i _ _).trans (mul_le_mul_of_nonneg_right ?_ (by positivity))
    --> ⊢ (n.ofLp 0 * Real.cos φ + n.ofLp 1 * Real.sin φ) ^ 2 + n.ofLp 2 ^ 2 ≤ ‖n‖ ^ 2
    rw [nsq]; /-> ⊢ … ≤ n.ofLp 0 ^ 2 + n.ofLp 1 ^ 2 + n.ofLp 2 ^ 2 -/ linear_combination sq_nonneg (n 0 * Real.sin φ - n 1 * Real.cos φ) + (n 0 ^ 2 + n 1 ^ 2) * Real.sin_sq_add_cos_sq φ

lemma Rep.far (h : Rep k1 kk C2 w V x φ θ C) (k : Rep k1 kk C2 w' V' y φ' θ' C') (P : ∀ a b, PairOK (C a) (C' b)) (f : ∀ a b, min (C a).rn (C' b).rn ≤ ‖x - y‖) :
    mn (pw θ θ') (fun i => (C i.1).a + (C' i.2).a + ⟪pv φ (C i.1), pv φ' (C' i.2)⟫) ≤ (w + w') / ‖x - y‖ + cd (x - y) (V - V') := by
  obtain ⟨X, hX⟩ : ∃ X : Fin 4 → Space, ∀ c, X c = cy φ (C c).r (C c).z := ⟨_, fun _ => rfl⟩
  obtain ⟨Y, hY⟩ : ∃ X : Fin 4 → Space, ∀ c, X c = cy φ' (C' c).r (C' c).z := ⟨_, fun _ => rfl⟩
  obtain ⟨S, hS⟩ : ∃ X : Fin 4 → Space, ∀ c, X c = cy φ ((C c).al * (C c).r) (C c).ze := ⟨_, fun _ => rfl⟩
  obtain ⟨T, hT⟩ : ∃ X : Fin 4 → Space, ∀ c, X c = cy φ' ((C' c).al * (C' c).r) (C' c).ze := ⟨_, fun _ => rfl⟩
  have t := h.wt.pr k.wt
  --> t : Wt (pw θ θ')
  set G : Fin 4 × Fin 4 → ℝ := fun i => ((C i.1).w + (C' i.2).w) / ‖X i.1 - Y i.2‖ + cd (X i.1 - Y i.2) (S i.1 - T i.2) with hG
  refine (t.le (g := fun i => G i + ((w + w') / ‖x - y‖ + cd (x - y) (V - V') - mn (pw θ θ') G)) fun ⟨a, b⟩ => ?_).trans_eq (by rw [mn_add, t.c]; /-> ⊢ mn (pw θ θ') G + (… - mn (pw θ θ') G) = (w + w') / ‖x - y‖ + cd (x - y) (V - V') -/ ring)
  --> x✝ : Fin 4 × Fin 4;  a b : Fin 4
  --> ⊢ (C (a, b).1).a + (C' (a, b).2).a + ⟪pv φ (C (a, b).1), pv φ' (C' (a, b).2)⟫ ≤ G (a, b) + (… - mn (pw θ θ') G)
  obtain ⟨m, d, dx, v2, v1⟩ := h.cloud hX a
  --> m : ∑ c, θ c • X c = x;  d : ∀ (a_1 b : Fin 4), ‖X a_1 - X b‖ ≤ 1.4143 * (C a).h
  --> dx : ∀ (a_1 : Fin 4), ‖X a_1 - x‖ ≤ 1.4143 * (C a).h
  --> v2 : (mn θ fun c => ‖X c - x‖ ^ 2) ≤ (C a).h ^ 2 / 2
  --> v1 : ∀ (n : Space), (mn θ fun c => ⟪n, X c - x⟫ ^ 2) ≤ ‖n‖ ^ 2 * ((C a).h ^ 2 / 4)
  obtain ⟨m', d', dx', v2', v1'⟩ := k.cloud hY b
  --> m' : ∑ c, θ' c • Y c = y;  d' : ∀ (a b_1 : Fin 4), ‖Y a - Y b_1‖ ≤ 1.4143 * (C' b).h
  --> dx' : ∀ (a : Fin 4), ‖Y a - y‖ ≤ 1.4143 * (C' b).h
  --> v2' : (mn θ' fun c => ‖Y c - y‖ ^ 2) ≤ (C' b).h ^ 2 / 2
  --> v1' : ∀ (n : Space), (mn θ' fun c => ⟪n, Y c - y⟫ ^ 2) ≤ ‖n‖ ^ 2 * ((C' b).h ^ 2 / 4)
  have tri {p q r s : Space} {A B : ℝ} (h : ‖p - r‖ ≤ A) (k : ‖q - s‖ ≤ B) : ‖p - q - (r - s)‖ ≤ A + B := by rw [sub_sub_sub_comm]; /-> ⊢ ‖p - r - (q - s)‖ ≤ A + B -/ exact norm_sub_le_of_le h k
  have D1 (i j) := tri (dx i) (dx' j)
  --> D1 : ∀ (i j : Fin 4), ‖X i - Y j - (x - y)‖ ≤ 1.4143 * (C a).h + 1.4143 * (C' b).h
  have D2 (i j) := (norm_sub_norm_le _ _).trans (tri (d a i) (d' b j))
  --> D2 : ∀ (i j : Fin 4), ‖X a - Y b‖ - ‖X i - Y j‖ ≤ 1.4143 * (C a).h + 1.4143 * (C' b).h
  have D3 (i j) := abs_le.1 ((abs_norm_sub_norm_le _ _).trans (D1 i j))
  --> D3 : ∀ (i j : Fin 4), -(1.4143 * (C a).h + 1.4143 * (C' b).h) ≤ ‖X i - Y j‖ - ‖x - y‖ ∧ ‖X i - Y j‖ - ‖x - y‖ ≤ 1.4143 * (C a).h + 1.4143 * (C' b).h
  rcases P a b (Real.cos (φ - φ')) ‖X a - Y b‖ (Real.neg_one_le_cos _) (Real.cos_le_one _) (norm_nonneg _)
    (by simp only [norm_sub_sq_real, hX, hY, cy_sq, cy_inner]; ring) with p | ⟨dm, vm, σ, p1, p2, p3, p4, p5, p6, p7⟩
  --> p : ‖X a - Y b‖ < min (C a).rn (C' b).rn - 1.4143 * ((C a).h + (C' b).h)
  · linarith only [f a b, (D3 a b).1, p]
  --> dm vm σ : ℝ;  p1 : 1.4143 * ((C a).h + (C' b).h) ≤ dm
  --> p2 : dm + 1.4143 * ((C a).h + (C' b).h) ≤ max ‖X a - Y b‖ (min (C a).rn (C' b).rn);  p3 : 0 ≤ vm
  --> p4 : 0 ≤ σ
  --> p5 : ((C a).al * (C a).r) ^ 2 + ((C' b).al * (C' b).r) ^ 2 - 2 * ((C a).al * (C a).r) * ((C' b).al * (C' b).r) * Real.cos (φ - φ') + ((C a).ze - (C' b).ze) ^ 2 ≤ vm ^ 2
  --> p6 : ((C a).h ^ 2 + (C' b).h ^ 2) / 4 ≤ σ ^ 2
  --> p7 : (C a).a + (C' b).a + qq (C a) (C' b) (Real.cos (φ - φ')) + err dm⁻¹ σ ((C a).w + (C' b).w) ((C a).e1 + (C' b).e1) ((C a).sw + (C' b).sw) ((C a).sv + (C' b).sv) vm ≤ ((C a).w + (C' b).w) / ‖X a - Y b‖ - ((C a).al * (C a).r * ((C a).r - (C' b).r * Real.cos (φ - φ')) + (C' b).al * (C' b).r * ((C' b).r - (C a).r * Real.cos (φ - φ')) + ((C a).ze - (C' b).ze) * ((C a).z - (C' b).z)) / ‖X a - Y b‖ ^ 3
  obtain ⟨w0, a1, a2, s⟩ := h.ok.sw
  --> w0 a1 a2 : ℝ
  --> s : ∀ (c i : Fin 4), |(C i).w - w0| ≤ (C c).sw ∧ √(((C i).al * (C i).r - a1) ^ 2 + ((C i).ze - a2) ^ 2) ≤ (C c).sv
  obtain ⟨w1, b1, b2, s'⟩ := k.ok.sw
  --> w1 b1 b2 : ℝ
  --> s' : ∀ (c i : Fin 4), |(C' i).w - w1| ≤ (C' c).sw ∧ √(((C' i).al * (C' i).r - b1) ^ 2 + ((C' i).ze - b2) ^ 2) ≤ (C' c).sv
  rw [le_max_iff] at p2
  --> p2 : dm + 1.4143 * ((C a).h + (C' b).h) ≤ ‖X a - Y b‖ ∨ dm + 1.4143 * ((C a).h + (C' b).h) ≤ min (C a).rn (C' b).rn
  have z : ∑ i, θ i • (X i - x) = 0 := by rw [h.wt.sub, m, sub_self]
  have := mean_err t (U := fun i => X i.1 - Y i.2) (V := fun i => S i.1 - T i.2) (W := fun i => (C i.1).w + (C' i.2).w) (u := x - y) (v := V - V')
    (V0 := cy φ a1 a2 - cy φ' b1 b2) (W0 := w0 + w1) (w := w + w') (dm := dm) (sw := (C a).sw + (C' b).sw) (sv := (C a).sv + (C' b).sv) (e1 := (C a).e1 + (C' b).e1) (vm := vm) (a, b)
    (by rw [h.wt.psub k.wt, m, m']) (by linarith only [p1, (h.ok.hp a).1, (k.ok.hp b).1])
    (by rcases p2 with p | p <;> linarith only [p, f a b, (D3 a b).2, (h.ok.hp a).1, (k.ok.hp b).1])
    (fun i => by rcases p2 with p | p <;> linarith only [p, f a b, (D3 i.1 i.2).1, D2 i.1 i.2])
    (fun i => by linarith only [D1 i.1 i.2, p1]) p4
    (by simp only [sub_sub_sub_comm _ _ x y]; rw [h.wt.pvar k.wt (fun i => X i - x) (fun i => Y i - y) z]; /-> ⊢ ((mn θ fun i => ‖X i - x‖ ^ 2) + mn θ' fun i => ‖Y i - y‖ ^ 2) ≤ 2 * σ ^ 2 -/ linarith only [v2, v2', p6])
    (by
      --> ⊢ (mn (pw θ θ') fun i => ⟪x - y, X i.1 - Y i.2 - (x - y)⟫ ^ 2) ≤ ‖x - y‖ ^ 2 * σ ^ 2
      have := h.wt.pvar k.wt (fun i => ⟪x - y, X i - x⟫) (fun i => ⟪x - y, Y i - y⟫) ((mn_inner _ _).trans (by rw [z, inner_zero_right]))
      --> this : (mn (pw θ θ') fun i => ‖⟪x - y, X i.1 - x⟫ - ⟪x - y, Y i.2 - y⟫‖ ^ 2) = (mn θ fun i => ‖⟪x - y, X i - x⟫‖ ^ 2) + mn θ' fun i => ‖⟪x - y, Y i - y⟫‖ ^ 2
      simp only [Real.norm_eq_abs, sq_abs, ← inner_sub_right] at this
      --> this : (mn (pw θ θ') fun i => ⟪x - y, X i.1 - x - (Y i.2 - y)⟫ ^ 2) = (mn θ fun i => ⟪x - y, X i - x⟫ ^ 2) + mn θ' fun i => ⟪x - y, Y i - y⟫ ^ 2
      simp only [sub_sub_sub_comm _ _ x y]
      --> ⊢ (mn (pw θ θ') fun i => ⟪x - y, X i.1 - x - (Y i.2 - y)⟫ ^ 2) ≤ ‖x - y‖ ^ 2 * σ ^ 2
      linear_combination this + v1 (x - y) + v1' (x - y) + ‖x - y‖ ^ 2 * p6)
    (fun i => add_nonneg (h.ok.hp _).2 (k.ok.hp _).2) (fun i => by rw [add_sub_add_comm]; /-> i : Fin 4 × Fin 4  ⊢ |(C i.1).w - w0 + ((C' i.2).w - w1)| ≤ (C a).sw + (C' b).sw -/ exact aba (s _ _).1 (s' _ _).1)
    (fun i => tri (by rw [hS, cy_sub, cy_norm]; exact (s _ _).2) (by rw [hT, cy_sub, cy_norm]; /-> i : Fin 4 × Fin 4  ⊢ √(((C' i.2).al * (C' i.2).r - b1) ^ 2 + ((C' i.2).ze - b2) ^ 2) ≤ (C' b).sv -/ exact (s' _ _).2))
    ((h.wt.padd k.wt (fun c => (C c).w) (fun c => (C' c).w)).trans_le (add_le_add h.w k.w))
    (by rw [h.wt.psub k.wt]; simp only [hS, hT, cy_sum]; /-> ⊢ ‖V - V' - (cy φ (mn θ fun i => (C i).al * (C i).r) (mn θ fun i => (C i).ze) - cy φ' (mn θ' fun i => (C' i).al * (C' i).r) (mn θ' fun i => (C' i).ze))‖ ≤ (C a).e1 + (C' b).e1 -/ exact tri (h.e a) (k.e b))
    (le_of_sq_le_sq (by simp only [norm_sub_sq_real, hS, hT, cy_sq, cy_inner]; linarith only [p5]) p3)
  --> this : (mn (pw θ θ') fun i => ((C i.1).w + (C' i.2).w) / ‖X i.1 - Y i.2‖ + cd (X i.1 - Y i.2) (S i.1 - T i.2)) ≤ (w + w') / ‖x - y‖ + cd (x - y) (V - V') + err dm⁻¹ σ ((C (a, b).1).w + (C' (a, b).2).w) ((C a).e1 + (C' b).e1) ((C a).sw + (C' b).sw) ((C a).sv + (C' b).sv) vm
  have e := p7.trans_eq (c := G (a, b)) (by
    --> ⊢ ((C a).w + (C' b).w) / ‖X a - Y b‖ - ((C a).al * (C a).r * ((C a).r - (C' b).r * Real.cos (φ - φ')) + (C' b).al * (C' b).r * ((C' b).r - (C a).r * Real.cos (φ - φ')) + ((C a).ze - (C' b).ze) * ((C a).z - (C' b).z)) / ‖X a - Y b‖ ^ 3 = G (a, b)
    simp only [hG, cd]; generalize ‖X a - Y b‖ = R
    --> R : ℝ
    --> ⊢ ((C a).w + (C' b).w) / R - … / R ^ 3 = ((C a).w + (C' b).w) / R + -⟪X a - Y b, S a - T b⟫ / R ^ 3
    simp only [inner_sub_left, inner_sub_right, hX, hY, hS, hT, cy_inner, sub_self, Real.cos_zero]
    --> ⊢ … = ((C a).w + (C' b).w) / R + -((C a).r * ((C a).al * (C a).r) * 1 + (C a).z * (C a).ze - ((C' b).r * ((C a).al * (C a).r) * Real.cos (φ' - φ) + (C' b).z * (C a).ze) - ((C a).r * ((C' b).al * (C' b).r) * Real.cos (φ - φ') + (C a).z * (C' b).ze - ((C' b).r * ((C' b).al * (C' b).r) * 1 + (C' b).z * (C' b).ze))) / R ^ 3
    simp only [Real.cos_sub]; ring)
  --> e : (C a).a + (C' b).a + qq (C a) (C' b) (Real.cos (φ - φ')) + err dm⁻¹ σ ((C a).w + (C' b).w) ((C a).e1 + (C' b).e1) ((C a).sw + (C' b).sw) ((C a).sv + (C' b).sv) vm ≤ G (a, b)
  rw [← hG] at this
  --> this : mn (pw θ θ') G ≤ …
  simp only [pv_inner]
  --> ⊢ (C a).a + (C' b).a + qq (C a) (C' b) (Real.cos (φ - φ')) ≤ …
  linarith only [this, e]
end

lemma two_body {w : Space → ℝ} {η : Fin 3 → Space → ℝ} (hw : ContDiff ℝ ∞ w) (hη : ∀ k, ContDiff ℝ ∞ (η k)) {k1 kk C2 : ℝ} (k0 : 0 ≤ k1) (k2 : 0 ≤ 1 - k1 / 2) (C0 : 0 ≤ C2)
    (h1 : ∀ y u : Space, ∑ k, u k * dd u (η k) y ≤ (k1 * w y + kk) * ‖u‖ ^ 2) (h2 : ∀ y u, -C2 * ‖u‖ ^ 2 ≤ dd u (dd u w) y)
    (S : Nd → Prop) (P : ∀ A B, S A → S B → PairOK A B) (u : Space → ℝ)
    (R : ∀ x, ∃ φ θ C, Rep k1 kk C2 (w x) (vec η x) x φ θ C ∧ (∀ c, S (C c)) ∧ u x ≤ mn θ fun c => 9 * (C c).a - qq (C c) (C c) 1 / 2)
    (x : Cfg 10) (n : ∀ i j, i ≠ j → x i ≠ x j) : ∑ i, u (x i) ≤ 1 / 2 * ∑ i, ∑ j, GG w (vec η) (x i) (x j) := by
  choose φ θ C R hS hu using R
  --> φ : Space → ℝ;  θ : Space → Fin 4 → ℝ;  C : Space → Fin 4 → Nd
  --> R : ∀ (x : Space), Rep k1 kk C2 (w x) (vec η x) x (φ x) (θ x) (C x)
  --> hS : ∀ (x : Space) (c : Fin 4), S (C x c)
  --> hu : ∀ (x : Space), u x ≤ mn (θ x) fun c => 9 * (C x c).a - qq (C x c) (C x c) 1 / 2
  let a (x) := mn (θ x) fun c => (C x c).a
  let q (x) := mn (θ x) fun c => qq (C x c) (C x c) 1 / 2
  let p (x) := ∑ c, θ x c • pv (φ x) (C x c)
  have am (x y) : ⟪p x, p y⟫ ≤ q x + q y := by
    simp only [p, q]
    --> ⊢ ⟪∑ c, θ x c • pv (φ x) (C x c), ∑ c, θ y c • pv (φ y) (C y c)⟫ ≤ (mn (θ x) fun c => qq (C x c) (C x c) 1 / 2) + mn (θ y) fun c => qq (C y c) (C y c) 1 / 2
    rw [← pinner, ← (R x).wt.padd (R y).wt]
    --> ⊢ (mn (pw (θ x) (θ y)) fun i => ⟪pv (φ x) (C x i.1), pv (φ y) (C y i.2)⟫) ≤ mn (pw (θ x) (θ y)) fun i => qq (C x i.1) (C x i.1) 1 / 2 + qq (C y i.2) (C y i.2) 1 / 2
    refine ((R x).wt.pr (R y).wt).le fun i => ?_
    --> i : Fin 4 × Fin 4
    --> ⊢ ⟪pv (φ x) (C x i.1), pv (φ y) (C y i.2)⟫ ≤ qq (C x i.1) (C x i.1) 1 / 2 + qq (C y i.2) (C y i.2) 1 / 2
    have := real_inner_self_nonneg (x := pv (φ x) (C x i.1) - pv (φ y) (C y i.2))
    --> this : 0 ≤ ⟪pv (φ x) (C x i.1) - pv (φ y) (C y i.2), pv (φ x) (C x i.1) - pv (φ y) (C y i.2)⟫
    simp only [real_inner_sub_sub_self, pv_inner, sub_self, Real.cos_zero] at this ⊢
    --> this : 0 ≤ qq (C x i.1) (C x i.1) 1 - 2 * qq (C x i.1) (C y i.2) (Real.cos (φ x - φ y)) + qq (C y i.2) (C y i.2) 1
    --> ⊢ qq (C x i.1) (C y i.2) (Real.cos (φ x - φ y)) ≤ qq (C x i.1) (C x i.1) 1 / 2 + qq (C y i.2) (C y i.2) 1 / 2
    linarith only [this]
  have pr (x y) (n : x ≠ y) : a x + a y + ⟪p x, p y⟫ ≤ GG w (vec η) x y := by
    by_cases f : ∀ a b, min (C x a).rn (C y b).rn ≤ ‖x - y‖
    --> f : ∀ (a b : Fin 4), min (C x a).rn (C y b).rn ≤ ‖x - y‖
    · simp only [a, p]
      --> ⊢ ((mn (θ x) fun c => (C x c).a) + mn (θ y) fun c => (C y c).a) + ⟪∑ c, θ x c • pv (φ x) (C x c), ∑ c, θ y c • pv (φ y) (C y c)⟫ ≤ GG w (vec η) x y
      rw [← pinner, ← (R x).wt.padd (R y).wt, ← mn_add]
      --> ⊢ (mn (pw (θ x) (θ y)) fun i => (C x i.1).a + (C y i.2).a + ⟪pv (φ x) (C x i.1), pv (φ y) (C y i.2)⟫) ≤ GG w (vec η) x y
      exact (R x).far (R y) (fun _ _ => P _ _ (hS _ _) (hS _ _)) f
    --> f : ¬∀ (a b : Fin 4), min (C x a).rn (C y b).rn ≤ ‖x - y‖
    simp only [not_forall, not_le, lt_min_iff] at f
    --> f : ∃ x_1 x_2, ‖x - y‖ < (C x x_1).rn ∧ ‖x - y‖ < (C y x_2).rn
    obtain ⟨i, j, f1, f2⟩ := f
    --> i j : Fin 4;  f1 : ‖x - y‖ < (C x i).rn;  f2 : ‖x - y‖ < (C y j).rn
    have d0 : 0 < ‖x - y‖ := norm_pos_iff.2 (sub_ne_zero.2 n)
    have nz := near_zone hw hη k0 h1 h2 n
    --> nz : (1 - k1 / 2) * (w x + w y) - kk - k1 * C2 * ‖x - y‖ ^ 2 / 12 ≤ ‖x - y‖ * GG w (vec η) x y
    generalize ‖x - y‖ = d at *
    --> d : ℝ;  f1 : d < (C x i).rn;  f2 : d < (C y j).rn;  d0 : 0 < d
    --> nz : (1 - k1 / 2) * (w x + w y) - kk - k1 * C2 * d ^ 2 / 12 ≤ d * GG w (vec η) x y
    have b (x i) (f : d < (C x i).rn) : d * (a x + q x) ≤ (1 - k1 / 2) * mn (θ x) (fun c => (C x c).w) - (kk / 2 + k1 * C2 * d ^ 2 / 24) := by
      obtain ⟨ρ, h⟩ := (R x).ok.nr
      --> ρ : ℝ
      --> h : ∀ (c : Fin 4), (C x c).rn ≤ ρ ∧ ρ * max ((C x c).a + qq (C x c) (C x c) 1 / 2) 0 ≤ (1 - k1 / 2) * (C x c).w - kk / 2 - k1 * C2 * ρ ^ 2 / 24
      have dr := f.le.trans (h i).1
      --> dr : d ≤ ρ
      simp only [a, q]
      --> ⊢ d * ((mn (θ x) fun c => (C x c).a) + mn (θ x) fun c => qq (C x c) (C x c) 1 / 2) ≤ …
      rw [← mn_add, ← mn_mul, ← mn_mul, ← (R x).wt.c (kk / 2 + _), ← mn_sub]
      --> ⊢ (mn (θ x) fun i => d * ((C x i).a + qq (C x i) (C x i) 1 / 2)) ≤ mn (θ x) fun i => (1 - k1 / 2) * (C x i).w - (kk / 2 + k1 * C2 * d ^ 2 / 24)
      refine (R x).wt.le fun c => ?_
      --> c : Fin 4
      --> ⊢ d * ((C x c).a + qq (C x c) (C x c) 1 / 2) ≤ (1 - k1 / 2) * (C x c).w - (kk / 2 + k1 * C2 * d ^ 2 / 24)
      linear_combination (h c).2 + d * le_max_left ((C x c).a + qq (C x c) (C x c) 1 / 2) 0 + max ((C x c).a + qq (C x c) (C x c) 1 / 2) 0 * dr + k1 * C2 / 24 * pow_le_pow_left₀ d0.le dr 2
    refine le_of_mul_le_mul_left ?_ d0
    --> ⊢ d * (a x + a y + ⟪p x, p y⟫) ≤ d * GG w (vec η) x y
    linear_combination nz + b x i f1 + b y j f2 + d * am x y + (1 - k1 / 2) * ((R x).w + (R y).w)
  have al (i j) : a (x i) + a (x j) + ⟪p (x i), p (x j)⟫ - (if i = j then 2 * (a (x i) + q (x i)) else 0) ≤ GG w (vec η) (x i) (x j) := by
    split_ifs with e
    --> e : i = j
    --> ⊢ a (x i) + a (x j) + ⟪p (x i), p (x j)⟫ - 2 * (a (x i) + q (x i)) ≤ GG w (vec η) (x i) (x j)
    · subst e; have := am (x i) (x i)
      --> this : ⟪p (x i), p (x i)⟫ ≤ q (x i) + q (x i)
      --> ⊢ a (x i) + a (x i) + ⟪p (x i), p (x i)⟫ - 2 * (a (x i) + q (x i)) ≤ GG w (vec η) (x i) (x i)
      rw [show GG w (vec η) (x i) (x i) = 0 by simp [GG, cd]]; /-> ⊢ a (x i) + a (x i) + ⟪p (x i), p (x i)⟫ - 2 * (a (x i) + q (x i)) ≤ 0 -/ linarith only [this]
    --> e : ¬i = j  ⊢ a (x i) + a (x j) + ⟪p (x i), p (x j)⟫ - 0 ≤ GG w (vec η) (x i) (x j)
    · simpa using pr _ _ (n i j e)
  have s1 := Finset.sum_le_sum (s := Finset.univ) fun i _ => Finset.sum_le_sum (s := Finset.univ) fun j _ => al i j
  --> s1 : ∑ i, ∑ i_1, (a (x i) + a (x i_1) + ⟪p (x i), p (x i_1)⟫ - if i = i_1 then 2 * (a (x i) + q (x i)) else 0) ≤ ∑ i, ∑ i_1, GG w (vec η) (x i) (x i_1)
  have s2 : ∑ i, u (x i) ≤ ∑ i, (9 * a (x i) - q (x i)) := Finset.sum_le_sum fun i _ => (hu _).trans_eq (by rw [mn_sub, mn_mul])
  clear_value a q p
  simp only [Finset.sum_sub_distrib, Finset.sum_add_distrib, ← inner_sum, ← sum_inner, Finset.sum_ite_eq, Finset.mem_univ, if_true, Finset.sum_const, Finset.card_univ, Fintype.card_fin, nsmul_eq_mul, ← Finset.mul_sum] at s1 s2
  --> s1 : ↑10 * ∑ x_1, a (x x_1) + ↑10 * ∑ x_1, a (x x_1) + ⟪∑ i, p (x i), ∑ i, p (x i)⟫ - 2 * (∑ x_1, a (x x_1) + ∑ x_1, q (x x_1)) ≤ …
  --> s2 : ∑ i, u (x i) ≤ 9 * ∑ i, a (x i) - ∑ x_1, q (x x_1)
  push_cast at s1
  --> s1 : 10 * ∑ x_1, a (x x_1) + 10 * ∑ x_1, a (x x_1) + ⟪∑ i, p (x i), ∑ i, p (x i)⟫ - … ≤ …
  linarith only [s1, s2, real_inner_self_nonneg (x := ∑ i, p (x i))]
end Bd
end


/-! ## Part B3 -/
noncomputable section
namespace Bd
open MeasureTheory Filter Topology
open scoped ContDiff RealInnerProductSpace
open Finset (range)
abbrev UI := unitInterval
section
variable {X Y : Type*} [MeasureSpace X] [MeasureSpace Y] [IsProbabilityMeasure (volume : Measure X)] [IsProbabilityMeasure (volume : Measure Y)]
lemma hcc [TopologicalSpace X] [CompactSpace X] [OpensMeasurableSpace X] (F : X → ℝ) (h : Continuous F := by fun_prop) : HI F (∫ x, F x) :=
  hi (h.integrable_of_hasCompactSupport (.of_compactSpace _))
lemma hkk (c : ℝ) : HI (fun _ : X => c) c := ⟨integrable_const _, by simp⟩
lemma HI.f1 {F : X × Y → ℝ} {a} (h : HI F a) : HI (fun x => ∫ y, F (x, y)) a := ⟨h.1.integral_prod_left, (integral_prod _ h.1).symm.trans h.2⟩
lemma HI.f2 {F : X × Y → ℝ} {a} (h : HI F a) : HI (fun y => ∫ x, F (x, y)) a := ⟨h.1.integral_prod_right, (integral_prod_symm _ h.1).symm.trans h.2⟩
lemma HI.var {f : X → ℝ} {a b} (h : HI f a) (k : HI (fun x => f x ^ 2) b) (c) : HI (fun x => (f x - c) ^ 2) (b - 2 * c * a + c ^ 2) :=
  ((k.sub (h.mul _)).add (hkk _)).congr fun _ => by ring
lemma HI.jen {f : X → ℝ} {a b} (h : HI f a) (k : HI (fun x => f x ^ 2) b) : a ^ 2 ≤ b := by linarith [(h.var k a).nonneg fun _ => sq_nonneg _]
end
@[fun_prop] lemma cpi {X Y : Type*} [TopologicalSpace X] [FirstCountableTopology X] [LocallyCompactSpace X] [MeasureSpace Y] [TopologicalSpace Y] [CompactSpace Y] [OpensMeasurableSpace Y]
    [IsProbabilityMeasure (volume : Measure Y)] {F : X → Y → ℝ} (h : Continuous fun p : X × Y => F p.1 p.2) : Continuous fun x => ∫ y, F x y := by
  simpa using continuous_parametric_integral_of_continuous (μ := volume) (f := F) h isCompact_univ
lemma ui0 (F : ℝ → ℝ) : ∫ u : UI, F u = ∫ u in (0:ℝ)..1, F u := by
  rw [intervalIntegral.integral_of_le zero_le_one, ← integral_Icc_eq_integral_Ioc]; exact integral_subtype measurableSet_Icc F
def li (a b u : ℝ) := a + (b - a) * u
@[fun_prop] lemma li_c (a b) : Continuous (li a b) := by unfold li; /-> ⊢ Continuous fun u => a + (b - a) * u -/ fun_prop
lemma li_d (a b u) : HasDerivAt (li a b) (b - a) u := (((hasDerivAt_id u).const_mul (b - a)).const_add a).congr_deriv (mul_one _)
lemma li_ge {a b} (h : a ≤ b) (u : UI) : a ≤ li a b u := le_add_of_nonneg_right (mul_nonneg (sub_nonneg.2 h) u.2.1)
lemma li_le {a b} (h : a ≤ b) (u : UI) : li a b u ≤ b := by unfold li; /-> ⊢ a + (b - a) * ↑u ≤ b -/ nlinarith [u.2.2]
lemma ui {a b : ℝ} (h : a ≤ b) (F : ℝ → ℝ) : ∫ x in Set.Ioc a b, F x = (b - a) * ∫ u : UI, F (li a b u) := by
  rw [ui0 fun u => F (li a b u), ← intervalIntegral.integral_of_le h]
  --> ⊢ ∫ (x : ℝ) in a..b, F x = (b - a) * ∫ (u : ℝ) in 0..1, F (li a b u)
  simpa [li] using (intervalIntegral.smul_integral_comp_add_mul (a := 0) (b := 1) F (b - a) a).symm
lemma ftc {F F' : ℝ → ℝ} (h : ∀ t, HasDerivAt F (F' t) t) (c : Continuous F' := by fun_prop) : HI (fun u : UI => F' u) (F 1 - F 0) :=
  ⟨(hcc fun u : UI => F' u).1, by rw [ui0]; /-> ⊢ ∫ (u : ℝ) in 0..1, F' u = F 1 - F 0 -/ exact intervalIntegral.integral_eq_sub_of_hasDerivAt (fun t _ => h t) (c.intervalIntegrable _ _)⟩
lemma dcont {F F' : ℝ → ℝ} (h : ∀ t, HasDerivAt F (F' t) t) : Continuous F := continuous_iff_continuousAt.2 fun t => (h t).continuousAt
lemma wirt {f f' : ℝ → ℝ} (h : ∀ t, HasDerivAt f (f' t) t) (c : Continuous f') (p : f 1 = f 0) :
    ∃ v, HI (fun u : UI => (f u - ∫ u : UI, f u) ^ 2) v ∧ 4 * Real.pi ^ 2 * v ≤ ∫ u : UI, f' u ^ 2 := by
  have fc := dcont h
  --> fc : Continuous f
  refine ⟨_, (hcc fun u : UI => f u).var (hcc fun u : UI => f u ^ 2) _, ?_⟩
  --> ⊢ 4 * Real.pi ^ 2 * (((∫ (x : ↑UI), f ↑x ^ 2) - (2 * ∫ (u : ↑UI), f ↑u) * ∫ (x : ↑UI), f ↑x) + (∫ (u : ↑UI), f ↑u) ^ 2) ≤ ∫ (u : ↑UI), f' ↑u ^ 2
  have S {g : ℝ → ℝ} (c : Continuous g) : HasSum (fun i => ‖fourierCoeffOn zero_lt_one (fun x => (g x : ℂ)) i‖ ^ 2) (∫ u : UI, g u ^ 2) := by
    have := hasSum_sq_fourierCoeffOn zero_lt_one (f := fun x => (g x : ℂ)) ((memLp_two_iff_integrable_sq_norm (by fun_prop)).2 (Continuous.integrableOn_Ioc (by fun_prop)))
    --> this : HasSum (fun i => ‖fourierCoeffOn ⋯ (fun x => ↑(g x)) i‖ ^ 2) ((1 - 0)⁻¹ • ∫ (x : ℝ) in 0..1, ‖↑(g x)‖ ^ 2)
    simpa [ui0 fun u => g u ^ 2] using this
  refine le_trans (le_of_eq (by ring)) (hasSum_le (fun n => ?_) (((S fc).sub (hasSum_ite_eq 0 ((∫ u : UI, f u) ^ 2))).mul_left (4 * Real.pi ^ 2)) (S c))
  --> n : ℤ
  --> ⊢ 4 * Real.pi ^ 2 * (‖fourierCoeffOn ⋯ (fun x => ↑(f x)) n‖ ^ 2 - if n = 0 then (∫ (u : ↑UI), f ↑u) ^ 2 else 0) ≤ ‖fourierCoeffOn ⋯ (fun x => ↑(f' x)) n‖ ^ 2
  split_ifs with n0
  --> n0 : n = 0  ⊢ 4 * Real.pi ^ 2 * (… - (∫ (u : ↑UI), f ↑u) ^ 2) ≤ …
  · rw [n0, fourierCoeffOn_eq_integral]; /-> ⊢ 4 * Real.pi ^ 2 * (‖(1 / (1 - 0)) • ∫ (x : ℝ) in 0..1, (fourier (-0)) ↑x • ↑(f x)‖ ^ 2 - (∫ (u : ↑UI), f ↑u) ^ 2) ≤ ‖fourierCoeffOn ⋯ (fun x => ↑(f' x)) 0‖ ^ 2 -/ simp [intervalIntegral.integral_ofReal, ui0]
  --> n0 : ¬n = 0  ⊢ 4 * Real.pi ^ 2 * (… - 0) ≤ …
  · rw [fourierCoeffOn_of_hasDerivAt zero_lt_one n0 (fun x _ => (h x).ofReal_comp) (Continuous.intervalIntegrable (by fun_prop) _ _)]
    --> ⊢ 4 * Real.pi ^ 2 * (‖1 / (-2 * ↑Real.pi * Complex.I * ↑n) * ((fourier (-n)) ↑0 * (↑(f 1) - ↑(f 0)) - (↑1 - ↑0) * …)‖ ^ 2 - 0) ≤ ‖fourierCoeffOn ⋯ (fun x => ↑(f' x)) n‖ ^ 2
    generalize fourierCoeffOn zero_lt_one (fun x => (f' x : ℂ)) n = q
    --> q : ℂ  ⊢ 4 * Real.pi ^ 2 * (‖… * (… - (↑1 - ↑0) * q)‖ ^ 2 - 0) ≤ ‖q‖ ^ 2
    have : (1:ℝ) ≤ |(n:ℝ)| := mod_cast Int.one_le_abs n0
    refine le_trans (le_of_eq ?_) (div_le_self (sq_nonneg _) (one_le_pow₀ (n := 2) this))
    --> ⊢ … = ‖q‖ ^ 2 / |↑n| ^ 2
    simp [p, abs_of_pos Real.pi_pos, -sq_abs]; field_simp; /-> ⊢ 4 * ‖q‖ ^ 2 = 2 ^ 2 * ‖q‖ ^ 2 -/ ring
lemma poin {f f' : ℝ → ℝ} (h : ∀ t, HasDerivAt f (f' t) t) (c : Continuous f') (m : ℝ) :
    9 * ∫ u : UI, (f u - m) ^ 2 ≤ (∫ u : UI, f' u ^ 2) + 9 * ((∫ u : UI, f u) - m) ^ 2 := by
  have fc := dcont h
  --> fc : Continuous f
  obtain ⟨v, I, l⟩ := wirt (f := fun u => f u - (f 1 - f 0) * u) (f' := fun u => f' u - (f 1 - f 0)) (fun t => by simpa using! (h t).sub ((hasDerivAt_id t).const_mul (f 1 - f 0))) (by fun_prop) (by ring)
  --> v : ℝ;  I : HI (fun u => (f ↑u - (f 1 - f 0) * ↑u - ∫ (u : ↑UI), f ↑u - (f 1 - f 0) * ↑u) ^ 2) v
  --> l : 4 * Real.pi ^ 2 * v ≤ ∫ (u : ↑UI), (f' ↑u - (f 1 - f 0)) ^ 2
  rw [((ftc h).var (hcc fun u : UI => f' u ^ 2) _).2] at l
  --> l : 4 * Real.pi ^ 2 * v ≤ (∫ (x : ↑UI), f' ↑x ^ 2) - 2 * (f 1 - f 0) * (f 1 - f 0) + (f 1 - f 0) ^ 2
  generalize f 1 - f 0 = D at *
  --> D : ℝ;  I : HI (fun u => (f ↑u - D * ↑u - ∫ (u : ↑UI), f ↑u - D * ↑u) ^ 2) v
  --> l : 4 * Real.pi ^ 2 * v ≤ (∫ (x : ↑UI), f' ↑x ^ 2) - 2 * D * D + D ^ 2
  generalize (∫ u : UI, (f u - D * u)) = n at I
  --> n : ℝ;  I : HI (fun u => (f ↑u - D * ↑u - n) ^ 2) v
  have V := (hcc fun u : UI => f u).var (hcc fun u : UI => f u ^ 2)
  --> V : ∀ (c : ℝ), HI (fun x => (f ↑x - c) ^ 2) (((∫ (x : ↑UI), f ↑x ^ 2) - 2 * c * ∫ (x : ↑UI), f ↑x) + c ^ 2)
  have q := ftc fun t => ((hasDerivAt_id' t).sub_const (1 / 2)).fun_pow 3
  --> q : HI (fun u => ↑3 * (↑u - 1 / 2) ^ (3 - 1) * 1) ((1 - 1 / 2) ^ 3 - (0 - 1 / 2) ^ 3)
  have := (V (n + D / 2)).le ((I.mul 4).add (q.mul (4 / 9 * D ^ 2))) fun u => by
    --> u : ↑UI
    --> ⊢ (f ↑u - (n + D / 2)) ^ 2 ≤ 4 * (f ↑u - D * ↑u - n) ^ 2 + 4 / 9 * D ^ 2 * (↑3 * (↑u - 1 / 2) ^ (3 - 1) * 1)
    norm_num; /-> ⊢ (f ↑u - (n + D / 2)) ^ 2 ≤ 4 * (f ↑u - D * ↑u - n) ^ 2 + 4 / 9 * D ^ 2 * (3 * (↑u - 1 / 2) ^ 2) -/ linarith [sq_nonneg (3 * (f u - D * u - n) - D * (u - 1 / 2))]
  --> this : ((∫ (x : ↑UI), f ↑x ^ 2) - 2 * (n + D / 2) * ∫ (x : ↑UI), f ↑x) + (n + D / 2) ^ 2 ≤ 4 * v + 4 / 9 * D ^ 2 * ((1 - 1 / 2) ^ 3 - (0 - 1 / 2) ^ 3)
  have k := mul_le_mul_of_nonneg_right (show 9 ≤ Real.pi ^ 2 by nlinarith [Real.pi_gt_three]) (I.nonneg fun _ => sq_nonneg _)
  --> k : 9 * v ≤ Real.pi ^ 2 * v
  rw [(V m).2]; /-> ⊢ 9 * (((∫ (x : ↑UI), f ↑x ^ 2) - 2 * m * ∫ (x : ↑UI), f ↑x) + m ^ 2) ≤ … -/ linarith [sq_nonneg ((∫ u : UI, f u) - (n + D / 2))]
structure C1 (f fu fv : ℝ × ℝ → ℝ) : Prop where
  c : Continuous f
  cu : Continuous fu
  cv : Continuous fv
  du : ∀ v u, HasDerivAt (fun u => f (u, v)) (fu (u, v)) u
  dv : ∀ u v, HasDerivAt (fun v => f (u, v)) (fv (u, v)) v
def eg (m n a : ℕ) (u : ℝ) : ℝ := if a = m then 0 else if a = n then 1 else u
@[fun_prop] lemma eg_c (m n a) : Continuous (eg m n a) := by unfold eg; /-> ⊢ Continuous fun u => if a = m then 0 else if a = n then 1 else u -/ split_ifs <;> fun_prop
def dof (f : ℝ × ℝ → ℝ) (a : ℕ) : ℝ := ∫ p : UI × UI, f (eg 0 4 a p.1, eg 2 3 a p.2)
lemma hdof {f} (c : Continuous f) (a) : HI (fun p : UI × UI => f (eg 0 4 a p.1, eg 2 3 a p.2)) (dof f a) := hcc _
lemma C1.poin {f fu fv} (h : C1 f fu fv) : ∃ a, HI (fun p : UI × UI => (fu (p.1, p.2) ^ 2 + fv (p.1, p.2) ^ 2) / 9 - f (p.1, p.2) ^ 2) a ∧ -dof f 1 ^ 2 ≤ a := by
  obtain ⟨c, cu, cv, du, dv⟩ := h
  --> c : Continuous f;  cu : Continuous fu;  cv : Continuous fv
  --> du : ∀ (v u : ℝ), HasDerivAt (fun u => f (u, v)) (fu (u, v)) u
  --> dv : ∀ (u v : ℝ), HasDerivAt (fun v => f (u, v)) (fv (u, v)) v
  have A := hcc fun p : UI × UI => fu (p.1, p.2) ^ 2
  --> A : HI (fun p => fu (↑p.1, ↑p.2) ^ 2) (∫ (x : ↑UI × ↑UI), fu (↑x.1, ↑x.2) ^ 2)
  have B := hcc fun p : UI × UI => fv (p.1, p.2) ^ 2
  --> B : HI (fun p => fv (↑p.1, ↑p.2) ^ 2) (∫ (x : ↑UI × ↑UI), fv (↑x.1, ↑x.2) ^ 2)
  have C := hcc fun p : UI × UI => f (p.1, p.2) ^ 2
  --> C : HI (fun p => f (↑p.1, ↑p.2) ^ 2) (∫ (x : ↑UI × ↑UI), f (↑x.1, ↑x.2) ^ 2)
  have D : HI (fun p : UI × UI => f (p.1, p.2)) _ := hdof c 1
  --> D : HI (fun p => f (↑p.1, ↑p.2)) (dof f 1)
  have E := hcc fun p : UI × UI => (f (p.1, p.2) - ∫ u : UI, f (u, p.2)) ^ 2
  --> E : HI (fun p => (f (↑p.1, ↑p.2) - ∫ (u : ↑UI), f (↑u, ↑p.2)) ^ 2) (∫ (x : ↑UI × ↑UI), (f (↑x.1, ↑x.2) - ∫ (u : ↑UI), f (↑u, ↑x.2)) ^ 2)
  refine ⟨_, (((A.add B).mul (1 / 9)).sub C).congr fun _ => by ring, ?_⟩
  --> ⊢ -dof f 1 ^ 2 ≤ 1 / 9 * ((∫ (x : ↑UI × ↑UI), fu (↑x.1, ↑x.2) ^ 2) + ∫ (x : ↑UI × ↑UI), fv (↑x.1, ↑x.2) ^ 2) - ∫ (x : ↑UI × ↑UI), f (↑x.1, ↑x.2) ^ 2
  have h1 := (E.f2.mul 9).le A.f2 fun v => by simpa using Bd.poin (du v) (by fun_prop) (∫ u : UI, f (u, v))
  --> h1 : 9 * ∫ (x : ↑UI × ↑UI), (f (↑x.1, ↑x.2) - ∫ (u : ↑UI), f (↑u, ↑x.2)) ^ 2 ≤ ∫ (x : ↑UI × ↑UI), fu (↑x.1, ↑x.2) ^ 2
  have h2 := ((D.var C (dof f 1)).f1.mul 9).le (B.f1.add (E.f1.mul 9)) fun u => by
    --> u : ↑UI
    --> ⊢ 9 * ∫ (y : ↑UI), (f (↑(u, y).1, ↑(u, y).2) - dof f 1) ^ 2 ≤ (∫ (y : ↑UI), fv (↑(u, y).1, ↑(u, y).2) ^ 2) + 9 * ∫ (y : ↑UI), (f (↑(u, y).1, ↑(u, y).2) - ∫ (u_1 : ↑UI), f (↑u_1, ↑(u, y).2)) ^ 2
    have := ((hcc fun v : UI => f (u, v)).sub D.f2).jen (hcc fun v : UI => (f (u, v) - ∫ u : UI, f (u, v)) ^ 2)
    --> this : ((∫ (x : ↑UI), f (↑u, ↑x)) - dof f 1) ^ 2 ≤ ∫ (x : ↑UI), (f (↑u, ↑x) - ∫ (u : ↑UI), f (↑u, ↑x)) ^ 2
    linarith [Bd.poin (dv u) (by fun_prop) (dof f 1)]
  --> h2 : 9 * ((∫ (x : ↑UI × ↑UI), f (↑x.1, ↑x.2) ^ 2) - 2 * dof f 1 * dof f 1 + dof f 1 ^ 2) ≤ (∫ (x : ↑UI × ↑UI), fv (↑x.1, ↑x.2) ^ 2) + 9 * ∫ (x : ↑UI × ↑UI), (f (↑x.1, ↑x.2) - ∫ (u : ↑UI), f (↑u, ↑x.2)) ^ 2
  linarith
lemma edge1 {f f' : ℝ → ℝ} (h : ∀ t, HasDerivAt f (f' t) t) (c : Continuous f') (a b) : ∫ u : UI, ((b - a) * f u + li a b u * f' u) = b * f 1 - a * f 0 := by
  have := dcont h
  --> this : Continuous f
  simpa [li] using (ftc fun t => (li_d a b t).fun_mul (h t)).2
lemma C1.edge {f fu fv} (h : C1 f fu fv) (τ : ℕ → ℝ) : HI (fun p : UI × UI => li (τ 0) (τ 1) p.1 * fu (p.1, p.2) + li (τ 2) (τ 3) p.2 * fv (p.1, p.2))
    (τ 1 * dof f 4 - τ 0 * dof f 0 + (τ 3 * dof f 3 - τ 2 * dof f 2) - (τ 1 - τ 0 + τ 3 - τ 2) * dof f 1) := by
  obtain ⟨c, cu, cv, du, dv⟩ := h
  --> c : Continuous f;  cu : Continuous fu;  cv : Continuous fv
  --> du : ∀ (v u : ℝ), HasDerivAt (fun u => f (u, v)) (fu (u, v)) u
  --> dv : ∀ (u v : ℝ), HasDerivAt (fun v => f (u, v)) (fv (u, v)) v
  have A := hcc fun p : UI × UI => (τ 1 - τ 0) * f (p.1, p.2) + li (τ 0) (τ 1) p.1 * fu (p.1, p.2)
  --> A : HI (fun p => (τ 1 - τ 0) * f (↑p.1, ↑p.2) + li (τ 0) (τ 1) ↑p.1 * fu (↑p.1, ↑p.2)) (∫ (x : ↑UI × ↑UI), (τ 1 - τ 0) * f (↑x.1, ↑x.2) + li (τ 0) (τ 1) ↑x.1 * fu (↑x.1, ↑x.2))
  have B := hcc fun p : UI × UI => (τ 3 - τ 2) * f (p.1, p.2) + li (τ 2) (τ 3) p.2 * fv (p.1, p.2)
  --> B : HI (fun p => (τ 3 - τ 2) * f (↑p.1, ↑p.2) + li (τ 2) (τ 3) ↑p.2 * fv (↑p.1, ↑p.2)) (∫ (x : ↑UI × ↑UI), (τ 3 - τ 2) * f (↑x.1, ↑x.2) + li (τ 2) (τ 3) ↑x.2 * fv (↑x.1, ↑x.2))
  rw [A.f2.uniq (((hdof c 4).mul (τ 1)).sub ((hdof c 0).mul (τ 0))).f2 fun v => by simpa [eg] using edge1 (du v) (by fun_prop) _ _] at A
  --> A : HI … (τ 1 * dof f 4 - τ 0 * dof f 0)
  rw [B.f1.uniq (((hdof c 3).mul (τ 3)).sub ((hdof c 2).mul (τ 2))).f1 fun v => by simpa [eg] using edge1 (dv v) (by fun_prop) _ _] at B
  --> B : HI … (τ 3 * dof f 3 - τ 2 * dof f 2)
  exact ((A.add B).sub ((hdof c 1).mul _)).congr fun _ => by simp [eg]; /-> x✝ : ↑UI × ↑UI  ⊢ (τ 1 - τ 0) * f (↑x✝.1, ↑x✝.2) + li (τ 0) (τ 1) ↑x✝.1 * fu (↑x✝.1, ↑x✝.2) + ((τ 3 - τ 2) * f (↑x✝.1, ↑x✝.2) + li (τ 2) (τ 3) ↑x✝.2 * fv (↑x✝.1, ↑x✝.2)) - (τ 1 - τ 0 + τ 3 - τ 2) * f (↑x✝.1, ↑x✝.2) = li (τ 0) (τ 1) ↑x✝.1 * fu (↑x✝.1, ↑x✝.2) + li (τ 2) (τ 3) ↑x✝.2 * fv (↑x✝.1, ↑x✝.2) -/ ring
def qf (n : ℕ) (M : ℕ → ℕ → ℝ) (x : ℕ → ℝ) : ℝ := ∑ i ∈ range n, ∑ j ∈ range n, x i * M i j * x j
def bil (A : ℕ → ℝ) (u v : ℝ) := li (li (A 0) (A 1) u) (li (A 2) (A 3) u) v
lemma bil_le {A B : ℕ → ℝ} (h : ∀ k < 4, A k ≤ B k) (u v : UI) : bil A u v ≤ bil B u v := by
  have l {a b c d} (u : UI) (h : a ≤ c) (k : b ≤ d) : li a b u ≤ li c d u := by unfold li; /-> ⊢ a + (b - a) * ↑u ≤ c + (d - c) * ↑u -/ nlinarith [u.2.1, u.2.2]
  exact l v (l u (h 0 (by simp)) (h 1 (by simp))) (l u (h 2 (by simp)) (h 3 (by simp)))
def Lm (x q : ℕ) : ℝ := ((if q = 1 then 1 else 0) - (if q = (if x = 1 then 4 else x) then 1 else 0)) * (if x % 2 = 0 then 1 else -1)
def Qm (a b c U : ℕ → ℝ) (V : ℝ) (τ : ℕ → ℕ → ℝ) (p q : ℕ) : ℝ :=
  (∑ k ∈ range 4, (2 * τ k p * Lm k q - (τ (k % 2) p * (c k * τ (k % 2) q - 2 * b k * τ (2 + k / 2) q) + a k * τ (2 + k / 2) p * τ (2 + k / 2) q) / (a k * c k - b k * b k) / 4))
  + if p = 1 ∧ q = 1 then 4 / (∑ k ∈ range 4, 1 / U k) - V else 0
def Wm (T : ℕ → ℝ) (r s : ℝ) : ℝ := 12 / ∑ k ∈ range 4, (r + s + if k % 2 = 0 then r else s) / T k
abbrev Den := ℝ → ℝ → ℝ → ℝ → ℝ → ℝ → ℝ
def Cell (F : Den) (r s y z : ℝ) (Q : ℕ → ℕ → ℝ) (W : ℝ) : Prop := 0 ≤ W ∧ ∀ f fu fv w : ℝ × ℝ → ℝ, C1 f (fun p => (s - r) * fu p) (fun p => (z - y) * fv p) → ∀ I J,
  HI (fun p : UI × UI => li r s p.1 * w (p.1, p.2)) J → HI (fun p : UI × UI => li r s p.1 * F (li r s p.1) (li y z p.2) (fu (p.1, p.2)) (fv (p.1, p.2)) (w (p.1, p.2)) (f (p.1, p.2))) I →
    qf 5 Q (dof f) + W * J ^ 2 ≤ (s - r) * (z - y) * I
lemma psd2 {a b c : ℝ} (h : 0 < a) (d : 0 < a * c - b * b) (x y : ℝ) : 0 ≤ a * x ^ 2 + 2 * b * x * y + c * y ^ 2 :=
  le_of_mul_le_mul_left (by linarith [sq_nonneg (a * x + b * y), mul_nonneg d.le (sq_nonneg y)]) h
lemma cell {F : Den} {r s y z V : ℝ} {a b c U T : ℕ → ℝ} (τ) (r0 : 0 < r) (rs : r ≤ s) (V0 : 0 ≤ V) (hp : ∀ k < 4, 0 < a k ∧ 0 < a k * c k - b k * b k ∧ 0 < U k ∧ 0 < T k)
    (h : ∀ (u v : UI) (x x' w f), (bil a u v + V / 9) * ((s - r) * x) ^ 2 + 2 * bil b u v * ((s - r) * x) * ((z - y) * x') + (bil c u v + V / 9) * ((z - y) * x') ^ 2 + (bil U u v - V) * f ^ 2 + bil T u v * li r s u * w ^ 2
      ≤ (s - r) * (z - y) * (li r s u * F (li r s u) (li y z v) x x' w f)) : Cell F r s y z (Qm a b c U V τ) (Wm T r s) := by
  have s0 := r0.trans_le rs
  --> s0 : 0 < s
  have p1 : 0 < ∑ k ∈ range 4, (r + s + if k % 2 = 0 then r else s) / T k := Finset.sum_pos (fun k m => by have := (hp k (Finset.mem_range.1 m)).2.2.2; positivity) (by simp)
  have p2 : 0 < ∑ k ∈ range 4, 1 / U k := Finset.sum_pos (fun k m => by have := (hp k (Finset.mem_range.1 m)).2.2.1; positivity) (by simp)
  refine ⟨by unfold Wm; positivity, fun f fu fv w C I J hJ hI => ?_⟩
  --> f fu fv w : ℝ × ℝ → ℝ;  C : C1 f (fun p => (s - r) * fu p) fun p => (z - y) * fv p;  I J : ℝ
  --> hJ : HI (fun p => li r s ↑p.1 * w (↑p.1, ↑p.2)) J
  --> hI : HI (fun p => li r s ↑p.1 * F (li r s ↑p.1) (li y z ↑p.2) (fu (↑p.1, ↑p.2)) (fv (↑p.1, ↑p.2)) (w (↑p.1, ↑p.2)) (f (↑p.1, ↑p.2))) I
  --> ⊢ qf 5 (Qm a b c U V τ) (dof f) + Wm T r s * J ^ 2 ≤ (s - r) * (z - y) * I
  have e1 : Wm T r s * _ = 12 := div_mul_cancel₀ _ p1.ne'
  --> e1 : Wm T r s * ∑ k ∈ range 4, (r + s + if k % 2 = 0 then r else s) / T k = 12
  obtain ⟨H, eH⟩ : ∃ H, H = 4 / ∑ k ∈ range 4, 1 / U k := ⟨_, rfl⟩
  have e2 : H * _ = 4 := eH ▸ div_mul_cancel₀ _ p2.ne'
  --> e2 : H * ∑ k ∈ range 4, 1 / U k = 4
  generalize Wm T r s = W at *
  --> W : ℝ;  e1 : W * ∑ k ∈ range 4, (r + s + if k % 2 = 0 then r else s) / T k = 12
  --> ⊢ qf 5 (Qm a b c U V τ) (dof f) + W * J ^ 2 ≤ (s - r) * (z - y) * I
  obtain ⟨t, ht⟩ : ∃ t : ℕ → ℝ, t = fun k => ∑ p ∈ range 5, τ k p * dof f p := ⟨_, rfl⟩
  obtain ⟨n, hn⟩ : ∃ n : ℕ → ℝ, n = fun k => (t (k % 2) * (c k * t (k % 2) - 2 * b k * t (2 + k / 2)) + a k * t (2 + k / 2) ^ 2) / (a k * c k - b k * b k) := ⟨_, rfl⟩
  have e3 : qf 5 (Qm a b c U V τ) (dof f) = ∑ k ∈ range 4, (2 * t k * (∑ q ∈ range 5, Lm k q * dof f q) - n k / 4) + (H - V) * dof f 1 ^ 2 := by
    simp only [qf, Qm, ← eH, mul_add (dof f _), add_mul _ _ (dof f _), Finset.sum_add_distrib]; congr 1
    --> ⊢ ∑ x ∈ range 5, ∑ x_1 ∈ range 5, (dof f x * ∑ k ∈ range 4, (2 * τ k x * Lm k x_1 - (τ (k % 2) x * (c k * τ (k % 2) x_1 - 2 * b k * τ (2 + k / 2) x_1) + a k * τ (2 + k / 2) x * τ (2 + k / 2) x_1) / (a k * c k - b k * b k) / 4)) * dof f x_1 = …
    · simp only [Finset.mul_sum _ _ (dof f _), Finset.sum_mul _ _ (dof f _), Finset.sum_comm (s := range 5) (t := range 4)]
      --> ⊢ ∑ y ∈ range 4, ∑ x ∈ range 5, ∑ x_1 ∈ range 5, dof f x * (2 * τ y x * Lm y x_1 - (τ (y % 2) x * (c y * τ (y % 2) x_1 - 2 * b y * τ (2 + y / 2) x_1) + a y * τ (2 + y / 2) x * τ (2 + y / 2) x_1) / (a y * c y - b y * b y) / 4) * dof f x_1 = …
      refine Finset.sum_congr rfl fun k _ => ?_
      --> k : ℕ;  x✝ : k ∈ range 4
      --> ⊢ ∑ x ∈ range 5, ∑ x_1 ∈ range 5, dof f x * (2 * τ k x * Lm k x_1 - (τ (k % 2) x * (c k * τ (k % 2) x_1 - 2 * b k * τ (2 + k / 2) x_1) + a k * τ (2 + k / 2) x * τ (2 + k / 2) x_1) / (a k * c k - b k * b k) / 4) * dof f x_1 = … - n k / 4
      simp only [hn, ht, Finset.sum_range_succ, Finset.sum_range_zero]; ring
    --> ⊢ ∑ x ∈ range 5, ∑ x_1 ∈ range 5, (dof f x * if x = 1 ∧ x_1 = 1 then H - V else 0) * dof f x_1 = (H - V) * dof f 1 ^ 2
    · simp [Finset.sum_range_succ]; /-> ⊢ dof f 1 * (H - V) * dof f 1 = (H - V) * dof f 1 ^ 2 -/ ring
  obtain ⟨P, hP, lP⟩ := C.poin
  --> P : ℝ
  --> hP : HI (fun p => (((s - r) * fu (↑p.1, ↑p.2)) ^ 2 + ((z - y) * fv (↑p.1, ↑p.2)) ^ 2) / 9 - f (↑p.1, ↑p.2) ^ 2) P
  --> lP : -dof f 1 ^ 2 ≤ P
  have m1 (a b c d) : HI (fun u : UI => li a b u * li c d u) ((2 * a * c + a * d + b * c + 2 * b * d) / 6) := by
    have q (n) := ftc fun t => hasDerivAt_pow n t
    --> q : ∀ (n : ℕ), HI (fun u => ↑n * ↑u ^ (n - 1)) (1 ^ n - 0 ^ n)
    convert (((q 1).mul (a * c)).add ((q 2).mul ((a * (d - c) + (b - a) * c) / 2))).add ((q 3).mul ((b - a) * (d - c) / 3)) using 1
    --> ⊢ (fun u => li a b ↑u * li c d ↑u) = fun x => a * c * (↑1 * ↑x ^ (1 - 1)) + (a * (d - c) + (b - a) * c) / 2 * (↑2 * ↑x ^ (2 - 1)) + (b - a) * (d - c) / 3 * (↑3 * ↑x ^ (3 - 1))
    · funext u; simp [li]; /-> u : ↑UI  ⊢ (a + (b - a) * ↑u) * (c + (d - c) * ↑u) = a * c + (a * (d - c) + (b - a) * c) / 2 * (2 * ↑u) + (b - a) * (d - c) / 3 * (3 * ↑u ^ 2) -/ ring
    --> ⊢ … / 6 = a * c * (1 ^ 1 - 0 ^ 1) + (a * (d - c) + (b - a) * c) / 2 * (1 ^ 2 - 0 ^ 2) + (b - a) * (d - c) / 3 * (1 ^ 3 - 0 ^ 3)
    · ring
  have m2 (A : ℕ → ℝ) (r s) : HI (fun p : UI × UI => li r s p.1 * bil A p.1 p.2) _ :=
    (((m1 r s (A 0) (A 1)).prod (m1 1 1 1 0)).add ((m1 r s (A 2) (A 3)).prod (m1 1 1 0 1))).congr fun p => by simp only [bil, li]; ring
  --> m2 : ∀ (A : ℕ → ℝ) (r s : ℝ), HI (fun p => li r s ↑p.1 * bil A ↑p.1 ↑p.2) ((2 * r * A 0 + r * A 1 + s * A 0 + 2 * s * A 1) / 6 * ((2 * 1 * 1 + 1 * 0 + 1 * 1 + 2 * 1 * 0) / 6) + (2 * r * A 2 + r * A 3 + s * A 2 + 2 * s * A 3) / 6 * ((2 * 1 * 0 + 1 * 1 + 1 * 0 + 2 * 1 * 1) / 6))
  have D : HI (fun p : UI × UI => f (p.1, p.2)) _ := hdof C.c 1
  --> D : HI (fun p => f (↑p.1, ↑p.2)) (dof f 1)
  have := ((((((C.edge t).add (D.mul (H * dof f 1))).add (hJ.mul (W * J))).mul 2).add (hP.mul V)).sub
    ((m2 (fun k => n k + (H * dof f 1) ^ 2 / U k) 1 1).add (m2 (fun k => (W * J) ^ 2 / T k) r s))).le (hI.mul ((s - r) * (z - y))) fun p => by
      --> p : ↑UI × ↑UI  ⊢ (long)
      refine le_trans ?_ (h _ _ _ _ _ _)
      generalize (s - r) * fu (p.1, p.2) = x, (z - y) * fv (p.1, p.2) = x', H * dof f 1 = σ, W * J = σ', w (p.1, p.2) = w', f (p.1, p.2) = f'
      --> x x' σ σ' w' f' : ℝ  ⊢ (long)
      have am {U} (h : 0 < U) (σ f : ℝ) : 2 * σ * f - σ ^ 2 / U ≤ U * f ^ 2 := by rw [sub_le_comm, le_div_iff₀ h]; /-> ⊢ (2 * σ * f - U * f ^ 2) * U ≤ σ ^ 2 -/ linarith [sq_nonneg (σ - U * f)]
      have k1 (k) (l : k < 4) : 2 * (t (k % 2) * x + t (2 + k / 2) * x') - n k ≤ a k * x ^ 2 + 2 * b k * x * x' + c k * x' ^ 2 := by
        obtain ⟨h1, h2, _⟩ := hp k l
        --> h1 : 0 < a k;  h2 : 0 < a k * c k - b k * b k;  right✝ : 0 < U k ∧ 0 < T k
        rw [hn, sub_le_comm, le_div_iff₀ h2]
        --> ⊢ (… - (a k * x ^ 2 + 2 * b k * x * x' + c k * x' ^ 2)) * (a k * c k - b k * b k) ≤ t (k % 2) * (c k * t (k % 2) - 2 * b k * t (2 + k / 2)) + a k * t (2 + k / 2) ^ 2
        exact le_of_mul_le_mul_left (by linarith [psd2 h1 h2 ((a k * c k - b k * b k) * x - c k * t (k % 2) + b k * t (2 + k / 2)) ((a k * c k - b k * b k) * x' + b k * t (k % 2) - a k * t (2 + k / 2))]) h2
      have := bil_le (fun k l => add_le_add (add_le_add (k1 k l) (am (hp k l).2.2.1 σ f')) (mul_le_mul_of_nonneg_left (am (hp k l).2.2.2 σ' w') (r0.le.trans (li_ge rs p.1)))) p.1 p.2
      --> this : bil (fun k => 2 * (t (k % 2) * x + t (2 + k / 2) * x') - n k + (2 * σ * f' - σ ^ 2 / U k) + li r s ↑p.1 * (2 * σ' * w' - σ' ^ 2 / T k)) ↑p.1 ↑p.2 ≤ bil (fun k => a k * x ^ 2 + 2 * b k * x * x' + c k * x' ^ 2 + U k * f' ^ 2 + li r s ↑p.1 * (T k * w' ^ 2)) ↑p.1 ↑p.2
      --> ⊢ (long)
      simp only [bil, li, Nat.reduceMod, Nat.reduceDiv, Nat.reduceAdd] at this ⊢; linear_combination this
  rw [e3]; simp [Finset.sum_range_succ, Lm] at e1 e2 ⊢
  --> e1 : W * ((r + s + r) / T 0 + (r + s + s) / T 1 + (r + s + r) / T 2 + (r + s + s) / T 3) = 12
  --> e2 : H * ((U 0)⁻¹ + (U 1)⁻¹ + (U 2)⁻¹ + (U 3)⁻¹) = 4
  --> ⊢ 2 * t 0 * (-dof f 0 + dof f 1) + 2 * t 1 * (-dof f 1 + dof f 4) + 2 * t 2 * (dof f 1 + -dof f 2) + 2 * t 3 * (-dof f 1 + dof f 3) - (n 0 / 4 + n 1 / 4 + n 2 / 4 + n 3 / 4) + (H - V) * dof f 1 ^ 2 + W * J ^ 2 ≤ (s - r) * (z - y) * I
  linear_combination this + V * lP + W * J ^ 2 / 12 * e1 + H * dof f 1 ^ 2 / 4 * e2

def rho (y : Space) : ℝ := √(y 0 ^ 2 + y 1 ^ 2)
@[fun_prop] lemma rho_c : Continuous rho := by unfold rho; fun_prop
lemma cs2 (r φ : ℝ) : (r * Real.cos φ) ^ 2 + (r * Real.sin φ) ^ 2 = r ^ 2 := by linear_combination r ^ 2 * Real.cos_sq_add_sin_sq φ
lemma rho_cy {r} (h : 0 ≤ r) (φ z) : rho (cy φ r z) = r := by simp [rho, cy, cs2, h]
def chi (a b x : ℝ) : ℝ := if a < x ∧ x ≤ b then 1 else 0
def ch (a b c d : ℝ) (y : Space) : ℝ := chi a b (rho y) * chi c d (y 2)
@[fun_prop] lemma chi_m (a b) : Measurable (chi a b) := Measurable.ite measurableSet_Ioc measurable_const measurable_const
def tp (a b c d t : ℝ) (p : ℝ × ℝ) : Space := cy (li (-Real.pi) Real.pi t) (li a b p.1) (li c d p.2)
@[fun_prop] lemma cy_c {X} [TopologicalSpace X] {f g h : X → ℝ} (_ : Continuous f) (_ : Continuous g) (_ : Continuous h) : Continuous fun x => cy (f x) (g x) (h x) := by unfold cy; fun_prop
@[fun_prop] lemma tp_c {X} [TopologicalSpace X] {f : X → ℝ} {g : X → ℝ × ℝ} (a b c d) (_ : Continuous f) (_ : Continuous g) : Continuous fun x => tp a b c d (f x) (g x) := by unfold tp; /-> ⊢ Continuous[inst✝, _] fun x => cy (li (-Real.pi) Real.pi (f x)) (li a b (g x).1) (li c d (g x).2) -/ fun_prop
lemma polar2 {a b} (a0 : 0 < a) {G : ℝ × ℝ → ℝ} (c : Continuous G) :
    ∫ p in {p : ℝ × ℝ | √(p.1 ^ 2 + p.2 ^ 2) ∈ Set.Ioc a b}, G p = ∫ φ in Set.Ioc (-Real.pi) Real.pi, ∫ r in Set.Ioc a b, r * G (r * Real.cos φ, r * Real.sin φ) := by
  rw [integral_Ioc_eq_integral_Ioo, ← setIntegral_prod (fun q : ℝ × ℝ => q.2 * G (q.2 * Real.cos q.1, q.2 * Real.sin q.1))
    (((Continuous.continuousOn (by fun_prop)).integrableOn_compact (isCompact_Icc.prod isCompact_Icc)).mono_set (Set.prod_mono Set.Ioo_subset_Icc_self Set.Ioc_subset_Icc_self)),
    ← setIntegral_prod_swap, ← integral_indicator (measurableSet_Ioc.prod measurableSet_Ioo), ← integral_indicator (by exact measurableSet_Ioc.preimage (by fun_prop)),
    ← integral_comp_polarCoord_symm, ← integral_indicator polarCoord.open_target.measurableSet]
  --> ⊢ ∫ (x : ℝ × ℝ), polarCoord.target.indicator (fun p => p.1 • ….indicator G (↑polarCoord.symm p)) x ∂volume = ∫ (x : ℝ × ℝ), (Set.Ioc a b ×ˢ Set.Ioo (-Real.pi) Real.pi).indicator (fun z => z.swap.2 * G (z.swap.2 * Real.cos z.swap.1, z.swap.2 * Real.sin z.swap.1)) x ∂volume.prod volume
  refine integral_congr_ae (ae_of_all _ fun q => ?_)
  --> q : ℝ × ℝ  ⊢ polarCoord.target.indicator … q = … … q
  by_cases h : 0 < q.1
  --> h : 0 < q.1
  · simp [Set.indicator, cs2, h, h.le]; /-> ⊢ (if -Real.pi < q.2 ∧ q.2 < Real.pi then if a < q.1 ∧ q.1 ≤ b then q.1 * G (q.1 * Real.cos q.2, q.1 * Real.sin q.2) else 0 else 0) = if (a < q.1 ∧ q.1 ≤ b) ∧ -Real.pi < q.2 ∧ q.2 < Real.pi then q.1 * G (q.1 * Real.cos q.2, q.1 * Real.sin q.2) else 0 -/ split_ifs <;> tauto
  --> h : ¬0 < q.1
  · simp [Set.indicator, h, show ¬a < q.1 by linarith]
lemma cyl {a b c d} (a0 : 0 < a) (ab : a ≤ b) (cd : c ≤ d) {F : Space → ℝ} (hF : Continuous F) :
    HI (fun y => ch a b c d y * F y) (2 * Real.pi * ((b - a) * (d - c) * ∫ t : UI, ∫ p : UI × UI, li a b p.1 * F (tp a b c d t (p.1, p.2)))) := by
  set T : Set Space := rho ⁻¹' Set.Ioc a b ∩ (· 2) ⁻¹' Set.Ioc c d with hT
  have Tm : MeasurableSet T := (measurableSet_Ioc.preimage (by fun_prop)).inter (measurableSet_Ioc.preimage (by fun_prop))
  have I : IntegrableOn F T := (hF.continuousOn.integrableOn_compact (isCompact_closedBall 0 √(b ^ 2 + (c ^ 2 + d ^ 2)))).mono_set fun y ⟨h, k⟩ => by
    --> y : Space;  x✝ : y ∈ T;  h : y ∈ rho ⁻¹' Set.Ioc a b;  k : y ∈ (fun x => x.ofLp 2) ⁻¹' Set.Ioc c d
    --> ⊢ y ∈ Metric.closedBall 0 √(b ^ 2 + (c ^ 2 + d ^ 2))
    obtain ⟨φ, r, z, r0, rfl⟩ := cy_ex y
    --> φ r z : ℝ;  r0 : 0 ≤ r;  x✝ : cy φ r z ∈ T;  h : cy φ r z ∈ rho ⁻¹' Set.Ioc a b
    --> k : cy φ r z ∈ (fun x => x.ofLp 2) ⁻¹' Set.Ioc c d
    --> ⊢ cy φ r z ∈ Metric.closedBall 0 √(b ^ 2 + (c ^ 2 + d ^ 2))
    rw [Set.mem_preimage, rho_cy r0] at h; change c < z ∧ z ≤ d at k
    --> h : r ∈ Set.Ioc a b
    rw [mem_closedBall_zero_iff, cy_norm]; gcongr; /-> ⊢ r ≤ b -/ exact h.2
    --> ⊢ z ^ 2 ≤ c ^ 2 + d ^ 2
    rcases le_total 0 z with _ | _ <;> nlinarith
  refine HI.congr (f := T.indicator F) ⟨I.integrable_indicator Tm, ?_⟩ fun y => by simp [hT, Set.indicator, ch, chi]; /-> y : Space  ⊢ (if (a < rho y ∧ rho y ≤ b) ∧ c < y.ofLp 2 ∧ y.ofLp 2 ≤ d then F y else 0) = if c < y.ofLp 2 ∧ y.ofLp 2 ≤ d then if a < rho y ∧ rho y ≤ b then F y else 0 else 0 -/ split_ifs <;> tauto
  --> ⊢ ∫ (x : Space), T.indicator F x = 2 * Real.pi * …
  have m : MeasurePreserving fun q : (ℝ × ℝ) × ℝ => (!₂[q.1.1, q.1.2, q.2] : Space) := by
    convert (PiLp.volume_preserving_toLp (Fin 3)).comp ((volume_preserving_piFinSuccAbove (fun _ : Fin 3 => ℝ) 2).symm.comp
      (((MeasurePreserving.id volume).prod (volume_preserving_finTwoArrow ℝ).symm).comp Measure.measurePreserving_swap)) using 1
    --> ⊢ (fun q => !₂[q.1.1, q.1.2, q.2]) = WithLp.toLp 2 ∘ ⇑(MeasurableEquiv.piFinSuccAbove (fun x => ℝ) 2).symm ∘ Prod.map id ⇑MeasurableEquiv.finTwoArrow.symm ∘ Prod.swap
    all_goals first | rfl | (ext q k; fin_cases k <;> rfl)
  have J := (m.restrict_preimage Tm).integrable_comp_of_integrable I
  --> J : Integrable (F ∘ fun q => !₂[q.1.1, q.1.2, q.2]) (volume.restrict ((fun q => !₂[q.1.1, q.1.2, q.2]) ⁻¹' T))
  rw [integral_indicator Tm, ← m.map_eq, setIntegral_map Tm hF.aestronglyMeasurable m.aemeasurable]
  --> ⊢ ∫ (x : (ℝ × ℝ) × ℝ) in (fun q => !₂[q.1.1, q.1.2, q.2]) ⁻¹' T, F !₂[x.1.1, x.1.2, x.2] ∂volume = …
  refine (setIntegral_prod (s := {p : ℝ × ℝ | √(p.1 ^ 2 + p.2 ^ 2) ∈ Set.Ioc a b}) (t := Set.Ioc c d) _ J).trans ?_
  --> ⊢ ∫ (x : ℝ × ℝ) in {p | √(p.1 ^ 2 + p.2 ^ 2) ∈ Set.Ioc a b}, ∫ (y : ℝ) in Set.Ioc c d, (F ∘ fun q => !₂[q.1.1, q.1.2, q.2]) (x, y) = …
  simp only [ui cd, Function.comp]; rw [polar2 a0 (by fun_prop)]
  --> ⊢ ∫ (φ : ℝ) in Set.Ioc (-Real.pi) Real.pi, ∫ (r : ℝ) in Set.Ioc a b, r * ((d - c) * ∫ (u : ↑UI), F !₂[(r * Real.cos φ, r * Real.sin φ).1, (r * Real.cos φ, r * Real.sin φ).2, li c d ↑u]) = …
  simp only [ui ab, ui (neg_le_self Real.pi_pos.le), ← fun t : UI => (hcc fun p : UI × UI => li a b p.1 * F (tp a b c d t (p.1, p.2))).f1.2, mul_left_comm (li _ _ _), integral_const_mul]
  --> ⊢ (Real.pi - -Real.pi) * ((b - a) * ((d - c) * ∫ (a_1 : ↑UI) (a_2 : ↑UI), li a b ↑a_2 * ∫ (u : ↑UI), F !₂[li a b ↑a_2 * Real.cos (li (-Real.pi) Real.pi ↑a_1), li a b ↑a_2 * Real.sin (li (-Real.pi) Real.pi ↑a_1), li c d ↑u])) = 2 * Real.pi * ((b - a) * (d - c) * ∫ (t : ↑UI) (x : ↑UI), li a b ↑x * ∫ (a_1 : ↑UI), F (tp a b c d ↑t (↑x, ↑a_1)))
  simp only [tp, cy]; /-> ⊢ … = 2 * Real.pi * ((b - a) * (d - c) * ∫ (t : ↑UI) (x : ↑UI), li a b ↑x * ∫ (a_1 : ↑UI), F !₂[li a b ↑x * Real.cos (li (-Real.pi) Real.pi ↑t), li a b ↑x * Real.sin (li (-Real.pi) Real.pi ↑t), li c d ↑a_1]) -/ ring
def tg (φ : ℝ) : Space := cy (φ + Real.pi / 2) 1 0
lemma dcy {f : Space → ℝ} (hf : ContDiff ℝ ∞ f) {φ r z : ℝ → ℝ} {a b c t} (h1 : HasDerivAt φ a t) (h2 : HasDerivAt r b t) (h3 : HasDerivAt z c t) :
    HasDerivAt (fun t => f (cy (φ t) (r t) (z t))) (a * (r t * dd (tg (φ t)) f (cy (φ t) (r t) (z t))) + b * dd (cy (φ t) 1 0) f (cy (φ t) (r t) (z t)) + c * dd (cy (φ t) 0 1) f (cy (φ t) (r t) (z t))) t := by
  have e (φ r z) : cy φ r z = (r * Real.cos φ) • e3 0 + (r * Real.sin φ) • e3 1 + z • e3 2 := by ext k; /-> k : Fin 3  ⊢ (cy φ r z).ofLp k = ((r * Real.cos φ) • e3 0 + (r * Real.sin φ) • e3 1 + z • e3 2).ofLp k -/ fin_cases k <;> simp [cy]
  have := (((h2.fun_mul h1.cos).smul_const (e3 0)).fun_add ((h2.fun_mul h1.sin).smul_const (e3 1))).fun_add (h3.smul_const (e3 2))
  --> this : HasDerivAt (fun i => (r i * Real.cos (φ i)) • e3 0 + (r i * Real.sin (φ i)) • e3 1 + z i • e3 2) ((b * Real.cos (φ t) + r t * (-Real.sin (φ t) * a)) • e3 0 + (b * Real.sin (φ t) + r t * (Real.cos (φ t) * a)) • e3 1 + c • e3 2) t
  simp only [← e (φ _)] at this
  --> this : HasDerivAt (fun i => cy (φ i) (r i) (z i)) … t
  refine ((hf.differentiable (by simp) _).hasFDerivAt.comp_hasDerivAt t this).congr_deriv ?_
  --> ⊢ (fderiv ℝ f (cy (φ t) (r t) (z t))) ((b * Real.cos (φ t) + r t * (-Real.sin (φ t) * a)) • e3 0 + (b * Real.sin (φ t) + r t * (Real.cos (φ t) * a)) • e3 1 + c • e3 2) = … + …
  simp only [dd]; generalize fderiv ℝ f _ = L
  --> L : Space →L[ℝ] ℝ  ⊢ L … = a * (r t * L (tg (φ t))) + b * L (cy (φ t) 1 0) + c * L (cy (φ t) 0 1)
  simp [tg, e, Real.cos_add_pi_div_two, Real.sin_add_pi_div_two]; /-> ⊢ (b * Real.cos (φ t) + -(r t * (Real.sin (φ t) * a))) * L (e3 0) + … * L (e3 1) = a * (r t * (-(Real.sin (φ t) * L (e3 0)) + Real.cos (φ t) * L (e3 1))) + b * (Real.cos (φ t) * L (e3 0) + Real.sin (φ t) * L (e3 1)) -/ ring
lemma dint {F F' : ℝ → UI × UI → ℝ} (c : Continuous fun q : ℝ × UI × UI => F q.1 q.2) (c' : Continuous fun q : ℝ × UI × UI => F' q.1 q.2) (h : ∀ p t, HasDerivAt (F · p) (F' t p) t) (t) :
    HasDerivAt (fun t => ∫ p, F t p) (∫ p, F' t p) t := by
  obtain ⟨B, hB⟩ := ((isCompact_closedBall t 1).prod isCompact_univ).exists_bound_of_continuousOn c'.continuousOn
  --> B : ℝ;  hB : ∀ x ∈ Metric.closedBall t 1 ×ˢ Set.univ, ‖F' x.1 x.2‖ ≤ B
  have I (t) := (hcc (F t) (c.comp (Continuous.prodMk_right t))).1
  --> I : ∀ (t : ℝ), Integrable (F t) volume
  exact (hasDerivAt_integral_of_dominated_loc_of_deriv_le (bound := fun _ => B) (F' := F') (Metric.closedBall_mem_nhds t one_pos) (.of_forall fun t => (I t).1) (I t) (c'.comp (Continuous.prodMk_right t)).aestronglyMeasurable
    (ae_of_all _ fun p x m => hB (x, p) ⟨m, trivial⟩) (integrable_const _) (ae_of_all _ fun p x _ => h p x)).2
def md (f : Space → ℝ) (a b c d : ℝ) (k : ℕ) : ℝ := ∫ t : UI, dof (fun p => f (tp a b c d t p)) k
def Fr (D : Den) (f F : Space → ℝ) : Prop := ∀ φ r z, 0 ≤ r → F (cy φ r z) = D r z (dd (cy φ 1 0) f (cy φ r z)) (dd (cy φ 0 1) f (cy φ r z)) (dd (tg φ) f (cy φ r z)) (f (cy φ r z))
def QW (Q : ℕ → ℕ → ℝ) (W : ℝ) (p q : ℕ) : ℝ := Q p q + if p = 1 ∧ q = 1 then W else 0
lemma cell3 {D f F a b c d Q W} (hf : ContDiff ℝ ∞ f) (hF : Continuous F) (e : Fr D f F) (a0 : 0 < a) (ab : a ≤ b) (cd : c ≤ d) (C : Cell D a b c d Q W) :
    ∃ I J, HI (fun y => ch a b c d y * F y) I ∧ HI (fun t : UI => qf 5 (QW Q W) fun k => dof (fun p => f (tp a b c d t p)) k - md f a b c d k) J ∧ 2 * Real.pi * (qf 5 Q (md f a b c d) + J) ≤ I := by
  have fc := hf.continuous
  --> fc : Continuous f
  have f1 := hf.continuous_fderiv (by simp)
  --> f1 : Continuous (fderiv ℝ f)
  set x := fun t k => dof (fun p => f (tp a b c d t p)) k
  have xc (k) : Continuous (x · k) := by simp only [x, dof]; /-> ⊢ Continuous fun x => ∫ (p : ↑UI × ↑UI), f (tp a b c d x (eg 0 4 k ↑p.1, eg 2 3 k ↑p.2)) -/ fun_prop
  set w := fun t => ∫ p : UI × UI, li a b p.1 * dd (tg (li (-Real.pi) Real.pi t)) f (tp a b c d t (p.1, p.2))
  have wc : Continuous w := by simp only [w, dd, tg]; /-> ⊢ Continuous fun t => ∫ (p : ↑UI × ↑UI), li a b ↑p.1 * (fderiv ℝ f (tp a b c d t (↑p.1, ↑p.2))) (cy (li (-Real.pi) Real.pi t + Real.pi / 2) 1 0) -/ fun_prop
  obtain ⟨v, hv, lv⟩ := wirt (f := (x · 1)) (f' := fun t => (Real.pi + Real.pi) * w t) (fun t => by
    --> t : ℝ  ⊢ HasDerivAt (fun x_1 => x x_1 1) ((Real.pi + Real.pi) * w t) t
    simp only [w, ← integral_const_mul]
    --> ⊢ HasDerivAt (fun x_1 => x x_1 1) (∫ (a_1 : ↑UI × ↑UI), (Real.pi + Real.pi) * (li a b ↑a_1.1 * dd (tg (li (-Real.pi) Real.pi t)) f (tp a b c d t (↑a_1.1, ↑a_1.2)))) t
    exact dint (F := fun t p => f (tp a b c d t (p.1, p.2))) (F' := fun t p => (Real.pi + Real.pi) * (li a b p.1 * dd (tg (li (-Real.pi) Real.pi t)) f (tp a b c d t (p.1, p.2)))) (by fun_prop) (by simp only [dd, tg]; /-> ⊢ Continuous fun q => (Real.pi + Real.pi) * (li a b ↑q.2.1 * (fderiv ℝ f (tp a b c d q.1 (↑q.2.1, ↑q.2.2))) (cy (li (-Real.pi) Real.pi q.1 + Real.pi / 2) 1 0)) -/ fun_prop)
      (fun p t => by simpa [tp] using dcy hf (li_d (-Real.pi) Real.pi t) (hasDerivAt_const t (li a b p.1)) (hasDerivAt_const t (li c d p.2))) t) (by fun_prop) (by simp [x, tp, cy, li])
  --> v : ℝ;  hv : HI (fun u => (x (↑u) 1 - ∫ (u : ↑UI), x (↑u) 1) ^ 2) v
  --> lv : 4 * Real.pi ^ 2 * v ≤ ∫ (u : ↑UI), ((Real.pi + Real.pi) * w ↑u) ^ 2
  have X (k) : HI (fun t : UI => x t k) (md f a b c d k) := hcc _ ((xc k).comp continuous_subtype_val)
  have q := hcc (fun t : UI => qf 5 Q (x t)) (by simp only [qf, x, dof]; /-> ⊢ Continuous fun t => ∑ i ∈ range 5, ∑ j ∈ range 5, (∫ (p : ↑UI × ↑UI), f (tp a b c d ↑t (eg 0 4 i ↑p.1, eg 2 3 i ↑p.2))) * Q i j * ∫ (p : ↑UI × ↑UI), f (tp a b c d ↑t (eg 0 4 j ↑p.1, eg 2 3 j ↑p.2)) -/ fun_prop)
  --> q : HI (fun t => qf 5 Q (x ↑t)) (∫ (x_1 : ↑UI), qf 5 Q (x ↑x_1))
  have l := (q.add ((hcc fun t : UI => w t ^ 2).mul W)).le ((hcc fun t : UI => ∫ p : UI × UI, li a b p.1 * F (tp a b c d t (p.1, p.2))).mul ((b - a) * (d - c))) fun t => by
    --> t : ↑UI
    --> ⊢ qf 5 Q (x ↑t) + W * w ↑t ^ 2 ≤ (b - a) * (d - c) * ∫ (p : ↑UI × ↑UI), li a b ↑p.1 * F (tp a b c d ↑t (↑p.1, ↑p.2))
    refine C.2 _ (fun p => dd (cy (li (-Real.pi) Real.pi t) 1 0) f (tp a b c d t p)) (fun p => dd (cy (li (-Real.pi) Real.pi t) 0 1) f (tp a b c d t p)) (fun p => dd (tg (li (-Real.pi) Real.pi t)) f (tp a b c d t p))
      ⟨by fun_prop, by unfold dd; fun_prop, by unfold dd; fun_prop, fun v u => ?_, fun u v => ?_⟩ _ _ (hcc _ (by simp only [dd, tg]; /-> ⊢ Continuous fun p => li a b ↑p.1 * (fderiv ℝ f (tp a b c d ↑t (↑p.1, ↑p.2))) (cy (li (-Real.pi) Real.pi ↑t + Real.pi / 2) 1 0) -/ fun_prop))
      ((hcc fun p : UI × UI => li a b p.1 * F (tp a b c d t (p.1, p.2))).congr fun p => congrArg _ (e _ _ _ (a0.le.trans (li_ge ab _))))
    --> hv : HI (fun u => (x (↑u) 1 - ∫ (u : ↑UI), x (↑u) 1) ^ 2) v✝
    --> lv : 4 * Real.pi ^ 2 * v✝ ≤ ∫ (u : ↑UI), ((Real.pi + Real.pi) * w ↑u) ^ 2;  u : ℝ
    --> ⊢ HasDerivAt (fun u => f (tp a b c d ↑t (u, v))) ((b - a) * dd (cy (li (-Real.pi) Real.pi ↑t) 1 0) f (tp a b c d ↑t (u, v))) u
    · simpa [tp] using dcy hf (hasDerivAt_const u (li (-Real.pi) Real.pi t)) (li_d a b u) (hasDerivAt_const u (li c d v))
    --> hv : HI (fun u => (x (↑u) 1 - ∫ (u : ↑UI), x (↑u) 1) ^ 2) v✝
    --> lv : 4 * Real.pi ^ 2 * v✝ ≤ ∫ (u : ↑UI), ((Real.pi + Real.pi) * w ↑u) ^ 2;  u : ℝ
    --> ⊢ HasDerivAt (fun v => f (tp a b c d ↑t (u, v))) ((d - c) * dd (cy (li (-Real.pi) Real.pi ↑t) 0 1) f (tp a b c d ↑t (u, v))) v
    · simpa [tp] using dcy hf (hasDerivAt_const v (li (-Real.pi) Real.pi t)) (hasDerivAt_const v (li a b u)) (li_d c d v)
  --> l : (∫ (x_1 : ↑UI), qf 5 Q (x ↑x_1)) + W * ∫ (x : ↑UI), w ↑x ^ 2 ≤ (b - a) * (d - c) * ∫ (x : ↑UI) (p : ↑UI × ↑UI), li a b ↑p.1 * F (tp a b c d ↑x (↑p.1, ↑p.2))
  refine ⟨_, _, cyl a0 ab cd hF, ((q.sub (HI.sum (range 5) fun i _ => HI.sum (range 5) fun j _ => ((((X i).mul (md f a b c d j)).add (((X j).sub (hkk (md f a b c d j))).mul (md f a b c d i))).mul (Q i j)))).add (hv.mul W)).congr fun t => ?_, ?_⟩
  --> t : ↑UI
  --> ⊢ qf 5 Q (x ↑t) - ∑ i ∈ range 5, ∑ i_1 ∈ range 5, Q i i_1 * (md f a b c d i_1 * x (↑t) i + md f a b c d i * (x (↑t) i_1 - md f a b c d i_1)) + W * (x (↑t) 1 - ∫ (u : ↑UI), x (↑u) 1) ^ 2 = …
  · rw [(X 1).2]; simp [qf, QW, Finset.sum_range_succ, x]; ring
  --> ⊢ 2 * Real.pi * (qf 5 Q (md f a b c d) + ((∫ (x_1 : ↑UI), qf 5 Q (x ↑x_1)) - ∑ i ∈ range 5, ∑ i_1 ∈ range 5, Q i i_1 * (md f a b c d i_1 * md f a b c d i + md f a b c d i * (md f a b c d i_1 - md f a b c d i_1)) + W * v)) ≤ 2 * Real.pi * ((b - a) * (d - c) * ∫ (t : ↑UI) (p : ↑UI × ↑UI), li a b ↑p.1 * F (tp a b c d ↑t (↑p.1, ↑p.2)))
  simp only [mul_pow, integral_const_mul] at lv
  --> lv : 4 * Real.pi ^ 2 * v ≤ (Real.pi + Real.pi) ^ 2 * ∫ (a : ↑UI), w ↑a ^ 2
  have := mul_le_mul_of_nonneg_left (le_of_mul_le_mul_left (by linarith) (pow_pos Real.pi_pos 2) : v ≤ ∫ t : UI, w t ^ 2) C.1
  --> this : W * v ≤ W * ∫ (t : ↑UI), w ↑t ^ 2
  gcongr; rw [qf]; simp only [Finset.sum_range_succ, Finset.sum_range_zero]; linarith
def Grid (N : ℕ) (r : ℕ → ℝ) : Prop := ∀ i < N, r i < r (i + 1)
lemma Grid.le {N r} (h : Grid N r) : ∀ i ≤ N, r 0 ≤ r i
  | 0, _ => le_rfl
  | i + 1, l => (h.le i (by omega)).trans (h i l).le
lemma Grid.sum {N r} (h : Grid N r) (x) : ∀ n ≤ N, ∑ i ∈ range n, chi (r i) (r (i + 1)) x = chi (r 0) (r n) x
  | 0, _ => by simp [chi]
  | i + 1, l => by
    --> ⊢ ∑ i ∈ range (i + 1), chi (r i) (r (i + 1)) x = chi (r 0) (r (i + 1)) x
    have := h i l; have := h.le i (by omega)
    --> this✝ : r i < r (i + 1);  this : r 0 ≤ r i
    rw [Finset.sum_range_succ, h.sum x i (by omega)]; unfold chi; /-> ⊢ ((if r 0 < x ∧ x ≤ r i then 1 else 0) + if r i < x ∧ x ≤ r (i + 1) then 1 else 0) = if r 0 < x ∧ x ≤ r (i + 1) then 1 else 0 -/ grind
def Ric (N M K : ℕ) (Q : ℕ → ℕ → ℕ → ℕ → ℝ) (g : ℕ → ℕ → ℕ → ℝ) : Prop := ∀ d : ℕ → ℕ → ℕ → ℝ, (∀ i j, d i j 4 = d (i + 1) j 0) → (∀ i j, d i j 3 = d i (j + 1) 2) →
  0 ≤ ∑ q ∈ range N ×ˢ range M, qf 5 (Q q.1 q.2) (d q.1 q.2) + ∑ k ∈ range K, (∑ q ∈ range N ×ˢ range M, g k q.1 q.2 * d q.1 q.2 1) ^ 2
section
variable {N M : ℕ} {r z : ℕ → ℝ} (r0 : 0 < r 0) (hr : Grid N r) (hz : Grid M z)
include hr hz
lemma ch_sum (y) : ∑ q ∈ range N ×ˢ range M, ch (r q.1) (r (q.1 + 1)) (z q.2) (z (q.2 + 1)) y = ch (r 0) (r N) (z 0) (z M) y := by
  simp only [Finset.sum_product, ch, ← Finset.sum_mul_sum, hr.sum _ _ le_rfl, hz.sum _ _ le_rfl]
include r0
lemma gmem {q} (h : q ∈ range N ×ˢ range M) : 0 < r q.1 ∧ r q.1 < r (q.1 + 1) ∧ z q.2 < z (q.2 + 1) := by
  simp at h; /-> h : q.1 < N ∧ q.2 < M -/ exact ⟨r0.trans_le (hr.le _ h.1.le), hr _ h.1, hz _ h.2⟩
lemma fem {D : Den} {K Q g} {W : ℕ → ℕ → ℝ} (C : ∀ i < N, ∀ j < M, Cell D (r i) (r (i + 1)) (z j) (z (j + 1)) (Q i j) (W i j)) (R0 : Ric N M K Q g) (R1 : Ric N M K (fun i j => QW (Q i j) (W i j)) fun _ _ _ => 0)
    (o : ∀ s t, 0 ≤ s → ¬((r 0 < s ∧ s ≤ r N) ∧ z 0 < t ∧ t ≤ z M) → ∀ x y w f, 0 ≤ D s t x y w f) {f F H a} (hf : ContDiff ℝ ∞ f) (hF : Continuous F) (e : Fr D f F) (hH : HI H a) (l : ∀ y, F y ≤ H y) :
    0 ≤ a + ∑ k ∈ range K, 2 * Real.pi * (∑ q ∈ range N ×ˢ range M, g k q.1 q.2 * md f (r q.1) (r (q.1 + 1)) (z q.2) (z (q.2 + 1)) 1) ^ 2 := by
  have G := @gmem _ _ _ _ r0 hr hz
  --> G : ∀ {q : ℕ × ℕ}, q ∈ range N ×ˢ range M → 0 < r q.1 ∧ r q.1 < r (q.1 + 1) ∧ z q.2 < z (q.2 + 1)
  choose! I J hI hJ le using fun q (h : q ∈ range N ×ˢ range M) => cell3 hf hF e (G h).1 (G h).2.1.le (G h).2.2.le (C q.1 (by simp at h; exact h.1) q.2 (by simp at h; /-> q : ℕ × ℕ;  h : q.1 < N ∧ q.2 < M  ⊢ q.2 < M -/ exact h.2))
  --> I J : ℕ × ℕ → ℝ
  --> hI : ∀ q ∈ range N ×ˢ range M, HI (fun y => ch (r q.1) (r (q.1 + 1)) (z q.2) (z (q.2 + 1)) y * F y) (I q)
  --> hJ : ∀ q ∈ range N ×ˢ range M, HI (fun t => qf 5 (QW (Q q.1 q.2) (W q.1 q.2)) fun k => dof (fun p => f (tp (r q.1) (r (q.1 + 1)) (z q.2) (z (q.2 + 1)) (↑t) p)) k - md f (r q.1) (r (q.1 + 1)) (z q.2) (z (q.2 + 1)) k) (J q)
  --> le : ∀ q ∈ range N ×ˢ range M, 2 * Real.pi * (qf 5 (Q q.1 q.2) (md f (r q.1) (r (q.1 + 1)) (z q.2) (z (q.2 + 1))) + J q) ≤ I q
  have h1 := (HI.sum _ hI).le hH fun y => le_trans (by
    --> y : Space  ⊢ ∑ i ∈ range N ×ˢ range M, ch (r i.1) (r (i.1 + 1)) (z i.2) (z (i.2 + 1)) y * F y ≤ F y
    rw [← Finset.sum_mul, ch_sum hr hz]
    --> ⊢ ch (r 0) (r N) (z 0) (z M) y * F y ≤ F y
    obtain ⟨φ, s, t, s0, rfl⟩ := cy_ex y
    --> φ s t : ℝ;  s0 : 0 ≤ s  ⊢ ch (r 0) (r N) (z 0) (z M) (cy φ s t) * F (cy φ s t) ≤ F (cy φ s t)
    have := fun h => (o s t s0 h _ _ _ _).trans_eq (e φ s t s0).symm
    --> this : ¬((r 0 < s ∧ s ≤ r N) ∧ z 0 < t ∧ t ≤ z M) → 0 ≤ F (cy φ s t)
    simp only [ch, chi, rho_cy s0, show cy φ s t 2 = t from rfl]; split_ifs <;> simp <;> exact this (by tauto)) (l y)
  --> h1 : ∑ i ∈ range N ×ˢ range M, I i ≤ a
  have h2 := (HI.sum _ hJ).nonneg fun t => by
    --> t : ↑UI
    --> ⊢ 0 ≤ ∑ i ∈ range N ×ˢ range M, qf 5 (QW (Q i.1 i.2) (W i.1 i.2)) fun k => dof (fun p => f (tp (r i.1) (r (i.1 + 1)) (z i.2) (z (i.2 + 1)) (↑t) p)) k - md f (r i.1) (r (i.1 + 1)) (z i.2) (z (i.2 + 1)) k
    simpa using R1 (fun i j k => dof (fun p => f (tp (r i) (r (i + 1)) (z j) (z (j + 1)) t p)) k - md f (r i) (r (i + 1)) (z j) (z (j + 1)) k) (by simp [md, dof, eg, tp, li]) (by simp [md, dof, eg, tp, li])
  --> h2 : 0 ≤ ∑ i ∈ range N ×ˢ range M, J i
  have h3 := R0 (fun i j => md f (r i) (r (i + 1)) (z j) (z (j + 1))) (by simp [md, dof, eg, tp, li]) (by simp [md, dof, eg, tp, li])
  --> h3 : 0 ≤ ∑ q ∈ range N ×ˢ range M, qf 5 (Q q.1 q.2) (md f (r q.1) (r (q.1 + 1)) (z q.2) (z (q.2 + 1))) + ∑ k ∈ range K, (∑ q ∈ range N ×ˢ range M, g k q.1 q.2 * md f (r q.1) (r (q.1 + 1)) (z q.2) (z (q.2 + 1)) 1) ^ 2
  have h4 := Finset.sum_le_sum le
  --> h4 : ∑ i ∈ range N ×ˢ range M, 2 * Real.pi * (qf 5 (Q i.1 i.2) (md f (r i.1) (r (i.1 + 1)) (z i.2) (z (i.2 + 1))) + J i) ≤ ∑ i ∈ range N ×ˢ range M, I i
  simp only [← Finset.mul_sum, Finset.sum_add_distrib] at h4 ⊢
  --> h4 : 2 * Real.pi * (∑ x ∈ range N ×ˢ range M, qf 5 (Q x.1 x.2) (md f (r x.1) (r (x.1 + 1)) (z x.2) (z (x.2 + 1))) + ∑ x ∈ range N ×ˢ range M, J x) ≤ ∑ i ∈ range N ×ˢ range M, I i
  --> ⊢ 0 ≤ a + 2 * Real.pi * ∑ i ∈ range K, (∑ q ∈ range N ×ˢ range M, g i q.1 q.2 * …) ^ 2
  linear_combination h1 + h4 + 2 * Real.pi * (h2 + h3)
lemma rankf (g : ℕ → ℕ → ℝ) : ∃ (γ : Space → ℝ) (G : ℝ), Measurable γ ∧ Integrable γ ∧ HI (fun y => γ y ^ 2) G ∧
    G ≤ ∑ q ∈ range N ×ˢ range M, (g q.1 q.2 / (r (q.1 + 1) - r q.1)) ^ 2 / (z (q.2 + 1) - z q.2) * Real.log (r (q.1 + 1) / r q.1) ∧
    ∀ f, Continuous f → (∫ y, γ y * f y) ^ 2 = 2 * Real.pi * (∑ q ∈ range N ×ˢ range M, g q.1 q.2 * md f (r q.1) (r (q.1 + 1)) (z q.2) (z (q.2 + 1)) 1) ^ 2 := by
  have G := @gmem _ _ _ _ r0 hr hz
  --> G : ∀ {q : ℕ × ℕ}, q ∈ range N ×ˢ range M → 0 < r q.1 ∧ r q.1 < r (q.1 + 1) ∧ z q.2 < z (q.2 + 1)
  obtain ⟨s, s0, hs⟩ : ∃ s > 0, 2 * Real.pi = s ^ 2 := ⟨√(2 * Real.pi), by positivity, (Real.sq_sqrt (by positivity)).symm⟩
  set χ := fun q : ℕ × ℕ => ch (r q.1) (r (q.1 + 1)) (z q.2) (z (q.2 + 1))
  set c := fun q : ℕ × ℕ => g q.1 q.2 / (s * (r (q.1 + 1) - r q.1) * (z (q.2 + 1) - z q.2))
  obtain ⟨v, vc, ve⟩ : ∃ v : Space → ℝ, Continuous v ∧ ∀ q ∈ range N ×ˢ range M, ∀ t (u : UI) w, v (tp (r q.1) (r (q.1 + 1)) (z q.2) (z (q.2 + 1)) t (u, w)) = (li (r q.1) (r (q.1 + 1)) u)⁻¹ :=
    ⟨fun y => (max (rho y) (r 0))⁻¹, Continuous.inv₀ (by fun_prop) fun y => by positivity, fun q h t u w => by
      --> q : ℕ × ℕ;  h : q ∈ range N ×ˢ range M;  t : ℝ;  u : ↑UI;  w : ℝ
      --> ⊢ (fun y => (max (rho y) (r 0))⁻¹) (tp (r q.1) (r (q.1 + 1)) (z q.2) (z (q.2 + 1)) t (↑u, w)) = (li (r q.1) (r (q.1 + 1)) ↑u)⁻¹
      have := (hr.le q.1 (by simp at h; omega)).trans (li_ge (G h).2.1.le u)
      --> this : r 0 ≤ li (r q.1) (r (q.1 + 1)) ↑u
      simp only [tp, rho_cy (r0.le.trans this), max_eq_left this]⟩
  set γ := fun y => ∑ q ∈ range N ×ˢ range M, c q * (χ q y * v y)
  have gm : Measurable γ := by simp only [γ, χ, ch]; /-> ⊢ Measurable fun y => ∑ x ∈ range N ×ˢ range M, c x * (chi (r x.1) (r (x.1 + 1)) (rho y) * chi (z x.2) (z (x.2 + 1)) (y.ofLp 2) * v y) -/ fun_prop
  have A (f) (fc : Continuous f) : HI (fun y => γ y * f y) (s * ∑ q ∈ range N ×ˢ range M, g q.1 q.2 * md f (r q.1) (r (q.1 + 1)) (z q.2) (z (q.2 + 1)) 1) := by
    simp only [γ, Finset.sum_mul, Finset.mul_sum]
    --> ⊢ HI (fun y => ∑ i ∈ range N ×ˢ range M, c i * (χ i y * v y) * f y) (∑ i ∈ range N ×ˢ range M, s * (g i.1 i.2 * md f (r i.1) (r (i.1 + 1)) (z i.2) (z (i.2 + 1)) 1))
    refine HI.sum _ fun q h => ?_
    --> q : ℕ × ℕ;  h : q ∈ range N ×ˢ range M
    --> ⊢ HI (fun y => c q * (χ q y * v y) * f y) (s * (g q.1 q.2 * md f (r q.1) (r (q.1 + 1)) (z q.2) (z (q.2 + 1)) 1))
    obtain ⟨a, b, d⟩ := G h
    --> a : 0 < r q.1;  b : r q.1 < r (q.1 + 1);  d : z q.2 < z (q.2 + 1)
    have := (cyl a b.le d.le (F := fun y => v y * f y) (by fun_prop)).mul (c q)
    --> this : HI (fun x => c q * (ch (r q.1) (r (q.1 + 1)) (z q.2) (z (q.2 + 1)) x * (v x * f x))) (c q * (2 * Real.pi * ((r (q.1 + 1) - r q.1) * (z (q.2 + 1) - z q.2) * ∫ (t : ↑UI) (p : ↑UI × ↑UI), li (r q.1) (r (q.1 + 1)) ↑p.1 * (v (tp (r q.1) (r (q.1 + 1)) (z q.2) (z (q.2 + 1)) ↑t (↑p.1, ↑p.2)) * f (tp (r q.1) (r (q.1 + 1)) (z q.2) (z (q.2 + 1)) ↑t (↑p.1, ↑p.2))))))
    simp only [ve q h, fun u => mul_inv_cancel_left₀ (a.trans_le (li_ge b.le u)).ne'] at this
    --> this : HI … (c q * (2 * Real.pi * (… * ∫ (t : ↑UI) (p : ↑UI × ↑UI), …)))
    convert this using 1
    --> ⊢ … = fun x => c q * (ch (r q.1) (r (q.1 + 1)) (z q.2) (z (q.2 + 1)) x * (v x * f x))
    · funext y; /-> y : Space  ⊢ c q * (χ q y * v y) * f y = c q * (ch (r q.1) (r (q.1 + 1)) (z q.2) (z (q.2 + 1)) y * (v y * f y)) -/ ring
    --> ⊢ s * … = c q * (2 * Real.pi * ((r (q.1 + 1) - r q.1) * (z (q.2 + 1) - z q.2) * ∫ (t : ↑UI) (p : ↑UI × ↑UI), f (tp (r q.1) (r (q.1 + 1)) (z q.2) (z (q.2 + 1)) ↑t (↑p.1, ↑p.2))))
    · have := sub_pos.2 b; have := sub_pos.2 d; simp [c, hs, md, dof, eg]; /-> this✝ : 0 < r (q.1 + 1) - r q.1;  this : 0 < z (q.2 + 1) - z q.2  ⊢ s * (g q.1 q.2 * …) = g q.1 q.2 / (s * (r (q.1 + 1) - r q.1) * (z (q.2 + 1) - z q.2)) * (s ^ 2 * ((r (q.1 + 1) - r q.1) * (z (q.2 + 1) - z q.2) * ∫ (t : ↑UI) (p : ↑UI × ↑UI), f (tp (r q.1) (r (q.1 + 1)) (z q.2) (z (q.2 + 1)) ↑t (↑p.1, ↑p.2)))) -/ field_simp
  have B := HI.sum (range N ×ˢ range M) (f := fun q y => c q ^ 2 * (χ q y * (v y * v y))) (a := fun q => (g q.1 q.2 / (r (q.1 + 1) - r q.1)) ^ 2 / (z (q.2 + 1) - z q.2) * Real.log (r (q.1 + 1) / r q.1)) fun q h => by
    --> q : ℕ × ℕ;  h : q ∈ range N ×ˢ range M
    --> ⊢ HI (fun y => c q ^ 2 * (χ q y * (v y * v y))) (… * Real.log (r (q.1 + 1) / r q.1))
    obtain ⟨a, b, d⟩ := G h
    --> a : 0 < r q.1;  b : r q.1 < r (q.1 + 1);  d : z q.2 < z (q.2 + 1)
    have := (cyl a b.le d.le (F := fun y => v y * v y) (by fun_prop)).mul (c q ^ 2)
    --> this : HI (fun x => c q ^ 2 * (ch (r q.1) (r (q.1 + 1)) (z q.2) (z (q.2 + 1)) x * (v x * v x))) (c q ^ 2 * (2 * Real.pi * ((r (q.1 + 1) - r q.1) * (z (q.2 + 1) - z q.2) * ∫ (t : ↑UI) (p : ↑UI × ↑UI), li (r q.1) (r (q.1 + 1)) ↑p.1 * (v (tp (r q.1) (r (q.1 + 1)) (z q.2) (z (q.2 + 1)) ↑t (↑p.1, ↑p.2)) * v (tp (r q.1) (r (q.1 + 1)) (z q.2) (z (q.2 + 1)) ↑t (↑p.1, ↑p.2))))))
    simp only [ve q h, fun u => mul_inv_cancel_left₀ (a.trans_le (li_ge b.le u)).ne'] at this
    --> this : HI … (c q ^ 2 * (2 * Real.pi * (… * ∫ (t : ↑UI) (p : ↑UI × ↑UI), (li (r q.1) (r (q.1 + 1)) ↑p.1)⁻¹)))
    convert this using 1
    --> ⊢ … * Real.log (r (q.1 + 1) / r q.1) = c q ^ 2 * (2 * Real.pi * ((r (q.1 + 1) - r q.1) * (z (q.2 + 1) - z q.2) * ∫ (t : ↑UI) (p : ↑UI × ↑UI), (li (r q.1) (r (q.1 + 1)) ↑p.1)⁻¹))
    have := sub_pos.2 b; have := sub_pos.2 d
    --> this✝ : 0 < r (q.1 + 1) - r q.1;  this : 0 < z (q.2 + 1) - z q.2
    rw [← integral_inv_of_pos a (a.trans b), intervalIntegral.integral_of_le b.le, ui b.le, Measure.volume_eq_prod, integral_fun_fst fun u : UI => (li (r q.1) (r (q.1 + 1)) u)⁻¹]
    --> ⊢ … * ((r (q.1 + 1) - r q.1) * ∫ (u : ↑UI), (li (r q.1) (r (q.1 + 1)) ↑u)⁻¹) = c q ^ 2 * (2 * Real.pi * (… * ∫ (t : ↑UI), volume.real Set.univ • ∫ (x : ↑UI), (li (r q.1) (r (q.1 + 1)) ↑x)⁻¹ ∂volume))
    simp [c, hs]; /-> ⊢ … = (g q.1 q.2 / (s * (r (q.1 + 1) - r q.1) * (z (q.2 + 1) - z q.2))) ^ 2 * (s ^ 2 * (… * ∫ (u : ↑UI), (li (r q.1) (r (q.1 + 1)) ↑u)⁻¹ ∂volume)) -/ field_simp
  --> B : HI (fun x => ∑ i ∈ range N ×ˢ range M, c i ^ 2 * (χ i x * (v x * v x))) (∑ i ∈ range N ×ˢ range M, (g i.1 i.2 / (r (i.1 + 1) - r i.1)) ^ 2 / (z (i.2 + 1) - z i.2) * Real.log (r (i.1 + 1) / r i.1))
  have l (y) : γ y ^ 2 ≤ ∑ q ∈ range N ×ˢ range M, c q ^ 2 * (χ q y * (v y * v y)) := by
    have n (q) : 0 ≤ χ q y := by simp only [χ, ch, chi]; /-> ⊢ 0 ≤ (if r q.1 < rho y ∧ rho y ≤ r (q.1 + 1) then 1 else 0) * if z q.2 < y.ofLp 2 ∧ y.ofLp 2 ≤ z (q.2 + 1) then 1 else 0 -/ positivity
    have n2 (q) : 0 ≤ c q ^ 2 * (χ q y * (v y * v y)) := mul_nonneg (sq_nonneg _) (mul_nonneg (n q) (mul_self_nonneg _))
    refine (Finset.sum_sq_le_sum_mul_sum_of_sq_le_mul _ (fun q _ => n q) (fun q _ => n2 q) fun q _ => le_of_eq (by ring)).trans (mul_le_of_le_one_left (Finset.sum_nonneg fun q _ => n2 q) ?_)
    --> ⊢ ∑ i ∈ range N ×ˢ range M, χ i y ≤ 1
    rw [ch_sum hr hz]; unfold ch chi; /-> ⊢ ((if r 0 < rho y ∧ rho y ≤ r N then 1 else 0) * if z 0 < y.ofLp 2 ∧ y.ofLp 2 ≤ z M then 1 else 0) ≤ 1 -/ split_ifs <;> simp
  have I : Integrable fun y => γ y ^ 2 := B.1.mono' (gm.pow_const 2).aestronglyMeasurable (ae_of_all _ fun y => by simpa using l y)
  exact ⟨γ, _, gm, by simpa using (A (fun _ => 1) continuous_const).1, hi I, (hi I).le B l, fun f fc => by rw [(A f fc).2, hs, mul_pow]⟩
end

lemma sum_emb (n m : ℕ) (c : ℕ → Prop) [DecidablePred c] (s e : ℕ → ℕ) (G x : ℕ → ℝ) (h : ∀ a < m, e a < n ∧ c (e a) ∧ s (e a) = a) (k : ∀ p < n, c p → s p < m ∧ e (s p) = p) :
    ∑ p ∈ range n, (if c p then G (s p) else 0) * x p = ∑ a ∈ range m, G a * x (e a) := by
  simp only [ite_mul, zero_mul, ← Finset.sum_filter]
  --> ⊢ ∑ a ∈ range n with c a, G (s a) * x a = ∑ a ∈ range m, G a * x (e a)
  refine Finset.sum_nbij' s e ?_ ?_ ?_ ?_ ?_ <;> simp <;> grind
lemma qf_emb (n m : ℕ) (c : ℕ → Prop) [DecidablePred c] (s e : ℕ → ℕ) (M : ℕ → ℕ → ℝ) (x y : ℕ → ℝ) (h : ∀ a < m, e a < n ∧ c (e a) ∧ s (e a) = a) (k : ∀ p < n, c p → s p < m ∧ e (s p) = p) (l : ∀ a < m, x (e a) = y a) :
    qf n (fun p q => if c p ∧ c q then M (s p) (s q) else 0) x = qf m M y := by
  have E (G) := (sum_emb n m c s e G x h k).trans (Finset.sum_congr rfl fun a h => congrArg _ (l a (Finset.mem_range.1 h)))
  --> E : ∀ (G : ℕ → ℝ), ∑ p ∈ range n, (if c p then G (s p) else 0) * x p = ∑ a ∈ range m, G a * y a
  refine Eq.trans (Finset.sum_congr rfl fun p _ => ?_) ((E fun a => ∑ b ∈ range m, M a b * y b).trans (Finset.sum_congr rfl fun p _ => ?_))
  --> p : ℕ;  x✝ : p ∈ range n
  --> ⊢ ∑ j ∈ range n, x p * … p j * x j = (if c p then ∑ b ∈ range m, M (s p) b * y b else 0) * x p
  · rw [← E, mul_comm]; /-> ⊢ … = x p * if c p then ∑ p_1 ∈ range n, (if c p_1 then M (s p) (s p_1) else 0) * x p_1 else 0 -/ by_cases h : c p <;> simp [h, Finset.mul_sum, mul_assoc]
  --> p : ℕ;  x✝ : p ∈ range m  ⊢ (∑ b ∈ range m, M p b * y b) * y p = ∑ j ∈ range m, y p * M p j * y j
  · rw [mul_comm]; /-> ⊢ y p * ∑ b ∈ range m, M p b * y b = ∑ j ∈ range m, y p * M p j * y j -/ simp [Finset.mul_sum, mul_assoc]
lemma qf_add (n A B x) : qf n (fun p q => A p q + B p q) x = qf n A x + qf n B x := by simp [qf, mul_add, add_mul, Finset.sum_add_distrib]
lemma qf_sub (n A B x) : qf n (fun p q => A p q - B p q) x = qf n A x - qf n B x := by simp [qf, mul_sub, sub_mul]
lemma qf_sum (n m) (A : ℕ → ℕ → ℕ → ℝ) (x) : qf n (fun p q => ∑ i ∈ range m, A i p q) x = ∑ i ∈ range m, qf n (A i) x := by
  induction m with | zero => simp [qf] | succ m h => simp only [Finset.sum_range_succ, qf_add, h]
lemma qf_sq (n) (L x : ℕ → ℝ) : qf n (fun p q => L p * L q) x = (∑ p ∈ range n, L p * x p) ^ 2 := by
  rw [sq, Finset.sum_mul_sum]; exact Finset.sum_congr rfl fun _ _ => Finset.sum_congr rfl fun _ _ => by ring
def LL (N : ℕ) (g : ℕ → ℝ) (k p : ℕ) : ℝ := 1000 * ((if p % 4 = 1 ∧ p / 4 < N then g (p / 4) else 0) + (if p = 4 * (N + k) + 2 then 1 else 0) - (if p = 4 * (N + k) + 3 then 1 else 0))
def SM (N K : ℕ) (Q : ℕ → ℕ → ℕ → ℝ) (P P' L : ℕ → ℕ → ℝ) (p q : ℕ) : ℝ :=
  (if p < q + 5 ∧ q < p + 5 then ∑ i ∈ range N, (if (4 * i ≤ p ∧ p < 4 * i + 5) ∧ (4 * i ≤ q ∧ q < 4 * i + 5) then Q i (p - 4 * i) (q - 4 * i) else 0) else 0)
  + (if p % 4 = 2 ∧ q % 4 = 2 then P (p / 4) (q / 4) else 0) - (if p % 4 = 3 ∧ q % 4 = 3 then P' (p / 4) (q / 4) else 0) + (∑ k ∈ range K, L k p * L k q) + (if p = q ∧ 4 * N < p ∧ p % 4 < 2 then 1 else 0)
lemma ric {N M K : ℕ} {Q : ℕ → ℕ → ℕ → ℕ → ℝ} {g P : ℕ → ℕ → ℕ → ℝ} (P0 : ∀ p < N, ∀ q, P 0 p q = 0) (PM : ∀ p q, P M p q = if p = q ∧ N ≤ p then -1 else 0)
    (h : ∀ j < M, ∀ x, 0 ≤ qf (4 * (N + K) + 1) (SM N K (Q · j) (P j) (P (j + 1)) fun k => LL N (g k · j) k) x) : Ric N M K Q g := by
  intro d d1 d2
  --> d : ℕ → ℕ → ℕ → ℝ;  d1 : ∀ (i j : ℕ), d i j 4 = d (i + 1) j 0
  --> d2 : ∀ (i j : ℕ), d i j 3 = d i (j + 1) 2
  --> ⊢ 0 ≤ ∑ q ∈ range N ×ˢ range M, qf 5 (Q q.1 q.2) (d q.1 q.2) + ∑ k ∈ range K, (∑ q ∈ range N ×ˢ range M, g k q.1 q.2 * d q.1 q.2 1) ^ 2
  set m := fun J k => ∑ j ∈ range J, ∑ i ∈ range N, g k i j * d i j 1
  set y := fun j i => if i < N then d i j 2 else m j (i - N)
  have st (j) (l : j ∈ range M) : qf (N + K) (P (j + 1)) (y (j + 1)) - qf (N + K) (P j) (y j) ≤ ∑ i ∈ range N, qf 5 (Q i j) (d i j) := by
    obtain ⟨x, hx⟩ : ∃ x : ℕ → ℝ, x = fun p => if p % 4 = 2 then y j (p / 4) else if p % 4 = 3 then y (j + 1) (p / 4) else if p ≤ 4 * N then d (p / 4) j (p % 4) else 0 := ⟨_, rfl⟩
    have x2 (i) : x (4 * i + 2) = y j i := by simp [hx, Nat.mul_add_div]
    have x3 (i) : x (4 * i + 3) = y (j + 1) i := by simp [hx, Nat.mul_add_div]
    have x5 (i) (l : i < N) (a) (la : a < 5) : x (4 * i + a) = d i j a := by
      have : 4 * i + a ≤ 4 * N := by omega
      simp only [hx, this, y]; /-> ⊢ (if (4 * i + a) % 4 = 2 then if (4 * i + a) / 4 < N then d ((4 * i + a) / 4) j 2 else m j ((4 * i + a) / 4 - N) else if (4 * i + a) % 4 = 3 then if (4 * i + a) / 4 < N then d ((4 * i + a) / 4) (j + 1) 2 else m (j + 1) ((4 * i + a) / 4 - N) else if True then d ((4 * i + a) / 4) j ((4 * i + a) % 4) else 0) = d i j a -/ interval_cases a <;> simp [Nat.mul_add_div, l, d1, d2]
    have := h j (Finset.mem_range.1 l) x
    --> this : 0 ≤ qf (4 * (N + K) + 1) (SM N K (fun x => Q x j) (P j) (P (j + 1)) fun k => LL N (fun x => g k x j) k) x
    have e (p q) : (if p < q + 5 ∧ q < p + 5 then ∑ i ∈ range N, (if (4 * i ≤ p ∧ p < 4 * i + 5) ∧ (4 * i ≤ q ∧ q < 4 * i + 5) then Q i j (p - 4 * i) (q - 4 * i) else 0) else 0) = _ :=
      ite_eq_left_iff.2 fun h => (Finset.sum_eq_zero fun i _ => if_neg (by omega)).symm
    --> e : ∀ (p q : ℕ), (if p < q + 5 ∧ q < p + 5 then ∑ i ∈ range N, if (4 * i ≤ p ∧ p < 4 * i + 5) ∧ 4 * i ≤ q ∧ q < 4 * i + 5 then Q i j (p - 4 * i) (q - 4 * i) else 0 else 0) = ∑ i ∈ range N, if (4 * i ≤ p ∧ p < 4 * i + 5) ∧ 4 * i ≤ q ∧ q < 4 * i + 5 then Q i j (p - 4 * i) (q - 4 * i) else 0
    unfold SM at this; simp only [e, qf_add, qf_sub, qf_sum, qf_sq] at this
    rw [qf_emb _ (N + K) (· % 4 = 2) (· / 4) (4 * · + 2) _ x _ (by omega) (by omega) fun a _ => x2 a, qf_emb _ (N + K) (· % 4 = 3) (· / 4) (4 * · + 3) _ x _ (by omega) (by omega) fun a _ => x3 a,
      Finset.sum_congr rfl fun i (l : i ∈ range N) => qf_emb (4 * (N + K) + 1) 5 (fun p => 4 * i ≤ p ∧ p < 4 * i + 5) (· - 4 * i) (4 * i + ·) (Q i j) x _ (by simp at l; omega) (by omega) (x5 i (Finset.mem_range.1 l)),
      Finset.sum_eq_zero (s := range K) fun k l => ?_, show qf (4 * (N + K) + 1) _ x = 0 from Finset.sum_eq_zero fun p _ => Finset.sum_eq_zero fun q _ => ?_] at this
    --> this : 0 ≤ ∑ i ∈ range N, qf 5 (Q i j) (d i j) + qf (N + K) (P j) (y j) - qf (N + K) (P (j + 1)) (y (j + 1)) + 0 + 0
    · linarith
    --> this : 0 ≤ ∑ i ∈ range N, qf 5 (Q i j) (d i j) + qf (N + K) (P j) (y j) - qf (N + K) (P (j + 1)) (y (j + 1)) + 0 + qf (4 * (N + K) + 1) (fun p q => if p = q ∧ 4 * N < p ∧ p % 4 < 2 then 1 else 0) x
    --> p : ℕ;  x✝¹ : p ∈ range (4 * (N + K) + 1);  q : ℕ;  x✝ : q ∈ range (4 * (N + K) + 1)
    --> ⊢ (x p * if p = q ∧ 4 * N < p ∧ p % 4 < 2 then 1 else 0) * x q = 0
    all_goals first
    | (simp only [LL, mul_assoc, ← Finset.mul_sum, add_mul, sub_mul, Finset.sum_add_distrib, Finset.sum_sub_distrib]
       simp at l
       rw [sum_emb _ N (fun p => p % 4 = 1 ∧ p / 4 < N) (· / 4) (4 * · + 1) (g k · j) x (by omega) (by omega), Finset.sum_congr rfl fun i (l : i ∈ range N) => congrArg (g k i j * ·) (x5 i (Finset.mem_range.1 l) 1 (by simp))]
       simp only [ite_mul, zero_mul, Finset.sum_ite_eq', Finset.mem_range]; rw [if_pos (by omega), if_pos (by omega)]
       simp [x2, x3, y, m, Finset.sum_range_succ]; ring)
    | (beta_reduce; split_ifs
       · rw [show x p = 0 by simp only [hx]; split_ifs <;> first | rfl | omega]; simp
       · simp)
  have := Finset.sum_le_sum st
  --> this : ∑ i ∈ range M, (qf (N + K) (P (i + 1)) (y (i + 1)) - qf (N + K) (P i) (y i)) ≤ ∑ i ∈ range M, ∑ i_1 ∈ range N, qf 5 (Q i_1 i) (d i_1 i)
  rw [Finset.sum_range_sub fun j => qf (N + K) (P j) (y j), show qf (N + K) (P 0) (y 0) = 0 from Finset.sum_eq_zero fun p _ => by by_cases h : p < N <;> simp [P0, h, y, m],
    show qf (N + K) (P M) (y M) = ∑ p ∈ range (N + K), if p < N then 0 else -m M (p - N) ^ 2 from Finset.sum_congr rfl fun p l => by
      --> this : qf (N + K) (P M) (y M) - 0 ≤ ∑ i ∈ range M, ∑ i_1 ∈ range N, qf 5 (Q i_1 i) (d i_1 i);  p : ℕ
      --> l : p ∈ range (N + K)
      --> ⊢ ∑ j ∈ range (N + K), y M p * P M p j * y M j = if p < N then 0 else -m M (p - N) ^ 2
      simp only [PM, ← not_lt]; /-> ⊢ ∑ x ∈ range (N + K), (y M p * if p = x ∧ ¬p < N then -1 else 0) * y M x = … -/ by_cases h : p < N <;> simp only [h, not_true, not_false_iff, and_true, and_false, mul_ite, ite_mul, mul_zero, zero_mul, Finset.sum_ite_eq, l] <;> simp [y, h, sq],
    Finset.sum_range_add, Finset.sum_eq_zero fun p l => if_pos (Finset.mem_range.1 l)] at this
  --> this : (0 + ∑ x ∈ range K, if N + x < N then 0 else -m M (N + x - N) ^ 2) - 0 ≤ …
  simp only [Finset.sum_product_right]; simp [m] at this; /-> this : -∑ x ∈ range K, (∑ j ∈ range M, ∑ i ∈ range N, g x i j * d i j 1) ^ 2 ≤ …  ⊢ 0 ≤ ∑ x ∈ range M, ∑ x_1 ∈ range N, qf 5 (Q x_1 x) (d x_1 x) + ∑ x ∈ range K, (∑ x_1 ∈ range M, ∑ x_2 ∈ range N, g x x_2 x_1 * d x_2 x_1 1) ^ 2 -/ linarith
end Bd
end


/-! ## Part B4 -/
noncomputable section
namespace Bd
open MeasureTheory Filter Topology
open scoped ContDiff RealInnerProductSpace
open Finset (range)
lemma dilate {N} {g F : Cfg N → ℝ} {a} (t : Test g) (h : HI F a) : ∃ I : ℝ → ℝ, Continuous I ∧ I 0 = g 0 * a ∧ ∀ t : ℝ, HI (fun x => g (t • x) * F x) (I t) := by
  obtain ⟨C, hC⟩ := t.cs.exists_bound_of_continuous t.cont
  --> C : ℝ;  hC : ∀ (x : Cfg N), ‖g x‖ ≤ C
  have c := t.cont
  --> c : Continuous g
  have I (t : ℝ) : Integrable fun x => g (t • x) * F x := h.1.bdd_mul (Continuous.aestronglyMeasurable (by fun_prop)) (ae_of_all _ fun x => hC _)
  refine ⟨_, ?_, ?_, fun t => hi (I t)⟩
  --> ⊢ Continuous fun t => ∫ (x : Cfg N), g (t • x) * F x
  · exact continuous_of_dominated (fun t => (I t).1) (fun t => ae_of_all _ fun x => by rw [norm_mul]; exact mul_le_mul_of_nonneg_right (hC _) (norm_nonneg _)) (h.1.norm.const_mul C) (ae_of_all _ fun x => by fun_prop)
  --> ⊢ ∫ (x : Cfg N), g (0 • x) * F x = g 0 * a
  · simp [integral_const_mul, h.2]
lemma uncut {N L} {ψ : Cfg N → ℝ} {T V} (s : ContDiff ℝ ∞ ψ) (p : Pauli 5 ψ) (hN : Integrable fun x => ψ x ^ 2) (hT : HI (kin ψ) T) (hV : HI (fun x => pot L (EE N L) x * ψ x ^ 2) V) : 0 ≤ T / 2 + V := by
  obtain ⟨g, tg, g0, sy⟩ : ∃ g : Cfg N → ℝ, Test g ∧ 0 < g 0 ∧ ∀ (σ : Equiv.Perm (Fin N)) x, g (x ∘ σ) = g x := by
    let b : ContDiffBump (0 : Cfg N) := default
    refine ⟨fun x => ∑ σ : Equiv.Perm (Fin N), b (x ∘ σ), Test.sum _ (Test.perm ⟨b.contDiff, b.hasCompactSupport⟩), Finset.sum_pos (fun _ _ => b.pos_of_mem_ball (Metric.mem_ball_self b.rOut_pos)) Finset.univ_nonempty, fun σ x => ?_⟩
    --> σ : Equiv.Perm (Fin N);  x : Fin N → Space
    --> ⊢ (fun x => ∑ σ, ↑b (x ∘ ⇑σ)) (x ∘ ⇑σ) = (fun x => ∑ σ, ↑b (x ∘ ⇑σ)) x
    exact Fintype.sum_equiv (Equiv.mulLeft σ) _ _ fun _ => rfl
  have gs := tg.sm
  --> gs : ContDiff ℝ ∞ g
  obtain ⟨A, cA, -, hA⟩ := dilate tg.kin (hi hN)
  --> A : ℝ → ℝ;  cA : Continuous A;  hA : ∀ (t : ℝ), HI (fun x => kin g (t • x) * ψ x ^ 2) (A t)
  obtain ⟨B, cB, B0, hB⟩ := dilate tg.sq hT
  --> B : ℝ → ℝ;  cB : Continuous B;  B0 : B 0 = g 0 ^ 2 * T
  --> hB : ∀ (t : ℝ), HI (fun x => g (t • x) ^ 2 * kin ψ x) (B t)
  obtain ⟨C, cC, C0, hC⟩ := dilate tg.sq hV
  --> C : ℝ → ℝ;  cC : Continuous C;  C0 : C 0 = g 0 ^ 2 * V
  --> hC : ∀ (t : ℝ), HI (fun x => g (t • x) ^ 2 * (pot L (EE N L) x * ψ x ^ 2)) (C t)
  have c : Continuous fun t => (t + t ^ 2) / 2 * A t + (1 + t) / 2 * B t + C t := by fun_prop
  have := ge_of_tendsto ((c.tendsto 0).mono_left (nhdsWithin_le_nhds (s := Set.Ioi 0))) (eventually_nhdsWithin_of_forall fun t (t0 : 0 < t) => show 0 ≤ _ by
    have T := (tg.comp (A := fun x : Cfg N => t • x) (fun x => t⁻¹ • x) (by fun_prop) (by fun_prop) fun x => inv_smul_smul₀ t0.ne' x).mul s
    --> hT : HI (kin ψ) T✝;  B0 : B 0 = g 0 ^ 2 * T✝;  T : Test fun x => ψ x * g (t • x)
    refine (QF_nn L T (by simpa only [mul_comm] using Pmul p (g := fun x => g (t • x)) fun σ x => sy σ (t • x))).trans (((good_pot _ _).hQ T).le ((((hA t).mul _).add ((hB t).mul _)).add (hC t)) fun x => ?_)
    --> x : Cfg N
    --> ⊢ den (pot L (EE N L)) (fun x => ψ x * g (t • x)) x ≤ (t + t ^ 2) / 2 * (kin g (t • x) * ψ x ^ 2) + (1 + t) / 2 * (g (t • x) ^ 2 * kin ψ x) + g (t • x) ^ 2 * (pot L (EE N L) x * ψ x ^ 2)
    have : kin (fun x => ψ x * g (t • x)) x ≤ (t + t ^ 2) * ψ x ^ 2 * kin g (t • x) + (1 + t) * g (t • x) ^ 2 * kin ψ x := by
      simp only [kin, Finset.mul_sum, ← Finset.sum_add_distrib]; gcongr with i _ k
      --> i : Fin N;  a✝¹ : i ∈ Finset.univ;  k : Fin 3;  a✝ : k ∈ Finset.univ
      --> ⊢ dd (ee i k) (fun x => ψ x * g (t • x)) x ^ 2 ≤ (t + t ^ 2) * ψ x ^ 2 * dd (ee i k) g (t • x) ^ 2 + (1 + t) * g (t • x) ^ 2 * dd (ee i k) ψ x ^ 2
      rw [dd_mul s (by fun_prop), dd_aff (A := fun x : Cfg N => t • x) (v := t • ee i k) gs (by fun_prop) fun u => by module, dd_smul]
      --> ⊢ (dd (ee i k) ψ x * g (t • x) + ψ x * (t * dd (ee i k) g (t • x))) ^ 2 ≤ …
      linarith [mul_nonneg t0.le (sq_nonneg (dd (ee i k) ψ x * g (t • x) - ψ x * dd (ee i k) g (t • x)))]
    unfold den; /-> ⊢ 1 / 2 * kin (fun x => ψ x * g (t • x)) x + pot L (EE N L) x * (fun x => ψ x * g (t • x)) x ^ 2 ≤ … -/ linarith)
  --> this : 0 ≤ (0 + 0 ^ 2) / 2 * A 0 + (1 + 0) / 2 * B 0 + C 0
  rw [B0, C0] at this; /-> this : 0 ≤ (0 + 0 ^ 2) / 2 * A 0 + (1 + 0) / 2 * (g 0 ^ 2 * T) + g 0 ^ 2 * V -/ exact le_of_mul_le_mul_left (by linarith) (pow_pos g0 2)
lemma HI.pi {X : Type} [MeasureSpace X] [SigmaFinite (volume : Measure X)] {n} {F : Fin n → X → ℝ} {a : Fin n → ℝ} (h : ∀ k, HI (F k) (a k)) : HI (fun x : Fin n → X => ∏ k, F k (x k)) (∏ k, a k) :=
  ⟨Integrable.fintype_prod fun k => (h k).1, by rw [integral_fintype_prod_volume_eq_prod]; simp only [(h _).2]⟩
lemma fub1 {n} {K : Space → ℝ} {F : Cfg n → ℝ} {a b} (h : HI K a) (k : HI F b) (i : Fin (n + 1)) : HI (fun x : Cfg (n + 1) => K (x i) * F fun l => x (i.succAbove l)) (a * b) :=
  (HI.mp (volume_preserving_piFinSuccAbove (fun _ => Space) i) _ _).2 (h.prod k)
lemma fub2 {n} {K : Space × Space → ℝ} {F : Cfg n → ℝ} {a b} (h : HI K a) (k : HI F b) (i : Fin (n + 2)) (j : Fin (n + 1)) :
    HI (fun x : Cfg (n + 2) => K (x i, x (i.succAbove j)) * F fun l => x (i.succAbove (j.succAbove l))) (a * b) :=
  (HI.mp (volume_preserving_piFinSuccAbove (fun _ => Space) i) _ _).2 ((HI.mp (e := (MeasurableEquiv.refl Space).prodCongr (MeasurableEquiv.piFinSuccAbove (fun _ => Space) j))
    ((MeasurePreserving.id volume).prod (volume_preserving_piFinSuccAbove (fun _ => Space) j)) _ _).2 ((HI.mp (volume_preserving_prodAssoc.symm _) _ _).2 (h.prod k)))
def spn {N} (a b : Fin N) : ℝ := if (a.val < 5 ↔ b.val < 5) then 1 else 0
def sg {N} (σ : Equiv.Perm (Fin N)) : ℝ := (Equiv.Perm.sign σ : ℤ) * ∏ i, spn (σ i) i
lemma sg_sw {N} (σ : Equiv.Perm (Fin N)) {i j} (h : i ≠ j) (s : i.val < 5 ↔ j.val < 5) : sg (σ * Equiv.swap i j) = -sg σ := by
  have : ∏ k, spn (σ (Equiv.swap i j k)) k = ∏ k, spn (σ k) k := Fintype.prod_equiv (Equiv.swap i j) _ _ fun k => by unfold spn; /-> k : Fin N  ⊢ (if ↑(σ ((Equiv.swap i j) k)) < 5 ↔ ↑k < 5 then 1 else 0) = if ↑(σ ((Equiv.swap i j) k)) < 5 ↔ ↑((Equiv.swap i j) k) < 5 then 1 else 0 -/ grind
  simp [sg, h, this]
lemma sg_ne {N} {σ : Equiv.Perm (Fin N)} (h : sg σ ≠ 0) (i) : (σ i).val < 5 ↔ i.val < 5 := by
  by_contra k; /-> k : ¬(↑(σ i) < 5 ↔ ↑i < 5)  ⊢ False -/ exact h (mul_eq_zero_of_right _ (Finset.prod_eq_zero (Finset.mem_univ i) (if_neg k)))
lemma slater {n L} {φ : Fin (n + 2) → Space → ℝ} {S V : Fin (n + 2) → Fin (n + 2) → ℝ} {T : Fin 3 → Fin (n + 2) → Fin (n + 2) → ℝ} {J : Fin (n + 2) → Fin (n + 2) → Fin (n + 2) → Fin (n + 2) → ℝ} (s : ∀ a, ContDiff ℝ ∞ (φ a))
    (hS : ∀ a b, HI (fun y => φ a y * φ b y) (S a b)) (o : ∀ a b, (a.val < 5 ↔ b.val < 5) → S a b = if a = b then 1 else 0) (hT : ∀ k a b, HI (fun y => dd (e3 k) (φ a) y * dd (e3 k) (φ b) y) (T k a b))
    (hV : ∀ a b, HI (fun y => Vn L y * (φ a y * φ b y)) (V a b)) (hJ : ∀ a b c d, HI (fun p : Space × Space => 1 / ‖p.1 - p.2‖ * (φ a p.1 * φ b p.1 * (φ c p.2 * φ d p.2))) (J a b c d)) :
    EE (n + 2) L ≤ (∑ a, ∑ k, T k a a) / 2 - ∑ a, V a a + (∑ a, ∑ b, (J a a b b - spn a b * J a b b a)) / 2 := by
  set ψ := fun x : Cfg (n + 2) => ∑ σ : Equiv.Perm (Fin (n + 2)), sg σ * ∏ i, φ (σ i) (x i)
  have o1 (a) : S a a = 1 := by simp [o]
  have Z {ι : Type} [Fintype ι] {σ τ : Equiv.Perm (Fin (n + 2))} {e : ι → Fin (n + 2)} {t : ℝ} (h : ¬sg σ * sg τ * (t * ∏ l, S (σ (e l)) (τ (e l))) = 0) (l) : τ (e l) = σ (e l) := by
    simp only [mul_eq_zero, not_or, Finset.prod_eq_zero_iff] at h
    --> h : (¬sg σ = 0 ∧ ¬sg τ = 0) ∧ ¬t = 0 ∧ ¬∃ a ∈ Finset.univ, S (σ (e a)) (τ (e a)) = 0
    by_contra k; /-> k : ¬τ (e l) = σ (e l)  ⊢ False -/ exact h.2.2 ⟨l, by simp, by rw [o _ _ ((sg_ne h.1.1 _).trans (sg_ne h.1.2 _).symm), if_neg (Ne.symm k)]⟩
  have one (W : Space → ℝ) (f : Fin (n + 2) → Space → ℝ) (h : Fin (n + 2) → Fin (n + 2) → ℝ) (H : ∀ a b, HI (fun y => W y * (f a y * f b y)) (h a b)) (i) :
      HI (fun x : Cfg (n + 2) => W (x i) * (∑ σ : Equiv.Perm (Fin (n + 2)), sg σ * (f (σ i) (x i) * ∏ l, φ (σ (i.succAbove l)) (x (i.succAbove l)))) ^ 2) (∑ σ : Equiv.Perm (Fin (n + 2)), sg σ ^ 2 * h (σ i) (σ i)) := by
    convert HI.usum fun σ : Equiv.Perm (Fin (n + 2)) => HI.usum fun τ : Equiv.Perm (Fin (n + 2)) => (fub1 (H (σ i) (τ i)) (HI.pi fun l => hS (σ (i.succAbove l)) (τ (i.succAbove l))) i).mul (sg σ * sg τ) using 2 with x σ
    --> x : Cfg (n + 2)
    --> ⊢ … = ∑ i_1, ∑ i_2, sg i_1 * sg i_2 * (W (x i) * (f (i_1 i) (x i) * f (i_2 i) (x i)) * ∏ k, φ (i_1 (i.succAbove k)) ((fun l => x (i.succAbove l)) k) * φ (i_2 (i.succAbove k)) ((fun l => x (i.succAbove l)) k))
    · rw [sq, Finset.sum_mul_sum]; simp only [Finset.mul_sum, Finset.prod_mul_distrib]; congr! 2; ring
    --> σ : Equiv.Perm (Fin (n + 2));  a✝ : σ ∈ Finset.univ
    --> ⊢ sg σ ^ 2 * h (σ i) (σ i) = ∑ i_1, sg σ * sg i_1 * (h (σ i) (i_1 i) * ∏ k, S (σ (i.succAbove k)) (i_1 (i.succAbove k)))
    · rw [Fintype.sum_eq_single σ fun τ k => by_contra fun h => k ?_]; /-> ⊢ sg σ ^ 2 * h (σ i) (σ i) = sg σ * sg σ * (h (σ i) (σ i) * ∏ k, S (σ (i.succAbove k)) (σ (i.succAbove k))) -/ · simp [o1, sq]
      --> H : ∀ (a b : Fin (n + 2)), HI (fun y => W y * (f a y * f b y)) (h✝ a b);  τ : Equiv.Perm (Fin (n + 2))
      --> k : τ ≠ σ;  h : ¬sg σ * sg τ * (h✝ (σ i) (τ i) * ∏ k, S (σ (i.succAbove k)) (τ (i.succAbove k))) = 0
      --> ⊢ τ = σ
      have z (a) (k : a ≠ i) : τ a = σ a := by obtain ⟨l, rfl⟩ := Fin.exists_succAbove_eq k; /-> l : Fin (n + 1);  k : i.succAbove l ≠ i  ⊢ τ (i.succAbove l) = σ (i.succAbove l) -/ exact Z h l
      obtain ⟨b, hb⟩ := τ.surjective (σ i)
      --> b : Fin (n + 2);  hb : τ b = σ i
      have := σ.injective; ext a : 1; have := z a; have := z b; /-> this✝¹ : Function.Injective ⇑σ;  a : Fin (n + 2);  this✝ : a ≠ i → τ a = σ a;  this : b ≠ i → τ b = σ b  ⊢ τ a = σ a -/ grind
  have two (i j) : HI (fun x : Cfg (n + 2) => 1 / ‖x i - x j‖ * ψ x ^ 2) (∑ σ : Equiv.Perm (Fin (n + 2)), sg σ ^ 2 * (J (σ i) (σ i) (σ j) (σ j) - spn (σ i) (σ j) * J (σ i) (σ j) (σ j) (σ i))) := by
    by_cases ne : j = i; /-> ne : j = i -/ · simp [ne, spn]; /-> ⊢ HI (fun x => 0) 0 -/ exact ⟨by simp, by simp⟩
    --> ne : ¬j = i
    obtain ⟨m, hm⟩ := Fin.exists_succAbove_eq ne
    --> m : Fin (n + 1);  hm : i.succAbove m = j
    convert HI.usum fun σ : Equiv.Perm (Fin (n + 2)) => HI.usum fun τ : Equiv.Perm (Fin (n + 2)) => (fub2 (hJ (σ i) (τ i) (σ j) (τ j)) (HI.pi fun l => hS (σ (i.succAbove (m.succAbove l))) (τ (i.succAbove (m.succAbove l)))) i m).mul (sg σ * sg τ) using 2 with x σ
    --> x : Cfg (n + 2)  ⊢ (long)
    · rw [sq, Finset.sum_mul_sum]; simp only [Finset.mul_sum, Finset.prod_mul_distrib, Fin.prod_univ_succAbove _ i, Fin.prod_univ_succAbove _ m, hm]; congr! 2; /-> x✝¹ : Equiv.Perm (Fin (n + 2));  a✝¹ : x✝¹ ∈ Finset.univ;  x✝ : Equiv.Perm (Fin (n + 2));  a✝ : x✝ ∈ Finset.univ  ⊢ (long) -/ ring
    --> σ : Equiv.Perm (Fin (n + 2));  a✝ : σ ∈ Finset.univ
    --> ⊢ … = ∑ i_1, sg σ * sg i_1 * (J (σ i) (i_1 i) (σ j) (i_1 j) * ∏ k, S (σ (i.succAbove (m.succAbove k))) (i_1 (i.succAbove (m.succAbove k))))
    · by_cases s0 : sg σ = 0; /-> s0 : sg σ = 0 -/ · simp [s0]
      --> s0 : ¬sg σ = 0
      rw [Fintype.sum_eq_add σ (σ * Equiv.swap i j) (by simpa using Ne.symm ne) fun τ k => by_contra fun h => ?_]
      --> ⊢ … = sg σ * sg σ * (J (σ i) (σ i) (σ j) (σ j) * ∏ k, S (σ (i.succAbove (m.succAbove k))) (σ (i.succAbove (m.succAbove k)))) + sg σ * sg (σ * Equiv.swap i j) * (J (σ i) ((σ * Equiv.swap i j) i) (σ j) ((σ * Equiv.swap i j) j) * ∏ k, S (σ (i.succAbove (m.succAbove k))) ((σ * Equiv.swap i j) (i.succAbove (m.succAbove k))))
      · have e (l) : Equiv.swap i j (i.succAbove (m.succAbove l)) = _ := Equiv.swap_apply_of_ne_of_ne (by simp) (by simp [← hm])
        --> e : ∀ (l : Fin n), (Equiv.swap i j) (i.succAbove (m.succAbove l)) = i.succAbove (m.succAbove l)
        have : sg (σ * Equiv.swap i j) = -spn (σ i) (σ j) * sg σ := by
          simp only [spn, sg_ne s0]; split_ifs with h; /-> h : ↑i < 5 ↔ ↑j < 5  ⊢ sg (σ * Equiv.swap i j) = -1 * sg σ -/ · simp [sg_sw σ (Ne.symm ne) h]
          --> h : ¬(↑i < 5 ↔ ↑j < 5)  ⊢ sg (σ * Equiv.swap i j) = -0 * sg σ
          simp; by_contra k; /-> k : ¬sg (σ * Equiv.swap i j) = 0  ⊢ False -/ exact h (by simpa [sg_ne s0] using sg_ne k j)
        simp [o1, e, this]; /-> ⊢ … = sg σ * sg σ * J (σ i) (σ i) (σ j) (σ j) + -(sg σ * (spn (σ i) (σ j) * sg σ) * J (σ i) (σ j) (σ j) (σ i)) -/ ring
      --> τ : Equiv.Perm (Fin (n + 2));  k : τ ≠ σ ∧ τ ≠ σ * Equiv.swap i j
      --> h : ¬sg σ * sg τ * (J (σ i) (τ i) (σ j) (τ j) * ∏ k, S (σ (i.succAbove (m.succAbove k))) (τ (i.succAbove (m.succAbove k)))) = 0
      --> ⊢ False
      have z (a) (k : a ≠ i) (k' : a ≠ j) : τ a = σ a := by
        obtain ⟨l, rfl⟩ := Fin.exists_succAbove_eq k; obtain ⟨l, rfl⟩ := Fin.exists_succAbove_eq (show l ≠ m by rintro rfl; exact k' hm); /-> l : Fin n;  k : i.succAbove (m.succAbove l) ≠ i;  k' : i.succAbove (m.succAbove l) ≠ j  ⊢ τ (i.succAbove (m.succAbove l)) = σ (i.succAbove (m.succAbove l)) -/ exact Z h l
      obtain ⟨b, hb⟩ := τ.surjective (σ i)
      --> b : Fin (n + 2);  hb : τ b = σ i
      obtain ⟨c, hc⟩ := τ.surjective (σ j)
      --> c : Fin (n + 2);  hc : τ c = σ j
      simp only [ne_eq, Equiv.ext_iff, not_forall, Equiv.Perm.mul_apply, Equiv.swap_apply_def] at k
      --> k : (∃ x, ¬τ x = σ x) ∧ ∃ x, ¬τ x = σ (if x = i then j else if x = j then i else x)
      obtain ⟨⟨a, ha⟩, d, hd⟩ := k
      --> a : Fin (n + 2);  ha : ¬τ a = σ a;  d : Fin (n + 2)
      --> hd : ¬τ d = σ (if d = i then j else if d = j then i else d)
      have := σ.injective; have := z a; have := z b; have := z c; have := z d; clear * - ha hb hc hd z ne; have := σ.injective; /-> this : Function.Injective ⇑σ -/ grind
  have av (h : Fin (n + 2) → ℝ) : ∑ i, ∑ σ : Equiv.Perm (Fin (n + 2)), sg σ ^ 2 * h (σ i) = (∑ σ : Equiv.Perm (Fin (n + 2)), sg σ ^ 2) * ∑ a, h a := by
    rw [Finset.sum_comm, Finset.sum_mul]; /-> ⊢ ∑ y, ∑ x, sg y ^ 2 * h (y x) = ∑ i, sg i ^ 2 * ∑ a, h a -/ simp only [← Finset.mul_sum, Equiv.sum_comp]
  have av2 (h : Fin (n + 2) → Fin (n + 2) → ℝ) : ∑ i, ∑ j, ∑ σ : Equiv.Perm (Fin (n + 2)), sg σ ^ 2 * h (σ i) (σ j) = (∑ σ : Equiv.Perm (Fin (n + 2)), sg σ ^ 2) * ∑ a, ∑ b, h a b := by
    rw [Finset.sum_comm_cycle, Finset.sum_mul]; /-> ⊢ ∑ z, ∑ x, ∑ y, sg z ^ 2 * h (z x) (z y) = ∑ i, sg i ^ 2 * ∑ a, ∑ b, h a b -/ simp only [← Finset.mul_sum, Equiv.sum_comp _ (h _), Equiv.sum_comp _ fun a => ∑ b, h a b]
  have ex (i x) : ∑ σ : Equiv.Perm (Fin (n + 2)), sg σ * (φ (σ i) (x i) * ∏ l, φ (σ (i.succAbove l)) (x (i.succAbove l))) = ψ x := by simp only [ψ, Fin.prod_univ_succAbove _ i]
  have sm : ContDiff ℝ ∞ ψ := by fun_prop
  have HN := one (fun _ => 1) φ S (by simpa using hS) 0
  --> HN : HI (fun x => 1 * (∑ σ, sg σ * (φ (σ 0) (x 0) * ∏ l, φ (σ (Fin.succAbove 0 l)) (x (Fin.succAbove 0 l)))) ^ 2) (∑ σ, sg σ ^ 2 * S (σ 0) (σ 0))
  have HV := HI.usum (one _ _ _ hV)
  --> HV : HI (fun x => ∑ i, Vn L (x i) * (∑ σ, sg σ * (φ (σ i) (x i) * ∏ l, φ (σ (i.succAbove l)) (x (i.succAbove l)))) ^ 2) (∑ i, ∑ σ, sg σ ^ 2 * V (σ i) (σ i))
  have HJ := HI.usum fun i => HI.usum (two i)
  --> HJ : HI (fun x => ∑ i, ∑ i_1, 1 / ‖x i - x i_1‖ * ψ x ^ 2) (∑ i, ∑ i_1, ∑ σ, sg σ ^ 2 * (J (σ i) (σ i) (σ i_1) (σ i_1) - spn (σ i) (σ i_1) * J (σ i) (σ i_1) (σ i_1) (σ i)))
  have HT := HI.usum fun k => HI.usum (one (fun _ => 1) (fun a => dd (e3 k) (φ a)) (T k) (by simpa using hT k))
  --> HT : HI (fun x => ∑ i, ∑ i_1, 1 * (∑ σ, sg σ * (dd (e3 i) (φ (σ i_1)) (x i_1) * ∏ l, φ (σ (i_1.succAbove l)) (x (i_1.succAbove l)))) ^ 2) (∑ i, ∑ i_1, ∑ σ, sg σ ^ 2 * T i (σ i_1) (σ i_1))
  simp only [ex, o1, mul_one, av fun a => V a a, fun k => av fun a => T k a a, av2 fun a b => J a a b b - spn a b * J a b b a] at HN HV HJ HT
  --> HN : HI (fun x => 1 * ψ x ^ 2) (∑ x, sg x ^ 2)
  --> HV : HI (fun x => ∑ x_1, Vn L (x x_1) * ψ x ^ 2) ((∑ σ, sg σ ^ 2) * ∑ a, V a a)
  --> HJ : HI … ((∑ σ, sg σ ^ 2) * ∑ a, ∑ b, (J a a b b - spn a b * J a b b a))
  --> HT : HI … (∑ x, (∑ σ, sg σ ^ 2) * ∑ a, T x a a)
  have := uncut (L := L) sm (fun i j h k x => by
    --> i j : Fin (n + 2);  h : i ≠ j;  k : ↑i < 5 ↔ ↑j < 5;  x : Fin (n + 2) → Space
    --> ⊢ ψ (x ∘ ⇑(Equiv.swap i j)) = -ψ x
    simp only [ψ, ← Finset.sum_neg_distrib]
    --> ⊢ ∑ σ, sg σ * ∏ i_1, φ (σ i_1) ((x ∘ ⇑(Equiv.swap i j)) i_1) = ∑ x_1, -(sg x_1 * ∏ i, φ (x_1 i) (x i))
    exact Fintype.sum_equiv (Equiv.mulRight (Equiv.swap i j)) _ _ fun σ => by
      --> σ : Equiv.Perm (Fin (n + 2))
      --> ⊢ … = -(sg ((Equiv.mulRight (Equiv.swap i j)) σ) * ∏ i_1, φ (((Equiv.mulRight (Equiv.swap i j)) σ) i_1) (x i_1))
      simp only [Equiv.coe_mulRight, sg_sw σ h k, neg_mul, neg_neg]; congr 1; exact Fintype.prod_equiv (Equiv.swap i j) _ _ (by simp)) (by simpa using HN.1)
    (HT.congr fun x => by
      --> x : Cfg (n + 2)
      --> ⊢ ∑ i, ∑ i_1, 1 * (∑ σ, sg σ * (dd (e3 i) (φ (σ i_1)) (x i_1) * ∏ l, φ (σ (i_1.succAbove l)) (x (i_1.succAbove l)))) ^ 2 = kin ψ x
      rw [Finset.sum_comm, kin]; congr! 2 with i _ k; rw [one_mul]; congr 1
      --> i : Fin (n + 2);  a✝¹ : i ∈ Finset.univ;  k : Fin 3;  a✝ : k ∈ Finset.univ
      --> ⊢ ∑ σ, sg σ * (dd (e3 k) (φ (σ i)) (x i) * ∏ l, φ (σ (i.succAbove l)) (x (i.succAbove l))) = dd (ee i k) ψ x
      refine (dd_eq sm ?_).symm; simp only [← ex i]; simp [ee]
      --> ⊢ HasDerivAt (fun t => ∑ x_1, sg x_1 * (φ (x_1 i) (x i + t • e3 k) * ∏ x_2, φ (x_1 (i.succAbove x_2)) (x (i.succAbove x_2)))) (∑ σ, …) 0
      exact HasDerivAt.fun_sum fun σ _ => ((line (s _) _ _).mul_const _).const_mul _)
    ((((HJ.mul (1 / 2)).sub HV).sub (HN.mul (EE (n + 2) L))).congr fun x => by simp only [← Finset.sum_mul, pot, coul_eq]; /-> x : Cfg (n + 2)  ⊢ 1 / 2 * ((∑ i, ∑ i_1, 1 / ‖x i - x i_1‖) * ψ x ^ 2) - (∑ i, Vn L (x i)) * ψ x ^ 2 - EE (n + 2) L * (1 * ψ x ^ 2) = (1 / 2 * ∑ i, ∑ j, 1 / ‖x i - x j‖ - ∑ i, Vn L (x i) - EE (n + 2) L) * ψ x ^ 2 -/ ring)
  --> this : 0 ≤ (∑ x, (∑ σ, sg σ ^ 2) * ∑ a, T x a a) / 2 + (1 / 2 * ((∑ σ, sg σ ^ 2) * ∑ a, ∑ b, (J a a b b - spn a b * J a b b a)) - (∑ σ, sg σ ^ 2) * ∑ a, V a a - EE (n + 2) L * ∑ x, sg x ^ 2)
  rw [← Finset.mul_sum, Finset.sum_comm (f := fun k a => T k a a)] at this
  --> this : 0 ≤ ((∑ σ, sg σ ^ 2) * ∑ y, ∑ x, T x y y) / 2 + …
  exact le_of_mul_le_mul_left (by linarith) (Finset.sum_pos' (fun σ _ => sq_nonneg (sg σ)) ⟨(1 : Equiv.Perm (Fin (n + 2))), Finset.mem_univ _, by simp [sg, spn]⟩)

def nn (v R : ℝ) : ℝ := Real.exp (-R / v) / √(Real.pi * v) ^ 3
def ng (v : ℝ) (A y : Space) : ℝ := nn v (‖y - A‖ ^ 2)
def bo (v R : ℝ) : ℝ := 2 / √(Real.pi * v) * ∫ t in (0:ℝ)..1, t ^ (2 * 0) * Real.exp (-(R / v) * t ^ 2)
lemma ng_nn (v A y) : 0 ≤ ng v A y := by unfold ng nn; positivity
@[fun_prop] lemma ng_sm (v A) : ContDiff ℝ ∞ (ng v A) := by unfold ng nn; simp only [nsq, PiLp.sub_apply]; fun_prop
lemma gs1 {v : ℝ} (h : 0 < v) (P α β γ : ℝ) : HI (fun x => (α + β * (x - P) + γ * (x - P) ^ 2) * (Real.exp (-(x - P) ^ 2 / v) / √(Real.pi * v))) (α + γ * v / 2) := by
  have I (n : ℕ) : Integrable fun x : ℝ => x ^ n * Real.exp (-v⁻¹ * x ^ 2) := by simpa using integrable_rpow_mul_exp_neg_mul_sq (inv_pos.2 h) (s := n) (by linarith [n.cast_nonneg (α := ℝ)])
  have J (α β γ : ℝ) : Integrable fun x => (α + β * x + γ * x ^ 2) * Real.exp (-v⁻¹ * x ^ 2) := ((((I 0).const_mul α).add ((I 1).const_mul β)).add ((I 2).const_mul γ)).congr (ae_of_all _ fun x => by simp only [Pi.add_apply]; /-> x : ℝ  ⊢ α * (x ^ 0 * Real.exp (-v⁻¹ * x ^ 2)) + β * (x ^ 1 * Real.exp (-v⁻¹ * x ^ 2)) + γ * (x ^ 2 * Real.exp (-v⁻¹ * x ^ 2)) = (α + β * x + γ * x ^ 2) * Real.exp (-v⁻¹ * x ^ 2) -/ ring)
  have K : HI _ 0 := ⟨J (-γ * v / 2) β γ, integral_eq_zero_of_hasDerivAt_of_integrable (fun x => ((((hasDerivAt_id' x).const_mul _).const_add _).fun_add ((hasDerivAt_pow 2 x).const_mul _) |>.fun_mul ((hasDerivAt_pow 2 x).const_mul _).exp).congr_deriv (by
    --> x : ℝ
    --> ⊢ (-γ * v / 2 * 1 + 0 * (↑2 * x ^ (2 - 1))) * Real.exp (-v⁻¹ * x ^ 2) + (-β * v / 2 + -γ * v / 2 * x + 0 * x ^ 2) * (Real.exp (-v⁻¹ * x ^ 2) * (-v⁻¹ * (↑2 * x ^ (2 - 1)))) = (-γ * v / 2 + β * x + γ * x ^ 2) * Real.exp (-v⁻¹ * x ^ 2)
    generalize Real.exp _ = e; field_simp; ring)) (J _ _ _) (J (-β * v / 2) (-γ * v / 2) 0)⟩
  --> K : HI (fun x => (-γ * v / 2 + β * x + γ * x ^ 2) * Real.exp (-v⁻¹ * x ^ 2)) 0
  convert (HI.mp (e := MeasurableEquiv.subRight P) (measurePreserving_sub_right volume P) _ _).2 ((K.add (HI.mul ⟨integrable_exp_neg_mul_sq (inv_pos.2 h), integral_gaussian _⟩ (α + γ * v / 2))).mul (√(Real.pi * v))⁻¹) using 2 with x
  --> x : ℝ
  --> ⊢ … = (√(Real.pi * v))⁻¹ * ((-γ * v / 2 + β * (MeasurableEquiv.subRight P) x + γ * (MeasurableEquiv.subRight P) x ^ 2) * Real.exp (-v⁻¹ * (MeasurableEquiv.subRight P) x ^ 2) + (α + γ * v / 2) * Real.exp (-v⁻¹ * (MeasurableEquiv.subRight P) x ^ 2))
  · rw [show MeasurableEquiv.subRight P x = x - P from rfl]; /-> ⊢ … = (√(Real.pi * v))⁻¹ * ((-γ * v / 2 + β * (x - P) + γ * (x - P) ^ 2) * Real.exp (-v⁻¹ * (x - P) ^ 2) + (α + γ * v / 2) * Real.exp (-v⁻¹ * (x - P) ^ 2)) -/ ring_nf
  --> ⊢ α + γ * v / 2 = (√(Real.pi * v))⁻¹ * (0 + (α + γ * v / 2) * √(Real.pi / v⁻¹))
  · rw [div_inv_eq_mul]; field_simp; /-> ⊢ (α * 2 + γ * v) * √(v * Real.pi) = 2 * 0 + (α * 2 + γ * v) * √(v * Real.pi) -/ ring
lemma gs3 {v : ℝ} (h : 0 < v) (P : Space) (k : Fin 3) (α β γ : ℝ) : HI (fun y : Space => (α + β * (y k - P k) + γ * (y k - P k) ^ 2) * ng v P y) (α + γ * v / 2) := by
  rw [← HI.mp (e := MeasurableEquiv.toLp 2 (Fin 3 → ℝ)) (PiLp.volume_preserving_toLp _)]
  --> ⊢ HI (fun x => (α + β * (((MeasurableEquiv.toLp 2 (Fin 3 → ℝ)) x).ofLp k - P.ofLp k) + γ * (((MeasurableEquiv.toLp 2 (Fin 3 → ℝ)) x).ofLp k - P.ofLp k) ^ 2) * ng v P ((MeasurableEquiv.toLp 2 (Fin 3 → ℝ)) x)) (α + γ * v / 2)
  convert HI.pi fun l => gs1 h (P l) (if l = k then α else 1) (if l = k then β else 0) (if l = k then γ else 0) using 1
  --> ⊢ … = fun x => ∏ k_1, ((if k_1 = k then α else 1) + (if k_1 = k then β else 0) * (x k_1 - P.ofLp k_1) + (if k_1 = k then γ else 0) * (x k_1 - P.ofLp k_1) ^ 2) * (Real.exp (-(x k_1 - P.ofLp k_1) ^ 2 / v) / √(Real.pi * v))
  · funext y; /-> y : Fin 3 → ℝ  ⊢ (α + β * ((… y).ofLp k - P.ofLp k) + γ * ((… y).ofLp k - P.ofLp k) ^ 2) * ng v P (… y) = ∏ k_1, ((if k_1 = k then α else 1) + (if k_1 = k then β else 0) * (y k_1 - P.ofLp k_1) + (if k_1 = k then γ else 0) * (y k_1 - P.ofLp k_1) ^ 2) * (Real.exp (-(y k_1 - P.ofLp k_1) ^ 2 / v) / √(Real.pi * v)) -/ fin_cases k <;> simp [Fin.prod_univ_three, ng, nn, nsq, add_div, Real.exp_add] <;> ring
  --> ⊢ α + γ * v / 2 = ∏ k_1, ((if k_1 = k then α else 1) + (if k_1 = k then γ else 0) * v / 2)
  · fin_cases k <;> simp [Fin.prod_univ_three]
lemma gs0 {v : ℝ} (h : 0 < v) (P) : HI (ng v P) 1 := by simpa using gs3 h P 0 1 0 0
lemma ng_mul {v w : ℝ} (h : 0 < v) (k : 0 < w) (A B y) : ng v A y * ng w B y = ng (v + w) B A * ng (v * w / (v + w)) ((v + w)⁻¹ • (w • A + v • B)) y := by
  simp only [ng, nn, div_mul_div_comm, ← Real.exp_add, ← mul_pow]; congr 2
  --> ⊢ -‖y - A‖ ^ 2 / v + -‖y - B‖ ^ 2 / w = -‖A - B‖ ^ 2 / (v + w) + -‖y - (v + w)⁻¹ • (w • A + v • B)‖ ^ 2 / (v * w / (v + w))
  · simp [nsq]; field_simp; ring
  --> ⊢ √(Real.pi * v) * √(Real.pi * w) = √(Real.pi * (v + w)) * √(Real.pi * (v * w / (v + w)))
  · rw [← Real.sqrt_mul (by positivity), ← Real.sqrt_mul (by positivity)]; congr 1; /-> ⊢ Real.pi * v * (Real.pi * w) = Real.pi * (v + w) * (Real.pi * (v * w / (v + w))) -/ field_simp
lemma ng_conv {v w : ℝ} (h : 0 < v) (k : 0 < w) (A B) : HI (fun y => ng v A y * ng w B y) (ng (v + w) B A) := by
  simpa only [ng_mul h k, mul_one] using (gs0 (v := v * w / (v + w)) (by positivity) _).mul (ng (v + w) B A)
lemma tonelli {X Y : Type*} [MeasurableSpace X] [MeasureSpace Y] [SFinite (volume : Measure Y)] {μ : Measure X} {F : X × Y → ℝ} {G} (m : Measurable F) (p : ∀ q, 0 ≤ F q) (h : ∀ᵐ x ∂μ, HI (fun y => F (x, y)) (G x)) (I : Integrable G μ) : Integrable F (μ.prod volume) :=
  (integrable_prod_iff m.aestronglyMeasurable).2 ⟨h.mono fun _ h => h.1, I.congr (h.mono fun x h => by simp only [Real.norm_of_nonneg (p _), h.2])⟩
lemma coul {X : Type*} [MeasureSpace X] [SFinite (volume : Measure X)] {F : X → ℝ} {d : X → Space} {v R : ℝ} (v0 : 0 < v) (m : Measurable F) (md : Measurable d) (p : ∀ x, 0 ≤ F x)
    (h : ∀ w > 0, HI (fun x => nn w (‖d x‖ ^ 2) * F x) (nn (v + w) R)) : HI (fun x => 1 / ‖d x‖ * F x) (bo v R) := by
  have P (u) := (Continuous.integral_hasStrictDerivAt (f := fun t => Real.exp (-R * t ^ 2)) (by fun_prop) 0 u).hasDerivAt
  --> P : ∀ (u : ℝ), HasDerivAt (fun u => ∫ (x : ℝ) in 0..u, Real.exp (-R * x ^ 2)) (Real.exp (-R * u ^ 2)) u
  have D (w) (l : w ∈ Set.Ici (0:ℝ)) : HasDerivAt (fun w => -2 / √Real.pi ^ 3 * ∫ t in (0:ℝ)..(√(v + w))⁻¹, Real.exp (-R * t ^ 2)) (nn (v + w) R) w := by
    have l : 0 < v + w := add_pos_of_pos_of_nonneg v0 l
    refine (((P _).comp w ((((hasDerivAt_id' w).const_add v).sqrt l.ne').fun_inv (by positivity))).const_mul _).congr_deriv ?_
    --> ⊢ -2 / √Real.pi ^ 3 * (Real.exp (-R * (√(v + w))⁻¹ ^ 2) * (-(1 / (2 * √(v + w))) / √(v + w) ^ 2)) = nn (v + w) R
    rw [inv_pow, nn, Real.sqrt_mul Real.pi_pos.le]; nth_rw 1 [Real.sq_sqrt l.le]; /-> ⊢ -2 / √Real.pi ^ 3 * (Real.exp (-R * (v + w)⁻¹) * …) = Real.exp (-R / (v + w)) / (√Real.pi * √(v + w)) ^ 3 -/ ring_nf
  have N (w R) : 0 ≤ nn w R := by unfold nn; /-> ⊢ 0 ≤ Real.exp (-R / w) / √(Real.pi * w) ^ 3 -/ positivity
  have T := ((P 0).continuousAt.tendsto.comp (Real.tendsto_sqrt_atTop.comp (tendsto_atTop_add_const_left _ v tendsto_id)).inv_tendsto_atTop).const_mul (-2 / √Real.pi ^ 3)
  --> T : Tendsto (fun x => -2 / √Real.pi ^ 3 * ((fun u => ∫ (x : ℝ) in 0..u, Real.exp (-R * x ^ 2)) ∘ ((fun x => √x) ∘ fun x => v + id x)⁻¹) x) atTop (𝓝 (-2 / √Real.pi ^ 3 * ∫ (x : ℝ) in 0..0, Real.exp (-R * x ^ 2)))
  have I := tonelli (μ := volume.restrict (Set.Ioi (0:ℝ))) (F := fun q : ℝ × X => nn q.1 (‖d q.2‖ ^ 2) * F q.2) (by unfold nn; fun_prop) (fun q => mul_nonneg (N _ _) (p _)) (ae_restrict_of_forall_mem measurableSet_Ioi h) (integrableOn_Ioi_deriv_of_nonneg' D (fun _ _ => N _ _) T)
  --> I : Integrable (fun q => nn q.1 (‖d q.2‖ ^ 2) * F q.2) ((volume.restrict (Set.Ioi 0)).prod volume)
  have e (r : ℝ) (l : 0 ≤ r) : Real.pi * ∫ w in Set.Ioi 0, nn w (r ^ 2) = 1 / r := by
    have := integral_comp_rpow_Ioi (fun t => 2 / √Real.pi ^ 3 * Real.exp (-r ^ 2 * t ^ 2)) (p := -(1 / 2)) (by simp)
    --> this : ∫ (x : ℝ) in Set.Ioi 0, (|(-(1 / 2))| * x ^ (-(1 / 2) - 1)) • (2 / √Real.pi ^ 3 * Real.exp (-r ^ 2 * (x ^ (-(1 / 2))) ^ 2)) = ∫ (y : ℝ) in Set.Ioi 0, 2 / √Real.pi ^ 3 * Real.exp (-r ^ 2 * y ^ 2)
    rw [integral_const_mul, integral_gaussian_Ioi, setIntegral_congr_fun (g := fun w => nn w (r ^ 2)) measurableSet_Ioi fun w (h : 0 < w) => ?_] at this
    --> this : ∫ (x : ℝ) in Set.Ioi 0, nn x (r ^ 2) ∂volume = 2 / √Real.pi ^ 3 * (√(Real.pi / r ^ 2) / 2)
    · rw [this, Real.sqrt_div Real.pi_pos.le, Real.sqrt_sq l]; field_simp; /-> ⊢ Real.pi / r = √Real.pi ^ 2 / r -/ rw [Real.sq_sqrt Real.pi_pos.le]
    --> this : … = 2 / √Real.pi ^ 3 * (√(Real.pi / r ^ 2) / 2);  w : ℝ;  h : 0 < w
    --> ⊢ (|(-(1 / 2))| * w ^ (-(1 / 2) - 1)) • (2 / √Real.pi ^ 3 * Real.exp (-r ^ 2 * (w ^ (-(1 / 2))) ^ 2)) = (fun w => nn w (r ^ 2)) w
    simp only [Real.rpow_sub_one h.ne', Real.rpow_neg h.le, ← Real.sqrt_eq_rpow, nn, Real.sqrt_mul Real.pi_pos.le, mul_pow, pow_succ (√w) 2, inv_pow, Real.sq_sqrt h.le]; norm_num; /-> ⊢ 1 / 2 * ((√w)⁻¹ / w) * (2 / √Real.pi ^ 3 * Real.exp (-(r ^ 2 * w⁻¹))) = Real.exp (-r ^ 2 / w) / (√Real.pi ^ 3 * (w * √w)) -/ ring_nf
  convert (hi I.integral_prod_right).mul Real.pi using 1
  --> ⊢ (fun x => 1 / ‖d x‖ * F x) = fun x => Real.pi * ∫ (x_1 : ℝ) in Set.Ioi 0, nn (x_1, x).1 (‖d (x_1, x).2‖ ^ 2) * F (x_1, x).2
  · simp only [integral_mul_const, ← mul_assoc, e _ (norm_nonneg _)]
  --> ⊢ bo v R = Real.pi * ∫ (x : X), ∫ (x_1 : ℝ) in Set.Ioi 0, nn (x_1, x).1 (‖d (x_1, x).2‖ ^ 2) * F (x_1, x).2
  rw [← integral_prod_symm _ I, integral_prod _ I, setIntegral_congr_fun measurableSet_Ioi fun w l => (h w l).2, integral_Ioi_of_hasDerivAt_of_nonneg' D (fun _ _ => N _ _) T]
  --> ⊢ bo v R = Real.pi * ((-2 / √Real.pi ^ 3 * ∫ (x : ℝ) in 0..0, Real.exp (-R * x ^ 2)) - -2 / √Real.pi ^ 3 * ∫ (t : ℝ) in 0..(√(v + 0))⁻¹, Real.exp (-R * t ^ 2))
  have := intervalIntegral.smul_integral_comp_mul_left (a := 0) (b := 1) (fun t => Real.exp (-R * t ^ 2)) (√v)⁻¹
  --> this : (√v)⁻¹ • ∫ (x : ℝ) in 0..1, Real.exp (-R * ((√v)⁻¹ * x) ^ 2) = ∫ (x : ℝ) in (√v)⁻¹ * 0..(√v)⁻¹ * 1, Real.exp (-R * x ^ 2)
  simp only [mul_zero, mul_one, mul_pow, inv_pow, Real.sq_sqrt v0.le] at this
  --> this : (√v)⁻¹ • ∫ (x : ℝ) in 0..1, Real.exp (-R * (v⁻¹ * x ^ 2)) = ∫ (x : ℝ) in 0..(√v)⁻¹, Real.exp (-R * x ^ 2)
  rw [add_zero, ← this, bo, pow_succ _ 2, Real.sq_sqrt Real.pi_pos.le, Real.sqrt_mul Real.pi_pos.le]; simp; /-> ⊢ 2 / (√Real.pi * √v) * ∫ (t : ℝ) in 0..1, Real.exp (-(R / v * t ^ 2)) = -(Real.pi * (-2 / (Real.pi * √Real.pi) * ((√v)⁻¹ * ∫ (x : ℝ) in 0..1, Real.exp (-(R * (v⁻¹ * x ^ 2)))))) -/ field_simp
lemma ng_nuc {v : ℝ} (h : 0 < v) (A B) : HI (fun y => 1 / ‖y - B‖ * ng v A y) (bo v (‖A - B‖ ^ 2)) :=
  coul h (ng_sm _ _).continuous.measurable (by fun_prop) (ng_nn _ _) fun w k => (ng_conv h k A B).congr fun _ => mul_comm _ _
lemma ng_eri {v u : ℝ} (h : 0 < v) (k : 0 < u) (A B) : HI (fun p : Space × Space => 1 / ‖p.1 - p.2‖ * (ng v A p.1 * ng u B p.2)) (bo (v + u) (‖A - B‖ ^ 2)) := by
  refine coul (add_pos h k) (by unfold ng nn; fun_prop) (by fun_prop) (fun _ => by unfold ng nn; positivity) fun w l => ?_
  --> w : ℝ;  l : w > 0
  --> ⊢ HI (fun x => nn w (‖x.1 - x.2‖ ^ 2) * (ng v A x.1 * ng u B x.2)) (nn (v + u + w) (‖A - B‖ ^ 2))
  have a (x) : HI (fun y => nn w (‖x - y‖ ^ 2) * (ng v A x * ng u B y)) (ng v A x * ng (u + w) B x) := add_comm w u ▸ ((ng_conv l k x B).mul _).congr fun y => by rw [norm_sub_rev]; unfold ng; /-> x y : Space  ⊢ nn v (‖x - A‖ ^ 2) * (nn w (‖y - x‖ ^ 2) * nn u (‖y - B‖ ^ 2)) = nn w (‖y - x‖ ^ 2) * (nn v (‖x - A‖ ^ 2) * nn u (‖y - B‖ ^ 2)) -/ ring
  have b := ng_conv h (add_pos k l) A B
  --> b : HI (fun y => ng v A y * ng (u + w) B y) (ng (v + (u + w)) B A)
  have I := tonelli (F := fun p : Space × Space => nn w (‖p.1 - p.2‖ ^ 2) * (ng v A p.1 * ng u B p.2)) (by unfold ng nn; fun_prop) (fun _ => by unfold ng nn; positivity) (ae_of_all _ a) b.1
  --> I : Integrable (fun p => nn w (‖p.1 - p.2‖ ^ 2) * (ng v A p.1 * ng u B p.2)) (volume.prod volume)
  exact ⟨I, (integral_prod _ I).trans (by simp only [(a _).2, b.2, add_assoc]; /-> ⊢ ng (v + (u + w)) B A = nn (v + (u + w)) (‖A - B‖ ^ 2) -/ rfl)⟩
def ax (c : ℝ) : Space := !₂[0, 0, c]
lemma ax_sq (a b) : ‖ax a - ax b‖ ^ 2 = (a - b) ^ 2 := by simp [nsq, ax]
lemma elim {N M : ℕ} (L : ℕ → ℕ → ℝ) (E : ℕ → ℕ → ℕ → ℝ) (h : ∀ n a k, E (n + 1) a k = E n a k - (∑ m ∈ range N, L n m * E n a m) / (∑ m ∈ range N, L n m * E n n m) * E n n k)
    (z : ∀ n < M, 0 < ∑ m ∈ range N, L n m * E n n m) : ∀ n ≤ M, ∀ j < n, ∀ a, ∑ m ∈ range N, L j m * E n a m = 0
  | 0, _, _, l, _ => by omega
  | n + 1, l, j, k, a => by
    --> ⊢ ∑ m ∈ range N, L j m * E (n + 1) a m = 0
    simp only [h, mul_sub, Finset.sum_sub_distrib, mul_left_comm (L j _), ← Finset.mul_sum]
    --> ⊢ ∑ x ∈ range N, L j x * E n a x - ((∑ m ∈ range N, L n m * E n a m) / ∑ m ∈ range N, L n m * E n n m) * ∑ i ∈ range N, L j i * E n n i = 0
    rcases Nat.lt_succ_iff_lt_or_eq.1 k with k | rfl
    --> k : j < n
    · simp [elim L E h z n (by omega) j k]
    --> l : j + 1 ≤ M;  k : j < j + 1
    --> ⊢ ∑ x ∈ range N, L j x * E j a x - ((∑ m ∈ range N, L j m * E j a m) / ∑ m ∈ range N, L j m * E j j m) * ∑ i ∈ range N, L j i * E j j i = 0
    · simp [(z j l).ne']
def PV (v : ℕ → ℝ) (m l : ℕ) : ℝ := v m * v l / (v m + v l)
def PC (v c : ℕ → ℝ) (m l : ℕ) : ℝ := (v l * c m + v m * c l) / (v m + v l)
def OV (v c : ℕ → ℝ) (m l : ℕ) : ℝ := nn (v m + v l) ((c m - c l) ^ 2)
lemma ibp3 {X : Fin 3 → Space → ℝ} {f} (h : ∀ k, ContDiff ℝ ∞ (X k)) (t : Test f) : HI (fun y => ∑ k, (dd (e3 k) (X k) y * f y ^ 2 + 2 * X k y * dd (e3 k) f y * f y)) 0 := by
  have s := t.sm
  --> s : ContDiff ℝ ∞ f
  simpa using HI.usum fun k => HI.congr (g := fun y => dd (e3 k) (X k) y * f y ^ 2 + 2 * X k y * dd (e3 k) f y * f y) ⟨(((t.mul s).mul (h k)).dd (e3 k)).int, ((t.mul s).mul (h k)).int_dd _⟩ fun y => by rw [dd_mul (h k) (s.mul s), dd_mul s s]; /-> k : Fin 3;  y : Space  ⊢ dd (e3 k) (X k) y * (f y * f y) + X k y * (dd (e3 k) f y * f y + f y * dd (e3 k) f y) = dd (e3 k) (X k) y * f y ^ 2 + 2 * X k y * dd (e3 k) f y * f y -/ ring
lemma hole {δ : ℝ} (h : 0 < δ) {f : Space → ℝ} (t : Test f) : ∃ H, HI H 0 ∧ ∀ y : Space, f y ^ 2 / (2 * max (√(y 0 ^ 2 + y 1 ^ 2)) δ) - k3 f y - f y ^ 2 ≤ H y := by
  set r := fun y : Space => (√(y 0 * y 0 + y 1 * y 1 + δ ^ 2))⁻¹
  have p (y : Space) : 0 < y 0 * y 0 + y 1 * y 1 + δ ^ 2 := by simp only [← sq]; /-> ⊢ 0 < y.ofLp 0 ^ 2 + y.ofLp 1 ^ 2 + δ ^ 2 -/ positivity
  have s : ContDiff ℝ ∞ r := (ContDiff.sqrt (by fun_prop) fun y => (p y).ne').inv fun y => (Real.sqrt_pos.2 (p y)).ne'
  refine ⟨_, ibp3 (X := fun k y => (if k = 2 then 0 else 1) * y k * r y) (fun k => by fun_prop) t, fun y => ?_⟩
  --> y : Space
  --> ⊢ … ≤ ∑ k, (dd (e3 k) (fun y => (if k = 2 then 0 else 1) * y.ofLp k * r y) y * f y ^ 2 + 2 * ((if k = 2 then 0 else 1) * y.ofLp k * r y) * dd (e3 k) f y * f y)
  have r0 : 0 < r y := inv_pos.2 (Real.sqrt_pos.2 (p y))
  have d (v) : dd v r y = -r y ^ 3 * (y 0 * v 0 + y 1 * v 1) := by
    rw [dd_comp (f := fun y : Space => y 0 * y 0 + y 1 * y 1 + δ ^ 2) (φ := fun t => (√t)⁻¹) (by fun_prop) ((Real.hasDerivAt_sqrt (p y).ne').fun_inv (Real.sqrt_pos.2 (p y)).ne')]
    --> ⊢ -(1 / (2 * √(y.ofLp 0 * y.ofLp 0 + y.ofLp 1 * y.ofLp 1 + δ ^ 2))) / √(y.ofLp 0 * y.ofLp 0 + y.ofLp 1 * y.ofLp 1 + δ ^ 2) ^ 2 * dd v (fun y => y.ofLp 0 * y.ofLp 0 + y.ofLp 1 * y.ofLp 1 + δ ^ 2) y = …
    simp (disch := fun_prop) only [dd_add, dd_mul, dd_const, dd_coord, r]; generalize √_ = t; /-> t : ℝ  ⊢ -(1 / (2 * t)) / t ^ 2 * (v.ofLp 0 * y.ofLp 0 + y.ofLp 0 * v.ofLp 0 + (v.ofLp 1 * y.ofLp 1 + y.ofLp 1 * v.ofLp 1) + 0) = -t⁻¹ ^ 3 * … -/ ring
  have e : r y ^ 2 * (y 0 * y 0 + y 1 * y 1 + δ ^ 2) = 1 := by rw [inv_pow, Real.sq_sqrt (p y).le, inv_mul_cancel₀ (p y).ne']
  have l : (2 * max (√(y 0 ^ 2 + y 1 ^ 2)) δ)⁻¹ ≤ r y := inv_anti₀ (Real.sqrt_pos.2 (p y)) (Real.sqrt_le_iff.2 ⟨by positivity, by
    --> ⊢ y.ofLp 0 * y.ofLp 0 + y.ofLp 1 * y.ofLp 1 + δ ^ 2 ≤ (2 * max (√(y.ofLp 0 ^ 2 + y.ofLp 1 ^ 2)) δ) ^ 2
    nlinarith [(Real.sqrt_le_iff.1 (le_max_left (√(y 0 ^ 2 + y 1 ^ 2)) δ)).2, le_max_right (√(y 0 ^ 2 + y 1 ^ 2)) δ]⟩)
  clear_value r
  simp (disch := fun_prop) only [dd_mul, dd_const, dd_coord, d]; simp [Fin.sum_univ_three, k3]
  --> ⊢ … ≤ (r y + -(y.ofLp 0 * (r y ^ 3 * y.ofLp 0))) * f y ^ 2 + 2 * (y.ofLp 0 * r y) * dd (e3 0) f y * f y + ((r y + -(y.ofLp 1 * (r y ^ 3 * y.ofLp 1))) * f y ^ 2 + 2 * (y.ofLp 1 * r y) * dd (e3 1) f y * f y) + f y ^ 2 + (dd (e3 0) f y ^ 2 + dd (e3 1) f y ^ 2 + dd (e3 2) f y ^ 2)
  linear_combination f y ^ 2 * l + (r y + 1) * f y ^ 2 * e + (r y + 1) * sq_nonneg (f y * r y * δ) + sq_nonneg (dd (e3 0) f y + y 0 * r y * f y) + sq_nonneg (dd (e3 1) f y + y 1 * r y * f y) + sq_nonneg (dd (e3 2) f y)
end Bd
end


/-! ## Part B5 -/
noncomputable section
namespace Bd
open MeasureTheory Filter Topology
open scoped ContDiff RealInnerProductSpace
open Finset (range)
lemma sc2 {s t : Finset ℕ} {f g : ℕ → ℕ → ℝ} (h : ∀ m ∈ s, ∀ l ∈ t, f m l = g m l) : ∑ m ∈ s, ∑ l ∈ t, f m l = ∑ m ∈ s, ∑ l ∈ t, g m l := Finset.sum_congr rfl fun m k => Finset.sum_congr rfl (h m k)
lemma ng_nuc' {v : ℝ} (h : 0 < v) (A B) : HI (fun y => 1 / ‖y - ax B‖ * ng v (ax A) y) (bo v ((A - B) ^ 2)) := by rw [← ax_sq]; /-> ⊢ HI (fun y => 1 / ‖y - ax B‖ * ng v (ax A) y) (bo v (‖ax A - ax B‖ ^ 2)) -/ exact ng_nuc h _ _
lemma ng_eri' {v u : ℝ} (h : 0 < v) (k : 0 < u) (A B) : HI (fun p : Space × Space => 1 / ‖p.1 - p.2‖ * (ng v (ax A) p.1 * ng u (ax B) p.2)) (bo (v + u) ((A - B) ^ 2)) := by rw [← ax_sq]; /-> ⊢ HI (fun p => 1 / ‖p.1 - p.2‖ * (ng v (ax A) p.1 * ng u (ax B) p.2)) (bo (v + u) (‖ax A - ax B‖ ^ 2)) -/ exact ng_eri h k _ _
set_option maxHeartbeats 250000 in
lemma rhf (n : ℕ) (v c q z : ℕ → ℝ) (C : ℕ → ℕ → ℝ) (D : ℕ → ℕ → ℕ → ℕ → ℝ) (hD : ∀ a b m l, D a b m l = C a m * C b l * OV v c m l) (v0 : ∀ m ∈ range n, 0 < v m)
    (J : ℕ → ℕ → ℕ → ℕ → ℝ) (eJ : ∀ a b e f, J a b e f = ∑ m ∈ range n, ∑ l ∈ range n, D a b m l * ∑ r ∈ range n, ∑ s ∈ range n, D e f r s * bo (PV v m l + PV v r s) ((PC v c m l - PC v c r s) ^ 2))
    (o : ∀ b < 5, ∀ a ≤ b, ∑ m ∈ range n, ∑ l ∈ range n, D a b m l = if a = b then 1 else 0) (L) (Z : ℝ) (hL : ∀ y, Vn L y = Z * ∑ A ∈ range 4, q A * (1 / ‖y - ax (z A)‖)) :
    EE 10 L ≤ (∑ a ∈ range 5, ∑ m ∈ range n, ∑ l ∈ range n, D a a m l * (6 / (v m + v l) - 4 * (c m - c l) ^ 2 / (v m + v l) ^ 2))
      + (∑ a ∈ range 5, ∑ b ∈ range 5, (2 * J a a b b - J a b b a))
      - Z * (2 * ∑ a ∈ range 5, ∑ m ∈ range n, ∑ l ∈ range n, D a a m l * ∑ A ∈ range 4, q A * bo (PV v m l) ((PC v c m l - z A) ^ 2)) := by
  set φ := fun a y => ∑ m ∈ range n, C a m * ng (v m) (ax (c m)) y
  have p0 {m l} (h : m ∈ range n) (k : l ∈ range n) : 0 < PV v m l := by have := v0 m h; have := v0 l k; unfold PV; /-> this✝ : 0 < v m;  this : 0 < v l  ⊢ 0 < v m * v l / (v m + v l) -/ positivity
  have e0 {m l} (h : m ∈ range n) (k : l ∈ range n) (y) : ng (v m) (ax (c m)) y * ng (v l) (ax (c l)) y = OV v c m l * ng (PV v m l) (ax (PC v c m l)) y := by
    rw [ng_mul (v0 m h) (v0 l k), ng, ax_sq]; refine congrArg (fun P => OV v c m l * ng (PV v m l) P y) ?_; ext k; fin_cases k <;> simp [ax, PC]; /-> ⊢ (v m + v l)⁻¹ * (v l * c m) + (v m + v l)⁻¹ * (v m * c l) = (v l * c m + v m * c l) / (v m + v l) -/ ring
  have e (a b y) : φ a y * φ b y = ∑ m ∈ range n, ∑ l ∈ range n, D a b m l * ng (PV v m l) (ax (PC v c m l)) y := by
    rw [Finset.sum_mul_sum]; refine sc2 fun m h l k => ?_; rw [hD]; /-> m : ℕ;  h : m ∈ range n;  l : ℕ;  k : l ∈ range n  ⊢ C a m * ng (v m) (ax (c m)) y * (C b l * ng (v l) (ax (c l)) y) = C a m * C b l * OV v c m l * ng (PV v m l) (ax (PC v c m l)) y -/ linear_combination C a m * C b l * e0 h k y
  have hS (a b) : HI (fun y => φ a y * φ b y) (∑ m ∈ range n, ∑ l ∈ range n, D a b m l) := by
    simpa only [e, mul_one] using HI.sum _ fun m h => HI.sum _ fun l k => (gs0 (p0 h k) (ax (PC v c m l))).mul (D a b m l)
  have dφ (a k y) : dd (e3 k) (φ a) y = ∑ m ∈ range n, C a m * (-2 * (y k - ax (c m) k) / v m * ng (v m) (ax (c m)) y) := dd_eq (by fun_prop) (HasDerivAt.fun_sum fun m _ => HasDerivAt.const_mul _ (
    ((((((hasDerivAt_id' (0:ℝ)).smul_const (e3 k)).const_add y).sub_const (ax (c m))).norm_sq.fun_neg.div_const (v m)).exp.div_const _).congr_deriv (by simp [ng, nn, e3, EuclideanSpace.inner_single_right]; /-> a : ℕ;  k : Fin 3;  y : Space;  m : ℕ;  x✝ : m ∈ range n  ⊢ Real.exp (-‖y - ax (c m)‖ ^ 2 / v m) * (-(2 * (y.ofLp k - (ax (c m)).ofLp k)) / v m) / √(Real.pi * v m) ^ 3 = -(2 * (y.ofLp k - (ax (c m)).ofLp k)) / v m * (Real.exp (-‖y - ax (c m)‖ ^ 2 / v m) / √(Real.pi * v m) ^ 3) -/ ring)))
  have hT (k a b) : HI (fun y => dd (e3 k) (φ a) y * dd (e3 k) (φ b) y) (∑ m ∈ range n, ∑ l ∈ range n, D a b m l * (2 / (v m + v l) - 4 * ax (c m - c l) k ^ 2 / (v m + v l) ^ 2)) := by
    simp only [dφ, Finset.sum_mul_sum]; refine HI.sum _ fun m h => HI.sum _ fun l h' => ?_
    --> m : ℕ;  h : m ∈ range n;  l : ℕ;  h' : l ∈ range n
    --> ⊢ HI (fun y => C a m * (-2 * (y.ofLp k - (ax (c m)).ofLp k) / v m * ng (v m) (ax (c m)) y) * (C b l * (-2 * (y.ofLp k - (ax (c l)).ofLp k) / v l * ng (v l) (ax (c l)) y))) (D a b m l * …)
    convert (gs3 (p0 h h') (ax (PC v c m l)) k ((ax (PC v c m l) k - ax (c m) k) * (ax (PC v c m l) k - ax (c l) k)) (2 * ax (PC v c m l) k - ax (c m) k - ax (c l) k) 1).mul (D a b m l * 4 / v m / v l) using 1
    --> ⊢ … = fun x => D a b m l * 4 / v m / v l * ((((ax (PC v c m l)).ofLp k - (ax (c m)).ofLp k) * ((ax (PC v c m l)).ofLp k - (ax (c l)).ofLp k) + (2 * (ax (PC v c m l)).ofLp k - (ax (c m)).ofLp k - (ax (c l)).ofLp k) * (x.ofLp k - (ax (PC v c m l)).ofLp k) + 1 * (x.ofLp k - (ax (PC v c m l)).ofLp k) ^ 2) * ng (PV v m l) (ax (PC v c m l)) x)
    · funext y; rw [hD]; /-> y : Space  ⊢ … = C a m * C b l * OV v c m l * 4 / v m / v l * ((… + … * (y.ofLp k - (ax (PC v c m l)).ofLp k) + 1 * (y.ofLp k - (ax (PC v c m l)).ofLp k) ^ 2) * ng (PV v m l) (ax (PC v c m l)) y) -/ linear_combination C a m * C b l * 4 / v m / v l * (y k - ax (c m) k) * (y k - ax (c l) k) * e0 h h' y
    --> ⊢ D a b m l * … = D a b m l * 4 / v m / v l * (((ax (PC v c m l)).ofLp k - (ax (c m)).ofLp k) * ((ax (PC v c m l)).ofLp k - (ax (c l)).ofLp k) + 1 * PV v m l / 2)
    · have := v0 m h; have := v0 l h'; /-> this✝ : 0 < v m;  this : 0 < v l -/ fin_cases k <;> simp [ax, PV, PC] <;> field_simp <;> ring
  have hV (a b) : HI (fun y => Vn L y * (φ a y * φ b y)) _ := ((HI.sum _ fun m h => HI.sum _ fun l k => (HI.sum (range 4) fun A _ => (ng_nuc' (p0 h k) (PC v c m l) (z A)).mul (q A)).mul (D a b m l)).mul Z).congr fun y => by
    --> a b : ℕ;  y : Space
    --> ⊢ Z * ∑ i ∈ range n, ∑ i_1 ∈ range n, D a b i i_1 * ∑ i_2 ∈ range 4, q i_2 * (1 / ‖y - ax (z i_2)‖ * ng (PV v i i_1) (ax (PC v c i i_1)) y) = Vn L y * (φ a y * φ b y)
    rw [e, hL, mul_assoc]; refine congrArg _ ?_; simp only [Finset.mul_sum (range n)]; refine sc2 fun _ _ _ _ => ?_; simp only [← mul_assoc, ← Finset.sum_mul]; /-> x✝² : x✝³ ∈ range n;  x✝ : x✝¹ ∈ range n  ⊢ (D a b x✝³ x✝¹ * ∑ i ∈ range 4, q i * (1 / ‖y - ax (z i)‖)) * ng (PV v x✝³ x✝¹) (ax (PC v c x✝³ x✝¹)) y = (∑ A ∈ range 4, q A * (1 / ‖y - ax (z A)‖)) * D a b x✝³ x✝¹ * ng (PV v x✝³ x✝¹) (ax (PC v c x✝³ x✝¹)) y -/ ring
  --> hV : ∀ (a b : ℕ), HI (fun y => Vn L y * (φ a y * φ b y)) (Z * ∑ i ∈ range n, ∑ i_1 ∈ range n, D a b i i_1 * ∑ i_2 ∈ range 4, q i_2 * bo (PV v i i_1) ((PC v c i i_1 - z i_2) ^ 2))
  have hJ (a b f g) : HI (fun p : Space × Space => 1 / ‖p.1 - p.2‖ * (φ a p.1 * φ b p.1 * (φ f p.2 * φ g p.2))) (J a b f g) := by
    rw [eJ]; refine (HI.sum _ fun m h => HI.sum _ fun l k => (HI.sum _ fun r h' => HI.sum _ fun s k' => (ng_eri' (p0 h k) (p0 h' k') (PC v c m l) (PC v c r s)).mul (D f g r s)).mul (D a b m l)).congr fun p => ?_
    --> p : Space × Space
    --> ⊢ ∑ i ∈ range n, ∑ i_1 ∈ range n, D a b i i_1 * ∑ i_2 ∈ range n, ∑ i_3 ∈ range n, D f g i_2 i_3 * (1 / ‖p.1 - p.2‖ * (ng (PV v i i_1) (ax (PC v c i i_1)) p.1 * ng (PV v i_2 i_3) (ax (PC v c i_2 i_3)) p.2)) = …
    simp only [e, Finset.sum_mul]; simp only [Finset.mul_sum]; refine sc2 fun _ _ _ _ => sc2 fun _ _ _ _ => ?_; /-> x✝⁶ : x✝⁷ ∈ range n;  x✝⁴ : x✝⁵ ∈ range n;  x✝² : x✝³ ∈ range n;  x✝ : x✝¹ ∈ range n  ⊢ D a b x✝⁷ x✝⁵ * (D f g x✝³ x✝¹ * (1 / ‖p.1 - p.2‖ * (ng (PV v x✝⁷ x✝⁵) (ax (PC v c x✝⁷ x✝⁵)) p.1 * ng (PV v x✝³ x✝¹) (ax (PC v c x✝³ x✝¹)) p.2))) = 1 / ‖p.1 - p.2‖ * (D a b x✝⁷ x✝⁵ * ng (PV v x✝⁷ x✝⁵) (ax (PC v c x✝⁷ x✝⁵)) p.1 * (D f g x✝³ x✝¹ * ng (PV v x✝³ x✝¹) (ax (PC v c x✝³ x✝¹)) p.2)) -/ ring
  refine (slater (n := 8) (φ := fun a => φ (a.val % 5)) (fun _ => by fun_prop) (fun _ _ => hS _ _) (fun a b s => ?_) (fun _ _ _ => hT _ _ _) (fun _ _ => hV _ _) fun _ _ _ _ => hJ _ _ _ _).trans (le_of_eq ?_)
  --> a b : Fin (8 + 2);  s : ↑a < 5 ↔ ↑b < 5
  --> ⊢ ∑ m ∈ range n, ∑ l ∈ range n, D (↑a % 5) (↑b % 5) m l = if a = b then 1 else 0
  · rcases le_total (a.val % 5) (b.val % 5) with h | h
    --> h : ↑a % 5 ≤ ↑b % 5
    · rw [o _ (by omega) _ h]; /-> ⊢ (if ↑a % 5 = ↑b % 5 then 1 else 0) = if a = b then 1 else 0 -/ exact if_congr (by omega) rfl rfl
    --> h : ↑b % 5 ≤ ↑a % 5
    · rw [(hS _ _).uniq (hS _ _) fun _ => mul_comm _ _, o _ (by omega) _ h]; /-> ⊢ (if ↑b % 5 = ↑a % 5 then 1 else 0) = if a = b then 1 else 0 -/ exact if_congr (by omega) rfl rfl
  --> ⊢ (∑ a, ∑ k, ∑ m ∈ range n, ∑ l ∈ range n, D (↑a % 5) (↑a % 5) m l * (2 / (v m + v l) - 4 * (ax (c m - c l)).ofLp k ^ 2 / (v m + v l) ^ 2)) / 2 - ∑ a, Z * ∑ i ∈ range n, ∑ i_1 ∈ range n, D (↑a % 5) (↑a % 5) i i_1 * ∑ i_2 ∈ range 4, q i_2 * bo (PV v i i_1) ((PC v c i i_1 - z i_2) ^ 2) + (∑ a, ∑ b, (J (↑a % 5) (↑a % 5) (↑b % 5) (↑b % 5) - spn a b * J (↑a % 5) (↑b % 5) (↑b % 5) (↑a % 5))) / 2 = …
  have s1 (f : ℕ → ℝ) : ∑ a : Fin 10, f (a.val % 5) = 2 * ∑ a ∈ range 5, f a := by simp [Fin.sum_univ_succ, Finset.sum_range_succ]; /-> ⊢ f 0 + (f 1 + (f 2 + (f 3 + (f 4 + (f 0 + (f 1 + (f 2 + (f 3 + f 4)))))))) = 2 * (f 0 + f 1 + f 2 + f 3 + f 4) -/ ring
  have fin (T T' V : ℕ → ℝ) (h : ∀ a, T a = T' a) : (∑ a : Fin 10, T (a.val % 5)) / 2 - ∑ a : Fin 10, Z * V (a.val % 5) + (∑ a : Fin 10, ∑ b : Fin 10, (J (a.val % 5) (a.val % 5) (b.val % 5) (b.val % 5) - spn a b * J (a.val % 5) (b.val % 5) (b.val % 5) (a.val % 5))) / 2 =
      ∑ a ∈ range 5, T' a + ∑ a ∈ range 5, ∑ b ∈ range 5, (2 * J a a b b - J a b b a) - Z * (2 * ∑ a ∈ range 5, V a) := by
    simp [Fin.sum_univ_succ, Finset.sum_range_succ, spn, h]; ring
  refine fin (fun a => ∑ k, ∑ m ∈ range n, ∑ l ∈ range n, D a a m l * (2 / (v m + v l) - 4 * ax (c m - c l) k ^ 2 / (v m + v l) ^ 2)) _ (fun a => ∑ m ∈ range n, ∑ l ∈ range n, D a a m l * ∑ A ∈ range 4, q A * bo (PV v m l) ((PC v c m l - z A) ^ 2)) fun a => ?_
  --> a : ℕ  ⊢ ∑ k, ∑ m ∈ range n, ∑ l ∈ range n, D a a m l * … = …
  simp only [Fin.sum_univ_three, ← Finset.sum_add_distrib]; refine sc2 fun _ _ _ _ => ?_; simp [ax]; /-> x✝² : x✝³ ∈ range n;  x✝ : x✝¹ ∈ range n  ⊢ D a a x✝³ x✝¹ * (2 / (v x✝³ + v x✝¹)) + D a a x✝³ x✝¹ * (2 / (v x✝³ + v x✝¹)) + D a a x✝³ x✝¹ * (2 / (v x✝³ + v x✝¹) - 4 * (c x✝³ - c x✝¹) ^ 2 / (v x✝³ + v x✝¹) ^ 2) = D a a x✝³ x✝¹ * (6 / (v x✝³ + v x✝¹) - 4 * (c x✝³ - c x✝¹) ^ 2 / (v x✝³ + v x✝¹) ^ 2) -/ ring

-- Left out here: 23 repetitive declarations (F_par, F_bv, F_bN, …, F_big).
end Bd
namespace Bd
open MeasureTheory Filter Topology
open scoped ContDiff RealInnerProductSpace
lemma F_cth (F : Facts) : ((0 : ℝ) < Numerics.«cth») := F.2.2.2.2.2.2.2.2.2.2.2.2.2.2.2.2.2.2.2.2.2.2.2.1

-- Left out here: 6 repetitive declarations (F_xw, F_xok, F_xs, …, F_pair1).
open Finset (range)
open Numerics

lemma quad01 {f0 f1 f2 t : ℝ} (h1 : |f1| < f0+f2) (h2 : f2 < f0 ∨ f1*f1 < 4*f0*f2) (ht : |t| ≤ 1) : 0 ≤ f0+f1*t+f2*t^2 := by
  have a := abs_nonneg f1
  --> a : 0 ≤ |f1|
  have b := abs_nonneg t
  --> b : 0 ≤ |t|
  rcases h2 with h | h
  --> h : f2 < f0
  · have c : 0 ≤ f0-f2*|t| := by nlinarith
    have d := (abs_le.1 (abm h1.le (le_refl |t|))).1
    --> d : -((f0 + f2) * |t|) ≤ f1 * t
    rw [← sq_abs t]
    --> ⊢ 0 ≤ f0 + f1 * t + f2 * |t| ^ 2
    nlinarith [mul_nonneg (sub_nonneg.2 ht) c]
  --> h : f1 * f1 < 4 * f0 * f2
  · have c : 0 < f0 := by nlinarith [mul_self_nonneg f1]
    nlinarith [sq_nonneg (2*f0+f1*t), mul_nonneg (sub_nonneg.2 h.le) (sq_nonneg t)]

lemma tay3 {ρ y mm X : ℝ} (a b : ℝ) (h : 0 < ρ) (hy : y = 1-ρ^2) (hm : 1/ρ^2 ≤ mm) (hX : y^4 ≤ X) :
    a*(1+y/2+3/8*y^2+5/16*y^3)-b*(1+3/2*y+15/8*y^2+35/16*y^3)-5/16*X*mm*max (max b 0*(7+2.4*mm)-a) 0 ≤ a/ρ-b/ρ^3 := by
  set r1 := (1-ρ)^4*(16+29*ρ+20*ρ^2+5*ρ^3)/(16*ρ) with d1
  set r3 := (1-ρ)^4*(16+64*ρ+160*ρ^2+215*ρ^3+140*ρ^4+35*ρ^5)/(16*ρ^3) with d3
  have p1 : 0 ≤ r1 := by positivity
  have p3 : 0 ≤ r3 := by positivity
  have e : a/ρ-b/ρ^3 = a*(1+y/2+3/8*y^2+5/16*y^3)-b*(1+3/2*y+15/8*y^2+35/16*y^3)+a*r1-b*r3 := by
    rw [d1, d3, hy]; field_simp; /-> ⊢ (a * ρ ^ 2 - b) * 2 * 8 * 16 = ρ ^ 2 * (ρ * (a * (((2 + (1 - ρ ^ 2)) * 8 + (1 - ρ ^ 2) ^ 2 * 2 * 3) * 16 + (1 - ρ ^ 2) ^ 3 * 2 * 8 * 5) - b * (16 * (8 * (2 + (1 - ρ ^ 2) * 3) + (1 - ρ ^ 2) ^ 2 * 2 * 15) + (1 - ρ ^ 2) ^ 3 * 2 * 8 * 35)) + a * 2 * 8 * (1 - ρ) ^ 4 * (16 + ρ * 29 + ρ ^ 2 * 20 + ρ ^ 3 * 5)) - b * 2 * 8 * (1 - ρ) ^ 4 * (16 + ρ * 64 + ρ ^ 2 * 160 + ρ ^ 3 * 215 + ρ ^ 4 * 140 + ρ ^ 5 * 35) -/ ring
  have u1 : r1 ≤ 5/16*y^4*(1/ρ^2) := by
    have : 5/16*y^4*(1/ρ^2) = r1+(1-ρ)^4*(5+4*ρ+ρ^2)/(16*ρ^2) := by rw [d1, hy]; field_simp; /-> ⊢ 5 * (1 - ρ ^ 2) ^ 4 = (1 - ρ) ^ 4 * (ρ * (16 + ρ * 29 + ρ ^ 2 * 20 + 5 * ρ ^ 3) + (5 + ρ * 4 + ρ ^ 2)) -/ ring
    rw [this]; /-> ⊢ r1 ≤ r1 + (1 - ρ) ^ 4 * (5 + 4 * ρ + ρ ^ 2) / (16 * ρ ^ 2) -/ exact le_add_of_nonneg_right (by positivity)
  have u3 : r3 ≤ r1*(7+2.4*(1/ρ^2)) := by
    have : r1*(7+2.4*(1/ρ^2)) = r3+(1-ρ)^4*(22.4+5.6*ρ)/(16*ρ^3) := by rw [d1, d3]; field_simp; /-> ⊢ (1 - ρ) ^ 4 * (16 + ρ * 29 + ρ ^ 2 * 20 + ρ ^ 3 * 5) * (ρ ^ 2 * 7 + 2.4) = (1 - ρ) ^ 4 * (16 + ρ * 64 + ρ ^ 2 * 160 + ρ ^ 3 * 215 + ρ ^ 4 * 140 + ρ ^ 5 * 35 + (22.4 + ρ * 5.6)) -/ ring
    rw [this]; /-> ⊢ r3 ≤ r3 + (1 - ρ) ^ 4 * (22.4 + 5.6 * ρ) / (16 * ρ ^ 3) -/ exact le_add_of_nonneg_right (by positivity)
  have X0 : 0 ≤ X := le_trans (by positivity) hX
  have v1 : r1 ≤ 5/16*X*mm := u1.trans (by gcongr)
  have v3 : r3 ≤ r1*(7+2.4*mm) := u3.trans (by gcongr)
  have w1 := mul_le_mul (le_max_left b 0) v3 p3 (le_max_right b 0)
  --> w1 : b * r3 ≤ max b 0 * (r1 * (7 + 2.4 * mm))
  have w2 := mul_le_mul (le_max_left (max b 0*(7+2.4*mm)-a) 0) v1 p1 (le_max_right _ 0)
  --> w2 : (max b 0 * (7 + 2.4 * mm) - a) * r1 ≤ max (max b 0 * (7 + 2.4 * mm) - a) 0 * (5 / 16 * X * mm)
  rw [e]; /-> ⊢ … ≤ a * (1 + y / 2 + 3 / 8 * y ^ 2 + 5 / 16 * y ^ 3) - b * (1 + 3 / 2 * y + 15 / 8 * y ^ 2 + 35 / 16 * y ^ 3) + a * r1 - b * r3 -/ linear_combination w1+w2

lemma ite0 {p : Prop} [Decidable p] (h : (if p then 0 else 1 : ℕ) = 0) : p := by
  by_contra c; simp [c] at h

lemma ivt_ok {Rl Rc k c0 c1 c2 c3 V A B D lo E0 E1 E2 sv t R : ℝ} (h : ivt Rl Rc k c0 c1 c2 c3 V A B D lo E0 E1 E2 sv = 0)
    (hD : 0 ≤ D) (hl : lo ≤ Rl) (hR : Rl ≤ R) (ht : |t| ≤ 1) (e : R^2 = Rc-k*t) :
    ∃ dm, D ≤ dm ∧ dm+D ≤ max R (lo+D) ∧ c0+c1*t+c2*t^2+c3*t^3+dm⁻¹^2*(E0+dm⁻¹*(E1+dm⁻¹*E2*(√V+sv))) ≤ A/R-B/R^3 := by
  unfold ivt at h
  extract_lets dm m u2 u a b x x2 mm rm p0 p3 p4 f0 f1 f2 at h
  --> dm m u2 u a b x x2 mm rm p0 p3 p4 f0 f1 f2 : ℝ
  --> h : (if D < dm ∧ 0 < Rc ∧ |f1| < f0 + f2 ∧ (f2 < f0 ∨ f1 * f1 < 4 * f0 * f2) then 0 else 1) = 0
  obtain ⟨h1, h2, h3, h4⟩ := ite0 h
  --> h1 : D < dm;  h2 : 0 < Rc;  h3 : |f1| < f0 + f2;  h4 : f2 < f0 ∨ f1 * f1 < 4 * f0 * f2
  have l0 : 0 < Rl := (hD.trans_lt h1).trans_le (max_le (by linarith) hl)
  have R0 := l0.trans_le hR
  --> R0 : 0 < R
  have u0 : 0 < u := Real.sqrt_pos.2 (one_div_pos.2 h2)
  have uu : u^2 = 1/Rc := Real.sq_sqrt (one_div_pos.2 h2).le
  refine ⟨dm, h1.le, ?_, ?_⟩
  --> ⊢ dm + D ≤ max R (lo + D)
  · simp only [dm, ← max_add_add_right]; /-> ⊢ max (Rl - D + D) (lo + D) ≤ max R (lo + D) -/ exact max_le_max (by linarith) le_rfl
  --> ⊢ c0 + c1 * t + c2 * t ^ 2 + c3 * t ^ 3 + dm⁻¹ ^ 2 * (E0 + dm⁻¹ * (E1 + dm⁻¹ * E2 * (√V + sv))) ≤ A / R - B / R ^ 3
  have t2 : t^2 ≤ 1 := (sq_le_one_iff_abs_le_one t).2 ht
  have T := tay3 (ρ := R*u) (y := x*t) (mm := mm) (X := x^4) a b (by positivity)
    (by rw [mul_pow, uu, e]; simp only [x, u2]; field_simp; /-> ⊢ k * t = Rc - (Rc - k * t) -/ ring)
    (by rw [mul_pow, uu, show 1/(R^2*(1/Rc)) = Rc/(R*R) by field_simp]; simp only [mm]; /-> ⊢ Rc / (R * R) ≤ Rc / (Rl * Rl) -/ gcongr)
    (by rw [mul_pow]; /-> ⊢ x ^ 4 * t ^ 4 ≤ x ^ 4 -/ exact mul_le_of_le_one_right (by positivity) (by nlinarith only [sq_nonneg t, t2]))
  --> T : a * (1 + x * t / 2 + 3 / 8 * (x * t) ^ 2 + 5 / 16 * (x * t) ^ 3) - b * (1 + 3 / 2 * (x * t) + 15 / 8 * (x * t) ^ 2 + 35 / 16 * (x * t) ^ 3) - 5 / 16 * x ^ 4 * mm * max (max b 0 * (7 + 2.4 * mm) - a) 0 ≤ a / (R * u) - b / (R * u) ^ 3
  have e1 : a/(R*u)-b/(R*u)^3 = A/R-B/R^3 := by simp only [a, b, u2, ← uu]; /-> ⊢ A * u / (R * u) - B * u * u ^ 2 / (R * u) ^ 3 = A / R - B / R ^ 3 -/ field_simp
  have e2 : f0 = p0-p4-5/16*x^4*mm*max (max b 0*(7+2.4*mm)-a) 0 := by
    change _ = p0-p4-5/16*x^4*mm*max rm 0
    --> ⊢ f0 = p0 - p4 - 5 / 16 * x ^ 4 * mm * max rm 0
    simp only [f0]; split_ifs with c
    --> c : rm < 0  ⊢ p0 - p4 = p0 - p4 - 5 / 16 * x ^ 4 * mm * max rm 0
    · rw [max_eq_right c.le]; /-> ⊢ p0 - p4 = p0 - p4 - 5 / 16 * x ^ 4 * mm * 0 -/ ring
    --> c : ¬rm < 0  ⊢ p0 - p4 - 0.3125 * x2 * x2 * mm * rm = p0 - p4 - 5 / 16 * x ^ 4 * mm * max rm 0
    · rw [max_eq_left (not_lt.1 c)]; simp only [x2]; /-> ⊢ p0 - p4 - 0.3125 * (x * x) * (x * x) * mm * rm = p0 - p4 - 5 / 16 * x ^ 4 * mm * rm -/ ring
  have Q := quad01 h3 h4 ht
  --> Q : 0 ≤ f0 + f1 * t + f2 * t ^ 2
  have P := mul_le_mul_of_nonneg_right (abs_le.1 (abm (le_refl |p3|) ht)).2 (sub_nonneg.2 t2)
  --> P : p3 * t * (1 - t ^ 2) ≤ |p3| * 1 * (1 - t ^ 2)
  rw [e2] at Q; rw [← e1]
  --> Q : 0 ≤ p0 - p4 - 5 / 16 * x ^ 4 * mm * max (max b 0 * (7 + 2.4 * mm) - a) 0 + f1 * t + f2 * t ^ 2
  --> ⊢ … ≤ a / (R * u) - b / (R * u) ^ 3
  simp only [f1, f2, p0, p4, p3, x2, m] at Q P
  --> Q : 0 ≤ a - b - c0 - 1 / dm * (1 / dm) * (E0 + 1 / dm * (E1 + 1 / dm * E2 * (√V + sv))) - |x * x * x * (0.3125 * a - 2.1875 * b) - c3| - … + (x * (0.5 * a - 1.5 * b) - c1 + (x * x * x * (0.3125 * a - 2.1875 * b) - c3)) * t + (x * x * (0.375 * a - 1.875 * b) - c2 + |x * x * x * (0.3125 * a - 2.1875 * b) - c3|) * t ^ 2
  --> P : (x * x * x * (0.3125 * a - 2.1875 * b) - c3) * t * (1 - t ^ 2) ≤ |x * x * x * (0.3125 * a - 2.1875 * b) - c3| * 1 * (1 - t ^ 2)
  linear_combination T+Q+P

lemma iv_ok {A B D lo E0 E1 E2 sv R : ℝ} (hD : 0 ≤ D) (R0 : 0 ≤ R) (d : ℕ) : ∀ {Rc k c0 c1 c2 c3 V0 V1 : ℝ} (t : ℝ),
    iv d Rc k c0 c1 c2 c3 V0 V1 A B D lo E0 E1 E2 sv = 0 → 0 ≤ k → -1 ≤ t → t ≤ 1 → R^2 = Rc-k*t → lo ≤ R →
    ∃ dm vm, D ≤ dm ∧ dm+D ≤ max R (lo+D) ∧ 0 ≤ vm ∧ V0-V1*t ≤ vm^2 ∧
      c0+c1*t+c2*t^2+c3*t^3+dm⁻¹^2*(E0+dm⁻¹*(E1+dm⁻¹*E2*(vm+sv))) ≤ A/R-B/R^3 := by
  induction d using Nat.strong_induction_on with | _ d ih =>
  --> ih : ∀ m < d, ∀ {Rc k c0 c1 c2 c3 V0 V1 : ℝ} (t : ℝ), iv m Rc k c0 c1 c2 c3 V0 V1 A B D lo E0 E1 E2 sv = 0 → 0 ≤ k → -1 ≤ t → t ≤ 1 → R ^ 2 = Rc - k * t → lo ≤ R → ∃ dm vm, D ≤ dm ∧ dm + D ≤ max R (lo + D) ∧ 0 ≤ vm ∧ V0 - V1 * t ≤ vm ^ 2 ∧ c0 + c1 * t + c2 * t ^ 2 + c3 * t ^ 3 + dm⁻¹ ^ 2 * (E0 + dm⁻¹ * (E1 + dm⁻¹ * E2 * (vm + sv))) ≤ A / R - B / R ^ 3
  intro Rc k c0 c1 c2 c3 V0 V1 t h k0 t0 t1 e l
  --> Rc k c0 c1 c2 c3 V0 V1 t : ℝ;  h : iv d Rc k c0 c1 c2 c3 V0 V1 A B D lo E0 E1 E2 sv = 0;  k0 : 0 ≤ k
  --> t0 : -1 ≤ t;  t1 : t ≤ 1;  e : R ^ 2 = Rc - k * t;  l : lo ≤ R
  have ht := abs_le.2 ⟨t0, t1⟩
  --> ht : |t| ≤ 1
  rw [iv] at h
  split_ifs at h with a b c
  --> a : √(Rc - k) < lo ∧ Rc + k < lo * lo ∨ ivt (max (√(Rc - k)) lo) Rc k c0 c1 c2 c3 (V0 + |V1|) A B D lo E0 E1 E2 sv = 0
  --> h : 0 = 0
  · rcases a with ⟨a, b⟩ | a
    --> a : √(Rc - k) < lo;  b : Rc + k < lo * lo
    · have := Real.sqrt_nonneg (Rc-k)
      --> this : 0 ≤ √(Rc - k)
      nlinarith
    --> a : ivt (max (√(Rc - k)) lo) Rc k c0 c1 c2 c3 (V0 + |V1|) A B D lo E0 E1 E2 sv = 0
    obtain ⟨dm, p, q, r⟩ := ivt_ok a hD (le_max_right _ _) (max_le (Real.sqrt_le_iff.2 ⟨R0, by nlinarith⟩) l) ht e
    --> dm : ℝ;  p : D ≤ dm;  q : dm + D ≤ max R (lo + D)
    --> r : c0 + c1 * t + c2 * t ^ 2 + c3 * t ^ 3 + dm⁻¹ ^ 2 * (E0 + dm⁻¹ * (E1 + dm⁻¹ * E2 * (√(V0 + |V1|) + sv))) ≤ A / R - B / R ^ 3
    refine ⟨dm, _, p, q, Real.sqrt_nonneg _, ?_, r⟩
    --> ⊢ V0 - V1 * t ≤ √(V0 + |V1|) ^ 2
    rw [Real.sq_sqrt']
    --> ⊢ V0 - V1 * t ≤ max (V0 + |V1|) 0
    exact le_max_of_le_left (by linarith [(abs_le.1 (abm (le_refl |V1|) ht)).1])
  --> a : ¬(√(Rc - k) < lo ∧ Rc + k < lo * lo ∨ ivt (max (√(Rc - k)) lo) Rc k c0 c1 c2 c3 (V0 + |V1|) A B D lo E0 E1 E2 sv = 0)
  --> b : ¬d = 0
  --> c : iv (d - 1) (Rc - 0.5 * k) (0.5 * k) (c0 + 0.5 * c1 + 0.25 * c2 + 0.125 * c3) (0.5 * (c1 + c2) + 0.375 * c3) (0.25 * c2 + 0.375 * c3) (0.125 * c3) (V0 - 0.5 * V1) (0.5 * V1) A B D lo E0 E1 E2 sv = 0 ∧ iv (d - 1) (Rc + 0.5 * k) (0.5 * k) (c0 - 0.5 * c1 + 0.25 * c2 - 0.125 * c3) (0.5 * (c1 - c2) + 0.375 * c3) (0.25 * c2 - 0.375 * c3) (0.125 * c3) (V0 + 0.5 * V1) (0.5 * V1) A B D lo E0 E1 E2 sv = 0
  --> h : 0 = 0
  · rcases le_total 0 t with s | s
    --> s : 0 ≤ t
    · obtain ⟨dm, vm, p, q, r, u, v⟩ := ih _ (by omega) (2*t-1) c.1 (by positivity) (by linarith) (by linarith) (by linarith) l
      --> dm vm : ℝ;  p : D ≤ dm;  q : dm + D ≤ max R (lo + D);  r : 0 ≤ vm
      --> u : V0 - 0.5 * V1 - 0.5 * V1 * (2 * t - 1) ≤ vm ^ 2
      --> v : c0 + 0.5 * c1 + 0.25 * c2 + 0.125 * c3 + (0.5 * (c1 + c2) + 0.375 * c3) * (2 * t - 1) + (0.25 * c2 + 0.375 * c3) * (2 * t - 1) ^ 2 + 0.125 * c3 * (2 * t - 1) ^ 3 + dm⁻¹ ^ 2 * (E0 + dm⁻¹ * (E1 + dm⁻¹ * E2 * (vm + sv))) ≤ A / R - B / R ^ 3
      exact ⟨dm, vm, p, q, r, by linear_combination u, by linear_combination v⟩
    --> s : t ≤ 0
    · obtain ⟨dm, vm, p, q, r, u, v⟩ := ih _ (by omega) (2*t+1) c.2 (by positivity) (by linarith) (by linarith) (by linarith) l
      --> dm vm : ℝ;  p : D ≤ dm;  q : dm + D ≤ max R (lo + D);  r : 0 ≤ vm
      --> u : V0 + 0.5 * V1 - 0.5 * V1 * (2 * t + 1) ≤ vm ^ 2
      --> v : c0 - 0.5 * c1 + 0.25 * c2 - 0.125 * c3 + (0.5 * (c1 - c2) + 0.375 * c3) * (2 * t + 1) + (0.25 * c2 - 0.375 * c3) * (2 * t + 1) ^ 2 + 0.125 * c3 * (2 * t + 1) ^ 3 + dm⁻¹ ^ 2 * (E0 + dm⁻¹ * (E1 + dm⁻¹ * E2 * (vm + sv))) ≤ A / R - B / R ^ 3
      exact ⟨dm, vm, p, q, r, by linear_combination u, by linear_combination v⟩

def PO (A B : Nd) (q : ℝ → ℝ) : Prop := ∀ t R : ℝ, -1 ≤ t → t ≤ 1 → 0 ≤ R → R^2 = A.r^2+B.r^2-2*A.r*B.r*t+(A.z-B.z)^2 →
  R < min A.rn B.rn - 1.4143*(A.h+B.h) ∨ ∃ dm vm σ, 1.4143*(A.h+B.h) ≤ dm ∧ dm+1.4143*(A.h+B.h) ≤ max R (min A.rn B.rn) ∧ 0 ≤ vm ∧ 0 ≤ σ ∧
  (A.al*A.r)^2+(B.al*B.r)^2-2*(A.al*A.r)*(B.al*B.r)*t+(A.ze-B.ze)^2 ≤ vm^2 ∧ (A.h^2+B.h^2)/4 ≤ σ^2 ∧
  A.a+B.a+q t+err dm⁻¹ σ (A.w+B.w) (A.e1+B.e1) (A.sw+B.sw) (A.sv+B.sv) vm ≤ (A.w+B.w)/R-(A.al*A.r*(A.r-B.r*t)+B.al*B.r*(B.r-A.r*t)+(A.ze-B.ze)*(A.z-B.z))/R^3

def Nd.sc (A : Nd) (l : ℝ) : Nd :=
  {r := l*A.r, z := l*A.z, h := l*A.h, w := l^2*A.w, al := l^2*A.al, ze := l^3*A.ze, e1 := l^3*A.e1, sw := l^2*A.sw, sv := l^3*A.sv, rn := l*A.rn, a := l*A.a, p := A.p}

lemma sc_sc (A : Nd) (a b : ℝ) : (A.sc a).sc b = A.sc (b*a) := by simp [Nd.sc, mul_pow, mul_assoc]

lemma PO.sc {A B q} (h : PO A B q) {l : ℝ} (l0 : 0 < l) : PO (A.sc l) (B.sc l) fun t => l*q t := by
  intro t R t0 t1 R0 e
  --> t R : ℝ;  t0 : -1 ≤ t;  t1 : t ≤ 1;  R0 : 0 ≤ R
  --> e : R ^ 2 = (A.sc l).r ^ 2 + (B.sc l).r ^ 2 - 2 * (A.sc l).r * (B.sc l).r * t + ((A.sc l).z - (B.sc l).z) ^ 2
  --> ⊢ (long)
  obtain ⟨R, rfl⟩ : ∃ S, R = l*S := ⟨R/l, by field_simp⟩
  simp only [Nd.sc, ← mul_min_of_nonneg _ _ l0.le, ← mul_max_of_nonneg _ _ l0.le] at e ⊢
  --> e : (l * R) ^ 2 = (l * A.r) ^ 2 + (l * B.r) ^ 2 - 2 * (l * A.r) * (l * B.r) * t + (l * A.z - l * B.z) ^ 2
  --> ⊢ (long)
  rcases h t R t0 t1 (by nlinarith) (mul_left_cancel₀ (pow_pos l0 2).ne' (by linear_combination e)) with h | ⟨dm, vm, σ, a, b, c, d, f, g, h⟩
  --> h : R < min A.rn B.rn - 1.4143 * (A.h + B.h)  ⊢ (long)
  · left; /-> ⊢ l * R < l * min A.rn B.rn - 1.4143 * (l * A.h + l * B.h) -/ linear_combination l*h
  --> dm vm σ : ℝ;  a : 1.4143 * (A.h + B.h) ≤ dm;  b : dm + 1.4143 * (A.h + B.h) ≤ max R (min A.rn B.rn)
  --> c : 0 ≤ vm;  d : 0 ≤ σ
  --> f : (A.al * A.r) ^ 2 + (B.al * B.r) ^ 2 - 2 * (A.al * A.r) * (B.al * B.r) * t + (A.ze - B.ze) ^ 2 ≤ vm ^ 2
  --> g : (A.h ^ 2 + B.h ^ 2) / 4 ≤ σ ^ 2
  --> h : A.a + B.a + q t + err dm⁻¹ σ (A.w + B.w) (A.e1 + B.e1) (A.sw + B.sw) (A.sv + B.sv) vm ≤ (A.w + B.w) / R - (A.al * A.r * (A.r - B.r * t) + B.al * B.r * (B.r - A.r * t) + (A.ze - B.ze) * (A.z - B.z)) / R ^ 3
  --> ⊢ (long)
  refine .inr ⟨l*dm, l^3*vm, l*σ, by linear_combination l*a, by linear_combination l*b, by positivity, by positivity, by linear_combination l^6*f, by linear_combination l^2*g, ?_⟩
  --> ⊢ l * A.a + l * B.a + l * q t + err (l * dm)⁻¹ (l * σ) (l ^ 2 * A.w + l ^ 2 * B.w) (l ^ 3 * A.e1 + l ^ 3 * B.e1) (l ^ 2 * A.sw + l ^ 2 * B.sw) (l ^ 3 * A.sv + l ^ 3 * B.sv) (l ^ 3 * vm) ≤ (l ^ 2 * A.w + l ^ 2 * B.w) / (l * R) - (l ^ 2 * A.al * (l * A.r) * (l * A.r - l * B.r * t) + l ^ 2 * B.al * (l * B.r) * (l * B.r - l * A.r * t) + (l ^ 3 * A.ze - l ^ 3 * B.ze) * (l * A.z - l * B.z)) / (l * R) ^ 3
  refine le_trans (le_of_eq ?_) ((mul_le_mul_of_nonneg_left h l0.le).trans (le_of_eq ?_))
  --> ⊢ … = l * (A.a + B.a + q t + err dm⁻¹ σ (A.w + B.w) (A.e1 + B.e1) (A.sw + B.sw) (A.sv + B.sv) vm)
  · simp only [err, mul_inv]; generalize dm⁻¹ = m; /-> m : ℝ  ⊢ (long) -/ field_simp
  --> ⊢ l * ((A.w + B.w) / R - (A.al * A.r * (A.r - B.r * t) + B.al * B.r * (B.r - A.r * t) + (A.ze - B.ze) * (A.z - B.z)) / R ^ 3) = …
  · simp only [div_eq_mul_inv, ← inv_pow, mul_inv]; generalize R⁻¹ = m; /-> m : ℝ  ⊢ l * ((A.w + B.w) * m - … * m ^ 3) = (l ^ 2 * A.w + l ^ 2 * B.w) * (l⁻¹ * m) - … * (l⁻¹ * m) ^ 3 -/ field_simp

lemma PO.symm {A B q} (h : PO A B q) : PO B A q := by
  intro t R t0 t1 R0 e
  --> t R : ℝ;  t0 : -1 ≤ t;  t1 : t ≤ 1;  R0 : 0 ≤ R
  --> e : R ^ 2 = B.r ^ 2 + A.r ^ 2 - 2 * B.r * A.r * t + (B.z - A.z) ^ 2  ⊢ (long)
  rw [min_comm, add_comm B.h, add_comm B.w, add_comm B.e1, add_comm B.sw, add_comm B.sv]
  refine (h t R t0 t1 R0 (by linear_combination e)).imp id ?_
  rintro ⟨dm, vm, σ, a, b, c, d, f, g, h⟩
  --> dm vm σ : ℝ;  a : 1.4143 * (A.h + B.h) ≤ dm;  b : dm + 1.4143 * (A.h + B.h) ≤ max R (min A.rn B.rn)
  --> c : 0 ≤ vm;  d : 0 ≤ σ
  --> f : (A.al * A.r) ^ 2 + (B.al * B.r) ^ 2 - 2 * (A.al * A.r) * (B.al * B.r) * t + (A.ze - B.ze) ^ 2 ≤ vm ^ 2
  --> g : (A.h ^ 2 + B.h ^ 2) / 4 ≤ σ ^ 2
  --> h : A.a + B.a + q t + err dm⁻¹ σ (A.w + B.w) (A.e1 + B.e1) (A.sw + B.sw) (A.sv + B.sv) vm ≤ (A.w + B.w) / R - (A.al * A.r * (A.r - B.r * t) + B.al * B.r * (B.r - A.r * t) + (A.ze - B.ze) * (A.z - B.z)) / R ^ 3
  --> ⊢ (long)
  exact ⟨dm, vm, σ, a, b, c, d, by linear_combination f, by linear_combination g, by linear_combination h⟩

def N0 (n : ℕ) : Nd :=
  {r := nd n 0, z := nd n 1, h := nd n 2, w := nd n 3, al := nd n 4, ze := nd n 5, e1 := nd n 6, sw := nd n 7, sv := nd n 8, rn := nd n 9, a := nd n 10, p := 0}

def qip (k i j : ℕ) (t : ℝ) : ℝ := ip 0 k i j+ip 1 k i j*t+ip 2 k i j*(2*t^2-1)+ip 3 k i j*(4*t^3-3*t)

lemma pair_gen (A B : Nd) {q0 q1 q2 q3 : ℝ} {d} (hr : 0 ≤ A.r) (hs : 0 ≤ B.r) (ha : 0 ≤ A.h) (hb : 0 ≤ B.h)
    (h : iv d (A.r*A.r+B.r*B.r+(A.z-B.z)*(A.z-B.z)) (2*A.r*B.r) (A.a+B.a+q0-q2) (q1-3*q3) (q2+q2) (4*q3)
      (A.al*A.r*(A.al*A.r)+B.al*B.r*(B.al*B.r)+(A.ze-B.ze)*(A.ze-B.ze)) (2*(A.al*A.r)*(B.al*B.r)) (A.w-A.al/2+(B.w-B.al/2))
      ((A.al/2-B.al/2)*(A.r*A.r-B.r*B.r)+(A.z-B.z)*(A.ze-B.ze-(A.al/2+B.al/2)*(A.z-B.z))) (1.4143*A.h+1.4143*B.h)
      (min A.rn B.rn-(1.4143*A.h+1.4143*B.h)) ((A.sw+B.sw)*√(A.h*A.h/4+B.h*B.h/4)+(A.e1+B.e1))
      ((A.w+2*A.sw+(B.w+2*B.sw))*(A.h*A.h/4+B.h*B.h/4)+2.83*(A.sv+B.sv)*√(A.h*A.h/4+B.h*B.h/4)) (6*(A.h*A.h/4+B.h*B.h/4)) (A.sv+B.sv) = 0) :
    PO A B fun t => q0+q1*t+q2*(2*t^2-1)+q3*(4*t^3-3*t) := by
  intro t R t0 t1 R0 e
  --> t R : ℝ;  t0 : -1 ≤ t;  t1 : t ≤ 1;  R0 : 0 ≤ R
  --> e : R ^ 2 = A.r ^ 2 + B.r ^ 2 - 2 * A.r * B.r * t + (A.z - B.z) ^ 2  ⊢ (long)
  refine (lt_or_ge _ _).imp id fun l => ?_
  --> l : min A.rn B.rn - 1.4143 * (A.h + B.h) ≤ R  ⊢ (long)
  obtain ⟨dm, vm, a, b, c, f, g⟩ := iv_ok (by positivity) R0 d t h (by positivity) t0 t1 (by linear_combination e) (by linarith)
  --> dm vm : ℝ;  a : 1.4143 * A.h + 1.4143 * B.h ≤ dm
  --> b : dm + (1.4143 * A.h + 1.4143 * B.h) ≤ max R (min A.rn B.rn - (1.4143 * A.h + 1.4143 * B.h) + (1.4143 * A.h + 1.4143 * B.h))
  --> c : 0 ≤ vm
  --> f : A.al * A.r * (A.al * A.r) + B.al * B.r * (B.al * B.r) + (A.ze - B.ze) * (A.ze - B.ze) - 2 * (A.al * A.r) * (B.al * B.r) * t ≤ vm ^ 2
  --> ⊢ (long)
  have s := Real.sq_sqrt (show 0 ≤ A.h*A.h/4+B.h*B.h/4 by positivity)
  --> s : √(A.h * A.h / 4 + B.h * B.h / 4) ^ 2 = A.h * A.h / 4 + B.h * B.h / 4  ⊢ (long)
  rw [sub_add_cancel] at b
  --> b : dm + (1.4143 * A.h + 1.4143 * B.h) ≤ max R (min A.rn B.rn)  ⊢ (long)
  refine ⟨dm, vm, √(A.h*A.h/4+B.h*B.h/4), by linarith, by linarith, c, by positivity, by linear_combination f, by linarith, ?_⟩
  --> ⊢ A.a + B.a + (fun t => …) t + err dm⁻¹ (√(A.h * A.h / 4 + B.h * B.h / 4)) (A.w + B.w) (A.e1 + B.e1) (A.sw + B.sw) (A.sv + B.sv) vm ≤ (A.w + B.w) / R - (A.al * A.r * (A.r - B.r * t) + B.al * B.r * (B.r - A.r * t) + (A.ze - B.ze) * (A.z - B.z)) / R ^ 3
  have k : R^2/R^3 = 1/R := by rcases eq_or_ne R 0 with z | z; simp [z]; /-> z : R ≠ 0 -/ field_simp
  rw [err, s]
  --> ⊢ … + dm⁻¹ ^ 2 * ((A.sw + B.sw) * √(A.h * A.h / 4 + B.h * B.h / 4) + (A.e1 + B.e1) + dm⁻¹ * ((A.w + B.w + 2 * (A.sw + B.sw)) * (A.h * A.h / 4 + B.h * B.h / 4) + 2.83 * (A.sv + B.sv) * √(A.h * A.h / 4 + B.h * B.h / 4) + dm⁻¹ * (6 * (A.h * A.h / 4 + B.h * B.h / 4) * (vm + (A.sv + B.sv))))) ≤ …
  linear_combination g+(A.al/2+B.al/2)*k-(A.al/2+B.al/2)/R^3*e

structure Dom (ρ : ℝ) (A : Nd) : Prop where
  r0 : 0 ≤ A.r
  h0 : 0 < A.h
  w0 : 0 < A.w
  e0 : 0 < A.e1
  sw0 : 0 < A.sw
  sv0 : 0 < A.sv
  x : √(A.r^2+A.z^2) ≤ ρ
  h : A.h ≤ cch*ρ
  w : A.w ≤ ccw*ρ^2
  v : √((A.al*A.r)^2+A.ze^2) ≤ ccv*ρ^3
  e : A.e1 ≤ cce*ρ^3
  sw : A.sw ≤ ccsw*ρ^2
  sv : A.sv ≤ ccsv*ρ^3
  a : A.a ≤ cca*ρ

lemma hyp_sc {l : ℝ} (h : 0 ≤ l) (a b : ℝ) : √((l*a)^2+(l*b)^2) = l*√(a^2+b^2) := by
  rw [mul_pow, mul_pow, ← mul_add, Real.sqrt_mul (sq_nonneg _), Real.sqrt_sq h]

lemma Dom.sc {ρ A} (h : Dom ρ A) {l : ℝ} (l0 : 0 < l) : Dom (l*ρ) (A.sc l) := by
  obtain ⟨_, _, _, _, _, _, x, h, w, v, e, sw, sv, a⟩ := h
  --> r0✝ : 0 ≤ A.r;  h0✝ : 0 < A.h;  w0✝ : 0 < A.w;  e0✝ : 0 < A.e1;  sw0✝ : 0 < A.sw;  sv0✝ : 0 < A.sv
  --> x : √(A.r ^ 2 + A.z ^ 2) ≤ ρ;  h : A.h ≤ cch * ρ;  w : A.w ≤ ccw * ρ ^ 2
  --> v : √((A.al * A.r) ^ 2 + A.ze ^ 2) ≤ ccv * ρ ^ 3;  e : A.e1 ≤ cce * ρ ^ 3;  sw : A.sw ≤ ccsw * ρ ^ 2
  --> sv : A.sv ≤ ccsv * ρ ^ 3;  a : A.a ≤ cca * ρ
  constructor <;> simp only [Nd.sc]
  --> ⊢ 0 ≤ l * A.r
  iterate 6 positivity
  --> ⊢ √((l * A.r) ^ 2 + (l * A.z) ^ 2) ≤ l * ρ
  · rw [hyp_sc l0.le]; /-> ⊢ l * √(A.r ^ 2 + A.z ^ 2) ≤ l * ρ -/ gcongr
  --> ⊢ l * A.h ≤ cch * (l * ρ)
  · linear_combination l*h
  --> ⊢ l ^ 2 * A.w ≤ ccw * (l * ρ) ^ 2
  · linear_combination l^2*w
  --> ⊢ √((l ^ 2 * A.al * (l * A.r)) ^ 2 + (l ^ 3 * A.ze) ^ 2) ≤ ccv * (l * ρ) ^ 3
  · rw [show l^2*A.al*(l*A.r) = l^3*(A.al*A.r) by ring, hyp_sc (by positivity)]; /-> ⊢ l ^ 3 * √((A.al * A.r) ^ 2 + A.ze ^ 2) ≤ ccv * (l * ρ) ^ 3 -/ linear_combination l^3*v
  --> ⊢ l ^ 3 * A.e1 ≤ cce * (l * ρ) ^ 3
  · linear_combination l^3*e
  --> ⊢ l ^ 2 * A.sw ≤ ccsw * (l * ρ) ^ 2
  · linear_combination l^2*sw
  --> ⊢ l ^ 3 * A.sv ≤ ccsv * (l * ρ) ^ 3
  · linear_combination l^3*sv
  --> ⊢ l * A.a ≤ cca * (l * ρ)
  · linear_combination l*a

lemma tri2 (a b c d : ℝ) {t : ℝ} (ht : t^2 ≤ 1) : (√(a^2+b^2)-√(c^2+d^2))^2 ≤ a^2+c^2-2*a*c*t+(b-d)^2 ∧
    a^2+c^2-2*a*c*t+(b-d)^2 ≤ (√(a^2+b^2)+√(c^2+d^2))^2 := by
  have x := Real.sq_sqrt (show 0 ≤ a^2+b^2 by positivity)
  --> x : √(a ^ 2 + b ^ 2) ^ 2 = a ^ 2 + b ^ 2
  have y := Real.sq_sqrt (show 0 ≤ c^2+d^2 by positivity)
  --> y : √(c ^ 2 + d ^ 2) ^ 2 = c ^ 2 + d ^ 2
  have := abs_le_of_sq_le_sq' (a := a*c*t+b*d) (b := √(a^2+b^2)*√(c^2+d^2))
    (by rw [mul_pow, x, y]; linear_combination sq_nonneg (a*d-b*c*t)+(a^2+b^2)*c^2*ht) (by positivity)
  --> this : -(√(a ^ 2 + b ^ 2) * √(c ^ 2 + d ^ 2)) ≤ a * c * t + b * d ∧ a * c * t + b * d ≤ √(a ^ 2 + b ^ 2) * √(c ^ 2 + d ^ 2)
  constructor <;> linarith [this.1, this.2]

lemma far_ok (F : Facts) {A B : Nd} {ρ q} (a : Dom 1 A) (b : Dom ρ B) (h1 : √(A.r^2+A.z^2) = 1) (hw : cw0 ≤ A.w) (hρ : ρ ≤ ceps)
    (hq : ∀ t : ℝ, -1 ≤ t → t ≤ 1 → q t ≤ cth) : PO A B q := by
  obtain ⟨e0, e1, c1, c2, c3, c4, c5, c6, c7, c8⟩ := F_far0 F
  --> e0 : 0 < ceps;  e1 : ceps < 0.1;  c1 : 0 < cch;  c2 : 0 < ccw;  c3 : 0 < ccv;  c4 : 0 < cce
  --> c5 : 0 < ccsw;  c6 : 0 < ccsv;  c7 : 0 < cca;  c8 : 2 * (1.4143 * (1.1 * cch)) < 1 - ceps
  intro t R t0 t1 R0 e
  --> t R : ℝ;  t0 : -1 ≤ t;  t1 : t ≤ 1;  R0 : 0 ≤ R
  --> e : R ^ 2 = A.r ^ 2 + B.r ^ 2 - 2 * A.r * B.r * t + (A.z - B.z) ^ 2  ⊢ (long)
  have t2 : t^2 ≤ 1 := by nlinarith only [t0, t1]
  have s0 := Real.sqrt_nonneg (B.r^2+B.z^2)
  --> s0 : 0 ≤ √(B.r ^ 2 + B.z ^ 2)  ⊢ (long)
  have bx := b.x
  --> bx : √(B.r ^ 2 + B.z ^ 2) ≤ ρ  ⊢ (long)
  have r0 : 0 ≤ ρ := s0.trans bx
  have r1 : ρ ≤ 0.1 := by linarith
  have r2 : ρ^2 ≤ 0.1 := (pow_le_pow_left₀ r0 r1 2).trans (by norm_num)
  have r4 : ρ^3 ≤ 0.001 := (pow_le_pow_left₀ r0 r1 3).trans (by norm_num)
  have r3 : ρ^3 ≤ 0.1 := by linarith
  have T := tri2 A.r A.z B.r B.z t2
  --> T : (√(A.r ^ 2 + A.z ^ 2) - √(B.r ^ 2 + B.z ^ 2)) ^ 2 ≤ A.r ^ 2 + B.r ^ 2 - 2 * A.r * B.r * t + (A.z - B.z) ^ 2 ∧ A.r ^ 2 + B.r ^ 2 - 2 * A.r * B.r * t + (A.z - B.z) ^ 2 ≤ (√(A.r ^ 2 + A.z ^ 2) + √(B.r ^ 2 + B.z ^ 2)) ^ 2
  --> ⊢ (long)
  rw [← e, h1] at T
  --> T : (1 - √(B.r ^ 2 + B.z ^ 2)) ^ 2 ≤ R ^ 2 ∧ R ^ 2 ≤ (1 + √(B.r ^ 2 + B.z ^ 2)) ^ 2  ⊢ (long)
  have Rl : 1-ceps ≤ R := by linarith [(abs_le_of_sq_le_sq' T.1 R0).2]
  have Ru : R ≤ 1+ceps := by linarith [(abs_le_of_sq_le_sq' T.2 (by positivity)).2]
  have ep : 0 < 1-ceps := by linarith
  have Rp := ep.trans_le Rl
  --> Rp : 0 < R  ⊢ (long)
  have V := (tri2 (A.al*A.r) A.ze (B.al*B.r) B.ze t2).2.trans (pow_le_pow_left₀ (by positivity) (show _ ≤ 1.001*ccv by linear_combination a.v+b.v+ccv*r4) 2)
  --> V : (A.al * A.r) ^ 2 + (B.al * B.r) ^ 2 - 2 * (A.al * A.r) * (B.al * B.r) * t + (A.ze - B.ze) ^ 2 ≤ (1.001 * ccv) ^ 2
  --> ⊢ (long)
  have H : A.h+B.h ≤ 1.1*cch := by linear_combination a.h+b.h+cch*r1
  refine .inr ⟨1-ceps-1.4143*(1.1*cch), 1.001*ccv, 0.55*cch, by linarith, le_max_of_le_left (by linarith), by positivity, by positivity, V, ?_, ?_⟩
  --> ⊢ (A.h ^ 2 + B.h ^ 2) / 4 ≤ (0.55 * cch) ^ 2
  · linear_combination 1/4*pow_le_pow_left₀ (add_pos a.h0 b.h0).le H 2+1/2*(mul_pos a.h0 b.h0).le
  --> ⊢ A.a + B.a + q t + err (1 - ceps - 1.4143 * (1.1 * cch))⁻¹ (0.55 * cch) (A.w + B.w) (A.e1 + B.e1) (A.sw + B.sw) (A.sv + B.sv) (1.001 * ccv) ≤ (A.w + B.w) / R - (A.al * A.r * (A.r - B.r * t) + B.al * B.r * (B.r - A.r * t) + (A.ze - B.ze) * (A.z - B.z)) / R ^ 3
  have N : A.al*A.r*(A.r-B.r*t)+B.al*B.r*(B.r-A.r*t)+(A.ze-B.ze)*(A.z-B.z) ≤ 1.001*ccv*R := by
    refine (abs_le_of_sq_le_sq' ?_ (by positivity)).2
    --> ⊢ (… + (A.ze - B.ze) * (A.z - B.z)) ^ 2 ≤ (1.001 * ccv * R) ^ 2
    rw [mul_pow _ R]; refine le_trans ?_ (mul_le_mul_of_nonneg_right V (sq_nonneg R))
    --> ⊢ … ≤ ((A.al * A.r) ^ 2 + (B.al * B.r) ^ 2 - 2 * (A.al * A.r) * (B.al * B.r) * t + (A.ze - B.ze) ^ 2) * R ^ 2
    rw [e]; generalize A.al*A.r = x; generalize B.al*B.r = y; generalize A.ze-B.ze = u; generalize A.z-B.z = v
    --> x y u v : ℝ
    --> ⊢ (x * (A.r - B.r * t) + y * (B.r - A.r * t) + u * v) ^ 2 ≤ (x ^ 2 + y ^ 2 - 2 * x * y * t + u ^ 2) * (A.r ^ 2 + B.r ^ 2 - 2 * A.r * B.r * t + v ^ 2)
    linear_combination sq_nonneg ((x-y*t)*v-u*(A.r-B.r*t))+(((x-y*t)*B.r-y*(A.r-B.r*t))^2+(y*v-u*B.r)^2)*t2
  have N2 := (div_le_div_of_nonneg_right N (pow_pos Rp 3).le).trans (show _ ≤ 1.001*ccv/(1-ceps)^2 by
    rw [show 1.001*ccv*R/R^3 = 1.001*ccv/R^2 by field_simp]; /-> ⊢ 1.001 * ccv / R ^ 2 ≤ 1.001 * ccv / (1 - ceps) ^ 2 -/ gcongr)
  --> N2 : (A.al * A.r * (A.r - B.r * t) + B.al * B.r * (B.r - A.r * t) + (A.ze - B.ze) * (A.z - B.z)) / R ^ 3 ≤ 1.001 * ccv / (1 - ceps) ^ 2
  have W : cw0/(1+ceps) ≤ (A.w+B.w)/R := div_le_div₀ (add_pos a.w0 b.w0).le (by linarith [b.w0]) Rp Ru
  have G := F_far1 F
  --> G : cca * (1 + ceps) + cth + cerr (1 / (1 - ceps - 1.4143 * (1.1 * cch))) (0.55 * cch) (1.1 * ccw) (1.1 * cce) (1.1 * ccsw) (1.1 * ccsv) (1.001 * ccv) < cw0 / (1 + ceps) - 1.001 * ccv / (1 - ceps) ^ 2
  have dp : 0 < 1-ceps-1.4143*(1.1*cch) := by linarith
  generalize 1-ceps-1.4143*(1.1*cch) = dm at *
  --> dm : ℝ
  --> G : cca * (1 + ceps) + cth + cerr (1 / dm) (0.55 * cch) (1.1 * ccw) (1.1 * cce) (1.1 * ccsw) (1.1 * ccsv) (1.001 * ccv) < …
  --> dp : 0 < dm
  --> ⊢ A.a + B.a + q t + err dm⁻¹ (0.55 * cch) (A.w + B.w) (A.e1 + B.e1) (A.sw + B.sw) (A.sv + B.sv) (1.001 * ccv) ≤ …
  have E : err dm⁻¹ (0.55*cch) (A.w+B.w) (A.e1+B.e1) (A.sw+B.sw) (A.sv+B.sv) (1.001*ccv) ≤
      cerr (1/dm) (0.55*cch) (1.1*ccw) (1.1*cce) (1.1*ccsw) (1.1*ccsv) (1.001*ccv) := by
    have x1 : A.w+B.w ≤ 1.1*ccw := by linear_combination a.w+b.w+ccw*r2
    have x2 : A.e1+B.e1 ≤ 1.1*cce := by linear_combination a.e+b.e+cce*r3
    have x3 : A.sw+B.sw ≤ 1.1*ccsw := by linear_combination a.sw+b.sw+ccsw*r2
    have x4 : A.sv+B.sv ≤ 1.1*ccsv := by linear_combination a.sv+b.sv+ccsv*r3
    rw [err, cerr, one_div]; gcongr
  linear_combination N2+W+G.le+E+hq t t0 t1+a.a+b.a+cca*hρ

lemma dom0 (F : Facts) {n} (h : n < Numerics.NN) : Dom (nd n 11) (N0 n) := by
  obtain ⟨a, b, c, d, e, f, _, _, g, h, i, j, k, l, m, o⟩ := F_node F n h
  --> a : 0 ≤ nd n 0;  b : 0 < nd n 2;  c : 0 < nd n 3;  d : 0 < nd n 6;  e : 0 < nd n 7;  f : 0 < nd n 8
  --> left✝¹ : 0 < nd n 11;  left✝ : nd n 11 < ceps * 100000000;  g : nrad 0 n ≤ nd n 11
  --> h : nd n 2 ≤ cch * nd n 11;  i : nd n 3 ≤ ccw * nd n 11 ^ 2
  --> j : √((nd n 4 * nd n 0) ^ 2 + nd n 5 ^ 2) ≤ ccv * nd n 11 ^ 3;  k : nd n 6 ≤ cce * nd n 11 ^ 3
  --> l : nd n 7 ≤ ccsw * nd n 11 ^ 2;  m : nd n 8 ≤ ccsv * nd n 11 ^ 3;  o : nd n 10 ≤ cca * nd n 11
  exact ⟨a, b, c, d, e, f, by simpa [nrad, sL, N0] using g, h, i, j, k, l, m, o⟩

lemma sL0 (k) : 0 < sL k := pow_pos two_pos k

lemma pair_ok (F : Facts) {k i j} (hi : i < Numerics.NN) (hj : j < Numerics.NN) (h : pair k i j = 0) :
    PO ((N0 i).sc (sL k)) ((N0 j).sc (sL 0)) (qip k i j) :=
  have a := (dom0 F hi).sc (sL0 k)
  have b := (dom0 F hj).sc (sL0 0)
  pair_gen (d := 24) _ _ a.r0 b.r0 a.h0.le b.h0.le h

lemma ip_eq (m k i j) : ip m k i j = sQ k*∑ s ∈ range (pS m-k*(4-m)), pval m i s*pval m j (s+k*(4-m)) := by
  simp only [ip, pval, pA, pB]
  --> ⊢ (↑(∑ s ∈ range (pS m - k * (4 - m)), pq i (pO m + s) * pq j (pO m + (s + k * (4 - m))) + (pS m - k * (4 - m)) * 17592186044416) - ↑(4194304 * (∑ s ∈ range (pS m - k * (4 - m)), pq i (pO m + s) + ∑ s ∈ range (pS m - k * (4 - m)), pq j (pO m + (s + k * (4 - m)))))) * sQ k = sQ k * ∑ s ∈ range (pS m - k * (4 - m)), (↑(pq i (pO m + s)) - 4194304) * (↑(pq j (pO m + (s + k * (4 - m)))) - 4194304)
  generalize pS m-k*(4-m) = n
  --> n : ℕ
  --> ⊢ (↑(∑ s ∈ range n, … + n * 17592186044416) - ↑(4194304 * (∑ s ∈ range n, pq i (pO m + s) + ∑ s ∈ range n, pq j (pO m + (s + k * (4 - m)))))) * sQ k = sQ k * ∑ s ∈ range n, …
  rw [mul_comm]; congr 1
  --> ⊢ ↑(∑ s ∈ range n, pq i (pO m + s) * pq j (pO m + (s + k * (4 - m))) + n * 17592186044416) - ↑(4194304 * (∑ s ∈ range n, pq i (pO m + s) + ∑ s ∈ range n, pq j (pO m + (s + k * (4 - m))))) = ∑ s ∈ range n, (↑(pq i (pO m + s)) - 4194304) * (↑(pq j (pO m + (s + k * (4 - m)))) - 4194304)
  simp only [sub_mul, mul_sub, Finset.sum_sub_distrib, ← Finset.mul_sum, ← Finset.sum_mul, Finset.sum_const, Finset.card_range, nsmul_eq_mul]
  --> ⊢ … = ∑ x ∈ range n, ↑(pq i (pO m + x)) * ↑(pq j (pO m + (x + k * (4 - m)))) - 4194304 * ∑ i ∈ range n, ↑(pq j (pO m + (i + k * (4 - m)))) - ((∑ i_1 ∈ range n, ↑(pq i (pO m + i_1))) * 4194304 - 4194304 * (↑n * 4194304))
  push_cast; /-> ⊢ … + ↑n * 17592186044416 - 4194304 * (∑ x ∈ range n, ↑(pq i (pO m + x)) + ∑ x ∈ range n, ↑(pq j (pO m + (x + k * (4 - m))))) = ∑ x ∈ range n, ↑(pq i (pO m + x)) * ↑(pq j (pO m + (x + k * (4 - m)))) - … - … -/ ring

end Bd
end


/-! ## Part CX -/
noncomputable section
namespace Bd
open MeasureTheory Filter Topology
open scoped ContDiff RealInnerProductSpace
open Finset (range)
open Numerics
local notation "U" => (268435456:ℝ)
lemma dvl (a b : ℕ) : ((a/b:ℕ):ℝ)*b ≤ a := by exact_mod_cast Nat.div_mul_le_self a b
lemma dvu (a b : ℕ) (h : 0 < b := by norm_num) : (a:ℝ) ≤ (((a/b:ℕ):ℝ)+1)*b := by
  rw [mul_comm]; /-> ⊢ ↑a ≤ ↑b * (↑(a / b) + 1) -/ exact_mod_cast (Nat.lt_mul_div_succ a h).le
lemma sbe (a b : ℕ) : ((a-b:ℕ):ℝ) = max ((a:ℝ)-b) 0 := by
  rcases le_total a b with h | h
  · rw [Nat.sub_eq_zero_of_le h, max_eq_right (by simpa using h), Nat.cast_zero]
  · rw [Nat.cast_sub h, max_eq_left (by simpa using h)]
lemma sbl (a b : ℕ) : (a:ℝ)-b ≤ ((a-b:ℕ):ℝ) := sbe a b ▸ le_max_left _ _
lemma xq_ok (x : ℕ) : (x:ℝ)*U ≤ (xq x:ℝ)^2 := by
  have h : ∀ g : ℕ, x*268435456 ≤ (if x*268435456 ≤ g*g then g else x+268435456)^2 := fun g => by
    --> g : ℕ  ⊢ x * 268435456 ≤ (if x * 268435456 ≤ g * g then g else x + 268435456) ^ 2
    split_ifs with h
    --> h : x * 268435456 ≤ g * g  ⊢ x * 268435456 ≤ g ^ 2
    · rwa [sq]
    --> h : ¬x * 268435456 ≤ g * g  ⊢ x * 268435456 ≤ (x + 268435456) ^ 2
    · rw [sq]; /-> ⊢ x * 268435456 ≤ (x + 268435456) * (x + 268435456) -/ exact Nat.mul_le_mul (Nat.le_add_right _ _) (Nat.le_add_left _ _)
  have : x*268435456 ≤ xq x^2 := by unfold xq; /-> ⊢ x * 268435456 ≤ (have g := (if 33554432 ≤ x then xq0 x else if 524288 ≤ x then xq0 (x * 64) / 8 else if 8192 ≤ x then xq0 (x * 4096) / 64 else xq0 (x * 262144) / 512) + 1; if x * 268435456 ≤ g * g then g else x + 268435456) ^ 2 -/ exact h _
  exact_mod_cast this
lemma xq_le {x : ℕ} {R : ℝ} (h : R^2 ≤ x*U) : R ≤ xq x := abs_le_of_sq_le_sq' (h.trans (xq_ok x)) (Nat.cast_nonneg _) |>.2
lemma xi_ok {d : ℕ} (h : 0 < d) : 17592186044416 ≤ (xi d:ℝ)*d := by
  simp only [xi]; split_ifs with c
  --> c : 17592186044416 ≤ xr (min (d / 65536) 12000) * d
  --> ⊢ 17592186044416 ≤ ↑(xr (min (d / 65536) 12000)) * ↑d
  · exact_mod_cast c
  --> c : ¬17592186044416 ≤ xr (min (d / 65536) 12000) * d
  --> ⊢ 17592186044416 ≤ ↑(17592186044416 / d + 1) * ↑d
  · have := dvu 17592186044416 d h
    --> this : ↑17592186044416 ≤ (↑(17592186044416 / d) + 1) * ↑d
    push_cast at this ⊢; /-> this : 17592186044416 ≤ (↑(17592186044416 / d) + 1) * ↑d  ⊢ 17592186044416 ≤ (↑(17592186044416 / d) + 1) * ↑d -/ exact this
lemma xm_ok {x ρ : ℝ} {a p : ℕ} (ρ0 : 0 ≤ ρ) (hρ : 65536*ρ ≤ p) (h : x ≤ a) : ρ*x ≤ xm a p := by
  have := dvu a 65536
  --> this : ↑a ≤ (↑(a / 65536) + 1) * ↑65536
  simp only [xm]; push_cast at this ⊢
  --> this : ↑a ≤ (↑(a / 65536) + 1) * 65536  ⊢ ρ * x ≤ (↑(a / 65536) + 1) * ↑p
  calc _ ≤ ρ*((((a/65536:ℕ):ℝ)+1)*65536) := by gcongr; /-> ⊢ x ≤ (↑(a / 65536) + 1) * 65536 -/ linarith
    _ = (((a/65536:ℕ):ℝ)+1)*(65536*ρ) := by ring
    _ ≤ _ := by gcongr
def xer (e0 e1 e2 e3 R d : ℝ) : ℝ := R/d*(R/d*(e0*R+R/d*(e1+R/d*e2+U/d*e3)))
lemma xe_ok {R1 dm D E0 E1 E2 E3 : ℕ} {e0 e1 e2 e3 R d : ℝ} (he : e0 ≤ E0 ∧ e1 ≤ E1 ∧ e2 ≤ E2 ∧ e3 ≤ E3)
    (h0 : 0 < dm) (R0 : 0 ≤ R) (hR : R ≤ R1) (h1 : dm ≤ d) (h2 : R ≤ d+D) : xer e0 e1 e2 e3 R d ≤ xe R1 dm D E0 E1 E2 E3 := by
  have d0 : 0 < d := lt_of_lt_of_le (by exact_mod_cast h0) h1
  have hm : 65536*(U/d) ≤ xi dm := by
    rw [← mul_div_assoc, div_le_iff₀ d0]
    --> ⊢ 65536 * 268435456 ≤ ↑(xi dm) * d
    linarith only [xi_ok h0, mul_le_mul_of_nonneg_left h1 (Nat.cast_nonneg (α := ℝ) (xi dm))]
  simp only [xe, xer]
  generalize xi dm = m at hm ⊢
  --> m : ℕ;  hm : 65536 * (268435456 / d) ≤ ↑m
  --> ⊢ R / d * (R / d * (e0 * R + R / d * (e1 + R / d * e2 + 268435456 / d * e3))) ≤ ↑(xm (xm (E0 * R1 + xm (E1 + xm E2 (min (R1 * m / 268435456 + 1) (65536 + (D * m / 268435456 + 1))) + xm E3 m) (min (R1 * m / 268435456 + 1) (65536 + (D * m / 268435456 + 1)))) (min (R1 * m / 268435456 + 1) (65536 + (D * m / 268435456 + 1)))) (min (R1 * m / 268435456 + 1) (65536 + (D * m / 268435456 + 1))))
  have k : ∀ {x : ℝ} {X : ℕ}, x ≤ X → 65536*(x/d) ≤ ((X*m/268435456:ℕ):ℝ)+1 := fun {x X} h => by
    --> x : ℝ;  X : ℕ;  h : x ≤ ↑X  ⊢ 65536 * (x / d) ≤ ↑(X * m / 268435456) + 1
    have a := dvu (X*m) 268435456
    --> a : ↑(X * m) ≤ (↑(X * m / 268435456) + 1) * ↑268435456
    push_cast at a
    --> a : ↑X * ↑m ≤ (↑(X * m / 268435456) + 1) * 268435456
    have b := mul_le_mul_of_nonneg_left hm (Nat.cast_nonneg (α := ℝ) X)
    --> b : ↑X * (65536 * (268435456 / d)) ≤ ↑X * ↑m
    have c := div_le_div_of_nonneg_right h d0.le
    --> c : x / d ≤ ↑X / d
    rw [div_eq_mul_inv] at b c ⊢; rw [div_eq_mul_inv] at c
    --> b : ↑X * (65536 * (268435456 * d⁻¹)) ≤ ↑X * ↑m;  c : x * d⁻¹ ≤ ↑X * d⁻¹
    --> ⊢ 65536 * (x * d⁻¹) ≤ ↑(X * m / 268435456) + 1
    linarith only [a, b, c]
  have hp : 65536*(R/d) ≤ ((min (R1*m/268435456+1) (65536+(D*m/268435456+1)):ℕ):ℝ) := by
    push_cast
    --> ⊢ 65536 * (R / d) ≤ min (↑(R1 * m / 268435456) + 1) (65536 + (↑(D * m / 268435456) + 1))
    have := @k (R-d) D (by linarith)
    --> this : 65536 * ((R - d) / d) ≤ ↑(D * m / 268435456) + 1
    rw [sub_div, div_self d0.ne'] at this
    --> this : 65536 * (R / d - 1) ≤ ↑(D * m / 268435456) + 1
    exact le_min (k hR) (by linarith only [this])
  generalize min (R1*m/268435456+1) (65536+(D*m/268435456+1)) = p at hp ⊢
  --> p : ℕ;  hp : 65536 * (R / d) ≤ ↑p  ⊢ … ≤ ↑(xm (xm (E0 * R1 + xm (E1 + xm E2 p + xm E3 m) p) p) p)
  have ρ0 := div_nonneg R0 d0.le
  --> ρ0 : 0 ≤ R / d
  refine xm_ok ρ0 hp (xm_ok ρ0 hp ?_)
  --> ⊢ e0 * R + R / d * (e1 + R / d * e2 + 268435456 / d * e3) ≤ ↑(E0 * R1 + xm (E1 + xm E2 p + xm E3 m) p)
  push_cast
  --> ⊢ e0 * R + R / d * (e1 + R / d * e2 + 268435456 / d * e3) ≤ ↑E0 * ↑R1 + ↑(xm (E1 + xm E2 p + xm E3 m) p)
  refine add_le_add (mul_le_mul he.1 hR R0 (Nat.cast_nonneg _)) (xm_ok ρ0 hp ?_)
  --> ⊢ e1 + R / d * e2 + 268435456 / d * e3 ≤ ↑(E1 + xm E2 p + xm E3 m)
  push_cast
  --> ⊢ e1 + R / d * e2 + 268435456 / d * e3 ≤ ↑E1 + ↑(xm E2 p) + ↑(xm E3 m)
  exact add_le_add (add_le_add he.2.1 (xm_ok ρ0 hp he.2.2.1)) (xm_ok (by positivity) hm he.2.2.2)
def bz1 (a b u : ℝ) : ℝ := a*(1-u)+b*u
def bz2 (a b c u : ℝ) : ℝ := a*(1-u)^2+2*b*(u*(1-u))+c*u^2
def bz3 (a b c d u : ℝ) : ℝ := a*(1-u)^3+3*b*(u*(1-u)^2)+3*c*(u^2*(1-u))+d*u^3
lemma bz1_le {a b A B u : ℝ} (h : 0 ≤ u ∧ 0 ≤ 1-u) (ha : a ≤ A) (hb : b ≤ B) : bz1 a b u ≤ bz1 A B u := by
  obtain ⟨h, k⟩ := h; unfold bz1; /-> h : 0 ≤ u;  k : 0 ≤ 1 - u  ⊢ a * (1 - u) + b * u ≤ A * (1 - u) + B * u -/ gcongr
lemma bz2_le {a b c A B C u : ℝ} (h : 0 ≤ u ∧ 0 ≤ 1-u) (ha : a ≤ A) (hb : b ≤ B) (hc : c ≤ C) : bz2 a b c u ≤ bz2 A B C u := by
  obtain ⟨h, k⟩ := h; unfold bz2; /-> h : 0 ≤ u;  k : 0 ≤ 1 - u  ⊢ a * (1 - u) ^ 2 + 2 * b * (u * (1 - u)) + c * u ^ 2 ≤ A * (1 - u) ^ 2 + 2 * B * (u * (1 - u)) + C * u ^ 2 -/ gcongr
lemma bz3_le {a b c d A B C D u : ℝ} (h : 0 ≤ u ∧ 0 ≤ 1-u) (ha : a ≤ A) (hb : b ≤ B) (hc : c ≤ C) (hd : d ≤ D) : bz3 a b c d u ≤ bz3 A B C D u := by
  obtain ⟨h, k⟩ := h; unfold bz3; /-> h : 0 ≤ u;  k : 0 ≤ 1 - u  ⊢ a * (1 - u) ^ 3 + 3 * b * (u * (1 - u) ^ 2) + 3 * c * (u ^ 2 * (1 - u)) + d * u ^ 3 ≤ A * (1 - u) ^ 3 + 3 * B * (u * (1 - u) ^ 2) + 3 * C * (u ^ 2 * (1 - u)) + D * u ^ 3 -/ gcongr
lemma xb_ok {M0 M1 E c0 c1 c2 g0 g1 g2 g3 : ℕ} {u : ℝ} (hu : 0 ≤ u ∧ 0 ≤ 1-u) (h : xb M0 M1 E c0 c1 c2 g0 g1 g2 g3 = 0) :
    bz3 g0 g1 g2 g3 u*bz2 c0 c1 c2 u+E+bz1 M0 M1 u ≤ 1152921504606846976 := by
  unfold xb at h
  --> h : (have a := 1152921504606846976 - (M0 + E); have b := 1152921504606846976 - (M1 + E); if g0 * c0 < a ∧ g3 * c2 < b ∧ 3 * g1 * c0 + 2 * g0 * c1 ≤ 4 * a + b ∧ 3 * g2 * c0 + 6 * g1 * c1 + g0 * c2 ≤ 6 * a + 4 * b ∧ g3 * c0 + 6 * g2 * c1 + 3 * g1 * c2 ≤ 4 * a + 6 * b ∧ 2 * g3 * c1 + 3 * g2 * c2 ≤ a + 4 * b then 0 else 1) = 0
  generalize ea : 1152921504606846976-(M0+E) = a at h
  --> a : ℕ;  ea : 1152921504606846976 - (M0 + E) = a;  h : (have a := a; …) = 0
  generalize eb : 1152921504606846976-(M1+E) = b at h
  --> b : ℕ;  eb : 1152921504606846976 - (M1 + E) = b;  h : (have a := a; have b := b; …) = 0
  obtain ⟨p0, p5, p1, p2, p3, p4⟩ := ite0 h
  --> p0 : g0 * c0 < a;  p5 : g3 * c2 < b;  p1 : 3 * g1 * c0 + 2 * g0 * c1 ≤ 4 * a + b
  --> p2 : 3 * g2 * c0 + 6 * g1 * c1 + g0 * c2 ≤ 6 * a + 4 * b
  --> p3 : g3 * c0 + 6 * g2 * c1 + 3 * g1 * c2 ≤ 4 * a + 6 * b;  p4 : 2 * g3 * c1 + 3 * g2 * c2 ≤ a + 4 * b
  have ea : (a:ℝ)+M0+E = 1152921504606846976 := by exact_mod_cast (by clear * - ea p0; omega : a+M0+E = 1152921504606846976)
  have eb : (b:ℝ)+M1+E = 1152921504606846976 := by exact_mod_cast (by clear * - eb p5; omega : b+M1+E = 1152921504606846976)
  replace p0 := p0.le; replace p5 := p5.le
  --> p0 : g0 * c0 ≤ a;  p5 : g3 * c2 ≤ b
  rify at p0 p1 p2 p3 p4 p5
  --> p0 : ↑g0 * ↑c0 ≤ ↑a;  p1 : 3 * ↑g1 * ↑c0 + 2 * ↑g0 * ↑c1 ≤ 4 * ↑a + ↑b
  --> p2 : 3 * ↑g2 * ↑c0 + 6 * ↑g1 * ↑c1 + ↑g0 * ↑c2 ≤ 6 * ↑a + 4 * ↑b
  --> p3 : ↑g3 * ↑c0 + 6 * ↑g2 * ↑c1 + 3 * ↑g1 * ↑c2 ≤ 4 * ↑a + 6 * ↑b
  --> p4 : 2 * ↑g3 * ↑c1 + 3 * ↑g2 * ↑c2 ≤ ↑a + 4 * ↑b;  p5 : ↑g3 * ↑c2 ≤ ↑b
  have k : ∀ {x y : ℝ} (i j : ℕ), x ≤ y → x*(u^i*(1-u)^j) ≤ y*(u^i*(1-u)^j) := fun i j h =>
    mul_le_mul_of_nonneg_right h (mul_nonneg (pow_nonneg hu.1 _) (pow_nonneg hu.2 _))
  simp only [bz1, bz2, bz3]
  --> ⊢ (↑g0 * (1 - u) ^ 3 + 3 * ↑g1 * (u * (1 - u) ^ 2) + 3 * ↑g2 * (u ^ 2 * (1 - u)) + ↑g3 * u ^ 3) * (↑c0 * (1 - u) ^ 2 + 2 * ↑c1 * (u * (1 - u)) + ↑c2 * u ^ 2) + ↑E + (↑M0 * (1 - u) + ↑M1 * u) ≤ 1152921504606846976
  linear_combination k 0 5 p0+k 1 4 p1+k 2 3 p2+k 3 2 p3+k 4 1 p4+k 5 0 p5+(1-u)*ea+u*eb
lemma cube0 {a b R u : ℝ} (hu : 0 ≤ u ∧ 0 ≤ 1-u) (a0 : 0 ≤ a) (ab : a ≤ b) (R0 : 0 ≤ R) (h : R^2 ≤ bz1 (a^2) (b^2) u) :
    R^3 ≤ bz2 (a*a^2) (b*((b^2+3*a^2)/4)) (b*b^2) u := by
  have b0 := a0.trans ab
  --> b0 : 0 ≤ b
  refine (pow_le_pow_left₀ R0 (Real.le_sqrt_of_sq_le h) 3).trans ?_
  --> ⊢ √(bz1 (a ^ 2) (b ^ 2) u) ^ 3 ≤ bz2 (a * a ^ 2) (b * ((b ^ 2 + 3 * a ^ 2) / 4)) (b * b ^ 2) u
  have e := Real.sq_sqrt ((sq_nonneg R).trans h)
  --> e : √(bz1 (a ^ 2) (b ^ 2) u) ^ 2 = bz1 (a ^ 2) (b ^ 2) u
  have x0 := Real.sqrt_nonneg (bz1 (a^2) (b^2) u)
  --> x0 : 0 ≤ √(bz1 (a ^ 2) (b ^ 2) u)
  generalize √(bz1 (a^2) (b^2) u) = x at e x0 ⊢
  --> x : ℝ;  e : x ^ 2 = bz1 (a ^ 2) (b ^ 2) u;  x0 : 0 ≤ x
  --> ⊢ x ^ 3 ≤ bz2 (a * a ^ 2) (b * ((b ^ 2 + 3 * a ^ 2) / 4)) (b * b ^ 2) u
  simp only [bz1, bz2] at e ⊢
  --> e : x ^ 2 = a ^ 2 * (1 - u) + b ^ 2 * u
  --> ⊢ x ^ 3 ≤ a * a ^ 2 * (1 - u) ^ 2 + 2 * (b * ((b ^ 2 + 3 * a ^ 2) / 4)) * (u * (1 - u)) + b * b ^ 2 * u ^ 2
  rcases b0.eq_or_lt with rfl | b1
  --> ab : a ≤ 0;  h : R ^ 2 ≤ bz1 (a ^ 2) (0 ^ 2) u;  b0 : 0 ≤ 0;  e : x ^ 2 = a ^ 2 * (1 - u) + 0 ^ 2 * u
  --> ⊢ x ^ 3 ≤ a * a ^ 2 * (1 - u) ^ 2 + 2 * (0 * ((0 ^ 2 + 3 * a ^ 2) / 4)) * (u * (1 - u)) + 0 * 0 ^ 2 * u ^ 2
  · obtain rfl := le_antisymm ab a0
    --> a0 ab : 0 ≤ 0;  h : R ^ 2 ≤ bz1 (0 ^ 2) (0 ^ 2) u;  e : x ^ 2 = 0 ^ 2 * (1 - u) + 0 ^ 2 * u
    --> ⊢ x ^ 3 ≤ 0 * 0 ^ 2 * (1 - u) ^ 2 + 2 * (0 * ((0 ^ 2 + 3 * 0 ^ 2) / 4)) * (u * (1 - u)) + 0 * 0 ^ 2 * u ^ 2
    obtain rfl : x = 0 := by simpa using e
    --> ⊢ 0 ^ 3 ≤ 0 * 0 ^ 2 * (1 - u) ^ 2 + 2 * (0 * ((0 ^ 2 + 3 * 0 ^ 2) / 4)) * (u * (1 - u)) + 0 * 0 ^ 2 * u ^ 2
    simp
  --> b1 : 0 < b
  have ax : 0 ≤ x-a := sub_nonneg.2 (abs_le_of_sq_le_sq' (by linarith only [e, mul_le_mul_of_nonneg_left (pow_le_pow_left₀ a0 ab 2) hu.1]) x0).2
  have : 0 ≤ (x-a)*(b-x)^2*((b+2*a)*x+a*b) := by positivity
  refine le_of_mul_le_mul_left (a := 2*(a+b)^2) ?_ (by positivity)
  --> ⊢ 2 * (a + b) ^ 2 * x ^ 3 ≤ 2 * (a + b) ^ 2 * (… + b * b ^ 2 * u ^ 2)
  linear_combination this+(2*(a+b)*(a^2+a*b+b^2)+(b+2*a)*(x^2+(a^2*(1-u)+b^2*u)-a^2-b^2))*e
lemma cube_ok {S0 S1 : ℕ} {R u : ℝ} (hu : 0 ≤ u ∧ 0 ≤ 1-u) (ab : S0 ≤ S1) (R0 : 0 ≤ R) (h : R^2/U ≤ bz1 S0 S1 u) :
    R^3/U^2 ≤ bz2 (xq S0*S0/268435456+1:ℕ) (xq S1*(S1+3*S0)/1073741824+1:ℕ) (xq S1*S1/268435456+1:ℕ) u := by
  have e : ∀ S : ℕ, √(S*U)^2 = S*U := fun S => Real.sq_sqrt (by positivity)
  have k : ∀ S T : ℕ, √(S*U)*T ≤ xq S*T := fun S T => mul_le_mul_of_nonneg_right (xq_le (e S).le) (Nat.cast_nonneg _)
  have := @cube0 (√(S0*U)) (√(S1*U)) R u hu (Real.sqrt_nonneg _) (by gcongr) R0 (by rw [e, e]; unfold bz1 at *; /-> h : R ^ 2 / 268435456 ≤ ↑S0 * (1 - u) + ↑S1 * u  ⊢ R ^ 2 ≤ ↑S0 * 268435456 * (1 - u) + ↑S1 * 268435456 * u -/ linarith only [h])
  --> this : R ^ 3 ≤ bz2 (√(↑S0 * 268435456) * √(↑S0 * 268435456) ^ 2) (√(↑S1 * 268435456) * ((√(↑S1 * 268435456) ^ 2 + 3 * √(↑S0 * 268435456) ^ 2) / 4)) (√(↑S1 * 268435456) * √(↑S1 * 268435456) ^ 2) u
  rw [e, e] at this
  --> this : R ^ 3 ≤ bz2 (√(↑S0 * 268435456) * (↑S0 * 268435456)) (√(↑S1 * 268435456) * ((↑S1 * 268435456 + 3 * (↑S0 * 268435456)) / 4)) (√(↑S1 * 268435456) * (↑S1 * 268435456)) u
  rw [div_le_iff₀ (by positivity), show ∀ a b c, bz2 a b c u*U^2 = bz2 (a*U^2) (b*U^2) (c*U^2) u by intros; unfold bz2; /-> ⊢ (a✝ * (1 - u) ^ 2 + 2 * b✝ * (u * (1 - u)) + c✝ * u ^ 2) * 268435456 ^ 2 = a✝ * 268435456 ^ 2 * (1 - u) ^ 2 + 2 * (b✝ * 268435456 ^ 2) * (u * (1 - u)) + c✝ * 268435456 ^ 2 * u ^ 2 -/ ring]
  --> ⊢ R ^ 3 ≤ bz2 (↑(xq S0 * S0 / 268435456 + 1) * 268435456 ^ 2) (↑… * 268435456 ^ 2) (↑(xq S1 * S1 / 268435456 + 1) * 268435456 ^ 2) u
  have a := dvu (xq S0*S0) 268435456
  --> a : ↑(xq S0 * S0) ≤ (↑(xq S0 * S0 / 268435456) + 1) * ↑268435456
  have b := dvu (xq S1*(S1+3*S0)) 1073741824
  --> b : ↑(xq S1 * (S1 + 3 * S0)) ≤ (↑(xq S1 * (S1 + 3 * S0) / 1073741824) + 1) * ↑1073741824
  have c := dvu (xq S1*S1) 268435456
  --> c : ↑(xq S1 * S1) ≤ (↑(xq S1 * S1 / 268435456) + 1) * ↑268435456
  push_cast at a b c ⊢
  --> a : ↑(xq S0) * ↑S0 ≤ (↑(xq S0 * S0 / 268435456) + 1) * 268435456
  --> b : ↑(xq S1) * (↑S1 + 3 * ↑S0) ≤ (↑(xq S1 * (S1 + 3 * S0) / 1073741824) + 1) * 1073741824
  --> c : ↑(xq S1) * ↑S1 ≤ (↑(xq S1 * S1 / 268435456) + 1) * 268435456
  --> ⊢ R ^ 3 ≤ bz2 ((↑(xq S0 * S0 / 268435456) + 1) * 268435456 ^ 2) ((↑(xq S1 * (S1 + 3 * S0) / 1073741824) + 1) * 268435456 ^ 2) ((↑(xq S1 * S1 / 268435456) + 1) * 268435456 ^ 2) u
  exact this.trans (bz2_le hu (by linarith only [a, k S0 S0]) (by linarith only [b, k S1 S0, k S1 S1]) (by linarith only [c, k S1 S1]))
lemma xv_ok {D lo E0 E1 E2 E3 : ℕ} {e0 e1 e2 e3 R M g : ℝ} (he : e0 ≤ E0 ∧ e1 ≤ E1 ∧ e2 ≤ E2 ∧ e3 ≤ E3) (R0 : 0 ≤ R) (hl : lo ≤ R) (d : ℕ) :
    ∀ {T0 T1 S0 S1 M0 M1 G0 G1 G2 G3 : ℕ} (u : ℝ), 0 ≤ u ∧ 0 ≤ 1-u → xv d T0 T1 S0 S1 M0 M1 G0 G1 G2 G3 D lo E0 E1 E2 E3 = 0 →
    bz1 T0 T1 u ≤ R^2/U → R^2/U ≤ bz1 S0 S1 u → M ≤ bz1 M0 M1 u → g+1099511627776 ≤ bz3 G0 G1 G2 G3 u →
    D < max (R-D) lo ∧ g*(R^3/U^2)+xer e0 e1 e2 e3 R (max (R-D) lo)+M ≤ 1152921504606846976 := by
  have i0 : ∀ a b : ℕ, (((a+b)/2:ℕ):ℝ) ≤ (a+b)/2 := fun a b => by rw [le_div_iff₀ (by norm_num)]; norm_cast; /-> a b : ℕ  ⊢ (a + b) / 2 * 2 ≤ a + b -/ omega
  have i1 : ∀ a b : ℕ, (a+b)/2 ≤ (((a+b+1)/2:ℕ):ℝ) := fun a b => by rw [div_le_iff₀ (by norm_num)]; norm_cast; /-> a b : ℕ  ⊢ a + b ≤ (a + b + 1) / 2 * 2 -/ omega
  have i2 : ∀ a b c : ℕ, (a+2*b+c)/4 ≤ (((a+2*b+c+3)/4:ℕ):ℝ) := fun a b c => by rw [div_le_iff₀ (by norm_num)]; norm_cast; /-> a b c : ℕ  ⊢ a + 2 * b + c ≤ (a + 2 * b + c + 3) / 4 * 4 -/ omega
  have i3 : ∀ a b c d : ℕ, (a+3*b+3*c+d)/8 ≤ (((a+3*b+3*c+d+7)/8:ℕ):ℝ) := fun a b c d => by rw [div_le_iff₀ (by norm_num)]; norm_cast; /-> a b c : ℕ  ⊢ a + 3 * b + 3 * c + d ≤ (a + 3 * b + 3 * c + d + 7) / 8 * 8 -/ omega
  induction d using Nat.strong_induction_on with | _ d ih => ?_
  --> ih : ∀ m < d, ∀ {T0 T1 S0 S1 M0 M1 G0 G1 G2 G3 : ℕ} (u : ℝ), 0 ≤ u ∧ 0 ≤ 1 - u → xv m T0 T1 S0 S1 M0 M1 G0 G1 G2 G3 D lo E0 E1 E2 E3 = 0 → bz1 (↑T0) (↑T1) u ≤ R ^ 2 / 268435456 → R ^ 2 / 268435456 ≤ bz1 (↑S0) (↑S1) u → M ≤ bz1 (↑M0) (↑M1) u → g + 1099511627776 ≤ bz3 (↑G0) (↑G1) (↑G2) (↑G3) u → ↑D < max (R - ↑D) ↑lo ∧ g * (R ^ 3 / 268435456 ^ 2) + xer e0 e1 e2 e3 R (max (R - ↑D) ↑lo) + M ≤ 1152921504606846976
  intro T0 T1 S0 S1 M0 M1 G0 G1 G2 G3 u hu h hT hS hM hg
  --> T0 T1 S0 S1 M0 M1 G0 G1 G2 G3 : ℕ;  u : ℝ;  hu : 0 ≤ u ∧ 0 ≤ 1 - u
  --> h : xv d T0 T1 S0 S1 M0 M1 G0 G1 G2 G3 D lo E0 E1 E2 E3 = 0
  --> hT : bz1 (↑T0) (↑T1) u ≤ R ^ 2 / 268435456;  hS : R ^ 2 / 268435456 ≤ bz1 (↑S0) (↑S1) u
  --> hM : M ≤ bz1 (↑M0) (↑M1) u;  hg : g + 1099511627776 ≤ bz3 (↑G0) (↑G1) (↑G2) (↑G3) u
  rw [xv.eq_def] at h
  have sp : ∀ {p q r : Prop} [Decidable p] [Decidable q] [Decidable r], (if p then 0 else if q then 1 else if r then 0 else 1 : ℕ) = 0 → p ∨ (¬q ∧ r) := by
    intro p q r _ _ _; /-> p q r : Prop -/ split_ifs <;> simp [*]
  rcases sp h with k | ⟨d0, h1, h2⟩ <;> clear h
  --> k : xt T0 T1 S0 S1 M0 M1 G0 G1 G2 G3 D lo E0 E1 E2 E3 = 0
  · unfold xt at k
    --> k : (have R0 := xq S0; have R1 := xq S1; have Rl := R0 - (131072 + R0 / 1024); have dm := max (Rl - D) lo; if S0 ≤ S1 ∧ (R1 < lo ∨ D < dm ∧ Rl * Rl ≤ min T0 T1 * 268435456 ∧ xb M0 M1 (xe R1 dm D E0 E1 E2 E3) (R0 * S0 / 268435456 + 1) (R1 * (S1 + 3 * S0) / 1073741824 + 1) (R1 * S1 / 268435456 + 1) (G0 - 1099511627776) (G1 - 1099511627776) (G2 - 1099511627776) (G3 - 1099511627776) = 0) then 0 else 1) = 0
    obtain ⟨ab, h⟩ := ite0 k
    --> ab : S0 ≤ S1
    clear k
    have hR : R ≤ xq S1 := xq_le (by
      --> ⊢ R ^ 2 ≤ ↑S1 * 268435456
      have := hS.trans (bz1_le hu (Nat.cast_le.2 ab) le_rfl)
      --> this : R ^ 2 / 268435456 ≤ bz1 (↑S1) (↑S1) u
      unfold bz1 at this; /-> this : R ^ 2 / 268435456 ≤ ↑S1 * (1 - u) + ↑S1 * u -/ linarith only [this])
    obtain ⟨h1, h2, h3⟩ := h.resolve_left (not_lt.2 (by exact_mod_cast hl.trans hR))
    --> h1 : D < max (xq S0 - (131072 + xq S0 / 1024) - D) lo
    --> h2 : (xq S0 - (131072 + xq S0 / 1024)) * (xq S0 - (131072 + xq S0 / 1024)) ≤ min T0 T1 * 268435456
    --> h3 : xb M0 M1 (xe (xq S1) (max (xq S0 - (131072 + xq S0 / 1024) - D) lo) D E0 E1 E2 E3) (xq S0 * S0 / 268435456 + 1) (xq S1 * (S1 + 3 * S0) / 1073741824 + 1) (xq S1 * S1 / 268435456 + 1) (G0 - 1099511627776) (G1 - 1099511627776) (G2 - 1099511627776) (G3 - 1099511627776) = 0
    generalize xq S0-(131072+xq S0/1024) = Rl at h1 h2 h3
    --> Rl : ℕ;  h1 : D < max (Rl - D) lo;  h2 : Rl * Rl ≤ min T0 T1 * 268435456
    --> h3 : xb M0 M1 (xe (xq S1) (max (Rl - D) lo) D E0 E1 E2 E3) (xq S0 * S0 / 268435456 + 1) … (xq S1 * S1 / 268435456 + 1) (G0 - 1099511627776) (G1 - 1099511627776) (G2 - 1099511627776) (G3 - 1099511627776) = 0
    have hL : Rl ≤ R := by
      have := (bz1_le hu (min_le_left (T0:ℝ) T1) (min_le_right (T0:ℝ) T1)).trans hT
      --> this : bz1 (min ↑T0 ↑T1) (min ↑T0 ↑T1) u ≤ R ^ 2 / 268435456
      replace h2 := (Nat.cast_le (α := ℝ)).2 h2
      --> h2 : ↑(Rl * Rl) ≤ ↑(min T0 T1 * 268435456)
      push_cast at h2; unfold bz1 at this
      --> this : min ↑T0 ↑T1 * (1 - u) + min ↑T0 ↑T1 * u ≤ R ^ 2 / 268435456
      --> h2 : ↑Rl * ↑Rl ≤ min ↑T0 ↑T1 * 268435456
      exact (abs_le_of_sq_le_sq' (by linarith only [this, h2]) R0).2
    have hd : ((max (Rl-D) lo:ℕ):ℝ) ≤ max (R-D) lo := by
      rw [Nat.cast_max, sbe]
      --> ⊢ max (max (↑Rl - ↑D) 0) ↑lo ≤ max (R - ↑D) ↑lo
      exact max_le (max_le_max (by linarith only [hL]) (Nat.cast_nonneg _)) (le_max_right _ _)
    refine ⟨(Nat.cast_lt.2 h1).trans_le hd, le_trans (add_le_add (add_le_add ?_ (xe_ok he (Nat.zero_lt_of_lt h1) R0 hR hd
      (by linarith only [le_max_left (R-D) lo]))) hM) (xb_ok hu h3)⟩
    --> ⊢ g * (R ^ 3 / 268435456 ^ 2) ≤ bz3 (↑(G0 - 1099511627776)) (↑(G1 - 1099511627776)) (↑(G2 - 1099511627776)) (↑(G3 - 1099511627776)) u * bz2 (↑(xq S0 * S0 / 268435456 + 1)) (↑(xq S1 * (S1 + 3 * S0) / 1073741824 + 1)) (↑(xq S1 * S1 / 268435456 + 1)) u
    refine mul_le_mul (le_trans ?_ (bz3_le hu (sbl _ _) (sbl _ _) (sbl _ _) (sbl _ _))) (cube_ok hu ab R0 hS) (by positivity)
      (le_trans (by simp [bz3]) (bz3_le hu (Nat.cast_nonneg _) (Nat.cast_nonneg _) (Nat.cast_nonneg _) (Nat.cast_nonneg _)))
    --> ⊢ g ≤ bz3 (↑G0 - ↑1099511627776) (↑G1 - ↑1099511627776) (↑G2 - ↑1099511627776) (↑G3 - ↑1099511627776) u
    unfold bz3 at hg ⊢; push_cast; /-> hg : g + 1099511627776 ≤ ↑G0 * (1 - u) ^ 3 + 3 * ↑G1 * (u * (1 - u) ^ 2) + 3 * ↑G2 * (u ^ 2 * (1 - u)) + ↑G3 * u ^ 3  ⊢ g ≤ (↑G0 - 1099511627776) * (1 - u) ^ 3 + 3 * (↑G1 - 1099511627776) * (u * (1 - u) ^ 2) + 3 * (↑G2 - 1099511627776) * (u ^ 2 * (1 - u)) + (↑G3 - 1099511627776) * u ^ 3 -/ linarith only [hg]
  --> d0 : ¬d = 0
  --> h1 : xv (d - 1) T0 ((T0 + T1) / 2) S0 ((S0 + S1 + 1) / 2) M0 ((M0 + M1 + 1) / 2) G0 ((G0 + G1 + 1) / 2) ((G0 + 2 * G1 + G2 + 3) / 4) ((G0 + 3 * G1 + 3 * G2 + G3 + 7) / 8) D lo E0 E1 E2 E3 = 0
  --> h2 : xv (d - 1) ((T0 + T1) / 2) T1 ((S0 + S1 + 1) / 2) S1 ((M0 + M1 + 1) / 2) M1 ((G0 + 3 * G1 + 3 * G2 + G3 + 7) / 8) ((G1 + 2 * G2 + G3 + 3) / 4) ((G2 + G3 + 1) / 2) G3 D lo E0 E1 E2 E3 = 0
  have dd := Nat.sub_one_lt d0
  --> dd : d - 1 < d
  rcases le_total u (1/2) with c | c
  --> c : u ≤ 1 / 2
  · have hv : 0 ≤ 2*u ∧ 0 ≤ 1-2*u := by constructor <;> linarith only [c, hu.1]
    exact ih _ dd _ hv h1 ((bz1_le hv le_rfl (i0 _ _)).trans (le_of_eq_of_le (by unfold bz1; ring) hT))
      (hS.trans (le_of_eq_of_le (by unfold bz1; ring) (bz1_le hv le_rfl (i1 _ _))))
      (hM.trans (le_of_eq_of_le (by unfold bz1; ring) (bz1_le hv le_rfl (i1 _ _))))
      (hg.trans (le_of_eq_of_le (by unfold bz3; ring) (bz3_le hv le_rfl (i1 _ _) (i2 _ _ _) (i3 _ _ _ _))))
  --> c : 1 / 2 ≤ u
  · have hv : 0 ≤ 2*u-1 ∧ 0 ≤ 1-(2*u-1) := by constructor <;> linarith only [c, hu.2]
    exact ih _ dd _ hv h2 ((bz1_le hv (i0 _ _) le_rfl).trans (le_of_eq_of_le (by unfold bz1; ring) hT))
      (hS.trans (le_of_eq_of_le (by unfold bz1; ring) (bz1_le hv (i1 _ _) le_rfl)))
      (hM.trans (le_of_eq_of_le (by unfold bz1; ring) (bz1_le hv (i1 _ _) le_rfl)))
      (hg.trans (le_of_eq_of_le (by unfold bz3; ring) (bz3_le hv (i3 _ _ _ _) (i2 _ _ _) (i1 _ _) le_rfl)))
lemma xd_eq (a b : ℕ) : (xd a b:ℝ) = |(a:ℝ)-b| := by
  rw [xd, Nat.cast_add, sbe, sbe, ← neg_sub (a:ℝ) b, max_zero_add_max_neg_zero_eq_abs_self]
def Apx (x : ℝ) (a b : ℕ) : Prop := |x-((a:ℝ)-b)| ≤ 3
lemma Apx.sq {x a b} (h : Apx x a b) : xT a b ≤ x^2 ∧ x^2 ≤ xU a b := by
  have := abs_le.1 ((abs_abs_sub_abs_le_abs_sub _ _).trans h)
  --> this : -3 ≤ |x| - |↑a - ↑b| ∧ |x| - |↑a - ↑b| ≤ 3
  simp only [xT, xU, Nat.cast_mul, Nat.cast_add, sbe, xd_eq, Nat.cast_ofNat, ← sq_abs x, pow_two |x|]
  --> ⊢ max (|↑a - ↑b| - 3) 0 * max (|↑a - ↑b| - 3) 0 ≤ |x| * |x| ∧ |x| * |x| ≤ (|↑a - ↑b| + 3) * (|↑a - ↑b| + 3)
  exact ⟨mul_self_le_mul_self (le_max_right _ _) (max_le (by linarith) (abs_nonneg _)), mul_self_le_mul_self (abs_nonneg _) (by linarith)⟩
lemma Apx.mul {x y a b c d} (h : Apx x a b) (k : Apx y c d) : x*y+576460752303423488 ≤ xP a b c d := by
  rw [xP]; refine le_trans ?_ (sbl _ _)
  --> ⊢ x * y + 576460752303423488 ≤ ↑(576460752303423488 + (a - b) * (c - d) + (b - a) * (d - c) + 3 * (xd a b + xd c d) + 9) - ↑((a - b) * (d - c) + (b - a) * (c - d))
  have e : ∀ a b : ℕ, ((a-b:ℕ):ℝ) = a-b+((b-a:ℕ):ℝ) := fun a b => by rcases le_total a b with h | h <;> simp [h]
  simp only [Nat.cast_mul, Nat.cast_add, xd_eq, Nat.cast_ofNat, e a b, e c d]
  --> ⊢ x * y + 576460752303423488 ≤ 576460752303423488 + (↑a - ↑b + ↑(b - a)) * (↑c - ↑d + ↑(d - c)) + ↑(b - a) * ↑(d - c) + 3 * (|↑a - ↑b| + |↑c - ↑d|) + 9 - ((↑a - ↑b + ↑(b - a)) * ↑(d - c) + ↑(b - a) * (↑c - ↑d + ↑(d - c)))
  have m : ∀ {x y X Y : ℝ}, |x| ≤ X → |y| ≤ Y → x*y ≤ X*Y := fun h k =>
    (le_abs_self _).trans ((abs_mul _ _).trans_le (mul_le_mul h k (abs_nonneg _) ((abs_nonneg _).trans h)))
  linarith only [m h k, m h (le_refl |(c:ℝ)-d|), m (le_refl |(a:ℝ)-b|) k]
def Ap1 (x : ℝ) (a : ℕ) : Prop := |x-((a:ℝ)-1099511627776)| ≤ 1.5
lemma Ap1.sub {x y a b} (h : Ap1 x a) (k : Ap1 y b) : Apx (x-y) a b := by
  simp only [Ap1, Apx, abs_le] at *; norm_num only at h k; /-> h : -(3 / 2) ≤ x - (↑a - 1099511627776) ∧ x - (↑a - 1099511627776) ≤ 3 / 2;  k : -(3 / 2) ≤ y - (↑b - 1099511627776) ∧ y - (↑b - 1099511627776) ≤ 3 / 2  ⊢ -3 ≤ x - y - (↑a - ↑b) ∧ x - y - (↑a - ↑b) ≤ 3 -/ constructor <;> linarith
lemma Ap1.add {x y a b} (h : Ap1 x a) (k : Ap1 y b) : Apx (x+y) (a+b) 2199023255552 := by
  simp only [Ap1, Apx, abs_le] at *; norm_num only at h k; push_cast; /-> h : -(3 / 2) ≤ x - (↑a - 1099511627776) ∧ x - (↑a - 1099511627776) ≤ 3 / 2;  k : -(3 / 2) ≤ y - (↑b - 1099511627776) ∧ y - (↑b - 1099511627776) ≤ 3 / 2  ⊢ -3 ≤ x + y - (↑a + ↑b - 2199023255552) ∧ x + y - (↑a + ↑b - 2199023255552) ≤ 3 -/ constructor <;> linarith
def XA (A : Nd) (r z e v h w e1 sw sv rn a : ℕ) : Prop :=
  Ap1 A.r r ∧ Ap1 A.z z ∧ Ap1 (A.al*A.r/72057594037927936) e ∧ Ap1 (A.ze/72057594037927936) v ∧ A.h ≤ h ∧ U*w ≤ A.w ∧ A.w ≤ U*(w+2) ∧
  A.e1 ≤ 72057594037927936*e1 ∧ A.sw ≤ U*sw ∧ A.sv ≤ 72057594037927936*sv ∧ rn ≤ A.rn ∧ A.a ≤ a
lemma xend {r z e v W : ℝ} {r1 r2 z1 z2 e1 e2 v1 v2 w K : ℕ} (hr : Apx r r1 r2) (hz : Apx z z1 z2) (he : Apx e e1 e2) (hv : Apx v v1 v2) (hw : w ≤ W)
    {T : ℕ} (eT : T = (xT r1 r2+xT z1 z2)/268435456) (T0 : 0 < T) (hK : (xU e1 e2+xU v1 v2)/T ≤ K) :
    T ≤ (r^2+z^2)/U ∧ (r^2+z^2)/U ≤ ((xU r1 r2+xU z1 z2)/268435456+1:ℕ) ∧
    e*r+v*z+1152921504606846976-W*((r^2+z^2)/U) ≤ (xP e1 e2 r1 r2+xP v1 v2 z1 z2-w*T:ℕ) ∧ e^2+v^2 ≤ (xq (K+1):ℝ)^2/U*((r^2+z^2)/U) := by
  have a := dvl (xT r1 r2+xT z1 z2) 268435456
  --> a : ↑((xT r1 r2 + xT z1 z2) / 268435456) * ↑268435456 ≤ ↑(xT r1 r2 + xT z1 z2)
  have b := dvu (xU r1 r2+xU z1 z2) 268435456
  --> b : ↑(xU r1 r2 + xU z1 z2) ≤ (↑((xU r1 r2 + xU z1 z2) / 268435456) + 1) * ↑268435456
  have c := dvu (xU e1 e2+xU v1 v2) T T0
  --> c : ↑(xU e1 e2 + xU v1 v2) ≤ (↑((xU e1 e2 + xU v1 v2) / T) + 1) * ↑T
  have d := xq_ok (K+1)
  --> d : ↑(K + 1) * 268435456 ≤ ↑(xq (K + 1)) ^ 2
  rw [← eT] at a; push_cast at a b c d
  --> a : ↑T * 268435456 ≤ ↑(xT r1 r2) + ↑(xT z1 z2)
  --> b : ↑(xU r1 r2) + ↑(xU z1 z2) ≤ (↑((xU r1 r2 + xU z1 z2) / 268435456) + 1) * 268435456
  --> c : ↑(xU e1 e2) + ↑(xU v1 v2) ≤ (↑((xU e1 e2 + xU v1 v2) / T) + 1) * ↑T
  --> d : (↑K + 1) * 268435456 ≤ ↑(xq (K + 1)) ^ 2
  have hT : T ≤ (r^2+z^2)/U := by linarith only [a, hr.sq.1, hz.sq.1]
  refine ⟨hT, by push_cast; linarith only [b, hr.sq.2, hz.sq.2], le_trans ?_ (sbl _ _), ?_⟩
  --> ⊢ … ≤ ↑(xP e1 e2 r1 r2 + xP v1 v2 z1 z2) - ↑(w * T)
  · push_cast; /-> ⊢ … ≤ ↑(xP e1 e2 r1 r2) + ↑(xP v1 v2 z1 z2) - ↑w * ↑T -/ linarith only [he.mul hr, hv.mul hz, mul_le_mul hw hT (Nat.cast_nonneg _) ((Nat.cast_nonneg _).trans hw)]
  --> ⊢ e ^ 2 + v ^ 2 ≤ ↑(xq (K + 1)) ^ 2 / 268435456 * ((r ^ 2 + z ^ 2) / 268435456)
  · exact (add_le_add he.sq.2 hv.sq.2).trans (c.trans (mul_le_mul (by linarith only [d, (Nat.cast_le (α := ℝ)).2 hK]) hT (Nat.cast_nonneg _) (by positivity)))
lemma xE_ok {σ W e1 SW SV : ℝ} {s2 w e sw sv : ℕ} (K : ℕ) (σ0 : 0 ≤ σ) (hs : σ^2 ≤ s2*U) (hw : W ≤ U*(w+4)) (he : e1 ≤ U^2*e) (h1 : SW ≤ U*sw) (h2 : SV ≤ U^2*sv) :
    (SW*σ+e1)/U^2 ≤ (sw*xq s2/268435456+1+e:ℕ) ∧ ((W+2*SW)*σ^2+283/100*SV*σ)/U^2 ≤ ((w+4+2*sw)*s2+283*(sv*xq s2/100+1):ℕ) ∧
    6*σ^2*K/U ≤ (6*s2*K:ℕ) ∧ 6*σ^2*SV/U^3 ≤ (6*s2*sv:ℕ) := by
  have a := dvu (sw*xq s2) 268435456
  --> a : ↑(sw * xq s2) ≤ (↑(sw * xq s2 / 268435456) + 1) * ↑268435456
  have b := dvu (sv*xq s2) 100
  --> b : ↑(sv * xq s2) ≤ (↑(sv * xq s2 / 100) + 1) * ↑100
  push_cast at a b ⊢
  --> a : ↑sw * ↑(xq s2) ≤ (↑(sw * xq s2 / 268435456) + 1) * 268435456
  --> b : ↑sv * ↑(xq s2) ≤ (↑(sv * xq s2 / 100) + 1) * 100
  --> ⊢ (SW * σ + e1) / 268435456 ^ 2 ≤ ↑(sw * xq s2 / 268435456) + 1 + ↑e ∧ … ≤ (↑w + 4 + 2 * ↑sw) * ↑s2 + 283 * (↑(sv * xq s2 / 100) + 1) ∧ 6 * σ ^ 2 * ↑K / 268435456 ≤ 6 * ↑s2 * ↑K ∧ 6 * σ ^ 2 * SV / 268435456 ^ 3 ≤ 6 * ↑s2 * ↑sv
  refine ⟨?_, ?_, ?_, ?_⟩
  --> ⊢ (SW * σ + e1) / 268435456 ^ 2 ≤ ↑(sw * xq s2 / 268435456) + 1 + ↑e
  · linarith only [a, he, mul_le_mul h1 (xq_le hs) σ0 (by positivity)]
  --> ⊢ ((W + 2 * SW) * σ ^ 2 + 283 / 100 * SV * σ) / 268435456 ^ 2 ≤ (↑w + 4 + 2 * ↑sw) * ↑s2 + 283 * (↑(sv * xq s2 / 100) + 1)
  · linarith only [b, mul_le_mul h2 (xq_le hs) σ0 (by positivity), mul_le_mul hw hs (sq_nonneg _) (by positivity), mul_le_mul h1 hs (sq_nonneg _) (by positivity)]
  --> ⊢ 6 * σ ^ 2 * ↑K / 268435456 ≤ 6 * ↑s2 * ↑K
  · linarith only [mul_le_mul_of_nonneg_right hs (Nat.cast_nonneg (α := ℝ) K)]
  --> ⊢ 6 * σ ^ 2 * SV / 268435456 ^ 3 ≤ 6 * ↑s2 * ↑sv
  · linarith only [mul_le_mul h2 hs (sq_nonneg _) (by positivity)]
lemma xf_ok {A B : Nd} {q : ℝ → ℝ} {r1 z1 e1 v1 h1 w1 f1 sw1 sv1 rn1 a1 r2 z2 e2 v2 h2 w2 f2 sw2 sv2 rn2 a2 G0 G1 G2 G3 : ℕ} (A0 : 0 ≤ A.h) (B0 : 0 ≤ B.h)
    (a : XA A r1 z1 e1 v1 h1 w1 f1 sw1 sv1 rn1 a1) (b : XA B r2 z2 e2 v2 h2 w2 f2 sw2 sv2 rn2 a2)
    (h : xf r1 z1 e1 v1 r2 z2 e2 v2 h1 h2 (w1+w2) (f1+f2) (sw1+sw2) (sv1+sv2) (min rn1 rn2) G0 G1 G2 G3 = 0)
    (hq : ∀ u, 0 ≤ u ∧ 0 ≤ 1-u → (a1+a2:ℕ)+q (1-2*u)+1099511627776 ≤ bz3 G0 G1 G2 G3 u) : PO A B q := by
  obtain ⟨ar, az, ae, av, ah, aw, aW, af, asw, asv, an, aa⟩ := a
  --> ar : Ap1 A.r r1;  az : Ap1 A.z z1;  ae : Ap1 (A.al * A.r / 72057594037927936) e1
  --> av : Ap1 (A.ze / 72057594037927936) v1;  ah : A.h ≤ ↑h1;  aw : 268435456 * ↑w1 ≤ A.w
  --> aW : A.w ≤ 268435456 * (↑w1 + 2);  af : A.e1 ≤ 72057594037927936 * ↑f1;  asw : A.sw ≤ 268435456 * ↑sw1
  --> asv : A.sv ≤ 72057594037927936 * ↑sv1;  an : ↑rn1 ≤ A.rn;  aa : A.a ≤ ↑a1
  obtain ⟨br, bz, be, bv, bh, bw, bW, bf, bsw, bsv, bn, ba⟩ := b
  --> br : Ap1 B.r r2;  bz : Ap1 B.z z2;  be : Ap1 (B.al * B.r / 72057594037927936) e2
  --> bv : Ap1 (B.ze / 72057594037927936) v2;  bh : B.h ≤ ↑h2;  bw : 268435456 * ↑w2 ≤ B.w
  --> bW : B.w ≤ 268435456 * (↑w2 + 2);  bf : B.e1 ≤ 72057594037927936 * ↑f2;  bsw : B.sw ≤ 268435456 * ↑sw2
  --> bsv : B.sv ≤ 72057594037927936 * ↑sv2;  bn : ↑rn2 ≤ B.rn;  ba : B.a ≤ ↑a2
  unfold xf at h
  extract_lets T0 T1 K D s2 sg at h
  --> T0 T1 K D s2 sg : ℕ
  obtain ⟨p0, p1, h⟩ := ite0 h
  --> p0 : 0 < T0;  p1 : 0 < T1
  intro t R t0 t1 R0 eR
  --> t R : ℝ;  t0 : -1 ≤ t;  t1 : t ≤ 1;  R0 : 0 ≤ R
  --> eR : R ^ 2 = A.r ^ 2 + B.r ^ 2 - 2 * A.r * B.r * t + (A.z - B.z) ^ 2  ⊢ (long)
  obtain ⟨u, rfl⟩ : ∃ u, t = 1-2*u := ⟨(1-t)/2, by ring⟩
  have hu : 0 ≤ u ∧ 0 ≤ 1-u := by constructor <;> linarith only [t0, t1]
  have hw : (w1+w2:ℕ) ≤ (A.w+B.w)/U := by push_cast; /-> ⊢ ↑w1 + ↑w2 ≤ (A.w + B.w) / 268435456 -/ linarith only [aw, bw]
  obtain ⟨K2, eK, k0, k1⟩ : ∃ K2, xq (K2+1) = K ∧ (xU e1 e2+xU v1 v2)/T0 ≤ K2 ∧ (xU (e1+e2) 2199023255552+xU v1 v2)/T1 ≤ K2 :=
    ⟨max ((xU e1 e2+xU v1 v2)/T0) ((xU (e1+e2) 2199023255552+xU v1 v2)/T1), rfl, le_max_left _ _, le_max_right _ _⟩
  obtain ⟨x1, x2, x3, x4⟩ := xend (ar.sub br) (az.sub bz) (ae.sub be) (av.sub bv) hw (T := T0) rfl p0 k0
  --> x1 : ↑T0 ≤ ((A.r - B.r) ^ 2 + (A.z - B.z) ^ 2) / 268435456
  --> x2 : ((A.r - B.r) ^ 2 + (A.z - B.z) ^ 2) / 268435456 ≤ ↑((xU r1 r2 + xU z1 z2) / 268435456 + 1)
  --> x3 : (A.al * A.r / 72057594037927936 - B.al * B.r / 72057594037927936) * (A.r - B.r) + (A.ze / 72057594037927936 - B.ze / 72057594037927936) * (A.z - B.z) + 1152921504606846976 - (A.w + B.w) / 268435456 * (((A.r - B.r) ^ 2 + (A.z - B.z) ^ 2) / 268435456) ≤ ↑(xP e1 e2 r1 r2 + xP v1 v2 z1 z2 - (w1 + w2) * T0)
  --> x4 : (A.al * A.r / 72057594037927936 - B.al * B.r / 72057594037927936) ^ 2 + (A.ze / 72057594037927936 - B.ze / 72057594037927936) ^ 2 ≤ ↑(xq (K2 + 1)) ^ 2 / 268435456 * (((A.r - B.r) ^ 2 + (A.z - B.z) ^ 2) / 268435456)
  --> ⊢ (long)
  obtain ⟨y1, y2, y3, y4⟩ := xend (ar.add br) (az.sub bz) (ae.add be) (av.sub bv) hw (T := T1) rfl p1 k1
  --> y1 : ↑T1 ≤ ((A.r + B.r) ^ 2 + (A.z - B.z) ^ 2) / 268435456
  --> y2 : ((A.r + B.r) ^ 2 + (A.z - B.z) ^ 2) / 268435456 ≤ ↑((xU (r1 + r2) 2199023255552 + xU z1 z2) / 268435456 + 1)
  --> y3 : (A.al * A.r / 72057594037927936 + B.al * B.r / 72057594037927936) * (A.r + B.r) + (A.ze / 72057594037927936 - B.ze / 72057594037927936) * (A.z - B.z) + 1152921504606846976 - (A.w + B.w) / 268435456 * (((A.r + B.r) ^ 2 + (A.z - B.z) ^ 2) / 268435456) ≤ ↑(xP (e1 + e2) 2199023255552 (r1 + r2) 2199023255552 + xP v1 v2 z1 z2 - (w1 + w2) * T1)
  --> y4 : (A.al * A.r / 72057594037927936 + B.al * B.r / 72057594037927936) ^ 2 + (A.ze / 72057594037927936 - B.ze / 72057594037927936) ^ 2 ≤ ↑(xq (K2 + 1)) ^ 2 / 268435456 * (((A.r + B.r) ^ 2 + (A.z - B.z) ^ 2) / 268435456)
  --> ⊢ (long)
  rw [eK] at x4 y4
  --> x4 : … ≤ ↑K ^ 2 / 268435456 * …;  y4 : … ≤ ↑K ^ 2 / 268435456 * …  ⊢ (long)
  have hD : 1.4143*(A.h+B.h) ≤ D := by
    have := dvu ((h1+h2)*14143) 10000
    --> this : ↑((h1 + h2) * 14143) ≤ (↑((h1 + h2) * 14143 / 10000) + 1) * ↑10000
    simp only [D]; push_cast at this ⊢; norm_num only; /-> this : (↑h1 + ↑h2) * 14143 ≤ (↑((h1 + h2) * 14143 / 10000) + 1) * 10000  ⊢ 14143 / 10000 * (A.h + B.h) ≤ ↑((h1 + h2) * 14143 / 10000) + 1 -/ linarith only [this, ah, bh]
  have eσ := Real.sq_sqrt (by positivity : 0 ≤ (A.h^2+B.h^2)/4)
  --> eσ : √((A.h ^ 2 + B.h ^ 2) / 4) ^ 2 = (A.h ^ 2 + B.h ^ 2) / 4  ⊢ (long)
  have σ0 := Real.sqrt_nonneg ((A.h^2+B.h^2)/4)
  --> σ0 : 0 ≤ √((A.h ^ 2 + B.h ^ 2) / 4)  ⊢ (long)
  generalize √((A.h^2+B.h^2)/4) = σ at eσ σ0
  --> σ : ℝ;  eσ : σ ^ 2 = (A.h ^ 2 + B.h ^ 2) / 4;  σ0 : 0 ≤ σ  ⊢ (long)
  have hs : σ^2 ≤ s2*U := by
    have := dvu (h1*h1+h2*h2) 1073741824
    --> this : ↑(h1 * h1 + h2 * h2) ≤ (↑((h1 * h1 + h2 * h2) / 1073741824) + 1) * ↑1073741824
    simp only [s2]; push_cast at this ⊢; /-> this : ↑h1 * ↑h1 + ↑h2 * ↑h2 ≤ (↑((h1 * h1 + h2 * h2) / 1073741824) + 1) * 1073741824  ⊢ σ ^ 2 ≤ (↑((h1 * h1 + h2 * h2) / 1073741824) + 1) * 268435456 -/ linarith only [this, eσ, mul_self_le_mul_self A0 ah, mul_self_le_mul_self B0 bh]
  have hn : ((min rn1 rn2-D:ℕ):ℝ) ≤ max (min A.rn B.rn-1.4143*(A.h+B.h)) 0 := by
    rw [sbe, Nat.cast_min]; /-> ⊢ max (min ↑rn1 ↑rn2 - ↑D) 0 ≤ max (min A.rn B.rn - 1.4143 * (A.h + B.h)) 0 -/ exact max_le_max (sub_le_sub (min_le_min an bn) hD) le_rfl
  refine (lt_or_ge _ _).imp_right fun hl => ?_
  --> hl : min A.rn B.rn - 1.4143 * (A.h + B.h) ≤ R  ⊢ (long)
  have hl' := hn.trans (max_le hl R0)
  --> hl' : ↑(min rn1 rn2 - D) ≤ R  ⊢ (long)
  obtain ⟨c1, c2⟩ := xv_ok (g := A.a+B.a+q (1-2*u))
    (xE_ok (W := A.w+B.w) (e1 := A.e1+B.e1) (SW := A.sw+B.sw) (SV := A.sv+B.sv) (w := w1+w2) (e := f1+f2) (sw := sw1+sw2) (sv := sv1+sv2) K σ0 hs
    (by push_cast; linarith only [aW, bW]) (by push_cast; linarith only [af, bf]) (by push_cast; linarith only [asw, bsw]) (by push_cast; /-> ⊢ A.sv + B.sv ≤ 268435456 ^ 2 * (↑sv1 + ↑sv2) -/ linarith only [asv, bsv]))
    R0 hl' 9 u hu h ((bz1_le hu x1 y1).trans (by unfold bz1; linarith only [eR])) (le_trans (by unfold bz1; linarith only [eR]) (bz1_le hu x2 y2))
    (bz1_le hu x3 y3) (by linarith only [hq u hu, aa, ba, Nat.cast_add (R := ℝ) a1 a2])
  --> c1 : ↑D < max (R - ↑D) ↑(min rn1 rn2 - D)  ⊢ (long)
  clear h
  generalize ((min rn1 rn2-D:ℕ):ℝ) = lo at hn hl' c1 c2
  --> lo : ℝ;  hn : lo ≤ max (min A.rn B.rn - 1.4143 * (A.h + B.h)) 0;  hl' : lo ≤ R
  --> c1 : ↑D < max (R - ↑D) lo  ⊢ (long)
  have D0 := Nat.cast_nonneg (α := ℝ) D
  --> D0 : 0 ≤ ↑D  ⊢ (long)
  have d0 := D0.trans_lt c1
  --> d0 : 0 < max (R - ↑D) lo  ⊢ (long)
  have d1 : max (R-D) lo ≤ max (max R (min A.rn B.rn)-1.4143*(A.h+B.h)) 0 :=
    max_le (le_max_of_le_left (sub_le_sub (le_max_left _ _) hD)) (hn.trans (max_le_max (sub_le_sub_right (le_max_right _ _) _) le_rfl))
  replace d1 := (le_max_iff.1 d1).resolve_right d0.not_ge
  --> d1 : max (R - ↑D) lo ≤ max R (min A.rn B.rn) - 1.4143 * (A.h + B.h)  ⊢ (long)
  have R1 : 0 < R := d0.trans_le (max_le (sub_le_self _ D0) hl')
  generalize max (R-D) lo = d at c1 c2 d0 d1
  --> d : ℝ;  c1 : ↑D < d;  d0 : 0 < d;  d1 : d ≤ max R (min A.rn B.rn) - 1.4143 * (A.h + B.h)  ⊢ (long)
  refine ⟨d, U*K*R, σ, hD.trans c1.le, le_sub_iff_add_le.1 d1, mul_nonneg (mul_nonneg (by norm_num) (Nat.cast_nonneg _)) R0, σ0, ?_, eσ.ge, ?_⟩
  --> ⊢ (A.al * A.r) ^ 2 + (B.al * B.r) ^ 2 - 2 * (A.al * A.r) * (B.al * B.r) * (1 - 2 * u) + (A.ze - B.ze) ^ 2 ≤ (268435456 * ↑K * R) ^ 2
  · have := bz1_le hu x4 y4
    rw [mul_pow _ R, eR]; unfold bz1 at this; /-> ⊢ … ≤ (268435456 * ↑K) ^ 2 * (A.r ^ 2 + B.r ^ 2 - 2 * A.r * B.r * (1 - 2 * u) + (A.z - B.z) ^ 2) -/ linear_combination U^4*this
  --> ⊢ A.a + B.a + q (1 - 2 * u) + err d⁻¹ σ (A.w + B.w) (A.e1 + B.e1) (A.sw + B.sw) (A.sv + B.sv) (268435456 * ↑K * R) ≤ (A.w + B.w) / R - (A.al * A.r * (A.r - B.r * (1 - 2 * u)) + B.al * B.r * (B.r - A.r * (1 - 2 * u)) + (A.ze - B.ze) * (A.z - B.z)) / R ^ 3
  refine le_of_mul_le_mul_right (a := R^3/U^2) ?_ (by positivity)
  --> ⊢ (A.a + B.a + q (1 - 2 * u) + …) * (R ^ 3 / 268435456 ^ 2) ≤ ((A.w + B.w) / R - …) * (R ^ 3 / 268435456 ^ 2)
  rw [← sub_nonpos] at c2 ⊢
  --> ⊢ (A.a + B.a + q (1 - 2 * u) + err d⁻¹ σ (A.w + B.w) (A.e1 + B.e1) (A.sw + B.sw) (A.sv + B.sv) (268435456 * ↑K * R)) * (R ^ 3 / 268435456 ^ 2) - ((A.w + B.w) / R - (A.al * A.r * (A.r - B.r * (1 - 2 * u)) + B.al * B.r * (B.r - A.r * (1 - 2 * u)) + (A.ze - B.ze) * (A.z - B.z)) / R ^ 3) * (R ^ 3 / 268435456 ^ 2) ≤ 0
  refine le_of_eq_of_le ?_ (add_nonpos c2 (le_of_eq (mul_eq_zero_of_right (-(A.w+B.w)/U^2) (sub_eq_zero.2 eR))))
  simp only [err, xer, bz1, show (2.83:ℝ) = 283/100 by norm_num]
  generalize (K:ℝ) = k
  --> k : ℝ  ⊢ (long)
  clear * - R1 d0
  field_simp; ring
lemma xdot_eq (x y : ℕ) : (xdot x y:ℝ)-9895604649984 =
    (xa0 x-1048576)*(xa0 y-1048576)+(xa1 x-1048576)*(xa1 y-1048576)+(xa2 x-1048576)*(xa2 y-1048576) := by
  rw [xdot, Nat.cast_add, Nat.cast_mul, Nat.cast_sub (by simp only [xa0, xa1, xa2]; omega)]; push_cast; /-> ⊢ ↑(xa0 x) * ↑(xa0 y) + ↑(xa1 x) * ↑(xa1 y) + ↑(xa2 x) * ↑(xa2 y) + 1048576 * (12582912 - (↑(xa0 x) + ↑(xa0 y) + ↑(xa1 x) + ↑(xa1 y) + ↑(xa2 x) + ↑(xa2 y))) - 9895604649984 = … -/ ring
lemma ipX_eq (F : Facts) {k i j} (hk : k < 20) (hi : i < Numerics.NN) (hj : j < Numerics.NN) (m) (hm : m < 4 := by norm_num) :
    ip m k i j = sQ k*((ipX (xW k j m) (xo 0 i m) (xo k j m):ℝ)-xW k j m*9895604649984) := by
  have a := F_xw F i hi 0 (by norm_num) m hm
  --> a : ∀ c < 26, pS m ≤ 78 ∧ xa0 (xw (xo 0 i m + c)) + 3145728 = pz 0 i m (3 * c) ∧ xa1 (xw (xo 0 i m + c)) + 3145728 = pz 0 i m (3 * c + 1) ∧ xa2 (xw (xo 0 i m + c)) + 3145728 = pz 0 i m (3 * c + 2) ∧ (c < xW 0 i m ∨ xw (xo 0 i m + c) = 4611688217451692032)
  have b := F_xw F j hj k hk m hm
  --> b : ∀ c < 26, pS m ≤ 78 ∧ xa0 (xw (xo k j m + c)) + 3145728 = pz k j m (3 * c) ∧ xa1 (xw (xo k j m + c)) + 3145728 = pz k j m (3 * c + 1) ∧ xa2 (xw (xo k j m + c)) + 3145728 = pz k j m (3 * c + 2) ∧ (c < xW k j m ∨ xw (xo k j m + c) = 4611688217451692032)
  let f (s : ℕ) : ℝ := (pz 0 i m s-4194304)*(pz k j m s-4194304)
  have e3 : ∀ n, ∑ s ∈ range (3*n), f s = ∑ c ∈ range n, (f (3*c)+f (3*c+1)+f (3*c+2)) := fun n => by
    --> n : ℕ  ⊢ ∑ s ∈ range (3 * n), f s = ∑ c ∈ range n, (f (3 * c) + f (3 * c + 1) + f (3 * c + 2))
    induction n with
    --> ⊢ ∑ s ∈ range (3 * 0), f s = ∑ c ∈ range 0, (f (3 * c) + f (3 * c + 1) + f (3 * c + 2))
    | zero => simp
    --> ih : ∑ s ∈ range (3 * n), f s = ∑ c ∈ range n, (f (3 * c) + f (3 * c + 1) + f (3 * c + 2))
    --> ⊢ ∑ s ∈ range (3 * (n + 1)), f s = ∑ c ∈ range (n + 1), (f (3 * c) + f (3 * c + 1) + f (3 * c + 2))
    | succ n ih => simp only [Nat.mul_succ, Finset.sum_range_succ, ih]; /-> ⊢ ∑ c ∈ range n, … + f (3 * n) + f (3 * n + 1) + f (3 * n + 2) = ∑ c ∈ range n, (f (3 * c) + f (3 * c + 1) + f (3 * c + 2)) + (f (3 * n) + f (3 * n + 1) + f (3 * n + 2)) -/ ring
  rw [ip_eq]; congr 1
  --> ⊢ ∑ s ∈ range (pS m - k * (4 - m)), pval m i s * pval m j (s + k * (4 - m)) = … - ↑(xW k j m) * 9895604649984
  calc _ = ∑ s ∈ range (pS m-k*(4-m)), f s := Finset.sum_congr rfl fun s hs => by
        --> s : ℕ;  hs : s ∈ range (pS m - k * (4 - m))  ⊢ pval m i s * pval m j (s + k * (4 - m)) = f s
        have h := Finset.mem_range.1 hs
        --> h : s < pS m - k * (4 - m)
        simp only [f, pz, pval, h, zero_mul, Nat.sub_zero, add_zero, h.trans_le (Nat.sub_le _ _), if_true]
    _ = ∑ s ∈ range (3*26), f s := Finset.sum_subset (Finset.range_mono ((Nat.sub_le _ _).trans (a 0 (by norm_num)).1)) fun s _ h => by
        --> s : ℕ;  x✝ : s ∈ range (3 * 26);  h : s ∉ range (pS m - k * (4 - m))  ⊢ f s = 0
        simp only [f, pz, mt Finset.mem_range.2 h, if_false, Nat.cast_ofNat, sub_self, mul_zero]
    _ = ∑ c ∈ range (xW k j m), (f (3*c)+f (3*c+1)+f (3*c+2)) := by
        rw [e3]; symm
        --> ⊢ … = ∑ c ∈ range 26, (f (3 * c) + f (3 * c + 1) + f (3 * c + 2))
        refine Finset.sum_subset (Finset.range_mono (min_le_right _ _)) fun c hc h => ?_
        --> c : ℕ;  hc : c ∈ range 26;  h : c ∉ range (xW k j m)  ⊢ f (3 * c) + f (3 * c + 1) + f (3 * c + 2) = 0
        obtain ⟨-, b0, b1, b2, e⟩ := b c (Finset.mem_range.1 hc)
        --> b0 : xa0 (xw (xo k j m + c)) + 3145728 = pz k j m (3 * c)
        --> b1 : xa1 (xw (xo k j m + c)) + 3145728 = pz k j m (3 * c + 1)
        --> b2 : xa2 (xw (xo k j m + c)) + 3145728 = pz k j m (3 * c + 2)
        --> e : c < xW k j m ∨ xw (xo k j m + c) = 4611688217451692032
        simp only [f, ← b0, ← b1, ← b2, e.resolve_left (mt Finset.mem_range.2 h)]
        --> ⊢ (↑(pz 0 i m (3 * c)) - 4194304) * (↑(xa0 4611688217451692032 + 3145728) - 4194304) + (↑(pz 0 i m (3 * c + 1)) - 4194304) * (↑(xa1 4611688217451692032 + 3145728) - 4194304) + (↑(pz 0 i m (3 * c + 2)) - 4194304) * (↑(xa2 4611688217451692032 + 3145728) - 4194304) = 0
        norm_num [xa0, xa1, xa2]
    _ = ∑ c ∈ range (xW k j m), ((xdot (xw (xo 0 i m+c)) (xw (xo k j m+c)):ℝ)-9895604649984) := Finset.sum_congr rfl fun c hc => by
        --> c : ℕ;  hc : c ∈ range (xW k j m)
        --> ⊢ f (3 * c) + f (3 * c + 1) + f (3 * c + 2) = ↑(xdot (xw (xo 0 i m + c)) (xw (xo k j m + c))) - 9895604649984
        have h : c < 26 := (Finset.mem_range.1 hc).trans_le (min_le_right _ _)
        obtain ⟨-, a0, a1, a2, -⟩ := a c h
        --> a0 : xa0 (xw (xo 0 i m + c)) + 3145728 = pz 0 i m (3 * c)
        --> a1 : xa1 (xw (xo 0 i m + c)) + 3145728 = pz 0 i m (3 * c + 1)
        --> a2 : xa2 (xw (xo 0 i m + c)) + 3145728 = pz 0 i m (3 * c + 2)
        obtain ⟨-, b0, b1, b2, -⟩ := b c h
        --> b0 : xa0 (xw (xo k j m + c)) + 3145728 = pz k j m (3 * c)
        --> b1 : xa1 (xw (xo k j m + c)) + 3145728 = pz k j m (3 * c + 1)
        --> b2 : xa2 (xw (xo k j m + c)) + 3145728 = pz k j m (3 * c + 2)
        simp only [f, ← a0, ← a1, ← a2, ← b0, ← b1, ← b2, xdot_eq]; push_cast; ring
    _ = _ := by simp [ipX]
lemma xG_ok {l : ℝ} {c : ℕ} (h : 0 < c ∧ c*l ≤ 12288 ∧ 12288 ≤ (c+2)*l) (a P Q : ℕ) : a+((P:ℝ)-Q)*l/3+1099511627776 ≤ xG a c P Q := by
  obtain ⟨c0, h1, h2⟩ := h
  --> c0 : 0 < c;  h1 : ↑c * l ≤ 12288;  h2 : 12288 ≤ (↑c + 2) * l
  have l0 : 0 ≤ l := nonneg_of_mul_nonneg_right (le_trans (by norm_num) h2) (by positivity)
  rw [xG]; split_ifs with k
  --> k : Q ≤ P  ⊢ ↑a + (↑P - ↑Q) * l / 3 + 1099511627776 ≤ ↑(1099511627776 + a + (P - Q) * 4096 / c + 1)
  · have := mul_le_mul_of_nonneg_right (dvu ((P-Q)*4096) c c0) l0
    --> this : ↑((P - Q) * 4096) * l ≤ (↑((P - Q) * 4096 / c) + 1) * ↑c * l
    generalize (P-Q)*4096/c = x at this ⊢
    --> x : ℕ;  this : ↑((P - Q) * 4096) * l ≤ (↑x + 1) * ↑c * l
    --> ⊢ ↑a + (↑P - ↑Q) * l / 3 + 1099511627776 ≤ ↑(1099511627776 + a + x + 1)
    push_cast [k] at this ⊢
    --> this : (↑P - ↑Q) * 4096 * l ≤ (↑x + 1) * ↑c * l
    --> ⊢ ↑a + (↑P - ↑Q) * l / 3 + 1099511627776 ≤ 1099511627776 + ↑a + ↑x + 1
    linarith only [this, h1, mul_le_mul_of_nonneg_left h1 (Nat.cast_nonneg (α := ℝ) x)]
  --> k : ¬Q ≤ P
  --> ⊢ ↑a + (↑P - ↑Q) * l / 3 + 1099511627776 ≤ ↑(1099511627776 + a - (Q - P) * 4096 / (c + 2))
  · have := mul_le_mul_of_nonneg_right (dvl ((Q-P)*4096) (c+2)) l0
    --> this : ↑((Q - P) * 4096 / (c + 2)) * ↑(c + 2) * l ≤ ↑((Q - P) * 4096) * l
    generalize (Q-P)*4096/(c+2) = x at this ⊢
    --> x : ℕ;  this : ↑x * ↑(c + 2) * l ≤ ↑((Q - P) * 4096) * l
    --> ⊢ ↑a + (↑P - ↑Q) * l / 3 + 1099511627776 ≤ ↑(1099511627776 + a - x)
    refine le_trans ?_ (sbl _ _)
    --> ⊢ ↑a + (↑P - ↑Q) * l / 3 + 1099511627776 ≤ ↑(1099511627776 + a) - ↑x
    push_cast [(not_le.1 k).le] at this ⊢
    --> this : ↑x * (↑c + 2) * l ≤ (↑Q - ↑P) * 4096 * l
    --> ⊢ ↑a + (↑P - ↑Q) * l / 3 + 1099511627776 ≤ 1099511627776 + ↑a - ↑x
    linarith only [this, mul_le_mul_of_nonneg_left h2 (Nat.cast_nonneg (α := ℝ) x)]
lemma xok_ok (F : Facts) {s n} (hs : s < 26) (hn : n < Numerics.NN) : XA ((N0 n).sc (xL s))
    (xn s n 0) (xn s n 1) (xn s n 2) (xn s n 3) (xn s n 4) (xn s n 5) (xn s n 6) (xn s n 7) (xn s n 8) (xn s n 9) (xn s n 10) := by
  have := F_xok F n hn s hs
  --> this : xok s n = 0
  unfold xok at this
  have h := ite0 this
  simp only [XA, Ap1, Nd.sc, N0]; exact h
lemma ypair_ok (F : Facts) {k i j} (hk : k < 20) (hi : i < Numerics.NN) (hj : j < Numerics.NN) (h : ypair k i j = 0) :
    PO ((N0 i).sc (sL k)) ((N0 j).sc (sL 0)) (qip k i j) := by
  rw [ypair] at h
  --> h : (if xpair k i j = 0 then 0 else pair k i j) = 0
  by_cases c : xpair k i j = 0
  swap
  --> c : ¬xpair k i j = 0
  · rw [if_neg c] at h; /-> h : pair k i j = 0 -/ exact pair_ok F hi hj h
  --> c : xpair k i j = 0
  clear h
  have hs := F_xs F i hi
  --> hs : xs i < 6
  have l0 : ∀ s, 0 < xL s := fun s => by unfold xL; /-> s : ℕ  ⊢ 0 < 33554432 / 2 ^ s -/ positivity
  have G := xG_ok (F_xc F _ hs k hk)
  --> G : ∀ (a P Q : ℕ), ↑a + (↑P - ↑Q) * (xL (xs i + k) * sQ k) / 3 + 1099511627776 ≤ ↑(xG a (xc (xs i) k) P Q)
  have a := xok_ok F (s := xs i) (by omega) hi
  --> a : XA ((N0 i).sc (xL (xs i))) (xn (xs i) i 0) (xn (xs i) i 1) (xn (xs i) i 2) (xn (xs i) i 3) (xn (xs i) i 4) (xn (xs i) i 5) (xn (xs i) i 6) (xn (xs i) i 7) (xn (xs i) i 8) (xn (xs i) i 9) (xn (xs i) i 10)
  have b := xok_ok F (s := xs i+k) (by omega) hj
  --> b : XA ((N0 j).sc (xL (xs i + k))) (xn (xs i + k) j 0) (xn (xs i + k) j 1) (xn (xs i + k) j 2) (xn (xs i + k) j 3) (xn (xs i + k) j 4) (xn (xs i + k) j 5) (xn (xs i + k) j 6) (xn (xs i + k) j 7) (xn (xs i + k) j 8) (xn (xs i + k) j 9) (xn (xs i + k) j 10)
  simp only [xpair] at c
  have := (xf_ok (q := fun t => xL (xs i+k)*qip k i j t) ((dom0 F hi).sc (l0 _)).h0.le ((dom0 F hj).sc (l0 _)).h0.le a b c fun u hu => by
    --> u : ℝ;  hu : 0 ≤ u ∧ 0 ≤ 1 - u  ⊢ (long)
    refine le_of_eq_of_le ?_ (bz3_le hu (G _ _ _) (G _ _ _) (G _ _ _) (G _ _ _))
    simp only [qip, bz3, ipX_eq F hk hi hj 0, ipX_eq F hk hi hj 1, ipX_eq F hk hi hj 2, ipX_eq F hk hi hj 3]
    push_cast; ring).sc (inv_pos.2 (l0 (xs i+k)))
  --> this : PO (((N0 i).sc (xL (xs i))).sc (xL (xs i + k))⁻¹) (((N0 j).sc (xL (xs i + k))).sc (xL (xs i + k))⁻¹) fun t => (xL (xs i + k))⁻¹ * (xL (xs i + k) * qip k i j t)
  have e1 : (xL (xs i+k))⁻¹*xL (xs i) = sL k := by simp only [xL, sL, pow_add]; /-> ⊢ (33554432 / (2 ^ xs i * 2 ^ k))⁻¹ * (33554432 / 2 ^ xs i) = 2 ^ k -/ field_simp
  have e2 : (xL (xs i+k))⁻¹*xL (xs i+k) = sL 0 := by rw [inv_mul_cancel₀ (l0 _).ne']; /-> ⊢ 1 = sL 0 -/ simp [sL]
  simpa only [sc_sc, e1, e2, inv_mul_cancel_left₀ (l0 _).ne'] using this
end Bd
end


/-! ## Part C1 -/
noncomputable section
namespace Bd
open MeasureTheory Filter Topology
open scoped ContDiff RealInnerProductSpace
open Finset (range)
open Numerics

lemma pair_big (F : Facts) (k) {i j} (hm : NM ≤ i) (hi : i < Numerics.NN) (hj : j < Numerics.NN) :
    PO ((N0 i).sc (sL k)) ((N0 j).sc (sL 0)) (qip k i j) := by
  obtain ⟨b1, b2, b3, b4, b5, b6, b7, b8, b9, b10⟩ := (F_big F i hi).resolve_left (by omega)
  --> b1 : 127 < nrad 0 i;  b2 : cw0 * nrad 0 i ^ 2 ≤ nd i 3
  --> b3 : ∀ m < 4, ∀ s < pS m, |pval m i s| ≤ pM (pO m + s);  b4 : nd i 2 ≤ cch * nrad 0 i
  --> b5 : nd i 3 ≤ ccw * nrad 0 i ^ 2;  b6 : √((nd i 4 * nd i 0) ^ 2 + nd i 5 ^ 2) ≤ ccv * nrad 0 i ^ 3
  --> b7 : nd i 6 ≤ cce * nrad 0 i ^ 3;  b8 : nd i 7 ≤ ccsw * nrad 0 i ^ 2
  --> b9 : nd i 8 ≤ ccsv * nrad 0 i ^ 3;  b10 : nd i 10 ≤ cca * nrad 0 i
  have e0 := (F_far0 F).1
  --> e0 : 0 < ceps
  have r0 : nrad 0 i = √((N0 i).r^2+(N0 i).z^2) := by simp [nrad, sL, N0]
  have rk : nrad k i = sL k*nrad 0 i := by simp [nrad, sL]
  have : need k j < nrad k i ∨ PO ((N0 i).sc (sL k)) ((N0 j).sc (sL 0)) (qip k i j) := by
    rcases lt_or_ge k 20 with c | c
    --> c : k < 20
    · have := F_pair1 F (i-NM) (by omega) k c j hj
      --> this : need k j < nrad k (NM + (i - NM)) ∨ ypair k (NM + (i - NM)) j = 0
      rw [Nat.add_sub_cancel' hm] at this
      --> this : need k j < nrad k i ∨ ypair k i j = 0
      exact this.imp_right (ypair_ok F c hi hj)
    --> c : 20 ≤ k
    left
    --> ⊢ need k j < nrad k i
    have : 100000000 < nrad k i := by
      have : (2:ℝ)^20 ≤ sL k := pow_le_pow_right₀ one_le_two c
      rw [rk]; /-> ⊢ 100000000 < sL k * nrad 0 i -/ nlinarith only [this, b1]
    refine lt_trans (max_lt ((div_lt_iff₀' e0).2 (F_node F j hj).2.2.2.2.2.2.2.1) ?_) this
    --> ⊢ (∑ m ∈ range 4, sQ k * ∑ s ∈ range (pS m - k * (4 - m)), pM (pO m + s) * |pval m j (s + k * (4 - m))|) / cth < 100000000
    rw [Finset.sum_eq_zero]; /-> ⊢ 0 / cth < 100000000 -/ norm_num
    --> ⊢ ∀ x ∈ range 4, sQ k * ∑ s ∈ range (pS x - k * (4 - x)), pM (pO x + s) * |pval x j (s + k * (4 - x))| = 0
    intro m hm
    --> m : ℕ;  hm : m ∈ range 4
    --> ⊢ sQ k * ∑ s ∈ range (pS m - k * (4 - m)), pM (pO m + s) * |pval m j (s + k * (4 - m))| = 0
    rw [Nat.sub_eq_zero_of_le ((F_pS F m (Finset.mem_range.1 hm)).trans (Nat.mul_le_mul_right _ c))]; /-> ⊢ sQ k * ∑ s ∈ range 0, pM (pO m + s) * |pval m j (s + k * (4 - m))| = 0 -/ simp
  refine this.elim (fun h => ?_) id
  --> h : need k j < nrad k i
  obtain ⟨h1, h2⟩ := max_lt_iff.1 h
  --> h1 : nd j 11 / ceps < nrad k i
  --> h2 : (∑ m ∈ range 4, sQ k * ∑ s ∈ range (pS m - k * (4 - m)), pM (pO m + s) * |pval m j (s + k * (4 - m))|) / cth < nrad k i
  have p0 : 0 < nrad 0 i := by linarith
  have s0 := sL0 k
  --> s0 : 0 < sL k
  have pk : 0 < nrad k i := by rw [rk]; /-> ⊢ 0 < sL k * nrad 0 i -/ positivity
  have d := dom0 F hi
  --> d : Dom (nd i 11) (N0 i)
  have a := Dom.sc (ρ := nrad 0 i) ⟨d.r0, d.h0, d.w0, d.e0, d.sw0, d.sv0, r0.ge, b4, b5, b6, b7, b8, b9, b10⟩ (inv_pos.2 p0)
  --> a : Dom ((nrad 0 i)⁻¹ * nrad 0 i) ((N0 i).sc (nrad 0 i)⁻¹)
  rw [inv_mul_cancel₀ p0.ne'] at a
  --> a : Dom 1 ((N0 i).sc (nrad 0 i)⁻¹)
  have := (far_ok F (q := fun t => (nrad k i)⁻¹*qip k i j t) a ((dom0 F hj).sc (inv_pos.2 pk)) ?_ ?_ ?_ ?_).sc pk
  --> this : PO (((N0 i).sc (nrad 0 i)⁻¹).sc (nrad k i)) (((N0 j).sc (nrad k i)⁻¹).sc (nrad k i)) fun t => nrad k i * ((nrad k i)⁻¹ * qip k i j t)
  · simp only [sc_sc, mul_inv_cancel_left₀ pk.ne', mul_inv_cancel₀ pk.ne'] at this
    --> this : PO ((N0 i).sc (nrad k i * (nrad 0 i)⁻¹)) ((N0 j).sc 1) fun t => qip k i j t
    rw [rk, mul_inv_cancel_right₀ p0.ne'] at this
    --> this : PO ((N0 i).sc (sL k)) ((N0 j).sc 1) fun t => qip k i j t
    rwa [show sL 0 = 1 from pow_zero _]
  --> ⊢ √(((N0 i).sc (nrad 0 i)⁻¹).r ^ 2 + ((N0 i).sc (nrad 0 i)⁻¹).z ^ 2) = 1
  · simp only [Nd.sc]; /-> ⊢ √(((nrad 0 i)⁻¹ * (N0 i).r) ^ 2 + ((nrad 0 i)⁻¹ * (N0 i).z) ^ 2) = 1 -/ rw [hyp_sc (inv_pos.2 p0).le, ← r0, inv_mul_cancel₀ p0.ne']
  --> ⊢ cw0 ≤ ((N0 i).sc (nrad 0 i)⁻¹).w
  · simp only [Nd.sc]; rw [inv_pow, le_inv_mul_iff₀' (by positivity)]; /-> ⊢ cw0 * nrad 0 i ^ 2 ≤ (N0 i).w -/ exact b2
  --> ⊢ (nrad k i)⁻¹ * nd j 11 ≤ ceps
  · rw [inv_mul_le_iff₀ pk]; /-> ⊢ nd j 11 ≤ nrad k i * ceps -/ exact ((div_lt_iff₀ e0).1 h1).le
  --> ⊢ ∀ (t : ℝ), -1 ≤ t → t ≤ 1 → (nrad k i)⁻¹ * qip k i j t ≤ cth
  intro t t0 t1
  --> t : ℝ;  t0 : -1 ≤ t;  t1 : t ≤ 1
  rw [inv_mul_le_iff₀ pk]; refine le_trans ?_ ((div_lt_iff₀ (F_cth F)).1 h2).le
  --> ⊢ qip k i j t ≤ ∑ m ∈ range 4, sQ k * ∑ s ∈ range (pS m - k * (4 - m)), pM (pO m + s) * |pval m j (s + k * (4 - m))|
  have Q : 0 ≤ sQ k := by unfold sQ; /-> ⊢ 0 ≤ √2 ^ k / 68719476736 -/ positivity
  have B : ∀ m < 4, ∀ x : ℝ, -1 ≤ x → x ≤ 1 → ip m k i j*x ≤ sQ k*∑ s ∈ range (pS m-k*(4-m)), pM (pO m+s)*|pval m j (s+k*(4-m))| := by
    intro m hm x x0 x1
    --> m : ℕ;  hm : m < 4;  x : ℝ;  x0 : -1 ≤ x;  x1 : x ≤ 1
    refine (le_abs_self _).trans ((abm ?_ (abs_le.2 ⟨x0, x1⟩)).trans (mul_one _).le)
    --> ⊢ |ip m k i j| ≤ sQ k * ∑ s ∈ range (pS m - k * (4 - m)), pM (pO m + s) * |pval m j (s + k * (4 - m))|
    rw [ip_eq]
    --> ⊢ |sQ k * ∑ s ∈ range (pS m - k * (4 - m)), pval m i s * pval m j (s + k * (4 - m))| ≤ …
    refine abm (abs_of_nonneg Q).le ((Finset.abs_sum_le_sum_abs _ _).trans (Finset.sum_le_sum fun s hs => abm (b3 m hm s ?_) le_rfl))
    --> s : ℕ;  hs : s ∈ range (pS m - k * (4 - m))  ⊢ s < pS m
    have := Finset.mem_range.1 hs; /-> this : s < pS m - k * (4 - m) -/ omega
  simp only [Finset.sum_range_succ, Finset.sum_range_zero, qip]
  linear_combination B 0 (by omega) 1 (by norm_num) le_rfl+B 1 (by omega) t t0 t1+B 2 (by omega) (2*t^2-1) (by linarith [sq_nonneg t]) (by nlinarith only [t0, t1])+
    B 3 (by omega) (4*t^3-3*t) (by linear_combination (2*t-1)^2*t0) (by linear_combination (2*t+1)^2*t1)

def pvv (k n m : ℕ) : HH := ∑ s ∈ range (pS m), lp.single 2 (s+k*(4-m)) (√2^k/262144*pval m n s)

def NDk (k n : ℕ) : Nd := {(N0 n).sc (sL k) with p := pvv k n}

lemma pvv_in (k l i j m) : ⟪pvv (l+k) i m, pvv l j m⟫ = sL l*ip m k i j := by
  have e : sL l = √2^l*√2^l := by rw [← mul_pow]; /-> ⊢ sL l = (√2 * √2) ^ l -/ simp [sL]
  have r : range (pS m-k*(4-m)) = (range (pS m)).filter fun s => s+k*(4-m) ∈ range (pS m) := by ext; simp; /-> ⊢ a✝ < pS m - k * (4 - m) ↔ a✝ < pS m ∧ a✝ + k * (4 - m) < pS m -/ omega
  rw [ip_eq, r, ← mul_assoc, Finset.mul_sum, Finset.sum_filter, pvv, sum_inner]
  --> ⊢ ∑ i_1 ∈ range (pS m), ⟪lp.single 2 (i_1 + (l + k) * (4 - m)) (√2 ^ (l + k) / 262144 * pval m i i_1), pvv l j m⟫ = ∑ a ∈ range (pS m), if a + k * (4 - m) ∈ range (pS m) then sL l * sQ k * (pval m i a * pval m j (a + k * (4 - m))) else 0
  refine Finset.sum_congr rfl fun s _ => ?_
  --> s : ℕ;  x✝ : s ∈ range (pS m)
  --> ⊢ ⟪lp.single 2 (s + (l + k) * (4 - m)) (√2 ^ (l + k) / 262144 * pval m i s), pvv l j m⟫ = if s + k * (4 - m) ∈ range (pS m) then sL l * sQ k * (pval m i s * pval m j (s + k * (4 - m))) else 0
  rw [pvv, inner_sum, ← Finset.sum_ite_eq (range (pS m)) (s+k*(4-m)) fun u => sL l*sQ k*(pval m i s*pval m j u)]
  --> ⊢ ∑ i_1 ∈ range (pS m), ⟪…, lp.single 2 (i_1 + l * (4 - m)) (√2 ^ l / 262144 * pval m j i_1)⟫ = ∑ x ∈ range (pS m), if s + k * (4 - m) = x then sL l * sQ k * (pval m i s * pval m j x) else 0
  refine Finset.sum_congr rfl fun u _ => ?_
  --> u : ℕ;  x✝ : u ∈ range (pS m)
  --> ⊢ ⟪…, lp.single 2 (u + l * (4 - m)) (√2 ^ l / 262144 * pval m j u)⟫ = if s + k * (4 - m) = u then sL l * sQ k * (pval m i s * pval m j u) else 0
  have c : s+(l+k)*(4-m) = u+l*(4-m) ↔ s+k*(4-m) = u := by rw [add_mul]; /-> ⊢ s + (l * (4 - m) + k * (4 - m)) = u + l * (4 - m) ↔ s + k * (4 - m) = u -/ omega
  rw [lp.inner_single_left, lp.single_apply, Pi.single_apply]
  --> ⊢ ⟪√2 ^ (l + k) / 262144 * pval m i s, if s + (l + k) * (4 - m) = u + l * (4 - m) then √2 ^ l / 262144 * pval m j u else 0⟫ = …
  simp only [c]; split_ifs
  --> h✝ : s + k * (4 - m) = u
  --> ⊢ ⟪√2 ^ (l + k) / 262144 * pval m i s, √2 ^ l / 262144 * pval m j u⟫ = sL l * sQ k * (pval m i s * pval m j u)
  · simp only [RCLike.inner_apply, conj_trivial, e, sQ]; /-> ⊢ √2 ^ l / 262144 * pval m j u * (√2 ^ (l + k) / 262144 * pval m i s) = √2 ^ l * √2 ^ l * (√2 ^ k / 68719476736) * (pval m i s * pval m j u) -/ ring
  --> h✝ : ¬s + k * (4 - m) = u  ⊢ ⟪√2 ^ (l + k) / 262144 * pval m i s, 0⟫ = 0
  · simp

lemma qq_eq (k l i j) : qq (NDk (l+k) i) (NDk l j) = fun t => sL l*qip k i j t := by
  ext t; simp only [qq, NDk, pvv_in, qip]; /-> t : ℝ  ⊢ sL l * ip 0 k i j + sL l * ip 1 k i j * t + sL l * ip 2 k i j * (2 * t ^ 2 - 1) + sL l * ip 3 k i j * (4 * t ^ 3 - 3 * t) = sL l * (ip 0 k i j + ip 1 k i j * t + ip 2 k i j * (2 * t ^ 2 - 1) + ip 3 k i j * (4 * t ^ 3 - 3 * t)) -/ ring

def SN (A : Nd) : Prop := ∃ k n, n < Numerics.NN ∧ (k = 0 ∨ NM ≤ n) ∧ A = NDk k n

lemma pairs (F : Facts) (A B) (a : SN A) (b : SN B) : PairOK A B := by
  have S : ∀ {A B}, PairOK A B → PairOK B A := fun {A B} h => by
    --> a : SN A✝;  b : SN B✝;  h : PairOK A B  ⊢ PairOK B A
    change PO B A (qq B A)
    rw [show qq B A = qq A B by ext; /-> x✝ : ℝ  ⊢ qq B A x✝ = qq A B x✝ -/ simp only [qq, real_inner_comm]]
    --> ⊢ PO B A (qq A B)
    exact PO.symm h
  have T : ∀ {k} l {i j}, PO ((N0 i).sc (sL k)) ((N0 j).sc (sL 0)) (qip k i j) → PairOK (NDk (l+k) i) (NDk l j) := fun {k} l {i j} h => by
    --> k l i j : ℕ;  h : PO ((N0 i).sc (sL k)) ((N0 j).sc (sL 0)) (qip k i j)
    --> ⊢ PairOK (NDk (l + k) i) (NDk l j)
    change PO ((N0 i).sc (sL (l+k))) ((N0 j).sc (sL l)) (qq (NDk (l+k) i) (NDk l j))
    simpa only [qq_eq, sc_sc, sL, ← pow_add, add_zero] using h.sc (sL0 l)
  obtain ⟨k, i, hi, a, rfl⟩ := a
  --> k i : ℕ;  hi : i < Numerics.NN;  a : k = 0 ∨ NM ≤ i  ⊢ PairOK (NDk k i) B
  obtain ⟨l, j, hj, b, rfl⟩ := b
  --> l j : ℕ;  hj : j < Numerics.NN;  b : l = 0 ∨ NM ≤ j  ⊢ PairOK (NDk k i) (NDk l j)
  have : (l ≤ k ∧ NM ≤ i) ∨ (k ≤ l ∧ NM ≤ j) ∨ (k = 0 ∧ l = 0 ∧ i < NM ∧ j < NM) := by omega
  rcases this with ⟨c, d⟩ | ⟨c, d⟩ | ⟨rfl, rfl, c, d⟩
  --> c : l ≤ k;  d : NM ≤ i
  · obtain ⟨k, rfl⟩ := Nat.exists_eq_add_of_le c; /-> a : l + k = 0 ∨ NM ≤ i;  c : l ≤ l + k  ⊢ PairOK (NDk (l + k) i) (NDk l j) -/ exact T _ (pair_big F k d hi hj)
  --> c : k ≤ l;  d : NM ≤ j
  · obtain ⟨l, rfl⟩ := Nat.exists_eq_add_of_le c; /-> b : k + l = 0 ∨ NM ≤ j;  c : k ≤ k + l  ⊢ PairOK (NDk k i) (NDk (k + l) j) -/ exact S (T _ (pair_big F l d hj hi))
  --> a : 0 = 0 ∨ NM ≤ i;  b : 0 = 0 ∨ NM ≤ j;  c : i < NM;  d : j < NM  ⊢ PairOK (NDk 0 i) (NDk 0 j)
  have W : ∀ {i j}, i < Numerics.NN → i < NM → j ≤ i → PairOK (NDk 0 i) (NDk 0 j) := fun {i j} hi c e => by
    --> hi✝ : i✝ < Numerics.NN;  hj : j✝ < Numerics.NN;  a : 0 = 0 ∨ NM ≤ i✝;  b : 0 = 0 ∨ NM ≤ j✝
    --> c✝ : i✝ < NM;  d : j✝ < NM;  e : j ≤ i
    have h := F_pair0 F ((NM-1-i)/16) (by omega) j (by omega) ((NM-1-i)%16) (by omega)
    --> h : NM - 1 - (16 * ((NM - 1 - i) / 16) + (NM - 1 - i) % 16) < j ∨ ypair 0 (NM - 1 - (16 * ((NM - 1 - i) / 16) + (NM - 1 - i) % 16)) j = 0
    rw [show NM-1-(16*((NM-1-i)/16)+(NM-1-i)%16) = i by omega] at h
    --> h : i < j ∨ ypair 0 i j = 0
    have := @T 0 0 i j (ypair_ok F (by norm_num) hi (by omega) (h.resolve_left (by omega)))
    --> this : PairOK (NDk (0 + 0) i) (NDk 0 j)
    rwa [Nat.add_zero] at this
  rcases le_total j i with e | e
  --> e : j ≤ i
  · exact W hi c e
  --> e : i ≤ j
  · exact S (W hj d e)

lemma qq_self (k n) : qq (NDk k n) (NDk k n) 1 = sL k*npp n := by
  refine (congrFun (qq_eq 0 k n n) 1).trans ?_
  --> ⊢ sL k * qip 0 n n 1 = sL k * npp n
  simp only [qip, npp]; /-> ⊢ sL k * (ip 0 0 n n + ip 1 0 n n * 1 + ip 2 0 n n * (2 * 1 ^ 2 - 1) + ip 3 0 n n * (4 * 1 ^ 3 - 3 * 1)) = sL k * (ip 0 0 n n + ip 1 0 n n + ip 2 0 n n + ip 3 0 n n) -/ ring

lemma cell_ok (F : Facts) {t k} (ht : t < NT) (h0 : tk t 0 = 0) (h1 : tk t 1 = 0 → k = 0) :
    CellOK (1/2) pkk pC2 fun c => NDk k (cn t c) := by
  have H := fun c : Fin 4 => (F_cell F t ht).resolve_left (not_not.2 h0) c c.2
  have s1 : sL 0 = 1 := pow_zero _
  simp only [ner, nr, nz, nrn, na, nw, nsw, nal, nze, nsv, nh, s1, one_pow, one_mul] at H
  choose hn hr hz h2 h3 h4 using H
  --> hn : ∀ (c : Fin 4), cn t ↑c < Numerics.NN;  hr : ∀ (c : Fin 4), nd (cn t ↑c) 0 = bx t (↑c % 2)
  --> hz : ∀ (c : Fin 4), nd (cn t ↑c) 1 = bx t (2 + ↑c / 2);  h2 : ∀ (c : Fin 4), nd (cn t ↑c) 9 ≤ crho t
  --> h3 : ∀ (c : Fin 4), crho t * max (nd (cn t ↑c) 10 + npp (cn t ↑c) / 2) 0 ≤ 0.75 * nd (cn t ↑c) 3 - (if tk t 1 = 0 then pkk else 0) / 2 - pC2 * crho t ^ 2 / 48
  --> h4 : ∀ (c : Fin 4), ∀ i < 4, |nd (cn t i) 3 - cmean t 0| ≤ nd (cn t ↑c) 7 ∧ √((nd (cn t i) 4 * nd (cn t i) 0 - cmean t 1) ^ 2 + (nd (cn t i) 5 - cmean t 2) ^ 2) ≤ nd (cn t ↑c) 8 ∧ ∀ j < 4, |nd (cn t i) 0 - nd (cn t j) 0| ≤ nd (cn t ↑c) 2 ∧ |nd (cn t i) 1 - nd (cn t j) 1| ≤ nd (cn t ↑c) 2
  have l0 := sL0 k
  --> l0 : 0 < sL k
  have ab : ∀ {l a b c : ℝ}, 0 < l → |a-b| ≤ c → |l*a-l*b| ≤ l*c := fun h c => by
    --> l✝ a✝ b✝ c✝ : ℝ;  h : 0 < l✝;  c : |a✝ - b✝| ≤ c✝  ⊢ |l✝ * a✝ - l✝ * b✝| ≤ l✝ * c✝
    rw [← mul_sub]; /-> ⊢ |l✝ * (a✝ - b✝)| ≤ l✝ * c✝ -/ exact abm (abs_of_pos h).le c
  constructor
  --> ⊢ (NDk k (cn t ↑2)).r = (NDk k (cn t ↑0)).r ∧ (NDk k (cn t ↑3)).r = (NDk k (cn t ↑1)).r ∧ (NDk k (cn t ↑1)).z = (NDk k (cn t ↑0)).z ∧ (NDk k (cn t ↑3)).z = (NDk k (cn t ↑2)).z
  · simp only [NDk, Nd.sc, N0, hr, hz]; /-> ⊢ sL k * bx t (↑2 % 2) = sL k * bx t (↑0 % 2) ∧ sL k * bx t (↑3 % 2) = sL k * bx t (↑1 % 2) ∧ sL k * bx t (2 + ↑1 / 2) = sL k * bx t (2 + ↑0 / 2) ∧ sL k * bx t (2 + ↑3 / 2) = sL k * bx t (2 + ↑2 / 2) -/ exact ⟨rfl, rfl, rfl, rfl⟩
  --> ⊢ ∀ (c : Fin 4), 0 < (NDk k (cn t ↑c)).h ∧ 0 ≤ (NDk k (cn t ↑c)).w
  · intro c; have := (dom0 F (hn c)).sc l0; /-> c : Fin 4;  this : Dom (sL k * nd (cn t ↑c) 11) ((N0 (cn t ↑c)).sc (sL k)) -/ exact ⟨this.h0, this.w0.le⟩
  --> ⊢ ∀ (c i j : Fin 4), |(NDk k (cn t ↑i)).r - (NDk k (cn t ↑j)).r| ≤ (NDk k (cn t ↑c)).h ∧ |(NDk k (cn t ↑i)).z - (NDk k (cn t ↑j)).z| ≤ (NDk k (cn t ↑c)).h
  · intro c i j; have := (h4 c i i.2).2.2 j j.2; /-> c i j : Fin 4;  this : |nd (cn t ↑i) 0 - nd (cn t ↑j) 0| ≤ nd (cn t ↑c) 2 ∧ |nd (cn t ↑i) 1 - nd (cn t ↑j) 1| ≤ nd (cn t ↑c) 2 -/ exact ⟨ab l0 this.1, ab l0 this.2⟩
  --> ⊢ ∃ w0 v1 v2, ∀ (c i : Fin 4), |(NDk k (cn t ↑i)).w - w0| ≤ (NDk k (cn t ↑c)).sw ∧ √(((NDk k (cn t ↑i)).al * (NDk k (cn t ↑i)).r - v1) ^ 2 + ((NDk k (cn t ↑i)).ze - v2) ^ 2) ≤ (NDk k (cn t ↑c)).sv
  · refine ⟨sL k^2*cmean t 0, sL k^3*cmean t 1, sL k^3*cmean t 2, fun c i => ⟨ab (pow_pos l0 2) (h4 c i i.2).1, ?_⟩⟩
    --> c i : Fin 4
    --> ⊢ √((… - sL k ^ 3 * cmean t 1) ^ 2 + ((NDk k (cn t ↑i)).ze - sL k ^ 3 * cmean t 2) ^ 2) ≤ (NDk k (cn t ↑c)).sv
    refine le_trans (le_of_eq ?_) (mul_le_mul_of_nonneg_left (h4 c i i.2).2.1 (pow_pos l0 3).le)
    --> ⊢ … = sL k ^ 3 * √((nd (cn t ↑i) 4 * nd (cn t ↑i) 0 - cmean t 1) ^ 2 + (nd (cn t ↑i) 5 - cmean t 2) ^ 2)
    rw [← hyp_sc (pow_pos l0 3).le]; simp only [NDk, Nd.sc, N0]; congr 1; /-> ⊢ (sL k ^ 2 * nd (cn t ↑i) 4 * (sL k * nd (cn t ↑i) 0) - sL k ^ 3 * cmean t 1) ^ 2 + (sL k ^ 3 * nd (cn t ↑i) 5 - sL k ^ 3 * cmean t 2) ^ 2 = (sL k ^ 3 * …) ^ 2 + (sL k ^ 3 * (nd (cn t ↑i) 5 - cmean t 2)) ^ 2 -/ ring
  --> ⊢ ∃ ρ, ∀ (c : Fin 4), (NDk k (cn t ↑c)).rn ≤ ρ ∧ ρ * max ((NDk k (cn t ↑c)).a + qq (NDk k (cn t ↑c)) (NDk k (cn t ↑c)) 1 / 2) 0 ≤ (1 - 1 / 2 / 2) * (NDk k (cn t ↑c)).w - pkk / 2 - 1 / 2 * pC2 * ρ ^ 2 / 24
  · refine ⟨sL k*crho t, fun c => ⟨mul_le_mul_of_nonneg_left (h2 c) l0.le, ?_⟩⟩
    --> c : Fin 4  ⊢ sL k * crho t * … ≤ … - 1 / 2 * pC2 * (sL k * crho t) ^ 2 / 24
    have := h3 c
    --> this : crho t * max (nd (cn t ↑c) 10 + npp (cn t ↑c) / 2) 0 ≤ 0.75 * nd (cn t ↑c) 3 - (if tk t 1 = 0 then pkk else 0) / 2 - pC2 * crho t ^ 2 / 48
    rw [qq_self]; simp only [NDk, Nd.sc, N0]
    --> ⊢ sL k * crho t * max (sL k * nd (cn t ↑c) 10 + sL k * npp (cn t ↑c) / 2) 0 ≤ (1 - 1 / 2 / 2) * (sL k ^ 2 * nd (cn t ↑c) 3) - pkk / 2 - …
    rw [mul_div_assoc, ← mul_add, ← mul_zero (sL k), ← mul_max_of_nonneg _ _ l0.le]
    --> ⊢ sL k * crho t * (sL k * max (nd (cn t ↑c) 10 + npp (cn t ↑c) / 2) 0) ≤ …
    split_ifs at this with z
    --> z : tk t 1 = 0
    --> this : crho t * max (nd (cn t ↑c) 10 + npp (cn t ↑c) / 2) 0 ≤ 0.75 * nd (cn t ↑c) 3 - pkk / 2 - pC2 * crho t ^ 2 / 48
    · rw [h1 z, s1]; /-> ⊢ 1 * crho t * (1 * …) ≤ (1 - 1 / 2 / 2) * (1 ^ 2 * nd (cn t ↑c) 3) - pkk / 2 - 1 / 2 * pC2 * (1 * crho t) ^ 2 / 24 -/ linear_combination this
    --> z : ¬tk t 1 = 0
    --> this : crho t * max (nd (cn t ↑c) 10 + npp (cn t ↑c) / 2) 0 ≤ 0.75 * nd (cn t ↑c) 3 - 0 / 2 - pC2 * crho t ^ 2 / 48
    · linear_combination sL k^2*this+1/2*(F_par F).2.2.2.1.le
end Bd
end


/-! ## Part C2 -/
noncomputable section
namespace Bd
open MeasureTheory Filter Topology
open scoped ContDiff RealInnerProductSpace
open Finset (range)
open Numerics

structure Cx where
  (u v σ : ℝ)
  tl : ℕ
  hu : |u| ≤ 1
  hv : |v| ≤ 1
  hs : 1 ≤ σ
  hl : tlo tl ≤ σ⁻¹ ∧ σ⁻¹ ≤ thi tl

lemma Cx.ht (K : Cx) (h : K.tl = 0) : K.σ = 1 := by
  have := K.hl
  --> this : tlo K.tl ≤ K.σ⁻¹ ∧ K.σ⁻¹ ≤ thi K.tl
  rw [h, show tlo 0 = 1 by norm_num [tlo], show thi 0 = 1 by norm_num [thi]] at this
  --> this : 1 ≤ K.σ⁻¹ ∧ K.σ⁻¹ ≤ 1
  exact inv_eq_one.1 (le_antisymm this.2 this.1)

lemma Cx.s0 (K : Cx) : 0 < K.σ := one_pos.trans_le K.hs

def Af (K : Cx) (X : ℕ → ℝ) (d : ℤ) (x : ℝ) : Prop := ∃ e, |e| ≤ X 3 ∧ x = K.σ^d*(X 0+X 1*K.u+X 2*K.v+e)

def PD (x y w : ℝ) : Prop := ∀ a b : ℝ, 0 ≤ x*a^2+2*y*a*b+w*b^2

lemma ite01 {p : Prop} [Decidable p] (h : (if p then 0 else 1 : ℕ) = 0) : p := by
  by_contra c; simp [c] at h

section
variable {K : Cx} {X Y W : ℕ → ℝ} {d d1 d2 : ℤ} {x y w : ℝ}

lemma Cx.rad (K : Cx) (a b : ℝ) {e c : ℝ} (h : |e| ≤ c) : |a*K.u+b*K.v+e| ≤ |a|+|b|+c := by
  simpa using aba (aba (abm (le_refl |a|) K.hu) (abm (le_refl |b|) K.hv)) h

lemma Af.add (h : Af K X d x) (g : Af K Y d y) : Af K (fun c => X c+Y c) d (x+y) := by
  obtain ⟨e, a, rfl⟩ := h; obtain ⟨f, b, rfl⟩ := g
  --> e : ℝ;  a : |e| ≤ X 3;  f : ℝ;  b : |f| ≤ Y 3
  --> ⊢ Af K (fun c => X c + Y c) d (K.σ ^ d * (X 0 + X 1 * K.u + X 2 * K.v + e) + K.σ ^ d * (Y 0 + Y 1 * K.u + Y 2 * K.v + f))
  exact ⟨e+f, aba a b, by ring⟩

lemma Af.sub (h : Af K X d x) (g : Af K Y d y) : Af K (fun c => asub c (X c) (Y c)) d (x-y) := by
  obtain ⟨e, a, rfl⟩ := h; obtain ⟨f, b, rfl⟩ := g
  --> e : ℝ;  a : |e| ≤ X 3;  f : ℝ;  b : |f| ≤ Y 3
  --> ⊢ Af K (fun c => asub c (X c) (Y c)) d (K.σ ^ d * (X 0 + X 1 * K.u + X 2 * K.v + e) - K.σ ^ d * (Y 0 + Y 1 * K.u + Y 2 * K.v + f))
  exact ⟨e-f, abb a b, by norm_num [asub]; /-> ⊢ … - … = K.σ ^ d * (X 0 - Y 0 + (X 1 - Y 1) * K.u + (X 2 - Y 2) * K.v + (e - f)) -/ ring⟩

lemma Af.scl (k : ℝ) (h : Af K X d x) : Af K (fun c => ascl c k (X c)) d (k*x) := by
  obtain ⟨e, a, rfl⟩ := h
  --> e : ℝ;  a : |e| ≤ X 3
  --> ⊢ Af K (fun c => ascl c k (X c)) d (k * (K.σ ^ d * (X 0 + X 1 * K.u + X 2 * K.v + e)))
  exact ⟨k*e, abm le_rfl a, by norm_num [ascl]; /-> ⊢ k * … = K.σ ^ d * (k * X 0 + k * X 1 * K.u + k * X 2 * K.v + k * e) -/ ring⟩

lemma Af.con (k : ℝ) : Af K (fun c => aform c k 0 0 0) 0 k := ⟨0, by simp [aform], by simp [aform]⟩

lemma Af.r {R r a : ℝ} (h : R = K.σ*(r+a*K.u)) : Af K (fun c => aform c r a 0 0) 1 R := ⟨0, by simp [aform], by simp [aform, h]⟩

lemma Af.z {R r a : ℝ} (h : R = K.σ*(r+a*K.v)) : Af K (fun c => aform c r 0 a 0) 1 R := ⟨0, by simp [aform], by simp [aform, h]⟩

lemma Af.mul (h : Af K X d1 x) (g : Af K Y d2 y) (hd : d1+d2 = d) :
    Af K (fun c => amul c (X 0) (X 1) (X 2) (X 3) (Y 0) (Y 1) (Y 2) (Y 3)) d (x*y) := by
  obtain ⟨e, a, rfl⟩ := h; obtain ⟨f, b, rfl⟩ := g
  --> e : ℝ;  a : |e| ≤ X 3;  f : ℝ;  b : |f| ≤ Y 3
  --> ⊢ Af K … d (K.σ ^ d1 * (X 0 + X 1 * K.u + X 2 * K.v + e) * (K.σ ^ d2 * (Y 0 + Y 1 * K.u + Y 2 * K.v + f)))
  refine ⟨_, aba (aba (abm (le_refl |X 0|) b) (abm (le_refl |Y 0|) a)) (abm (K.rad (X 1) (X 2) a) (K.rad (Y 1) (Y 2) b)), ?_⟩
  --> ⊢ … * … = K.σ ^ d * ((fun c => amul c (X 0) (X 1) (X 2) (X 3) (Y 0) (Y 1) (Y 2) (Y 3)) 0 + (fun c => amul c (X 0) (X 1) (X 2) (X 3) (Y 0) (Y 1) (Y 2) (Y 3)) 1 * K.u + (fun c => amul c (X 0) (X 1) (X 2) (X 3) (Y 0) (Y 1) (Y 2) (Y 3)) 2 * K.v + (X 0 * f + Y 0 * e + (X 1 * K.u + X 2 * K.v + e) * (Y 1 * K.u + Y 2 * K.v + f)))
  rw [← hd, zpow_add₀ K.s0.ne']; norm_num [amul]; /-> ⊢ … = K.σ ^ d1 * K.σ ^ d2 * (X 0 * Y 0 + (X 0 * Y 1 + X 1 * Y 0) * K.u + (X 0 * Y 2 + X 2 * Y 0) * K.v + …) -/ ring

lemma Af.lift (h : Af K X d1 x) (hd : d1+1 = d) :
    Af K (fun c => amul c (X 0) (X 1) (X 2) (X 3) (aone 0 K.tl) (aone 1 K.tl) (aone 2 K.tl) (aone 3 K.tl)) d x := by
  have : Af K (fun c => aone c K.tl) 1 1 := by
    refine ⟨K.σ⁻¹-(thi K.tl+tlo K.tl)/2, ?_, by simp [aone, aform, K.s0.ne']⟩
    --> ⊢ |K.σ⁻¹ - (thi K.tl + tlo K.tl) / 2| ≤ (fun c => aone c K.tl) 3
    rw [abs_le]; /-> ⊢ -(fun c => aone c K.tl) 3 ≤ K.σ⁻¹ - (thi K.tl + tlo K.tl) / 2 ∧ K.σ⁻¹ - (thi K.tl + tlo K.tl) / 2 ≤ (fun c => aone c K.tl) 3 -/ constructor <;> norm_num [aone, aform] <;> linarith [K.hl.1, K.hl.2]
  simpa only [mul_one] using h.mul this (by omega : _ = d)

lemma Af.bil (F : ℕ → ℝ) (d : ℕ) {U V uc vc ua vb : ℝ} (hU : U = uc+ua*K.u) (hV : V = vc+vb*K.v) :
    Af K (fun c => abil c (F 0) (F 1) (F 2) (F 3) uc vc ua vb) d (K.σ^d*bil F U V) := by
  refine ⟨_, (abm (abm (le_refl |(F 3-F 2-F 1+F 0)*ua*vb|) K.hu) K.hv).trans (by simp [abil, aform]), ?_⟩
  --> ⊢ K.σ ^ d * Bd.bil F U V = K.σ ^ ↑d * (… 0 + (fun c => abil c (F 0) (F 1) (F 2) (F 3) uc vc ua vb) 1 * K.u + (fun c => abil c (F 0) (F 1) (F 2) (F 3) uc vc ua vb) 2 * K.v + (F 3 - F 2 - F 1 + F 0) * ua * vb * K.u * K.v)
  rw [zpow_natCast, hU, hV]; congr 1
  --> ⊢ Bd.bil F (uc + ua * K.u) (vc + vb * K.v) = … + …
  norm_num [abil, aform, Bd.bil, Bd.li, Numerics.li]; /-> ⊢ F 0 + (F 1 - F 0) * (uc + ua * K.u) + (F 2 + (F 3 - F 2) * (uc + ua * K.u) - (F 0 + (F 1 - F 0) * (uc + ua * K.u))) * (vc + vb * K.v) = F 0 + (F 1 - F 0) * uc + (F 2 + (F 3 - F 2) * uc - (F 0 + (F 1 - F 0) * uc)) * vc + (F 1 - F 0 + (F 3 - F 2 - (F 1 - F 0)) * vc) * ua * K.u + (F 2 - F 0 + (F 3 - F 1 - (F 2 - F 0)) * uc) * vb * K.v + … -/ ring

lemma Af.bd (h : Af K X d x) : ∃ a, x = K.σ^d*a ∧ alo (X 0) (X 1) (X 2) (X 3) ≤ a ∧ |a| ≤ amag (X 0) (X 1) (X 2) (X 3) := by
  obtain ⟨e, a, b⟩ := h
  --> e : ℝ;  a : |e| ≤ X 3;  b : x = K.σ ^ d * (X 0 + X 1 * K.u + X 2 * K.v + e)
  have r := K.rad (X 1) (X 2) a
  --> r : |X 1 * K.u + X 2 * K.v + e| ≤ |X 1| + |X 2| + X 3
  refine ⟨_, b, by unfold alo; linarith [(abs_le.1 r).1], ?_⟩
  --> ⊢ |X 0 + X 1 * K.u + X 2 * K.v + e| ≤ amag (X 0) (X 1) (X 2) (X 3)
  simpa only [amag, add_assoc] using aba (le_refl |X 0|) r

lemma Af.pos (h : Af K X d x) (c : 0 < alo (X 0) (X 1) (X 2) (X 3)) : 0 < x := by
  obtain ⟨a, rfl, b, _⟩ := h.bd
  --> a : ℝ;  h : Af K X d (K.σ ^ d * a);  b : alo (X 0) (X 1) (X 2) (X 3) ≤ a
  --> right✝ : |a| ≤ amag (X 0) (X 1) (X 2) (X 3)  ⊢ 0 < K.σ ^ d * a
  exact mul_pos (zpow_pos K.s0 _) (c.trans_le b)

lemma sq_ab {a b : ℝ} (h : |a| ≤ b) : a^2 ≤ b^2 := sq_le_sq' (abs_le.1 h).1 (abs_le.1 h).2

lemma Af.pd (h : Af K X d x) (hy : Af K Y d y) (hw : Af K W d w)
    (c : 0 < alo (X 0) (X 1) (X 2) (X 3) ∧ amag (Y 0) (Y 1) (Y 2) (Y 3)^2 < alo (X 0) (X 1) (X 2) (X 3)*alo (W 0) (W 1) (W 2) (W 3)) : PD x y w := by
  obtain ⟨x, rfl, a, _⟩ := h.bd; obtain ⟨y, rfl, _, b⟩ := hy.bd; obtain ⟨w, rfl, e, _⟩ := hw.bd
  --> h : Af K X d (K.σ ^ d * x);  a : alo (X 0) (X 1) (X 2) (X 3) ≤ x
  --> right✝¹ : |x| ≤ amag (X 0) (X 1) (X 2) (X 3);  hy : Af K Y d (K.σ ^ d * y)
  --> left✝ : alo (Y 0) (Y 1) (Y 2) (Y 3) ≤ y;  b : |y| ≤ amag (Y 0) (Y 1) (Y 2) (Y 3)
  --> hw : Af K W d (K.σ ^ d * w);  e : alo (W 0) (W 1) (W 2) (W 3) ≤ w
  --> right✝ : |w| ≤ amag (W 0) (W 1) (W 2) (W 3)  ⊢ PD (K.σ ^ d * x) (K.σ ^ d * y) (K.σ ^ d * w)
  have x0 := c.1.trans_le a
  --> x0 : 0 < x
  have w0 := pos_of_mul_pos_right ((sq_nonneg _).trans_lt c.2) c.1.le
  --> w0 : 0 < alo (W 0) (W 1) (W 2) (W 3)
  intro p q
  --> p q : ℝ  ⊢ 0 ≤ K.σ ^ d * x * p ^ 2 + 2 * (K.σ ^ d * y) * p * q + K.σ ^ d * w * q ^ 2
  have := psd2 (b := y) (c := w) x0 (by linarith [sq_ab b, c.2, mul_le_mul a e w0.le x0.le]) p q
  --> this : 0 ≤ x * p ^ 2 + 2 * y * p * q + w * q ^ 2
  linear_combination mul_nonneg (zpow_pos K.s0 d).le this

lemma Af.hyp {e : ℝ} (h : Af K X 3 x) (hy : Af K Y 3 y)
    (c : √(amag (X 0) (X 1) (X 2) (X 3)^2+amag (Y 0) (Y 1) (Y 2) (Y 3)^2) < e) : √(x^2+y^2) ≤ K.σ^3*e := by
  obtain ⟨x, rfl, _, a⟩ := h.bd; obtain ⟨y, rfl, _, b⟩ := hy.bd
  --> h : Af K X 3 (K.σ ^ 3 * x);  left✝¹ : alo (X 0) (X 1) (X 2) (X 3) ≤ x
  --> a : |x| ≤ amag (X 0) (X 1) (X 2) (X 3);  hy : Af K Y 3 (K.σ ^ 3 * y)
  --> left✝ : alo (Y 0) (Y 1) (Y 2) (Y 3) ≤ y;  b : |y| ≤ amag (Y 0) (Y 1) (Y 2) (Y 3)
  --> ⊢ √((K.σ ^ 3 * x) ^ 2 + (K.σ ^ 3 * y) ^ 2) ≤ K.σ ^ 3 * e
  have s := (pow_pos K.s0 3).le
  --> s : 0 ≤ K.σ ^ 3
  rw [zpow_ofNat, mul_pow, mul_pow, ← mul_add, Real.sqrt_mul (sq_nonneg _), Real.sqrt_sq s]
  --> ⊢ K.σ ^ 3 * √(x ^ 2 + y ^ 2) ≤ K.σ ^ 3 * e
  exact mul_le_mul_of_nonneg_left ((Real.sqrt_le_sqrt (add_le_add (sq_ab a) (sq_ab b))).trans c.le) s

lemma Af.rsq (h : Af K X 2 x) (c : 0 < alo (X 0) (X 1) (X 2) (X 3)) : Af K (fun c => arsq c (X 0) (X 1) (X 2) (X 3)) (-1) (√x)⁻¹ := by
  obtain ⟨e, a, rfl⟩ := h
  --> e : ℝ;  a : |e| ≤ X 3
  --> ⊢ Af K (fun c => arsq c (X 0) (X 1) (X 2) (X 3)) (-1) (√(K.σ ^ 2 * (X 0 + X 1 * K.u + X 2 * K.v + e)))⁻¹
  have r := K.rad (X 1) (X 2) a
  --> r : |X 1 * K.u + X 2 * K.v + e| ≤ |X 1| + |X 2| + X 3
  have l : alo (X 0) (X 1) (X 2) (X 3) ≤ X 0+X 1*K.u+X 2*K.v+e := by unfold alo; /-> ⊢ X 0 - (|X 1| + |X 2| + X 3) ≤ X 0 + X 1 * K.u + X 2 * K.v + e -/ linarith [(abs_le.1 r).1]
  have x0 : 0 < X 0 := by unfold alo at c; /-> c : 0 < X 0 - (|X 1| + |X 2| + X 3) -/ linarith [(abs_nonneg _).trans r]
  rw [zpow_ofNat, Real.sqrt_mul (sq_nonneg _), Real.sqrt_sq K.s0.le, mul_inv]
  --> ⊢ Af K (fun c => arsq c (X 0) (X 1) (X 2) (X 3)) (-1) (K.σ⁻¹ * (√(X 0 + X 1 * K.u + X 2 * K.v + e))⁻¹)
  have p0 := Real.sqrt_pos.2 x0; have pp := Real.sq_sqrt x0.le
  --> p0 : 0 < √(X 0);  pp : √(X 0) ^ 2 = X 0
  have q0 := Real.sqrt_pos.2 (c.trans_le l); have q2 := Real.sq_sqrt (c.le.trans l)
  --> q0 : 0 < √(X 0 + X 1 * K.u + X 2 * K.v + e)
  --> q2 : √(X 0 + X 1 * K.u + X 2 * K.v + e) ^ 2 = X 0 + X 1 * K.u + X 2 * K.v + e
  unfold arsq
  --> ⊢ Af K (fun c => have y := 1 / √(X 0); have k := y / (2 * X 0); have m := k * (|X 1| + |X 2| + X 3) ^ 2 / alo (X 0) (X 1) (X 2) (X 3) / 2; aform c (y + m) (-k * X 1) (-k * X 2) (k * X 3 + m)) (-1) …
  generalize √(X 0) = p at *; generalize √(X 0+X 1*K.u+X 2*K.v+e) = q at *
  --> p : ℝ;  p0 : 0 < p;  pp : p ^ 2 = X 0;  q : ℝ;  q0 : 0 < q
  --> q2 : q ^ 2 = X 0 + X 1 * K.u + X 2 * K.v + e  ⊢ Af K (fun c => have y := 1 / p; …) (-1) (K.σ⁻¹ * q⁻¹)
  generalize alo (X 0) (X 1) (X 2) (X 3) = L at *
  --> L : ℝ;  c : 0 < L;  l : L ≤ X 0 + X 1 * K.u + X 2 * K.v + e
  --> ⊢ Af K (fun c => have y := 1 / p; have k := y / (2 * X 0); have m := k * (|X 1| + |X 2| + X 3) ^ 2 / L / 2; …) (-1) (K.σ⁻¹ * q⁻¹)
  rw [← q2] at l
  --> l : L ≤ q ^ 2
  rw [show X 1*K.u+X 2*K.v+e = q^2-p^2 by linarith] at r
  --> r : |q ^ 2 - p ^ 2| ≤ |X 1| + |X 2| + X 3
  extract_lets y k m
  --> y k m : ℝ  ⊢ Af K (fun c => aform c (y + m) (-k * X 1) (-k * X 2) (k * X 3 + m)) (-1) (K.σ⁻¹ * q⁻¹)
  have k0 : 0 < k := by positivity
  have E : q⁻¹-y+k*(q^2-p^2) = (p-q)^2*(2*p+q)/(2*p^3*q) := by simp only [k, y, ← pp]; field_simp; /-> ⊢ p ^ 2 * (p - q) * 2 + q * (q ^ 2 - p ^ 2) = (p - q) ^ 2 * (p * 2 + q) -/ ring
  have lo : 0 ≤ q⁻¹-y+k*(q^2-p^2) := by rw [E]; /-> ⊢ 0 ≤ (p - q) ^ 2 * (2 * p + q) / (2 * p ^ 3 * q) -/ positivity
  have up : q⁻¹-y+k*(q^2-p^2) ≤ 2*m := by
    have : k*(q^2-p^2)^2/q^2 = (p-q)^2*(2*p+q)/(2*p^3*q)+(p-q)^2/(2*p*q^2) := by simp only [k, y, ← pp]; field_simp; /-> ⊢ (q ^ 2 - p ^ 2) ^ 2 = (p - q) ^ 2 * (q * (p * 2 + q) + p ^ 2) -/ ring
    rw [E]; refine ((le_add_of_nonneg_right (by positivity)).trans this.ge).trans ?_
    --> ⊢ k * (q ^ 2 - p ^ 2) ^ 2 / q ^ 2 ≤ 2 * m
    simp only [m]; rw [mul_div_cancel₀ _ two_ne_zero]
    --> ⊢ k * (q ^ 2 - p ^ 2) ^ 2 / q ^ 2 ≤ k * (|X 1| + |X 2| + X 3) ^ 2 / L
    exact div_le_div₀ (by positivity) (mul_le_mul_of_nonneg_left (sq_ab r) k0.le) c l
  refine ⟨-k*e+(q⁻¹-y+k*(q^2-p^2)-m), aba (abm (by rw [abs_neg, abs_of_pos k0]) a) (abs_le.2 ⟨by linarith, by linarith⟩), ?_⟩
  --> ⊢ K.σ⁻¹ * q⁻¹ = K.σ ^ (-1) * (… 0 + (fun c => aform c (y + m) (-k * X 1) (-k * X 2) (k * X 3 + m)) 1 * K.u + (fun c => aform c (y + m) (-k * X 1) (-k * X 2) (k * X 3 + m)) 2 * K.v + (-k * e + (q⁻¹ - y + k * (q ^ 2 - p ^ 2) - m)))
  rw [zpow_neg_one]; congr 1; rw [q2, pp]; norm_num [aform]; /-> ⊢ q⁻¹ = y + m + -(k * X 1 * K.u) + -(k * X 2 * K.v) + (-(k * e) + (q⁻¹ - y + k * (X 0 + X 1 * K.u + X 2 * K.v + e - X 0) - m)) -/ ring

lemma Af.gate (ht : Af K Y d w) (h : Af K X 2 x) (c : 0 < alo (Y 0) (Y 1) (Y 2) (Y 3) ∨ 0 < alo (X 0) (X 1) (X 2) (X 3)) :
    ∃ y, Af K (fun c => if 0 < alo (Y 0) (Y 1) (Y 2) (Y 3) then aform c 0 0 0 0 else arsq c (X 0) (X 1) (X 2) (X 3)) (-1) y ∧ (y = (√x)⁻¹ ∨ y = 0 ∧ 0 < w) := by
  by_cases g : 0 < alo (Y 0) (Y 1) (Y 2) (Y 3)
  --> g : 0 < alo (Y 0) (Y 1) (Y 2) (Y 3)
  · exact ⟨0, ⟨0, by simp [g, aform], by simp [g, aform]⟩, .inr ⟨rfl, ht.pos g⟩⟩
  --> g : ¬0 < alo (Y 0) (Y 1) (Y 2) (Y 3)
  · exact ⟨_, by simpa only [g, if_false] using h.rsq (c.resolve_left g), .inl rfl⟩
end

def GF (g f p q : ℕ) (s z : ℝ) : ℝ :=
  ∑ k ∈ range (gn g), gC g f p k*(her q (gm g k*(z-gc g k)) (gm g k)*Real.exp (-ge g k*(s+(z-gc g k)^2)))

def JetOK (K : Cx) (g : ℕ) (r z a b R Z : ℝ) : Prop := ∀ f p q d, q ≤ 7 → -4 ≤ d → Af K (jet g K.tl r z a b f p q) d (GF g f p q (R^2) Z)

lemma her0 (t b) : her 0 t b = 1 := by rw [her]; simp

lemma her_s (j : ℕ) (t b) : her (j+1) t b = t*her j t b+j*b*her (j-1) t b := by
  rw [her]; cases j <;> simp [her0]

lemma herx_eq : herx = her := by
  ext j t b; unfold herx; /-> j : ℕ;  t b : ℝ  ⊢ (if j = 0 then 1 else if j = 1 then t else if j = 2 then t * t + b else if j = 3 then t * (t * t + 3 * b) else if j = 4 then t * t * (t * t + 6 * b) + 3 * b * b else if j = 5 then t * (t * t * (t * t + 10 * b) + 15 * b * b) else if j = 6 then t * t * (t * t * (t * t + 15 * b) + 45 * b * b) + 15 * b * b * b else her j t b) = her j t b -/ split_ifs <;> first | rfl | (subst_vars; simp [her_s, her0]; try ring)

lemma her_d (j : ℕ) (t b) : HasDerivAt (fun t => her j t b) (j*her (j-1) t b) t := by
  induction j using Nat.strong_induction_on with | _ j ih =>
  --> ih : ∀ m < j, HasDerivAt (fun t => her m t b) (↑m * her (m - 1) t b) t
  rcases j with _ | j
  --> ih : ∀ m < 0, HasDerivAt (fun t => her m t b) (↑m * her (m - 1) t b) t
  --> ⊢ HasDerivAt (fun t => her 0 t b) (↑0 * her (0 - 1) t b) t
  · simpa [her0] using hasDerivAt_const t (1:ℝ)
  --> ih : ∀ m < j + 1, HasDerivAt (fun t => her m t b) (↑m * her (m - 1) t b) t
  --> ⊢ HasDerivAt (fun t => her (j + 1) t b) (↑(j + 1) * her (j + 1 - 1) t b) t
  simp only [her_s]
  --> ⊢ HasDerivAt (fun t => t * her j t b + ↑j * b * her (j - 1) t b) (↑(j + 1) * her (j + 1 - 1) t b) t
  refine (((hasDerivAt_id' t).fun_mul (ih j (by omega))).fun_add ((ih (j-1) (by omega)).const_mul (j*b))).congr_deriv ?_
  --> ⊢ 1 * her j t b + t * (↑j * her (j - 1) t b) + ↑j * b * (↑(j - 1) * her (j - 1 - 1) t b) = ↑(j + 1) * her (j + 1 - 1) t b
  rcases j with _ | j
  --> ih : ∀ m < 0 + 1, HasDerivAt (fun t => her m t b) (↑m * her (m - 1) t b) t
  --> ⊢ 1 * her 0 t b + t * (↑0 * her (0 - 1) t b) + ↑0 * b * (↑(0 - 1) * her (0 - 1 - 1) t b) = ↑(0 + 1) * her (0 + 1 - 1) t b
  · simp
  --> ih : ∀ m < j + 1 + 1, HasDerivAt (fun t => her m t b) (↑m * her (m - 1) t b) t
  --> ⊢ 1 * her (j + 1) t b + t * (↑(j + 1) * her (j + 1 - 1) t b) + ↑(j + 1) * b * (↑(j + 1 - 1) * her (j + 1 - 1 - 1) t b) = ↑(j + 1 + 1) * her (j + 1 + 1 - 1) t b
  · simp [her_s]; /-> ⊢ t * her j t b + ↑j * b * her (j - 1) t b + t * ((↑j + 1) * her j t b) + (↑j + 1) * b * (↑j * her (j - 1) t b) = (↑j + 1 + 1) * (t * her j t b + ↑j * b * her (j - 1) t b) -/ ring

lemma her_le {t b T B τ : ℝ} (h : |t| ≤ τ*T) (g : |b| ≤ τ^2*B) (j : ℕ) : |her j t b| ≤ τ^j*her j T B := by
  induction j using Nat.strong_induction_on with | _ j ih =>
  --> ih : ∀ m < j, |her m t b| ≤ τ ^ m * her m T B
  rcases j with _ | j
  --> ih : ∀ m < 0, |her m t b| ≤ τ ^ m * her m T B  ⊢ |her 0 t b| ≤ τ ^ 0 * her 0 T B
  · simp [her0]
  --> ih : ∀ m < j + 1, |her m t b| ≤ τ ^ m * her m T B
  --> ⊢ |her (j + 1) t b| ≤ τ ^ (j + 1) * her (j + 1) T B
  simp only [her_s]
  --> ⊢ |t * her j t b + ↑j * b * her (j - 1) t b| ≤ τ ^ (j + 1) * (T * her j T B + ↑j * B * her (j - 1) T B)
  refine (aba (abm h (ih j (by omega))) (abm (abm (Nat.abs_cast j).le g) (ih (j-1) (by omega)))).trans (le_of_eq ?_)
  --> ⊢ τ * T * (τ ^ j * her j T B) + ↑j * (τ ^ 2 * B) * (τ ^ (j - 1) * her (j - 1) T B) = …
  rcases j with _ | j
  --> ih : ∀ m < 0 + 1, |her m t b| ≤ τ ^ m * her m T B
  --> ⊢ τ * T * (τ ^ 0 * her 0 T B) + ↑0 * (τ ^ 2 * B) * (τ ^ (0 - 1) * her (0 - 1) T B) = τ ^ (0 + 1) * (T * her 0 T B + ↑0 * B * her (0 - 1) T B)
  · simp [her0]
  --> ih : ∀ m < j + 1 + 1, |her m t b| ≤ τ ^ m * her m T B
  --> ⊢ τ * T * (τ ^ (j + 1) * her (j + 1) T B) + ↑(j + 1) * (τ ^ 2 * B) * (τ ^ (j + 1 - 1) * her (j + 1 - 1) T B) = τ ^ (j + 1 + 1) * (T * her (j + 1) T B + ↑(j + 1) * B * her (j + 1 - 1) T B)
  · simp only [Nat.add_sub_cancel]; /-> ⊢ … + ↑(j + 1) * (τ ^ 2 * B) * (τ ^ j * her j T B) = τ ^ (j + 1 + 1) * (T * her (j + 1) T B + ↑(j + 1) * B * her j T B) -/ ring

lemma GF_d (g f p q : ℕ) {s z : ℝ → ℝ} {s' z' t : ℝ} (hs : HasDerivAt s s' t) (hz : HasDerivAt z z' t) :
    HasDerivAt (fun t => GF g f p q (s t) (z t)) (GF g f (p+1) q (s t) (z t)*s'+GF g f p (q+1) (s t) (z t)*z') t := by
  simp only [GF, Finset.sum_mul, ← Finset.sum_add_distrib]
  --> ⊢ HasDerivAt (fun t => ∑ k ∈ range (gn g), gC g f p k * (her q (gm g k * (z t - gc g k)) (gm g k) * Real.exp (-ge g k * (s t + (z t - gc g k) ^ 2)))) (∑ x ∈ range (gn g), (gC g f (p + 1) x * (her q (gm g x * (z t - gc g x)) (gm g x) * Real.exp (-ge g x * (s t + (z t - gc g x) ^ 2))) * s' + gC g f p x * (her (q + 1) (gm g x * (z t - gc g x)) (gm g x) * Real.exp (-ge g x * (s t + (z t - gc g x) ^ 2))) * z')) t
  refine HasDerivAt.fun_sum fun k _ => ?_
  --> k : ℕ;  x✝ : k ∈ range (gn g)
  --> ⊢ HasDerivAt (fun t => …) (gC g f (p + 1) k * (her q (gm g k * (z t - gc g k)) (gm g k) * Real.exp (-ge g k * (s t + (z t - gc g k) ^ 2))) * s' + gC g f p k * (her (q + 1) (gm g k * (z t - gc g k)) (gm g k) * Real.exp (-ge g k * (s t + (z t - gc g k) ^ 2))) * z') t
  have a := hz.sub_const (gc g k)
  --> a : HasDerivAt (fun x => z x - gc g k) z' t
  refine ((((her_d q _ (gm g k)).comp t (a.const_mul (gm g k))).fun_mul ((hs.fun_add (a.fun_pow 2)).const_mul (-ge g k)).exp).const_mul (gC g f p k)).congr_deriv ?_
  --> ⊢ gC g f p k * (↑q * her (q - 1) (gm g k * (z t - gc g k)) (gm g k) * (gm g k * z') * … + ((fun t => her q t (gm g k)) ∘ fun y => gm g k * (z y - gc g k)) t * (… * (-ge g k * (s' + ↑2 * (z t - gc g k) ^ (2 - 1) * z')))) = gC g f (p + 1) k * (her q (gm g k * (z t - gc g k)) (gm g k) * …) * s' + gC g f p k * (her (q + 1) (gm g k * (z t - gc g k)) (gm g k) * Real.exp (-ge g k * (s t + (z t - gc g k) ^ 2))) * z'
  simp only [her_s, gC, gm, Function.comp]; push_cast; ring
def xW (R Z : ℝ) : ℝ := ((pW * ((R * R) + (Z * Z))) + (GF 0 0 0 0 (R ^ 2) Z))
def xAl (R Z : ℝ) : ℝ := ((pCa * ((R * R) + (Z * Z))) + (GF 0 1 0 0 (R ^ 2) Z))
def xZe (R Z : ℝ) : ℝ := ((pCz * (Z * ((R * R) + (Z * Z)))) + (GF 0 2 0 0 (R ^ 2) Z))
def xRR (R Z : ℝ) : ℝ := ((xAl R Z) + (2 * ((R * R) * ((GF 0 1 1 0 (R ^ 2) Z) + pCa))))
def xRZ (R Z : ℝ) : ℝ := (R * ((((pCa + pCz) * Z) + ((1 / 2) * (GF 0 1 0 1 (R ^ 2) Z))) + (GF 0 2 1 0 (R ^ 2) Z)))
def xZZ (R Z : ℝ) : ℝ := ((pCz * ((R * R) + (3 * (Z * Z)))) + (GF 0 2 0 1 (R ^ 2) Z))
def xUe (R Z : ℝ) : ℝ := (((((GF 1 3 0 0 (R ^ 2) Z) + ((pU0 - ((((6 * pW) - (20 * pCa)) - (10 * pCz)) / 4)) - eF)) - ((((GF 0 0 1 0 (R ^ 2) Z) - (4 * (GF 0 1 1 0 (R ^ 2) Z))) - (2 * ((R * R) * (GF 0 1 2 0 (R ^ 2) Z)))) - (GF 0 2 1 1 (R ^ 2) Z))) - ((R * R) * ((((GF 0 0 2 0 (R ^ 2) Z) - (6 * (GF 0 1 2 0 (R ^ 2) Z))) - (2 * ((R * R) * (GF 0 1 3 0 (R ^ 2) Z)))) - (GF 0 2 2 1 (R ^ 2) Z)))) - ((1 / 4) * ((((GF 0 0 0 2 (R ^ 2) Z) - (2 * (GF 0 1 0 2 (R ^ 2) Z))) - (2 * ((R * R) * (GF 0 1 1 2 (R ^ 2) Z)))) - (GF 0 2 0 3 (R ^ 2) Z))))
end Bd
end


/-! ## Part C2j -/
noncomputable section
namespace Bd
open MeasureTheory Filter Topology
open scoped ContDiff RealInnerProductSpace
open Finset (range)
open Numerics

lemma tstep {f g : ℝ → ℝ} {M : ℝ} (n : ℕ) (h : ∀ t, HasDerivAt f (g t) t) (f0 : f 0 = 0) (b : ∀ t ∈ Set.Icc (0:ℝ) 1, |g t| ≤ M*t^n) :
    ∀ t ∈ Set.Icc (0:ℝ) 1, |f t| ≤ M/(n+1)*t^(n+1) := fun t ht =>
  image_norm_le_of_norm_deriv_right_le_deriv_boundary (f := f) (f' := g) (B := fun t => M/(n+1)*t^(n+1)) (B' := fun t => M*t^n)
    (fun t _ => (h t).continuousAt.continuousWithinAt) (fun t _ => (h t).hasDerivWithinAt) (by simp [f0])
    (fun t => ((hasDerivAt_pow (n+1) t).const_mul _).congr_deriv (by push_cast; field_simp)) (fun t ht => b t ⟨ht.1, ht.2.le⟩) ht

lemma taylor3 {G : ℕ → ℕ → ℝ → ℝ} {B : ℕ → ℕ → ℝ} {x y X Y : ℝ} (h : ∀ p q t, HasDerivAt (G p q) (G (p+1) q t*x+G p (q+1) t*y) t)
    (b : ∀ p q, ∀ t ∈ Set.Icc (0:ℝ) 1, |G p q t| ≤ B p q) (hx : |x| ≤ X) (hy : |y| ≤ Y) (p q) :
    |G p q 1-G p q 0-G (p+1) q 0*x-G p (q+1) 0*y-G (p+2) q 0*x^2/2-G (p+1) (q+1) 0*x*y-G p (q+2) 0*y^2/2| ≤
      (X*X*X*B (p+3) q+3*X*X*Y*B (p+2) (q+1)+3*X*Y*Y*B (p+1) (q+2)+Y*Y*Y*B p (q+3))/6 := by
  have a1 := fun p q => tstep (M := B (p+1) q*X+B p (q+1)*Y) 0 (fun t => (h p q t).sub_const (G p q 0)) (by simp)
    fun t ht => (aba (abm (b _ _ t ht) hx) (abm (b _ _ t ht) hy)).trans (by simp)
  --> a1 : ∀ (p q : ℕ), ∀ t ∈ Set.Icc 0 1, |G p q t - G p q 0| ≤ (B (p + 1) q * X + B p (q + 1) * Y) / (↑0 + 1) * t ^ (0 + 1)
  have d2 : ∀ p q t, HasDerivAt (fun t => G p q t-G p q 0-t*(G (p+1) q 0*x+G p (q+1) 0*y)) ((G (p+1) q t-G (p+1) q 0)*x+(G p (q+1) t-G p (q+1) 0)*y) t :=
    fun p q t => (((h p q t).sub_const _).fun_sub ((hasDerivAt_id' t).mul_const _)).congr_deriv (by ring)
  have a2 := fun p q => tstep (M := B (p+2) q*X^2+2*B (p+1) (q+1)*X*Y+B p (q+2)*Y^2) 1 (d2 p q) (by simp)
    fun t ht => (aba (abm (a1 _ _ t ht) hx) (abm (a1 _ _ t ht) hy)).trans (le_of_eq (by push_cast; /-> t : ℝ;  ht : t ∈ Set.Icc 0 1  ⊢ (B (p + 1 + 1) q * X + B (p + 1) (q + 1) * Y) / (0 + 1) * t ^ 1 * X + (B (p + 1) (q + 1) * X + B p (q + 1 + 1) * Y) / (0 + 1) * t ^ 1 * Y = (B (p + 2) q * X ^ 2 + 2 * B (p + 1) (q + 1) * X * Y + B p (q + 2) * Y ^ 2) * t ^ 1 -/ ring))
  --> a2 : ∀ (p q : ℕ), ∀ t ∈ Set.Icc 0 1, |G p q t - G p q 0 - t * (G (p + 1) q 0 * x + G p (q + 1) 0 * y)| ≤ (B (p + 2) q * X ^ 2 + 2 * B (p + 1) (q + 1) * X * Y + B p (q + 2) * Y ^ 2) / (↑1 + 1) * t ^ (1 + 1)
  have a3 := tstep (M := (X*X*X*B (p+3) q+3*X*X*Y*B (p+2) (q+1)+3*X*Y*Y*B (p+1) (q+2)+Y*Y*Y*B p (q+3))/2) 2
    (g := fun t => (G (p+1) q t-G (p+1) q 0-t*(G (p+2) q 0*x+G (p+1) (q+1) 0*y))*x+(G p (q+1) t-G p (q+1) 0-t*(G (p+1) (q+1) 0*x+G p (q+2) 0*y))*y)
    (fun t => ((d2 p q t).fun_sub ((hasDerivAt_pow 2 t).mul_const (G (p+2) q 0*x^2/2+G (p+1) (q+1) 0*x*y+G p (q+2) 0*y^2/2))).congr_deriv (by push_cast; ring)) (by simp)
    (fun t ht => (aba (abm (a2 (p+1) q t ht) hx) (abm (a2 p (q+1) t ht) hy)).trans (le_of_eq (by push_cast; ring))) 1 (by simp)
  --> a3 : |G p q 1 - G p q 0 - 1 * (G (p + 1) q 0 * x + G p (q + 1) 0 * y) - 1 ^ 2 * (G (p + 2) q 0 * x ^ 2 / 2 + G (p + 1) (q + 1) 0 * x * y + G p (q + 2) 0 * y ^ 2 / 2)| ≤ (X * X * X * B (p + 3) q + 3 * X * X * Y * B (p + 2) (q + 1) + 3 * X * Y * Y * B (p + 1) (q + 2) + Y * Y * Y * B p (q + 3)) / 2 / (↑2 + 1) * 1 ^ (2 + 1)
  refine le_trans (le_of_eq (congrArg _ (by ring))) (a3.trans (le_of_eq (by push_cast; /-> ⊢ … / 2 / (2 + 1) * 1 ^ 3 = (X * X * X * B (p + 3) q + 3 * X * X * Y * B (p + 2) (q + 1) + 3 * X * Y * Y * B (p + 1) (q + 2) + Y * Y * Y * B p (q + 3)) / 6 -/ ring)))

lemma sq_mid {x X : ℝ} (h : |x| ≤ X) : |2*x^2-X^2| ≤ X*X := abs_le.2 ⟨by linarith [sq_nonneg x], by linarith [sq_ab h]⟩

lemma ge0 (F : Facts) {g k} (hg : g < 2) (hk : k ∈ range (gn g)) : 0 < ge g k ∧ |gm g k| = gp g k := by
  have := (F_ge F g hg k (Finset.mem_range.1 hk)).1
  --> this : 1e-3 < ge g k
  exact ⟨by linarith, by rw [gm, gp, abs_of_neg (by linarith)]; /-> ⊢ -(-2 * ge g k) = 2 * ge g k -/ ring⟩

lemma GF_tail (F : Facts) {g q} (f p) (hg : g < 2) (hq : q ≤ 7) {σ R Z : ℝ} (s1 : 1 ≤ σ) (h : 128*σ ≤ R ∨ 128*σ ≤ |Z|) :
    |GF g f p q (R^2) Z| *σ^4 ≤ gT g f p q := by
  refine (mul_le_mul_of_nonneg_right (Finset.abs_sum_le_sum_abs _ _) (by positivity)).trans ?_
  --> ⊢ (∑ i ∈ range (gn g), |gC g f p i * (her q (gm g i * (Z - gc g i)) (gm g i) * Real.exp (-ge g i * (R ^ 2 + (Z - gc g i) ^ 2)))|) * σ ^ 4 ≤ gT g f p q
  rw [Finset.sum_mul]; refine Finset.sum_le_sum fun k hk => ?_
  --> k : ℕ;  hk : k ∈ range (gn g)
  --> ⊢ |gC g f p k * (her q (gm g k * (Z - gc g k)) (gm g k) * Real.exp (-ge g k * (R ^ 2 + (Z - gc g k) ^ 2)))| * σ ^ 4 ≤ gA g f p k * (her q (gp g k * 108) (gp g k) * Real.exp (-ge g k * 11664))
  obtain ⟨e1, c⟩ := F_ge F g hg k (Finset.mem_range.1 hk)
  --> e1 : 1e-3 < ge g k;  c : |gc g k| < 20
  obtain ⟨e0, m⟩ := ge0 F hg hk
  --> e0 : 0 < ge g k;  m : |gm g k| = gp g k
  have p0 : 0 ≤ gp g k := m ▸ abs_nonneg _
  obtain ⟨τ, t0, e⟩ : ∃ τ : ℝ, 0 ≤ τ ∧ R^2+(Z-gc g k)^2 = (108*τ)^2 :=
    ⟨√(R^2+(Z-gc g k)^2)/108, by positivity, by rw [mul_div_cancel₀ _ (by norm_num), Real.sq_sqrt (by positivity)]⟩
  have a : |Z-gc g k| ≤ 108*τ := abs_le_of_sq_le_sq (by linarith [sq_nonneg R]) (by positivity)
  have b : |R| ≤ 108*τ := abs_le_of_sq_le_sq (by linarith [sq_nonneg (Z-gc g k)]) (by positivity)
  have st : σ ≤ τ := by rcases h with h | h <;> linarith [le_abs_self R, abs_sub_abs_le_abs_sub Z (gc g k)]
  have t1 := s1.trans st
  --> t1 : 1 ≤ τ
  have H := her_le (τ := τ) (T := gp g k*108) (B := gp g k) ((abm m.le a).trans (le_of_eq (by ring))) (m.le.trans (le_mul_of_one_le_left p0 (one_le_pow₀ t1))) q
  --> H : |her q (gm g k * (Z - gc g k)) (gm g k)| ≤ τ ^ q * her q (gp g k * 108) (gp g k)
  have H0 := nonneg_of_mul_nonneg_right ((abs_nonneg _).trans H) (by positivity)
  --> H0 : 0 ≤ her q (gp g k * 108) (gp g k)
  have X : τ^q*σ^4*Real.exp (-ge g k*(108*τ)^2) ≤ Real.exp (-ge g k*11664) := calc
    _ ≤ τ^7*τ^4*Real.exp (-ge g k*(108*τ)^2) := by gcongr
    _ ≤ Real.exp (τ-1)^11*Real.exp (-ge g k*(108*τ)^2) := by rw [← pow_add]; gcongr; /-> ⊢ τ ≤ Real.exp (τ - 1) -/ linarith [Real.add_one_le_exp (τ-1)]
    _ ≤ _ := by
      rw [← Real.exp_nat_mul, ← Real.exp_add]; apply Real.exp_le_exp.2; push_cast
      --> ⊢ 11 * (τ - 1) + -ge g k * (108 * τ) ^ 2 ≤ -ge g k * 11664
      nlinarith only [mul_nonneg (sub_nonneg.2 e1.le) (sub_nonneg.2 (one_le_pow₀ t1 (n := 2))), t1]
  rw [e, abs_mul, abs_mul, Real.abs_exp, gA]
  --> ⊢ |gC g f p k| * (|…| * Real.exp (-ge g k * (108 * τ) ^ 2)) * σ ^ 4 ≤ |gC g f p k| * …
  linear_combination |gC g f p k| *Real.exp (-ge g k*(108*τ)^2)*σ^4*H+|gC g f p k| *mul_le_mul_of_nonneg_left X H0

lemma jet_ok (F : Facts) (K : Cx) {r z a b R Z : ℝ} (hR : R = K.σ*(r+a*K.u)) (hZ : Z = K.σ*(z+b*K.v))
    (h : K.tl ≠ 0 → 128*K.σ ≤ R ∨ 128*K.σ ≤ |Z|) (g) (hg : g < 2) : JetOK K g r z a b R Z := by
  intro f p q d hq hd
  --> f p q : ℕ;  d : ℤ;  hq : q ≤ 7;  hd : -4 ≤ d
  --> ⊢ Af K (jet g K.tl r z a b f p q) d (GF g f p q (R ^ 2) Z)
  unfold jet
  extract_lets -merge s0 S sm ab E Eb X Xb T Tb D Db J
  --> s0 S sm ab : ℝ;  E Eb X Xb : ℕ → ℝ;  T Tb : ℕ → ℕ → ℝ;  D Db : ℕ → ℕ → ℕ → ℝ;  J : ℕ → ℕ → ℕ → ℕ → ℝ
  --> ⊢ Af K (fun c0 => J f p q c0) d (GF g f p q (R ^ 2) Z)
  by_cases t : K.tl = 0
  swap
  --> t : ¬K.tl = 0
  · refine ⟨GF g f p q (R^2) Z*K.σ^(-d), ?_, ?_⟩
    --> ⊢ |GF g f p q (R ^ 2) Z * K.σ ^ (-d)| ≤ (fun c0 => J f p q c0) 3
    · refine ((abm le_rfl ?_).trans (GF_tail F f p hg hq K.hs (h t))).trans (by simp [J, t, aform])
      --> ⊢ |K.σ ^ (-d)| ≤ K.σ ^ 4
      rw [abs_of_pos (zpow_pos K.s0 _), ← zpow_natCast]; /-> ⊢ K.σ ^ (-d) ≤ K.σ ^ ↑4 -/ exact zpow_le_zpow_right₀ K.hs (by omega)
    --> ⊢ GF g f p q (R ^ 2) Z = K.σ ^ d * ((fun c0 => J f p q c0) 0 + (fun c0 => J f p q c0) 1 * K.u + (fun c0 => J f p q c0) 2 * K.v + GF g f p q (R ^ 2) Z * K.σ ^ (-d))
    · have := zpow_pos K.s0 d
      --> this : 0 < K.σ ^ d
      simp [J, t, aform]; /-> ⊢ GF g f p q (R ^ 2) Z = K.σ ^ d * (GF g f p q (R ^ 2) Z * (K.σ ^ d)⁻¹) -/ field_simp
  --> t : K.tl = 0
  rw [K.ht t, one_mul] at hR hZ
  --> hR : R = r + a * K.u;  hZ : Z = z + b * K.v
  have u2 : |0.5*(a*a)*(2*K.u^2-1^2)| ≤ 0.5*(a*a) := (abm (abs_of_nonneg (by linarith [mul_self_nonneg a])).le (sq_mid K.hu)).trans (by simp)
  have hx : |R^2-s0| ≤ S := le_trans (le_of_eq (congrArg _ (by simp only [hR, s0]; ring))) ((aba (abm (le_refl |2*r*a|) K.hu) u2).trans (by simp only [S, mul_one, le_refl]))
  have hy : |b*K.v| ≤ ab := (abm le_rfl K.hv).trans (mul_one _).le
  have eD : ∀ p q, GF g f p q s0 z = D f p q := fun p q => by simp only [D, T, herx_eq]; /-> hq : q✝ ≤ 7  ⊢ GF g f p q s0 z = ∑ x ∈ range (gn g), gC g f p x * (her q (X x) (gm g x) * E x) -/ rfl
  have H := taylor3 (G := fun p q t => GF g f p q (s0+t*(R^2-s0)) (z+t*(b*K.v))) (B := Db f)
    (fun p q t => GF_d g f p q ((hasDerivAt_mul_const _).const_add _) ((hasDerivAt_mul_const _).const_add _)) ?_ hx hy p q
  · simp only [one_mul, zero_mul, add_zero, add_sub_cancel, ← hZ, eD] at H
    --> H : |GF g f p q (R ^ 2) Z - D f p q - D f (p + 1) q * (R ^ 2 - s0) - D f p (q + 1) * (b * K.v) - D f (p + 2) q * (R ^ 2 - s0) ^ 2 / 2 - D f (p + 1) (q + 1) * (R ^ 2 - s0) * (b * K.v) - D f p (q + 2) * (b * K.v) ^ 2 / 2| ≤ (S * S * S * Db f (p + 3) q + 3 * S * S * ab * Db f (p + 2) (q + 1) + 3 * S * ab * ab * Db f (p + 1) (q + 2) + ab * ab * ab * Db f p (q + 3)) / 6
    refine ⟨_, (aba (aba (aba (abm (le_refl |D f (p+1) q|) u2) (abm (show |(0.25:ℝ)| ≤ 0.25 by norm_num [abs_le])
      (aba (abm (le_refl |D f (p+2) q|) (sq_mid hx)) (abm (le_refl |D f p (q+2)|) (sq_mid hy))))) (abm (le_refl |D f (p+1) (q+1)|) (abm hx hy))) H).trans (by simp [J, t]), ?_⟩
    simp only [J, t, K.ht t, one_zpow, if_true, one_ne_zero, if_false, OfNat.ofNat_ne_zero, OfNat.ofNat_ne_one]
    have e : R^2-s0 = 2*r*a*K.u+0.5*(a*a)*(2*K.u^2-1) := by simp only [hR, s0]; /-> ⊢ (r + a * K.u) ^ 2 - (r * r + 0.5 * (a * a)) = 2 * r * a * K.u + 0.5 * (a * a) * (2 * K.u ^ 2 - 1) -/ ring
    linear_combination D f (p+1) q*e
  --> ⊢ ∀ (p q : ℕ), ∀ t ∈ Set.Icc 0 1, |GF g f p q (s0 + t * (R ^ 2 - s0)) (z + t * (b * K.v))| ≤ Db f p q
  rintro p q t ⟨t0, t1⟩
  --> hq : q✝ ≤ 7;  t : ℝ;  t0 : 0 ≤ t;  t1 : t ≤ 1
  have ht : |t| ≤ 1 := by rwa [abs_of_nonneg t0]
  have y1 := (abm ht hy).trans (one_mul _).le
  --> y1 : |t * (b * K.v)| ≤ ab
  have x1 : sm ≤ s0+t*(R^2-s0) := by
    have : 0 ≤ s0 := by simp only [s0]; /-> ⊢ 0 ≤ r * r + 0.5 * (a * a) -/ linarith [mul_self_nonneg a, mul_self_nonneg r]
    exact max_le (by linear_combination mul_nonneg t0 (sq_nonneg R)+mul_nonneg (sub_nonneg.2 t1) this) (by linarith [(abs_le.1 (abm ht hx)).1])
  refine (Finset.abs_sum_le_sum_abs _ _).trans (Finset.sum_le_sum fun k hk => abm le_rfl ?_)
  --> k : ℕ;  hk : k ∈ range (gn g)
  --> ⊢ |her q (gm g k * (z + t * (b * K.v) - gc g k)) (gm g k) * Real.exp (-ge g k * (s0 + t * (R ^ 2 - s0) + (z + t * (b * K.v) - gc g k) ^ 2))| ≤ Tb q k
  obtain ⟨e0, m⟩ := ge0 F hg hk
  --> e0 : 0 < ge g k;  m : |gm g k| = gp g k
  generalize t*(b*K.v) = y at *
  --> y : ℝ;  y1 : |y| ≤ ab
  --> ⊢ |her q (gm g k * (z + y - gc g k)) (gm g k) * Real.exp (-ge g k * (s0 + t * (R ^ 2 - s0) + (z + y - gc g k) ^ 2))| ≤ Tb q k
  rw [add_sub_right_comm z]
  --> ⊢ |her q (gm g k * (z - gc g k + y)) (gm g k) * Real.exp (-ge g k * (s0 + t * (R ^ 2 - s0) + (z - gc g k + y) ^ 2))| ≤ Tb q k
  refine abm ?_ ?_
  --> ⊢ |her q (gm g k * (z - gc g k + y)) (gm g k)| ≤ herx q (Xb k) (gp g k)
  · rw [herx_eq]; /-> ⊢ |her q (gm g k * (z - gc g k + y)) (gm g k)| ≤ her q (Xb k) (gp g k) -/ simpa using her_le (τ := 1) (T := Xb k) (B := gp g k) (b := gm g k) ((abm m.le (aba le_rfl y1)).trans (one_mul _).ge) (by simp [m]) q
  --> ⊢ |Real.exp (-ge g k * (s0 + t * (R ^ 2 - s0) + (z - gc g k + y) ^ 2))| ≤ Eb k
  rw [Real.abs_exp]; apply Real.exp_le_exp.2
  --> ⊢ -ge g k * (s0 + t * (R ^ 2 - s0) + (z - gc g k + y) ^ 2) ≤ -ge g k * (sm + max 0 (|z - gc g k| - ab) ^ 2)
  refine mul_le_mul_of_nonpos_left (add_le_add x1 ?_) (by linarith)
  --> ⊢ max 0 (|z - gc g k| - ab) ^ 2 ≤ (z - gc g k + y) ^ 2
  rw [← sq_abs (_+y)]; refine pow_le_pow_left₀ (le_max_left _ _) (max_le (abs_nonneg _) ?_) 2
  --> ⊢ |z - gc g k| - ab ≤ |z - gc g k + y|
  have := abb (le_refl |z-gc g k+y|) y1
  --> this : |z - gc g k + y - y| ≤ |z - gc g k + y| + ab
  rw [add_sub_cancel_right] at this; /-> this : |z - gc g k| ≤ |z - gc g k + y| + ab -/ linarith
end Bd
end


/-! ## Part C2t -/
noncomputable section
namespace Bd
open MeasureTheory Filter Topology
open scoped ContDiff RealInnerProductSpace
open Numerics
def Pt0 (σ : ℝ) (i j : ℕ) (U V R Z : ℝ) : Prop := 0 < (xW R Z) ∧
  0 < (((xW R Z) + (lam / 2)) - (σ ^ 2 * bil (fun k => (nw 0 (cn i k))) U V)) ∧
  √((((xAl R Z) * R) - (σ ^ 3 * bil (fun k => (ner 0 (cn i k))) U V)) ^ 2 + ((xZe R Z) - (σ ^ 3 * bil (fun k => (nze 0 (cn i k))) U V)) ^ 2) ≤ σ ^ 3 * (min (min (ne1 0 (cn i 0)) (ne1 0 (cn i 1))) (min (ne1 0 (cn i 2)) (ne1 0 (cn i 3)))) ∧
  PD ((((1 / 2) * (xW R Z)) + ((lam / 4) + pkk)) - (xRR R Z)) (xRZ R Z) ((((1 / 2) * (xW R Z)) + ((lam / 4) + pkk)) - (xZZ R Z)) ∧
  0 < ((((1 / 2) * (xW R Z)) + ((lam / 4) + pkk)) - (xAl R Z)) ∧
  0 < ((2 * (GF 0 0 1 0 (R ^ 2) Z)) + (pC2 + (2 * pW))) ∧
  PD (((2 * (GF 0 0 1 0 (R ^ 2) Z)) + (pC2 + (2 * pW))) + (4 * ((R * R) * (GF 0 0 2 0 (R ^ 2) Z)))) (2 * (R * (GF 0 0 1 1 (R ^ 2) Z))) ((GF 0 0 0 2 (R ^ 2) Z) + (pC2 + (2 * pW)))
lemma t0_ok (K : Cx) {i j uc vc ua vb r z a b U V R Z} (hU : U = uc + ua * K.u) (hV : V = vc + vb * K.v) (hR : R = K.σ * (r + a * K.u)) (hZ : Z = K.σ * (z + b * K.v)) (hJ : ∀ g < 2, JetOK K g r z a b R Z) (h : t0 K.tl i j uc vc ua vb r z a b = 0) : Pt0 K.σ i j U V R Z := by
  unfold t0 at h
  extract_lets -merge s0 S sm ab E0 Eb0 X0 Xb0 T0 Tb0 D0 Db0 J0 n0 n1 n2 n3 n4 n5 n6 n7 n8 n9 n10 n11 n12 n13 n14 n15 n16 n17 n18 n19 n20 n21 n22 n23 n24 n25 n26 n27 n28 n29 n30 n31 n32 n33 n34 n35 n36 n37 n38 n39 n40 n41 n42 n43 n44 n45 n46 n47 n48 n49 n50 n51 n52 n53 n54 n55 n56 n57 n58 n59 n60 n61 n62 n63 n64 at h
  --> s0 S sm ab : ℝ;  E0 Eb0 X0 Xb0 : ℕ → ℝ;  T0 Tb0 : ℕ → ℕ → ℝ;  D0 Db0 : ℕ → ℕ → ℕ → ℝ
  --> J0 : ℕ → ℕ → ℕ → ℕ → ℝ
  --> n0 n1 n2 n3 n4 n5 n6 n7 n8 n9 n10 n11 n12 n13 n14 n15 n16 n17 n18 n19 n20 n21 n22 n23 n24 n25 n26 n27 n28 n29 n30 n31 n32 n33 n34 n35 n36 n37 n38 n39 n40 n41 n42 n43 n44 n45 n46 n47 n48 n49 n50 n51 n52 n53 n54 n55 n56 n57 n58 n59 n60 n61 n62 n63 n64 : ℕ → ℝ
  obtain ⟨c0, c1, c2, c3, c4, c5, c6⟩ := ite01 h
  --> c0 : 0 < alo (n7 0) (n7 1) (n7 2) (n7 3);  c1 : 0 < alo (n13 0) (n13 1) (n13 2) (n13 3)
  --> c2 : √(amag (n19 0) (n19 1) (n19 2) (n19 3) ^ 2 + amag (n25 0) (n25 1) (n25 2) (n25 3) ^ 2) < min (min (ne1 0 (cn i 0)) (ne1 0 (cn i 1))) (min (ne1 0 (cn i 2)) (ne1 0 (cn i 3)))
  --> c3 : 0 < alo (n37 0) (n37 1) (n37 2) (n37 3) ∧ amag (n44 0) (n44 1) (n44 2) (n44 3) ^ 2 < alo (n37 0) (n37 1) (n37 2) (n37 3) * alo (n50 0) (n50 1) (n50 2) (n50 3)
  --> c4 : 0 < alo (n51 0) (n51 1) (n51 2) (n51 3);  c5 : 0 < alo (n55 0) (n55 1) (n55 2) (n55 3)
  --> c6 : 0 < alo (n59 0) (n59 1) (n59 2) (n59 3) ∧ amag (n62 0) (n62 1) (n62 2) (n62 3) ^ 2 < alo (n59 0) (n59 1) (n59 2) (n59 3) * alo (n64 0) (n64 1) (n64 2) (n64 3)
  clear h
  have hJ0 : ∀ f p q d, q ≤ 7 → -4 ≤ d → Af K (J0 f p q) d (GF 0 f p q (R ^ 2) Z) := hJ 0 (by decide)
  have hn0 : Af K n0 (1) R := Af.r hR
  have hn1 : Af K n1 (2) (R * R) := Af.mul hn0 hn0 (by decide)
  have hn2 : Af K n2 (1) Z := Af.z hZ
  have hn3 : Af K n3 (2) (Z * Z) := Af.mul hn2 hn2 (by decide)
  have hn4 : Af K n4 (2) ((R * R) + (Z * Z)) := Af.add hn1 hn3
  have hn5 : Af K n5 (2) (pW * ((R * R) + (Z * Z))) := Af.scl pW hn4
  have hn6 : Af K n6 (2) (GF 0 0 0 0 (R ^ 2) Z) := hJ0 0 0 0 _ (by decide) (by decide)
  have hn7 : Af K n7 (2) ((pW * ((R * R) + (Z * Z))) + (GF 0 0 0 0 (R ^ 2) Z)) := Af.add hn5 hn6
  have hn8 : Af K n8 (0) (lam / 2) := Af.con (lam / 2)
  have hn9 : Af K n9 (1) (lam / 2) := Af.lift hn8 (by decide)
  have hn10 : Af K n10 (2) (lam / 2) := Af.lift hn9 (by decide)
  have hn11 : Af K n11 (2) ((xW R Z) + (lam / 2)) := Af.add hn7 hn10
  have hn12 : Af K n12 (2) (K.σ ^ 2 * bil (fun k => (nw 0 (cn i k))) U V) := Af.bil (fun k => (nw 0 (cn i k))) 2 hU hV
  have hn13 : Af K n13 (2) (((xW R Z) + (lam / 2)) - (K.σ ^ 2 * bil (fun k => (nw 0 (cn i k))) U V)) := Af.sub hn11 hn12
  have hn14 : Af K n14 (2) (pCa * ((R * R) + (Z * Z))) := Af.scl pCa hn4
  have hn15 : Af K n15 (2) (GF 0 1 0 0 (R ^ 2) Z) := hJ0 1 0 0 _ (by decide) (by decide)
  have hn16 : Af K n16 (2) ((pCa * ((R * R) + (Z * Z))) + (GF 0 1 0 0 (R ^ 2) Z)) := Af.add hn14 hn15
  have hn17 : Af K n17 (3) ((xAl R Z) * R) := Af.mul hn16 hn0 (by decide)
  have hn18 : Af K n18 (3) (K.σ ^ 3 * bil (fun k => (ner 0 (cn i k))) U V) := Af.bil (fun k => (ner 0 (cn i k))) 3 hU hV
  have hn19 : Af K n19 (3) (((xAl R Z) * R) - (K.σ ^ 3 * bil (fun k => (ner 0 (cn i k))) U V)) := Af.sub hn17 hn18
  have hn20 : Af K n20 (3) (Z * ((R * R) + (Z * Z))) := Af.mul hn2 hn4 (by decide)
  have hn21 : Af K n21 (3) (pCz * (Z * ((R * R) + (Z * Z)))) := Af.scl pCz hn20
  have hn22 : Af K n22 (3) (GF 0 2 0 0 (R ^ 2) Z) := hJ0 2 0 0 _ (by decide) (by decide)
  have hn23 : Af K n23 (3) ((pCz * (Z * ((R * R) + (Z * Z)))) + (GF 0 2 0 0 (R ^ 2) Z)) := Af.add hn21 hn22
  have hn24 : Af K n24 (3) (K.σ ^ 3 * bil (fun k => (nze 0 (cn i k))) U V) := Af.bil (fun k => (nze 0 (cn i k))) 3 hU hV
  have hn25 : Af K n25 (3) ((xZe R Z) - (K.σ ^ 3 * bil (fun k => (nze 0 (cn i k))) U V)) := Af.sub hn23 hn24
  have hn26 : Af K n26 (2) ((1 / 2) * (xW R Z)) := Af.scl (1 / 2) hn7
  have hn27 : Af K n27 (0) ((lam / 4) + pkk) := Af.con ((lam / 4) + pkk)
  have hn28 : Af K n28 (1) ((lam / 4) + pkk) := Af.lift hn27 (by decide)
  have hn29 : Af K n29 (2) ((lam / 4) + pkk) := Af.lift hn28 (by decide)
  have hn30 : Af K n30 (2) (((1 / 2) * (xW R Z)) + ((lam / 4) + pkk)) := Af.add hn26 hn29
  have hn31 : Af K n31 (0) (GF 0 1 1 0 (R ^ 2) Z) := hJ0 1 1 0 _ (by decide) (by decide)
  have hn32 : Af K n32 (0) pCa := Af.con pCa
  have hn33 : Af K n33 (0) ((GF 0 1 1 0 (R ^ 2) Z) + pCa) := Af.add hn31 hn32
  have hn34 : Af K n34 (2) ((R * R) * ((GF 0 1 1 0 (R ^ 2) Z) + pCa)) := Af.mul hn1 hn33 (by decide)
  have hn35 : Af K n35 (2) (2 * ((R * R) * ((GF 0 1 1 0 (R ^ 2) Z) + pCa))) := Af.scl 2 hn34
  have hn36 : Af K n36 (2) ((xAl R Z) + (2 * ((R * R) * ((GF 0 1 1 0 (R ^ 2) Z) + pCa)))) := Af.add hn16 hn35
  have hn37 : Af K n37 (2) ((((1 / 2) * (xW R Z)) + ((lam / 4) + pkk)) - (xRR R Z)) := Af.sub hn30 hn36
  have hn38 : Af K n38 (1) ((pCa + pCz) * Z) := Af.scl (pCa + pCz) hn2
  have hn39 : Af K n39 (1) (GF 0 1 0 1 (R ^ 2) Z) := hJ0 1 0 1 _ (by decide) (by decide)
  have hn40 : Af K n40 (1) ((1 / 2) * (GF 0 1 0 1 (R ^ 2) Z)) := Af.scl (1 / 2) hn39
  have hn41 : Af K n41 (1) (((pCa + pCz) * Z) + ((1 / 2) * (GF 0 1 0 1 (R ^ 2) Z))) := Af.add hn38 hn40
  have hn42 : Af K n42 (1) (GF 0 2 1 0 (R ^ 2) Z) := hJ0 2 1 0 _ (by decide) (by decide)
  have hn43 : Af K n43 (1) ((((pCa + pCz) * Z) + ((1 / 2) * (GF 0 1 0 1 (R ^ 2) Z))) + (GF 0 2 1 0 (R ^ 2) Z)) := Af.add hn41 hn42
  have hn44 : Af K n44 (2) (R * ((((pCa + pCz) * Z) + ((1 / 2) * (GF 0 1 0 1 (R ^ 2) Z))) + (GF 0 2 1 0 (R ^ 2) Z))) := Af.mul hn0 hn43 (by decide)
  have hn45 : Af K n45 (2) (3 * (Z * Z)) := Af.scl 3 hn3
  have hn46 : Af K n46 (2) ((R * R) + (3 * (Z * Z))) := Af.add hn1 hn45
  have hn47 : Af K n47 (2) (pCz * ((R * R) + (3 * (Z * Z)))) := Af.scl pCz hn46
  have hn48 : Af K n48 (2) (GF 0 2 0 1 (R ^ 2) Z) := hJ0 2 0 1 _ (by decide) (by decide)
  have hn49 : Af K n49 (2) ((pCz * ((R * R) + (3 * (Z * Z)))) + (GF 0 2 0 1 (R ^ 2) Z)) := Af.add hn47 hn48
  have hn50 : Af K n50 (2) ((((1 / 2) * (xW R Z)) + ((lam / 4) + pkk)) - (xZZ R Z)) := Af.sub hn30 hn49
  have hn51 : Af K n51 (2) ((((1 / 2) * (xW R Z)) + ((lam / 4) + pkk)) - (xAl R Z)) := Af.sub hn30 hn16
  have hn52 : Af K n52 (0) (GF 0 0 1 0 (R ^ 2) Z) := hJ0 0 1 0 _ (by decide) (by decide)
  have hn53 : Af K n53 (0) (2 * (GF 0 0 1 0 (R ^ 2) Z)) := Af.scl 2 hn52
  have hn54 : Af K n54 (0) (pC2 + (2 * pW)) := Af.con (pC2 + (2 * pW))
  have hn55 : Af K n55 (0) ((2 * (GF 0 0 1 0 (R ^ 2) Z)) + (pC2 + (2 * pW))) := Af.add hn53 hn54
  have hn56 : Af K n56 (-2) (GF 0 0 2 0 (R ^ 2) Z) := hJ0 0 2 0 _ (by decide) (by decide)
  have hn57 : Af K n57 (0) ((R * R) * (GF 0 0 2 0 (R ^ 2) Z)) := Af.mul hn1 hn56 (by decide)
  have hn58 : Af K n58 (0) (4 * ((R * R) * (GF 0 0 2 0 (R ^ 2) Z))) := Af.scl 4 hn57
  have hn59 : Af K n59 (0) (((2 * (GF 0 0 1 0 (R ^ 2) Z)) + (pC2 + (2 * pW))) + (4 * ((R * R) * (GF 0 0 2 0 (R ^ 2) Z)))) := Af.add hn55 hn58
  have hn60 : Af K n60 (-1) (GF 0 0 1 1 (R ^ 2) Z) := hJ0 0 1 1 _ (by decide) (by decide)
  have hn61 : Af K n61 (0) (R * (GF 0 0 1 1 (R ^ 2) Z)) := Af.mul hn0 hn60 (by decide)
  have hn62 : Af K n62 (0) (2 * (R * (GF 0 0 1 1 (R ^ 2) Z))) := Af.scl 2 hn61
  have hn63 : Af K n63 (0) (GF 0 0 0 2 (R ^ 2) Z) := hJ0 0 0 2 _ (by decide) (by decide)
  have hn64 : Af K n64 (0) ((GF 0 0 0 2 (R ^ 2) Z) + (pC2 + (2 * pW))) := Af.add hn63 hn54
  exact ⟨hn7.pos c0, hn13.pos c1, hn19.hyp hn25 c2, hn37.pd hn44 hn50 c3, hn51.pos c4, hn55.pos c5, hn59.pd hn62 hn64 c6⟩
def Pt1 (σ : ℝ) (i j : ℕ) (U V R Z : ℝ) : Prop := ∃ y0 y1 y2 y3 : ℝ, 0 < (((σ ^ 1 * bil (fun k => (nun (cn i k))) U V) - (GF 1 3 0 0 (R ^ 2) Z)) - (pU0 + c00)) ∧
  (y0 = (√((R * R) + ((Z - (zA 0)) * (Z - (zA 0)))))⁻¹ ∨ y0 = 0 ∧ 0 < ((eH * eH) - (((2 * (ZL * (qA 0))) * (ZL * (qA 0))) * ((((xAl R Z) * ((xAl R Z) * (R * R))) + ((xZe R Z) * (xZe R Z))) + ((((xW R Z) + lam) * ((xW R Z) + lam)) * ((R * R) + ((Z - (zA 0)) * (Z - (zA 0))))))))) ∧
  (y1 = (√((R * R) + ((Z - (zA 1)) * (Z - (zA 1)))))⁻¹ ∨ y1 = 0 ∧ 0 < ((eH * eH) - (((2 * (ZL * (qA 1))) * (ZL * (qA 1))) * ((((xAl R Z) * ((xAl R Z) * (R * R))) + ((xZe R Z) * (xZe R Z))) + ((((xW R Z) + lam) * ((xW R Z) + lam)) * ((R * R) + ((Z - (zA 1)) * (Z - (zA 1))))))))) ∧
  (y2 = (√((R * R) + ((Z - (zA 2)) * (Z - (zA 2)))))⁻¹ ∨ y2 = 0 ∧ 0 < ((eH * eH) - (((2 * (ZL * (qA 2))) * (ZL * (qA 2))) * ((((xAl R Z) * ((xAl R Z) * (R * R))) + ((xZe R Z) * (xZe R Z))) + ((((xW R Z) + lam) * ((xW R Z) + lam)) * ((R * R) + ((Z - (zA 2)) * (Z - (zA 2))))))))) ∧
  (y3 = (√((R * R) + ((Z - (zA 3)) * (Z - (zA 3)))))⁻¹ ∨ y3 = 0 ∧ 0 < ((eH * eH) - (((2 * (ZL * (qA 3))) * (ZL * (qA 3))) * ((((xAl R Z) * ((xAl R Z) * (R * R))) + ((xZe R Z) * (xZe R Z))) + ((((xW R Z) + lam) * ((xW R Z) + lam)) * ((R * R) + ((Z - (zA 3)) * (Z - (zA 3))))))))) ∧
  0 < (((((((σ ^ 1 * bil (fun k => (nun (cn i k))) U V) - (GF 1 3 0 0 (R ^ 2) Z)) - ((pU0 + c00) - (((ZL * lam) * eVt) / 10))) - (y0 * (((ZL * (qA 0)) * (((xW R Z) + lam) - ((((xAl R Z) * (R * R)) + ((xZe R Z) * (Z - (zA 0)))) * (y0 * y0)))) - (eH * y0)))) - (y1 * (((ZL * (qA 1)) * (((xW R Z) + lam) - ((((xAl R Z) * (R * R)) + ((xZe R Z) * (Z - (zA 1)))) * (y1 * y1)))) - (eH * y1)))) - (y2 * (((ZL * (qA 2)) * (((xW R Z) + lam) - ((((xAl R Z) * (R * R)) + ((xZe R Z) * (Z - (zA 2)))) * (y2 * y2)))) - (eH * y2)))) - (y3 * (((ZL * (qA 3)) * (((xW R Z) + lam) - ((((xAl R Z) * (R * R)) + ((xZe R Z) * (Z - (zA 3)))) * (y3 * y3)))) - (eH * y3))))
lemma t1_ok (K : Cx) {i j uc vc ua vb r z a b U V R Z} (hU : U = uc + ua * K.u) (hV : V = vc + vb * K.v) (hR : R = K.σ * (r + a * K.u)) (hZ : Z = K.σ * (z + b * K.v)) (hJ : ∀ g < 2, JetOK K g r z a b R Z) (h : t1 K.tl i j uc vc ua vb r z a b = 0) : Pt1 K.σ i j U V R Z := by
  unfold t1 at h
  extract_lets -merge s0 S sm ab E0 Eb0 X0 Xb0 T0 Tb0 D0 Db0 J0 E1 Eb1 X1 Xb1 T1 Tb1 D1 Db1 J1 n0 n1 n2 n3 n4 n5 n6 n7 n8 n9 n10 n11 n12 n13 n14 n15 n16 n17 n18 n19 n20 n21 n22 n23 n24 n25 n26 n27 n28 n29 n30 n31 n32 n33 n34 n35 n36 n37 n38 n39 n40 n41 n42 n43 n44 n45 n46 n47 n48 n49 n50 n51 n52 n53 n54 n55 n56 n57 n58 n59 n60 n61 n62 n63 n64 n65 n66 n67 n68 n69 n70 n71 n72 n73 n74 n75 n76 n77 n78 n79 n80 n81 n82 n83 n84 n85 n86 n87 n88 n89 n90 n91 n92 n93 n94 n95 n96 n97 n98 n99 n100 n101 n102 n103 n104 n105 n106 n107 n108 n109 n110 n111 n112 n113 n114 n115 n116 n117 n118 n119 n120 n121 n122 n123 n124 n125 n126 n127 n128 n129 n130 n131 n132 at h
  obtain ⟨c0, c1, c2, c3, c4, c5⟩ := ite01 h
  clear h
  have hJ0 : ∀ f p q d, q ≤ 7 → -4 ≤ d → Af K (J0 f p q) d (GF 0 f p q (R ^ 2) Z) := hJ 0 (by decide)
  have hJ1 : ∀ f p q d, q ≤ 7 → -4 ≤ d → Af K (J1 f p q) d (GF 1 f p q (R ^ 2) Z) := hJ 1 (by decide)
  have hn0 : Af K n0 (1) (K.σ ^ 1 * bil (fun k => (nun (cn i k))) U V) := Af.bil (fun k => (nun (cn i k))) 1 hU hV
  have hn1 : Af K n1 (0) (GF 1 3 0 0 (R ^ 2) Z) := hJ1 3 0 0 _ (by decide) (by decide)
  have hn2 : Af K n2 (1) (GF 1 3 0 0 (R ^ 2) Z) := Af.lift hn1 (by decide)
  have hn3 : Af K n3 (1) ((K.σ ^ 1 * bil (fun k => (nun (cn i k))) U V) - (GF 1 3 0 0 (R ^ 2) Z)) := Af.sub hn0 hn2
  have hn4 : Af K n4 (0) (pU0 + c00) := Af.con (pU0 + c00)
  have hn5 : Af K n5 (1) (pU0 + c00) := Af.lift hn4 (by decide)
  have hn6 : Af K n6 (1) (((K.σ ^ 1 * bil (fun k => (nun (cn i k))) U V) - (GF 1 3 0 0 (R ^ 2) Z)) - (pU0 + c00)) := Af.sub hn3 hn5
  have hn7 : Af K n7 (0) ((pU0 + c00) - (((ZL * lam) * eVt) / 10)) := Af.con ((pU0 + c00) - (((ZL * lam) * eVt) / 10))
  have hn8 : Af K n8 (1) ((pU0 + c00) - (((ZL * lam) * eVt) / 10)) := Af.lift hn7 (by decide)
  have hn9 : Af K n9 (1) (((K.σ ^ 1 * bil (fun k => (nun (cn i k))) U V) - (GF 1 3 0 0 (R ^ 2) Z)) - ((pU0 + c00) - (((ZL * lam) * eVt) / 10))) := Af.sub hn3 hn8
  have hn10 : Af K n10 (1) R := Af.r hR
  have hn11 : Af K n11 (2) (R * R) := Af.mul hn10 hn10 (by decide)
  have hn12 : Af K n12 (1) Z := Af.z hZ
  have hn13 : Af K n13 (2) (Z * Z) := Af.mul hn12 hn12 (by decide)
  have hn14 : Af K n14 (2) ((R * R) + (Z * Z)) := Af.add hn11 hn13
  have hn15 : Af K n15 (2) (pW * ((R * R) + (Z * Z))) := Af.scl pW hn14
  have hn16 : Af K n16 (2) (GF 0 0 0 0 (R ^ 2) Z) := hJ0 0 0 0 _ (by decide) (by decide)
  have hn17 : Af K n17 (2) ((pW * ((R * R) + (Z * Z))) + (GF 0 0 0 0 (R ^ 2) Z)) := Af.add hn15 hn16
  have hn18 : Af K n18 (0) lam := Af.con lam
  have hn19 : Af K n19 (1) lam := Af.lift hn18 (by decide)
  have hn20 : Af K n20 (2) lam := Af.lift hn19 (by decide)
  have hn21 : Af K n21 (2) ((xW R Z) + lam) := Af.add hn17 hn20
  have hn22 : Af K n22 (0) (zA 0) := Af.con (zA 0)
  have hn23 : Af K n23 (1) (zA 0) := Af.lift hn22 (by decide)
  have hn24 : Af K n24 (1) (Z - (zA 0)) := Af.sub hn12 hn23
  have hn25 : Af K n25 (2) ((Z - (zA 0)) * (Z - (zA 0))) := Af.mul hn24 hn24 (by decide)
  have hn26 : Af K n26 (2) ((R * R) + ((Z - (zA 0)) * (Z - (zA 0)))) := Af.add hn11 hn25
  have hn27 : Af K n27 (0) (eH * eH) := Af.con (eH * eH)
  have hn28 : Af K n28 (2) (pCa * ((R * R) + (Z * Z))) := Af.scl pCa hn14
  have hn29 : Af K n29 (2) (GF 0 1 0 0 (R ^ 2) Z) := hJ0 1 0 0 _ (by decide) (by decide)
  have hn30 : Af K n30 (2) ((pCa * ((R * R) + (Z * Z))) + (GF 0 1 0 0 (R ^ 2) Z)) := Af.add hn28 hn29
  have hn31 : Af K n31 (4) ((xAl R Z) * (R * R)) := Af.mul hn30 hn11 (by decide)
  have hn32 : Af K n32 (6) ((xAl R Z) * ((xAl R Z) * (R * R))) := Af.mul hn30 hn31 (by decide)
  have hn33 : Af K n33 (3) (Z * ((R * R) + (Z * Z))) := Af.mul hn12 hn14 (by decide)
  have hn34 : Af K n34 (3) (pCz * (Z * ((R * R) + (Z * Z)))) := Af.scl pCz hn33
  have hn35 : Af K n35 (3) (GF 0 2 0 0 (R ^ 2) Z) := hJ0 2 0 0 _ (by decide) (by decide)
  have hn36 : Af K n36 (3) ((pCz * (Z * ((R * R) + (Z * Z)))) + (GF 0 2 0 0 (R ^ 2) Z)) := Af.add hn34 hn35
  have hn37 : Af K n37 (6) ((xZe R Z) * (xZe R Z)) := Af.mul hn36 hn36 (by decide)
  have hn38 : Af K n38 (6) (((xAl R Z) * ((xAl R Z) * (R * R))) + ((xZe R Z) * (xZe R Z))) := Af.add hn32 hn37
  have hn39 : Af K n39 (4) (((xW R Z) + lam) * ((xW R Z) + lam)) := Af.mul hn21 hn21 (by decide)
  have hn40 : Af K n40 (6) ((((xW R Z) + lam) * ((xW R Z) + lam)) * ((R * R) + ((Z - (zA 0)) * (Z - (zA 0))))) := Af.mul hn39 hn26 (by decide)
  have hn41 : Af K n41 (6) ((((xAl R Z) * ((xAl R Z) * (R * R))) + ((xZe R Z) * (xZe R Z))) + ((((xW R Z) + lam) * ((xW R Z) + lam)) * ((R * R) + ((Z - (zA 0)) * (Z - (zA 0)))))) := Af.add hn38 hn40
  have hn42 : Af K n42 (6) (((2 * (ZL * (qA 0))) * (ZL * (qA 0))) * ((((xAl R Z) * ((xAl R Z) * (R * R))) + ((xZe R Z) * (xZe R Z))) + ((((xW R Z) + lam) * ((xW R Z) + lam)) * ((R * R) + ((Z - (zA 0)) * (Z - (zA 0))))))) := Af.scl ((2 * (ZL * (qA 0))) * (ZL * (qA 0))) hn41
  have hn43 : Af K n43 (1) (eH * eH) := Af.lift hn27 (by decide)
  have hn44 : Af K n44 (2) (eH * eH) := Af.lift hn43 (by decide)
  have hn45 : Af K n45 (3) (eH * eH) := Af.lift hn44 (by decide)
  have hn46 : Af K n46 (4) (eH * eH) := Af.lift hn45 (by decide)
  have hn47 : Af K n47 (5) (eH * eH) := Af.lift hn46 (by decide)
  have hn48 : Af K n48 (6) (eH * eH) := Af.lift hn47 (by decide)
  have hn49 : Af K n49 (6) ((eH * eH) - (((2 * (ZL * (qA 0))) * (ZL * (qA 0))) * ((((xAl R Z) * ((xAl R Z) * (R * R))) + ((xZe R Z) * (xZe R Z))) + ((((xW R Z) + lam) * ((xW R Z) + lam)) * ((R * R) + ((Z - (zA 0)) * (Z - (zA 0)))))))) := Af.sub hn48 hn42
  obtain ⟨y0, hn50, o0⟩ : ∃ y, Af K n50 (-1) y ∧ _ := Af.gate hn49 hn26 c1
  have hn51 : Af K n51 (4) ((xZe R Z) * (Z - (zA 0))) := Af.mul hn36 hn24 (by decide)
  have hn52 : Af K n52 (4) (((xAl R Z) * (R * R)) + ((xZe R Z) * (Z - (zA 0)))) := Af.add hn31 hn51
  have hn53 : Af K n53 (-2) (y0 * y0) := Af.mul hn50 hn50 (by decide)
  have hn54 : Af K n54 (2) ((((xAl R Z) * (R * R)) + ((xZe R Z) * (Z - (zA 0)))) * (y0 * y0)) := Af.mul hn52 hn53 (by decide)
  have hn55 : Af K n55 (2) (((xW R Z) + lam) - ((((xAl R Z) * (R * R)) + ((xZe R Z) * (Z - (zA 0)))) * (y0 * y0))) := Af.sub hn21 hn54
  have hn56 : Af K n56 (2) ((ZL * (qA 0)) * (((xW R Z) + lam) - ((((xAl R Z) * (R * R)) + ((xZe R Z) * (Z - (zA 0)))) * (y0 * y0)))) := Af.scl (ZL * (qA 0)) hn55
  have hn57 : Af K n57 (-1) (eH * y0) := Af.scl eH hn50
  have hn58 : Af K n58 (0) (eH * y0) := Af.lift hn57 (by decide)
  have hn59 : Af K n59 (1) (eH * y0) := Af.lift hn58 (by decide)
  have hn60 : Af K n60 (2) (eH * y0) := Af.lift hn59 (by decide)
  have hn61 : Af K n61 (2) (((ZL * (qA 0)) * (((xW R Z) + lam) - ((((xAl R Z) * (R * R)) + ((xZe R Z) * (Z - (zA 0)))) * (y0 * y0)))) - (eH * y0)) := Af.sub hn56 hn60
  have hn62 : Af K n62 (1) (y0 * (((ZL * (qA 0)) * (((xW R Z) + lam) - ((((xAl R Z) * (R * R)) + ((xZe R Z) * (Z - (zA 0)))) * (y0 * y0)))) - (eH * y0))) := Af.mul hn50 hn61 (by decide)
  have hn63 : Af K n63 (1) ((((K.σ ^ 1 * bil (fun k => (nun (cn i k))) U V) - (GF 1 3 0 0 (R ^ 2) Z)) - ((pU0 + c00) - (((ZL * lam) * eVt) / 10))) - (y0 * (((ZL * (qA 0)) * (((xW R Z) + lam) - ((((xAl R Z) * (R * R)) + ((xZe R Z) * (Z - (zA 0)))) * (y0 * y0)))) - (eH * y0)))) := Af.sub hn9 hn62
  have hn64 : Af K n64 (0) (zA 1) := Af.con (zA 1)
  have hn65 : Af K n65 (1) (zA 1) := Af.lift hn64 (by decide)
  have hn66 : Af K n66 (1) (Z - (zA 1)) := Af.sub hn12 hn65
  have hn67 : Af K n67 (2) ((Z - (zA 1)) * (Z - (zA 1))) := Af.mul hn66 hn66 (by decide)
  have hn68 : Af K n68 (2) ((R * R) + ((Z - (zA 1)) * (Z - (zA 1)))) := Af.add hn11 hn67
  have hn69 : Af K n69 (6) ((((xW R Z) + lam) * ((xW R Z) + lam)) * ((R * R) + ((Z - (zA 1)) * (Z - (zA 1))))) := Af.mul hn39 hn68 (by decide)
  have hn70 : Af K n70 (6) ((((xAl R Z) * ((xAl R Z) * (R * R))) + ((xZe R Z) * (xZe R Z))) + ((((xW R Z) + lam) * ((xW R Z) + lam)) * ((R * R) + ((Z - (zA 1)) * (Z - (zA 1)))))) := Af.add hn38 hn69
  have hn71 : Af K n71 (6) (((2 * (ZL * (qA 1))) * (ZL * (qA 1))) * ((((xAl R Z) * ((xAl R Z) * (R * R))) + ((xZe R Z) * (xZe R Z))) + ((((xW R Z) + lam) * ((xW R Z) + lam)) * ((R * R) + ((Z - (zA 1)) * (Z - (zA 1))))))) := Af.scl ((2 * (ZL * (qA 1))) * (ZL * (qA 1))) hn70
  have hn72 : Af K n72 (6) ((eH * eH) - (((2 * (ZL * (qA 1))) * (ZL * (qA 1))) * ((((xAl R Z) * ((xAl R Z) * (R * R))) + ((xZe R Z) * (xZe R Z))) + ((((xW R Z) + lam) * ((xW R Z) + lam)) * ((R * R) + ((Z - (zA 1)) * (Z - (zA 1)))))))) := Af.sub hn48 hn71
  obtain ⟨y1, hn73, o1⟩ : ∃ y, Af K n73 (-1) y ∧ _ := Af.gate hn72 hn68 c2
  have hn74 : Af K n74 (4) ((xZe R Z) * (Z - (zA 1))) := Af.mul hn36 hn66 (by decide)
  have hn75 : Af K n75 (4) (((xAl R Z) * (R * R)) + ((xZe R Z) * (Z - (zA 1)))) := Af.add hn31 hn74
  have hn76 : Af K n76 (-2) (y1 * y1) := Af.mul hn73 hn73 (by decide)
  have hn77 : Af K n77 (2) ((((xAl R Z) * (R * R)) + ((xZe R Z) * (Z - (zA 1)))) * (y1 * y1)) := Af.mul hn75 hn76 (by decide)
  have hn78 : Af K n78 (2) (((xW R Z) + lam) - ((((xAl R Z) * (R * R)) + ((xZe R Z) * (Z - (zA 1)))) * (y1 * y1))) := Af.sub hn21 hn77
  have hn79 : Af K n79 (2) ((ZL * (qA 1)) * (((xW R Z) + lam) - ((((xAl R Z) * (R * R)) + ((xZe R Z) * (Z - (zA 1)))) * (y1 * y1)))) := Af.scl (ZL * (qA 1)) hn78
  have hn80 : Af K n80 (-1) (eH * y1) := Af.scl eH hn73
  have hn81 : Af K n81 (0) (eH * y1) := Af.lift hn80 (by decide)
  have hn82 : Af K n82 (1) (eH * y1) := Af.lift hn81 (by decide)
  have hn83 : Af K n83 (2) (eH * y1) := Af.lift hn82 (by decide)
  have hn84 : Af K n84 (2) (((ZL * (qA 1)) * (((xW R Z) + lam) - ((((xAl R Z) * (R * R)) + ((xZe R Z) * (Z - (zA 1)))) * (y1 * y1)))) - (eH * y1)) := Af.sub hn79 hn83
  have hn85 : Af K n85 (1) (y1 * (((ZL * (qA 1)) * (((xW R Z) + lam) - ((((xAl R Z) * (R * R)) + ((xZe R Z) * (Z - (zA 1)))) * (y1 * y1)))) - (eH * y1))) := Af.mul hn73 hn84 (by decide)
  have hn86 : Af K n86 (1) (((((K.σ ^ 1 * bil (fun k => (nun (cn i k))) U V) - (GF 1 3 0 0 (R ^ 2) Z)) - ((pU0 + c00) - (((ZL * lam) * eVt) / 10))) - (y0 * (((ZL * (qA 0)) * (((xW R Z) + lam) - ((((xAl R Z) * (R * R)) + ((xZe R Z) * (Z - (zA 0)))) * (y0 * y0)))) - (eH * y0)))) - (y1 * (((ZL * (qA 1)) * (((xW R Z) + lam) - ((((xAl R Z) * (R * R)) + ((xZe R Z) * (Z - (zA 1)))) * (y1 * y1)))) - (eH * y1)))) := Af.sub hn63 hn85
  have hn87 : Af K n87 (0) (zA 2) := Af.con (zA 2)
  have hn88 : Af K n88 (1) (zA 2) := Af.lift hn87 (by decide)
  have hn89 : Af K n89 (1) (Z - (zA 2)) := Af.sub hn12 hn88
  have hn90 : Af K n90 (2) ((Z - (zA 2)) * (Z - (zA 2))) := Af.mul hn89 hn89 (by decide)
  have hn91 : Af K n91 (2) ((R * R) + ((Z - (zA 2)) * (Z - (zA 2)))) := Af.add hn11 hn90
  have hn92 : Af K n92 (6) ((((xW R Z) + lam) * ((xW R Z) + lam)) * ((R * R) + ((Z - (zA 2)) * (Z - (zA 2))))) := Af.mul hn39 hn91 (by decide)
  have hn93 : Af K n93 (6) ((((xAl R Z) * ((xAl R Z) * (R * R))) + ((xZe R Z) * (xZe R Z))) + ((((xW R Z) + lam) * ((xW R Z) + lam)) * ((R * R) + ((Z - (zA 2)) * (Z - (zA 2)))))) := Af.add hn38 hn92
  have hn94 : Af K n94 (6) (((2 * (ZL * (qA 2))) * (ZL * (qA 2))) * ((((xAl R Z) * ((xAl R Z) * (R * R))) + ((xZe R Z) * (xZe R Z))) + ((((xW R Z) + lam) * ((xW R Z) + lam)) * ((R * R) + ((Z - (zA 2)) * (Z - (zA 2))))))) := Af.scl ((2 * (ZL * (qA 2))) * (ZL * (qA 2))) hn93
  have hn95 : Af K n95 (6) ((eH * eH) - (((2 * (ZL * (qA 2))) * (ZL * (qA 2))) * ((((xAl R Z) * ((xAl R Z) * (R * R))) + ((xZe R Z) * (xZe R Z))) + ((((xW R Z) + lam) * ((xW R Z) + lam)) * ((R * R) + ((Z - (zA 2)) * (Z - (zA 2)))))))) := Af.sub hn48 hn94
  obtain ⟨y2, hn96, o2⟩ : ∃ y, Af K n96 (-1) y ∧ _ := Af.gate hn95 hn91 c3
  have hn97 : Af K n97 (4) ((xZe R Z) * (Z - (zA 2))) := Af.mul hn36 hn89 (by decide)
  have hn98 : Af K n98 (4) (((xAl R Z) * (R * R)) + ((xZe R Z) * (Z - (zA 2)))) := Af.add hn31 hn97
  have hn99 : Af K n99 (-2) (y2 * y2) := Af.mul hn96 hn96 (by decide)
  have hn100 : Af K n100 (2) ((((xAl R Z) * (R * R)) + ((xZe R Z) * (Z - (zA 2)))) * (y2 * y2)) := Af.mul hn98 hn99 (by decide)
  have hn101 : Af K n101 (2) (((xW R Z) + lam) - ((((xAl R Z) * (R * R)) + ((xZe R Z) * (Z - (zA 2)))) * (y2 * y2))) := Af.sub hn21 hn100
  have hn102 : Af K n102 (2) ((ZL * (qA 2)) * (((xW R Z) + lam) - ((((xAl R Z) * (R * R)) + ((xZe R Z) * (Z - (zA 2)))) * (y2 * y2)))) := Af.scl (ZL * (qA 2)) hn101
  have hn103 : Af K n103 (-1) (eH * y2) := Af.scl eH hn96
  have hn104 : Af K n104 (0) (eH * y2) := Af.lift hn103 (by decide)
  have hn105 : Af K n105 (1) (eH * y2) := Af.lift hn104 (by decide)
  have hn106 : Af K n106 (2) (eH * y2) := Af.lift hn105 (by decide)
  have hn107 : Af K n107 (2) (((ZL * (qA 2)) * (((xW R Z) + lam) - ((((xAl R Z) * (R * R)) + ((xZe R Z) * (Z - (zA 2)))) * (y2 * y2)))) - (eH * y2)) := Af.sub hn102 hn106
  have hn108 : Af K n108 (1) (y2 * (((ZL * (qA 2)) * (((xW R Z) + lam) - ((((xAl R Z) * (R * R)) + ((xZe R Z) * (Z - (zA 2)))) * (y2 * y2)))) - (eH * y2))) := Af.mul hn96 hn107 (by decide)
  have hn109 : Af K n109 (1) ((((((K.σ ^ 1 * bil (fun k => (nun (cn i k))) U V) - (GF 1 3 0 0 (R ^ 2) Z)) - ((pU0 + c00) - (((ZL * lam) * eVt) / 10))) - (y0 * (((ZL * (qA 0)) * (((xW R Z) + lam) - ((((xAl R Z) * (R * R)) + ((xZe R Z) * (Z - (zA 0)))) * (y0 * y0)))) - (eH * y0)))) - (y1 * (((ZL * (qA 1)) * (((xW R Z) + lam) - ((((xAl R Z) * (R * R)) + ((xZe R Z) * (Z - (zA 1)))) * (y1 * y1)))) - (eH * y1)))) - (y2 * (((ZL * (qA 2)) * (((xW R Z) + lam) - ((((xAl R Z) * (R * R)) + ((xZe R Z) * (Z - (zA 2)))) * (y2 * y2)))) - (eH * y2)))) := Af.sub hn86 hn108
  have hn110 : Af K n110 (0) (zA 3) := Af.con (zA 3)
  have hn111 : Af K n111 (1) (zA 3) := Af.lift hn110 (by decide)
  have hn112 : Af K n112 (1) (Z - (zA 3)) := Af.sub hn12 hn111
  … (18 more lines like those above)
  have hn131 : Af K n131 (1) (y3 * (((ZL * (qA 3)) * (((xW R Z) + lam) - ((((xAl R Z) * (R * R)) + ((xZe R Z) * (Z - (zA 3)))) * (y3 * y3)))) - (eH * y3))) := Af.mul hn119 hn130 (by decide)
  have hn132 : Af K n132 (1) (((((((K.σ ^ 1 * bil (fun k => (nun (cn i k))) U V) - (GF 1 3 0 0 (R ^ 2) Z)) - ((pU0 + c00) - (((ZL * lam) * eVt) / 10))) - (y0 * (((ZL * (qA 0)) * (((xW R Z) + lam) - ((((xAl R Z) * (R * R)) + ((xZe R Z) * (Z - (zA 0)))) * (y0 * y0)))) - (eH * y0)))) - (y1 * (((ZL * (qA 1)) * (((xW R Z) + lam) - ((((xAl R Z) * (R * R)) + ((xZe R Z) * (Z - (zA 1)))) * (y1 * y1)))) - (eH * y1)))) - (y2 * (((ZL * (qA 2)) * (((xW R Z) + lam) - ((((xAl R Z) * (R * R)) + ((xZe R Z) * (Z - (zA 2)))) * (y2 * y2)))) - (eH * y2)))) - (y3 * (((ZL * (qA 3)) * (((xW R Z) + lam) - ((((xAl R Z) * (R * R)) + ((xZe R Z) * (Z - (zA 3)))) * (y3 * y3)))) - (eH * y3)))) := Af.sub hn109 hn131
  exact ⟨y0, y1, y2, y3, hn6.pos c0, o0, o1, o2, o3, hn132.pos c5⟩
def Pt2 (σ : ℝ) (i j : ℕ) (U V R Z : ℝ) : Prop := 0 < ((xUe R Z) + (((j : ℝ) * eF) / (2 * (fr 0))))
lemma t2_ok (K : Cx) {i j uc vc ua vb r z a b U V R Z} (hU : U = uc + ua * K.u) (hV : V = vc + vb * K.v) (hR : R = K.σ * (r + a * K.u)) (hZ : Z = K.σ * (z + b * K.v)) (hJ : ∀ g < 2, JetOK K g r z a b R Z) (h : t2 K.tl i j uc vc ua vb r z a b = 0) : Pt2 K.σ i j U V R Z := by
  unfold t2 at h
  extract_lets -merge s0 S sm ab E0 Eb0 X0 Xb0 T0 Tb0 D0 Db0 J0 E1 Eb1 X1 Xb1 T1 Tb1 D1 Db1 J1 n0 n1 n2 n3 n4 n5 n6 n7 n8 n9 n10 n11 n12 n13 n14 n15 n16 n17 n18 n19 n20 n21 n22 n23 n24 n25 n26 n27 n28 n29 n30 n31 n32 n33 n34 n35 n36 n37 n38 n39 n40 at h
  --> s0 S sm ab : ℝ;  E0 Eb0 X0 Xb0 : ℕ → ℝ;  T0 Tb0 : ℕ → ℕ → ℝ;  D0 Db0 : ℕ → ℕ → ℕ → ℝ
  --> J0 : ℕ → ℕ → ℕ → ℕ → ℝ;  E1 Eb1 X1 Xb1 : ℕ → ℝ;  T1 Tb1 : ℕ → ℕ → ℝ;  D1 Db1 : ℕ → ℕ → ℕ → ℝ
  --> J1 : ℕ → ℕ → ℕ → ℕ → ℝ
  --> n0 n1 n2 n3 n4 n5 n6 n7 n8 n9 n10 n11 n12 n13 n14 n15 n16 n17 n18 n19 n20 n21 n22 n23 n24 n25 n26 n27 n28 n29 n30 n31 n32 n33 n34 n35 n36 n37 n38 n39 n40 : ℕ → ℝ
  --> h : (if 0 < alo (n40 0) (n40 1) (n40 2) (n40 3) then 0 else 1) = 0
  obtain c0 := ite01 h
  --> c0 : 0 < alo (n40 0) (n40 1) (n40 2) (n40 3)
  clear h
  have hJ0 : ∀ f p q d, q ≤ 7 → -4 ≤ d → Af K (J0 f p q) d (GF 0 f p q (R ^ 2) Z) := hJ 0 (by decide)
  have hJ1 : ∀ f p q d, q ≤ 7 → -4 ≤ d → Af K (J1 f p q) d (GF 1 f p q (R ^ 2) Z) := hJ 1 (by decide)
  have hn0 : Af K n0 (0) (GF 1 3 0 0 (R ^ 2) Z) := hJ1 3 0 0 _ (by decide) (by decide)
  have hn1 : Af K n1 (0) ((pU0 - ((((6 * pW) - (20 * pCa)) - (10 * pCz)) / 4)) - eF) := Af.con ((pU0 - ((((6 * pW) - (20 * pCa)) - (10 * pCz)) / 4)) - eF)
  have hn2 : Af K n2 (0) ((GF 1 3 0 0 (R ^ 2) Z) + ((pU0 - ((((6 * pW) - (20 * pCa)) - (10 * pCz)) / 4)) - eF)) := Af.add hn0 hn1
  have hn3 : Af K n3 (0) (GF 0 0 1 0 (R ^ 2) Z) := hJ0 0 1 0 _ (by decide) (by decide)
  have hn4 : Af K n4 (0) (GF 0 1 1 0 (R ^ 2) Z) := hJ0 1 1 0 _ (by decide) (by decide)
  have hn5 : Af K n5 (0) (4 * (GF 0 1 1 0 (R ^ 2) Z)) := Af.scl 4 hn4
  have hn6 : Af K n6 (0) ((GF 0 0 1 0 (R ^ 2) Z) - (4 * (GF 0 1 1 0 (R ^ 2) Z))) := Af.sub hn3 hn5
  have hn7 : Af K n7 (1) R := Af.r hR
  have hn8 : Af K n8 (2) (R * R) := Af.mul hn7 hn7 (by decide)
  have hn9 : Af K n9 (-2) (GF 0 1 2 0 (R ^ 2) Z) := hJ0 1 2 0 _ (by decide) (by decide)
  have hn10 : Af K n10 (0) ((R * R) * (GF 0 1 2 0 (R ^ 2) Z)) := Af.mul hn8 hn9 (by decide)
  have hn11 : Af K n11 (0) (2 * ((R * R) * (GF 0 1 2 0 (R ^ 2) Z))) := Af.scl 2 hn10
  have hn12 : Af K n12 (0) (((GF 0 0 1 0 (R ^ 2) Z) - (4 * (GF 0 1 1 0 (R ^ 2) Z))) - (2 * ((R * R) * (GF 0 1 2 0 (R ^ 2) Z)))) := Af.sub hn6 hn11
  have hn13 : Af K n13 (0) (GF 0 2 1 1 (R ^ 2) Z) := hJ0 2 1 1 _ (by decide) (by decide)
  have hn14 : Af K n14 (0) ((((GF 0 0 1 0 (R ^ 2) Z) - (4 * (GF 0 1 1 0 (R ^ 2) Z))) - (2 * ((R * R) * (GF 0 1 2 0 (R ^ 2) Z)))) - (GF 0 2 1 1 (R ^ 2) Z)) := Af.sub hn12 hn13
  have hn15 : Af K n15 (0) (((GF 1 3 0 0 (R ^ 2) Z) + ((pU0 - ((((6 * pW) - (20 * pCa)) - (10 * pCz)) / 4)) - eF)) - ((((GF 0 0 1 0 (R ^ 2) Z) - (4 * (GF 0 1 1 0 (R ^ 2) Z))) - (2 * ((R * R) * (GF 0 1 2 0 (R ^ 2) Z)))) - (GF 0 2 1 1 (R ^ 2) Z))) := Af.sub hn2 hn14
  have hn16 : Af K n16 (-2) (GF 0 0 2 0 (R ^ 2) Z) := hJ0 0 2 0 _ (by decide) (by decide)
  have hn17 : Af K n17 (-2) (6 * (GF 0 1 2 0 (R ^ 2) Z)) := Af.scl 6 hn9
  have hn18 : Af K n18 (-2) ((GF 0 0 2 0 (R ^ 2) Z) - (6 * (GF 0 1 2 0 (R ^ 2) Z))) := Af.sub hn16 hn17
  have hn19 : Af K n19 (-4) (GF 0 1 3 0 (R ^ 2) Z) := hJ0 1 3 0 _ (by decide) (by decide)
  have hn20 : Af K n20 (-2) ((R * R) * (GF 0 1 3 0 (R ^ 2) Z)) := Af.mul hn8 hn19 (by decide)
  have hn21 : Af K n21 (-2) (2 * ((R * R) * (GF 0 1 3 0 (R ^ 2) Z))) := Af.scl 2 hn20
  have hn22 : Af K n22 (-2) (((GF 0 0 2 0 (R ^ 2) Z) - (6 * (GF 0 1 2 0 (R ^ 2) Z))) - (2 * ((R * R) * (GF 0 1 3 0 (R ^ 2) Z)))) := Af.sub hn18 hn21
  have hn23 : Af K n23 (-2) (GF 0 2 2 1 (R ^ 2) Z) := hJ0 2 2 1 _ (by decide) (by decide)
  have hn24 : Af K n24 (-2) ((((GF 0 0 2 0 (R ^ 2) Z) - (6 * (GF 0 1 2 0 (R ^ 2) Z))) - (2 * ((R * R) * (GF 0 1 3 0 (R ^ 2) Z)))) - (GF 0 2 2 1 (R ^ 2) Z)) := Af.sub hn22 hn23
  have hn25 : Af K n25 (0) ((R * R) * ((((GF 0 0 2 0 (R ^ 2) Z) - (6 * (GF 0 1 2 0 (R ^ 2) Z))) - (2 * ((R * R) * (GF 0 1 3 0 (R ^ 2) Z)))) - (GF 0 2 2 1 (R ^ 2) Z))) := Af.mul hn8 hn24 (by decide)
  have hn26 : Af K n26 (0) ((((GF 1 3 0 0 (R ^ 2) Z) + ((pU0 - ((((6 * pW) - (20 * pCa)) - (10 * pCz)) / 4)) - eF)) - ((((GF 0 0 1 0 (R ^ 2) Z) - (4 * (GF 0 1 1 0 (R ^ 2) Z))) - (2 * ((R * R) * (GF 0 1 2 0 (R ^ 2) Z)))) - (GF 0 2 1 1 (R ^ 2) Z))) - ((R * R) * ((((GF 0 0 2 0 (R ^ 2) Z) - (6 * (GF 0 1 2 0 (R ^ 2) Z))) - (2 * ((R * R) * (GF 0 1 3 0 (R ^ 2) Z)))) - (GF 0 2 2 1 (R ^ 2) Z)))) := Af.sub hn15 hn25
  have hn27 : Af K n27 (0) (GF 0 0 0 2 (R ^ 2) Z) := hJ0 0 0 2 _ (by decide) (by decide)
  have hn28 : Af K n28 (0) (GF 0 1 0 2 (R ^ 2) Z) := hJ0 1 0 2 _ (by decide) (by decide)
  have hn29 : Af K n29 (0) (2 * (GF 0 1 0 2 (R ^ 2) Z)) := Af.scl 2 hn28
  have hn30 : Af K n30 (0) ((GF 0 0 0 2 (R ^ 2) Z) - (2 * (GF 0 1 0 2 (R ^ 2) Z))) := Af.sub hn27 hn29
  have hn31 : Af K n31 (-2) (GF 0 1 1 2 (R ^ 2) Z) := hJ0 1 1 2 _ (by decide) (by decide)
  have hn32 : Af K n32 (0) ((R * R) * (GF 0 1 1 2 (R ^ 2) Z)) := Af.mul hn8 hn31 (by decide)
  have hn33 : Af K n33 (0) (2 * ((R * R) * (GF 0 1 1 2 (R ^ 2) Z))) := Af.scl 2 hn32
  have hn34 : Af K n34 (0) (((GF 0 0 0 2 (R ^ 2) Z) - (2 * (GF 0 1 0 2 (R ^ 2) Z))) - (2 * ((R * R) * (GF 0 1 1 2 (R ^ 2) Z)))) := Af.sub hn30 hn33
  have hn35 : Af K n35 (0) (GF 0 2 0 3 (R ^ 2) Z) := hJ0 2 0 3 _ (by decide) (by decide)
  have hn36 : Af K n36 (0) ((((GF 0 0 0 2 (R ^ 2) Z) - (2 * (GF 0 1 0 2 (R ^ 2) Z))) - (2 * ((R * R) * (GF 0 1 1 2 (R ^ 2) Z)))) - (GF 0 2 0 3 (R ^ 2) Z)) := Af.sub hn34 hn35
  have hn37 : Af K n37 (0) ((1 / 4) * ((((GF 0 0 0 2 (R ^ 2) Z) - (2 * (GF 0 1 0 2 (R ^ 2) Z))) - (2 * ((R * R) * (GF 0 1 1 2 (R ^ 2) Z)))) - (GF 0 2 0 3 (R ^ 2) Z))) := Af.scl (1 / 4) hn36
  have hn38 : Af K n38 (0) (((((GF 1 3 0 0 (R ^ 2) Z) + ((pU0 - ((((6 * pW) - (20 * pCa)) - (10 * pCz)) / 4)) - eF)) - ((((GF 0 0 1 0 (R ^ 2) Z) - (4 * (GF 0 1 1 0 (R ^ 2) Z))) - (2 * ((R * R) * (GF 0 1 2 0 (R ^ 2) Z)))) - (GF 0 2 1 1 (R ^ 2) Z))) - ((R * R) * ((((GF 0 0 2 0 (R ^ 2) Z) - (6 * (GF 0 1 2 0 (R ^ 2) Z))) - (2 * ((R * R) * (GF 0 1 3 0 (R ^ 2) Z)))) - (GF 0 2 2 1 (R ^ 2) Z)))) - ((1 / 4) * ((((GF 0 0 0 2 (R ^ 2) Z) - (2 * (GF 0 1 0 2 (R ^ 2) Z))) - (2 * ((R * R) * (GF 0 1 1 2 (R ^ 2) Z)))) - (GF 0 2 0 3 (R ^ 2) Z)))) := Af.sub hn26 hn37
  have hn39 : Af K n39 (0) (((j : ℝ) * eF) / (2 * (fr 0))) := Af.con (((j : ℝ) * eF) / (2 * (fr 0)))
  have hn40 : Af K n40 (0) ((xUe R Z) + (((j : ℝ) * eF) / (2 * (fr 0)))) := Af.add hn38 hn39
  exact hn40.pos c0
def Pt3 (σ : ℝ) (i j : ℕ) (U V R Z : ℝ) : Prop := PD (((((fz (j + 1)) - (fz j)) / ((fr (i + 1)) - (fr i))) * (R * ((((1 / 2) * (xW R Z)) + (((lam / 2) - (16 * eH)) - eF)) - (xRR R Z)))) - ((σ ^ 0 * bil (fun k => (fe i j 0 k)) U V) + ((fV i j) / 9))) ((R * (xRZ R Z)) + (σ ^ 0 * bil (fun k => (fe i j 1 k)) U V)) (((((fr (i + 1)) - (fr i)) / ((fz (j + 1)) - (fz j))) * (R * ((((1 / 2) * (xW R Z)) + (((lam / 2) - (16 * eH)) - eF)) - (xZZ R Z)))) - ((σ ^ 0 * bil (fun k => (fe i j 2 k)) U V) + ((fV i j) / 9))) ∧
  0 < (((((fr (i + 1)) - (fr i)) * ((fz (j + 1)) - (fz j))) * ((R * (xUe R Z)) + (eF / 2))) - ((σ ^ 0 * bil (fun k => (fe i j 3 k)) U V) - (fV i j))) ∧
  0 < (((((fr (i + 1)) - (fr i)) * ((fz (j + 1)) - (fz j))) * ((((1 / 2) * (xW R Z)) + (((lam / 2) - (16 * eH)) - eF)) - (xAl R Z))) - (σ ^ 0 * bil (fun k => (fe i j 4 k)) U V))
lemma t3_ok (K : Cx) {i j uc vc ua vb r z a b U V R Z} (hU : U = uc + ua * K.u) (hV : V = vc + vb * K.v) (hR : R = K.σ * (r + a * K.u)) (hZ : Z = K.σ * (z + b * K.v)) (hJ : ∀ g < 2, JetOK K g r z a b R Z) (h : t3 K.tl i j uc vc ua vb r z a b = 0) : Pt3 K.σ i j U V R Z := by
  unfold t3 at h
  extract_lets -merge s0 S sm ab E0 Eb0 X0 Xb0 T0 Tb0 D0 Db0 J0 E1 Eb1 X1 Xb1 T1 Tb1 D1 Db1 J1 n0 n1 n2 n3 n4 n5 n6 n7 n8 n9 n10 n11 n12 n13 n14 n15 n16 n17 n18 n19 n20 n21 n22 n23 n24 n25 n26 n27 n28 n29 n30 n31 n32 n33 n34 n35 n36 n37 n38 n39 n40 n41 n42 n43 n44 n45 n46 n47 n48 n49 n50 n51 n52 n53 n54 n55 n56 n57 n58 n59 n60 n61 n62 n63 n64 n65 n66 n67 n68 n69 n70 n71 n72 n73 n74 n75 n76 n77 n78 n79 n80 n81 n82 n83 n84 n85 n86 n87 n88 n89 n90 n91 n92 n93 n94 n95 n96 n97 n98 n99 n100 n101 n102 n103 n104 n105 n106 n107 n108 n109 n110 at h
  --> s0 S sm ab : ℝ;  E0 Eb0 X0 Xb0 : ℕ → ℝ;  T0 Tb0 : ℕ → ℕ → ℝ;  D0 Db0 : ℕ → ℕ → ℕ → ℝ
  --> J0 : ℕ → ℕ → ℕ → ℕ → ℝ;  E1 Eb1 X1 Xb1 : ℕ → ℝ;  T1 Tb1 : ℕ → ℕ → ℝ;  D1 Db1 : ℕ → ℕ → ℕ → ℝ
  --> J1 : ℕ → ℕ → ℕ → ℕ → ℝ
  --> n0 n1 n2 n3 n4 n5 n6 n7 n8 n9 n10 n11 n12 n13 n14 n15 n16 n17 n18 n19 n20 n21 n22 n23 n24 n25 n26 n27 n28 n29 n30 n31 n32 n33 n34 n35 n36 n37 n38 n39 n40 n41 n42 n43 n44 n45 n46 n47 n48 n49 n50 n51 n52 n53 n54 n55 n56 n57 n58 n59 n60 n61 n62 n63 n64 n65 n66 n67 n68 n69 n70 n71 n72 n73 n74 n75 n76 n77 n78 n79 n80 n81 n82 n83 n84 n85 n86 n87 n88 n89 n90 n91 n92 n93 n94 n95 n96 n97 n98 n99 n100 n101 n102 n103 n104 n105 n106 n107 n108 n109 n110 : ℕ → ℝ
  --> h : (if (0 < alo (n31 0) (n31 1) (n31 2) (n31 3) ∧ amag (n44 0) (n44 1) (n44 2) (n44 3) ^ 2 < alo (n31 0) (n31 1) (n31 2) (n31 3) * alo (n58 0) (n58 1) (n58 2) (n58 3)) ∧ 0 < alo (n104 0) (n104 1) (n104 2) (n104 3) ∧ 0 < alo (n110 0) (n110 1) (n110 2) (n110 3) then 0 else 1) = 0
  obtain ⟨c0, c1, c2⟩ := ite01 h
  --> c0 : 0 < alo (n31 0) (n31 1) (n31 2) (n31 3) ∧ amag (n44 0) (n44 1) (n44 2) (n44 3) ^ 2 < alo (n31 0) (n31 1) (n31 2) (n31 3) * alo (n58 0) (n58 1) (n58 2) (n58 3)
  --> c1 : 0 < alo (n104 0) (n104 1) (n104 2) (n104 3);  c2 : 0 < alo (n110 0) (n110 1) (n110 2) (n110 3)
  clear h
  have hJ0 : ∀ f p q d, q ≤ 7 → -4 ≤ d → Af K (J0 f p q) d (GF 0 f p q (R ^ 2) Z) := hJ 0 (by decide)
  have hJ1 : ∀ f p q d, q ≤ 7 → -4 ≤ d → Af K (J1 f p q) d (GF 1 f p q (R ^ 2) Z) := hJ 1 (by decide)
  have hn0 : Af K n0 (1) R := Af.r hR
  have hn1 : Af K n1 (2) (R * R) := Af.mul hn0 hn0 (by decide)
  have hn2 : Af K n2 (1) Z := Af.z hZ
  have hn3 : Af K n3 (2) (Z * Z) := Af.mul hn2 hn2 (by decide)
  have hn4 : Af K n4 (2) ((R * R) + (Z * Z)) := Af.add hn1 hn3
  have hn5 : Af K n5 (2) (pW * ((R * R) + (Z * Z))) := Af.scl pW hn4
  have hn6 : Af K n6 (2) (GF 0 0 0 0 (R ^ 2) Z) := hJ0 0 0 0 _ (by decide) (by decide)
  have hn7 : Af K n7 (2) ((pW * ((R * R) + (Z * Z))) + (GF 0 0 0 0 (R ^ 2) Z)) := Af.add hn5 hn6
  have hn8 : Af K n8 (2) ((1 / 2) * (xW R Z)) := Af.scl (1 / 2) hn7
  have hn9 : Af K n9 (0) (((lam / 2) - (16 * eH)) - eF) := Af.con (((lam / 2) - (16 * eH)) - eF)
  have hn10 : Af K n10 (1) (((lam / 2) - (16 * eH)) - eF) := Af.lift hn9 (by decide)
  have hn11 : Af K n11 (2) (((lam / 2) - (16 * eH)) - eF) := Af.lift hn10 (by decide)
  have hn12 : Af K n12 (2) (((1 / 2) * (xW R Z)) + (((lam / 2) - (16 * eH)) - eF)) := Af.add hn8 hn11
  have hn13 : Af K n13 (2) (pCa * ((R * R) + (Z * Z))) := Af.scl pCa hn4
  have hn14 : Af K n14 (2) (GF 0 1 0 0 (R ^ 2) Z) := hJ0 1 0 0 _ (by decide) (by decide)
  have hn15 : Af K n15 (2) ((pCa * ((R * R) + (Z * Z))) + (GF 0 1 0 0 (R ^ 2) Z)) := Af.add hn13 hn14
  have hn16 : Af K n16 (0) (GF 0 1 1 0 (R ^ 2) Z) := hJ0 1 1 0 _ (by decide) (by decide)
  have hn17 : Af K n17 (0) pCa := Af.con pCa
  have hn18 : Af K n18 (0) ((GF 0 1 1 0 (R ^ 2) Z) + pCa) := Af.add hn16 hn17
  have hn19 : Af K n19 (2) ((R * R) * ((GF 0 1 1 0 (R ^ 2) Z) + pCa)) := Af.mul hn1 hn18 (by decide)
  have hn20 : Af K n20 (2) (2 * ((R * R) * ((GF 0 1 1 0 (R ^ 2) Z) + pCa))) := Af.scl 2 hn19
  have hn21 : Af K n21 (2) ((xAl R Z) + (2 * ((R * R) * ((GF 0 1 1 0 (R ^ 2) Z) + pCa)))) := Af.add hn15 hn20
  have hn22 : Af K n22 (2) ((((1 / 2) * (xW R Z)) + (((lam / 2) - (16 * eH)) - eF)) - (xRR R Z)) := Af.sub hn12 hn21
  have hn23 : Af K n23 (3) (R * ((((1 / 2) * (xW R Z)) + (((lam / 2) - (16 * eH)) - eF)) - (xRR R Z))) := Af.mul hn0 hn22 (by decide)
  have hn24 : Af K n24 (3) ((((fz (j + 1)) - (fz j)) / ((fr (i + 1)) - (fr i))) * (R * ((((1 / 2) * (xW R Z)) + (((lam / 2) - (16 * eH)) - eF)) - (xRR R Z)))) := Af.scl (((fz (j + 1)) - (fz j)) / ((fr (i + 1)) - (fr i))) hn23
  have hn25 : Af K n25 (0) (K.σ ^ 0 * bil (fun k => (fe i j 0 k)) U V) := Af.bil (fun k => (fe i j 0 k)) 0 hU hV
  have hn26 : Af K n26 (0) ((fV i j) / 9) := Af.con ((fV i j) / 9)
  have hn27 : Af K n27 (0) ((K.σ ^ 0 * bil (fun k => (fe i j 0 k)) U V) + ((fV i j) / 9)) := Af.add hn25 hn26
  have hn28 : Af K n28 (1) ((K.σ ^ 0 * bil (fun k => (fe i j 0 k)) U V) + ((fV i j) / 9)) := Af.lift hn27 (by decide)
  have hn29 : Af K n29 (2) ((K.σ ^ 0 * bil (fun k => (fe i j 0 k)) U V) + ((fV i j) / 9)) := Af.lift hn28 (by decide)
  have hn30 : Af K n30 (3) ((K.σ ^ 0 * bil (fun k => (fe i j 0 k)) U V) + ((fV i j) / 9)) := Af.lift hn29 (by decide)
  have hn31 : Af K n31 (3) (((((fz (j + 1)) - (fz j)) / ((fr (i + 1)) - (fr i))) * (R * ((((1 / 2) * (xW R Z)) + (((lam / 2) - (16 * eH)) - eF)) - (xRR R Z)))) - ((K.σ ^ 0 * bil (fun k => (fe i j 0 k)) U V) + ((fV i j) / 9))) := Af.sub hn24 hn30
  have hn32 : Af K n32 (1) ((pCa + pCz) * Z) := Af.scl (pCa + pCz) hn2
  have hn33 : Af K n33 (1) (GF 0 1 0 1 (R ^ 2) Z) := hJ0 1 0 1 _ (by decide) (by decide)
  have hn34 : Af K n34 (1) ((1 / 2) * (GF 0 1 0 1 (R ^ 2) Z)) := Af.scl (1 / 2) hn33
  have hn35 : Af K n35 (1) (((pCa + pCz) * Z) + ((1 / 2) * (GF 0 1 0 1 (R ^ 2) Z))) := Af.add hn32 hn34
  have hn36 : Af K n36 (1) (GF 0 2 1 0 (R ^ 2) Z) := hJ0 2 1 0 _ (by decide) (by decide)
  have hn37 : Af K n37 (1) ((((pCa + pCz) * Z) + ((1 / 2) * (GF 0 1 0 1 (R ^ 2) Z))) + (GF 0 2 1 0 (R ^ 2) Z)) := Af.add hn35 hn36
  have hn38 : Af K n38 (2) (R * ((((pCa + pCz) * Z) + ((1 / 2) * (GF 0 1 0 1 (R ^ 2) Z))) + (GF 0 2 1 0 (R ^ 2) Z))) := Af.mul hn0 hn37 (by decide)
  have hn39 : Af K n39 (3) (R * (xRZ R Z)) := Af.mul hn0 hn38 (by decide)
  have hn40 : Af K n40 (0) (K.σ ^ 0 * bil (fun k => (fe i j 1 k)) U V) := Af.bil (fun k => (fe i j 1 k)) 0 hU hV
  have hn41 : Af K n41 (1) (K.σ ^ 0 * bil (fun k => (fe i j 1 k)) U V) := Af.lift hn40 (by decide)
  have hn42 : Af K n42 (2) (K.σ ^ 0 * bil (fun k => (fe i j 1 k)) U V) := Af.lift hn41 (by decide)
  have hn43 : Af K n43 (3) (K.σ ^ 0 * bil (fun k => (fe i j 1 k)) U V) := Af.lift hn42 (by decide)
  have hn44 : Af K n44 (3) ((R * (xRZ R Z)) + (K.σ ^ 0 * bil (fun k => (fe i j 1 k)) U V)) := Af.add hn39 hn43
  have hn45 : Af K n45 (2) (3 * (Z * Z)) := Af.scl 3 hn3
  have hn46 : Af K n46 (2) ((R * R) + (3 * (Z * Z))) := Af.add hn1 hn45
  have hn47 : Af K n47 (2) (pCz * ((R * R) + (3 * (Z * Z)))) := Af.scl pCz hn46
  have hn48 : Af K n48 (2) (GF 0 2 0 1 (R ^ 2) Z) := hJ0 2 0 1 _ (by decide) (by decide)
  have hn49 : Af K n49 (2) ((pCz * ((R * R) + (3 * (Z * Z)))) + (GF 0 2 0 1 (R ^ 2) Z)) := Af.add hn47 hn48
  have hn50 : Af K n50 (2) ((((1 / 2) * (xW R Z)) + (((lam / 2) - (16 * eH)) - eF)) - (xZZ R Z)) := Af.sub hn12 hn49
  have hn51 : Af K n51 (3) (R * ((((1 / 2) * (xW R Z)) + (((lam / 2) - (16 * eH)) - eF)) - (xZZ R Z))) := Af.mul hn0 hn50 (by decide)
  have hn52 : Af K n52 (3) ((((fr (i + 1)) - (fr i)) / ((fz (j + 1)) - (fz j))) * (R * ((((1 / 2) * (xW R Z)) + (((lam / 2) - (16 * eH)) - eF)) - (xZZ R Z)))) := Af.scl (((fr (i + 1)) - (fr i)) / ((fz (j + 1)) - (fz j))) hn51
  have hn53 : Af K n53 (0) (K.σ ^ 0 * bil (fun k => (fe i j 2 k)) U V) := Af.bil (fun k => (fe i j 2 k)) 0 hU hV
  have hn54 : Af K n54 (0) ((K.σ ^ 0 * bil (fun k => (fe i j 2 k)) U V) + ((fV i j) / 9)) := Af.add hn53 hn26
  have hn55 : Af K n55 (1) ((K.σ ^ 0 * bil (fun k => (fe i j 2 k)) U V) + ((fV i j) / 9)) := Af.lift hn54 (by decide)
  have hn56 : Af K n56 (2) ((K.σ ^ 0 * bil (fun k => (fe i j 2 k)) U V) + ((fV i j) / 9)) := Af.lift hn55 (by decide)
  have hn57 : Af K n57 (3) ((K.σ ^ 0 * bil (fun k => (fe i j 2 k)) U V) + ((fV i j) / 9)) := Af.lift hn56 (by decide)
  have hn58 : Af K n58 (3) (((((fr (i + 1)) - (fr i)) / ((fz (j + 1)) - (fz j))) * (R * ((((1 / 2) * (xW R Z)) + (((lam / 2) - (16 * eH)) - eF)) - (xZZ R Z)))) - ((K.σ ^ 0 * bil (fun k => (fe i j 2 k)) U V) + ((fV i j) / 9))) := Af.sub hn52 hn57
  have hn59 : Af K n59 (0) (GF 1 3 0 0 (R ^ 2) Z) := hJ1 3 0 0 _ (by decide) (by decide)
  have hn60 : Af K n60 (0) ((pU0 - ((((6 * pW) - (20 * pCa)) - (10 * pCz)) / 4)) - eF) := Af.con ((pU0 - ((((6 * pW) - (20 * pCa)) - (10 * pCz)) / 4)) - eF)
  have hn61 : Af K n61 (0) ((GF 1 3 0 0 (R ^ 2) Z) + ((pU0 - ((((6 * pW) - (20 * pCa)) - (10 * pCz)) / 4)) - eF)) := Af.add hn59 hn60
  have hn62 : Af K n62 (0) (GF 0 0 1 0 (R ^ 2) Z) := hJ0 0 1 0 _ (by decide) (by decide)
  have hn63 : Af K n63 (0) (4 * (GF 0 1 1 0 (R ^ 2) Z)) := Af.scl 4 hn16
  have hn64 : Af K n64 (0) ((GF 0 0 1 0 (R ^ 2) Z) - (4 * (GF 0 1 1 0 (R ^ 2) Z))) := Af.sub hn62 hn63
  have hn65 : Af K n65 (-2) (GF 0 1 2 0 (R ^ 2) Z) := hJ0 1 2 0 _ (by decide) (by decide)
  have hn66 : Af K n66 (0) ((R * R) * (GF 0 1 2 0 (R ^ 2) Z)) := Af.mul hn1 hn65 (by decide)
  have hn67 : Af K n67 (0) (2 * ((R * R) * (GF 0 1 2 0 (R ^ 2) Z))) := Af.scl 2 hn66
  have hn68 : Af K n68 (0) (((GF 0 0 1 0 (R ^ 2) Z) - (4 * (GF 0 1 1 0 (R ^ 2) Z))) - (2 * ((R * R) * (GF 0 1 2 0 (R ^ 2) Z)))) := Af.sub hn64 hn67
  have hn69 : Af K n69 (0) (GF 0 2 1 1 (R ^ 2) Z) := hJ0 2 1 1 _ (by decide) (by decide)
  have hn70 : Af K n70 (0) ((((GF 0 0 1 0 (R ^ 2) Z) - (4 * (GF 0 1 1 0 (R ^ 2) Z))) - (2 * ((R * R) * (GF 0 1 2 0 (R ^ 2) Z)))) - (GF 0 2 1 1 (R ^ 2) Z)) := Af.sub hn68 hn69
  have hn71 : Af K n71 (0) (((GF 1 3 0 0 (R ^ 2) Z) + ((pU0 - ((((6 * pW) - (20 * pCa)) - (10 * pCz)) / 4)) - eF)) - ((((GF 0 0 1 0 (R ^ 2) Z) - (4 * (GF 0 1 1 0 (R ^ 2) Z))) - (2 * ((R * R) * (GF 0 1 2 0 (R ^ 2) Z)))) - (GF 0 2 1 1 (R ^ 2) Z))) := Af.sub hn61 hn70
  have hn72 : Af K n72 (-2) (GF 0 0 2 0 (R ^ 2) Z) := hJ0 0 2 0 _ (by decide) (by decide)
  have hn73 : Af K n73 (-2) (6 * (GF 0 1 2 0 (R ^ 2) Z)) := Af.scl 6 hn65
  have hn74 : Af K n74 (-2) ((GF 0 0 2 0 (R ^ 2) Z) - (6 * (GF 0 1 2 0 (R ^ 2) Z))) := Af.sub hn72 hn73
  have hn75 : Af K n75 (-4) (GF 0 1 3 0 (R ^ 2) Z) := hJ0 1 3 0 _ (by decide) (by decide)
  have hn76 : Af K n76 (-2) ((R * R) * (GF 0 1 3 0 (R ^ 2) Z)) := Af.mul hn1 hn75 (by decide)
  have hn77 : Af K n77 (-2) (2 * ((R * R) * (GF 0 1 3 0 (R ^ 2) Z))) := Af.scl 2 hn76
  have hn78 : Af K n78 (-2) (((GF 0 0 2 0 (R ^ 2) Z) - (6 * (GF 0 1 2 0 (R ^ 2) Z))) - (2 * ((R * R) * (GF 0 1 3 0 (R ^ 2) Z)))) := Af.sub hn74 hn77
  have hn79 : Af K n79 (-2) (GF 0 2 2 1 (R ^ 2) Z) := hJ0 2 2 1 _ (by decide) (by decide)
  have hn80 : Af K n80 (-2) ((((GF 0 0 2 0 (R ^ 2) Z) - (6 * (GF 0 1 2 0 (R ^ 2) Z))) - (2 * ((R * R) * (GF 0 1 3 0 (R ^ 2) Z)))) - (GF 0 2 2 1 (R ^ 2) Z)) := Af.sub hn78 hn79
  have hn81 : Af K n81 (0) ((R * R) * ((((GF 0 0 2 0 (R ^ 2) Z) - (6 * (GF 0 1 2 0 (R ^ 2) Z))) - (2 * ((R * R) * (GF 0 1 3 0 (R ^ 2) Z)))) - (GF 0 2 2 1 (R ^ 2) Z))) := Af.mul hn1 hn80 (by decide)
  have hn82 : Af K n82 (0) ((((GF 1 3 0 0 (R ^ 2) Z) + ((pU0 - ((((6 * pW) - (20 * pCa)) - (10 * pCz)) / 4)) - eF)) - ((((GF 0 0 1 0 (R ^ 2) Z) - (4 * (GF 0 1 1 0 (R ^ 2) Z))) - (2 * ((R * R) * (GF 0 1 2 0 (R ^ 2) Z)))) - (GF 0 2 1 1 (R ^ 2) Z))) - ((R * R) * ((((GF 0 0 2 0 (R ^ 2) Z) - (6 * (GF 0 1 2 0 (R ^ 2) Z))) - (2 * ((R * R) * (GF 0 1 3 0 (R ^ 2) Z)))) - (GF 0 2 2 1 (R ^ 2) Z)))) := Af.sub hn71 hn81
  have hn83 : Af K n83 (0) (GF 0 0 0 2 (R ^ 2) Z) := hJ0 0 0 2 _ (by decide) (by decide)
  have hn84 : Af K n84 (0) (GF 0 1 0 2 (R ^ 2) Z) := hJ0 1 0 2 _ (by decide) (by decide)
  have hn85 : Af K n85 (0) (2 * (GF 0 1 0 2 (R ^ 2) Z)) := Af.scl 2 hn84
  have hn86 : Af K n86 (0) ((GF 0 0 0 2 (R ^ 2) Z) - (2 * (GF 0 1 0 2 (R ^ 2) Z))) := Af.sub hn83 hn85
  have hn87 : Af K n87 (-2) (GF 0 1 1 2 (R ^ 2) Z) := hJ0 1 1 2 _ (by decide) (by decide)
  have hn88 : Af K n88 (0) ((R * R) * (GF 0 1 1 2 (R ^ 2) Z)) := Af.mul hn1 hn87 (by decide)
  have hn89 : Af K n89 (0) (2 * ((R * R) * (GF 0 1 1 2 (R ^ 2) Z))) := Af.scl 2 hn88
  have hn90 : Af K n90 (0) (((GF 0 0 0 2 (R ^ 2) Z) - (2 * (GF 0 1 0 2 (R ^ 2) Z))) - (2 * ((R * R) * (GF 0 1 1 2 (R ^ 2) Z)))) := Af.sub hn86 hn89
  have hn91 : Af K n91 (0) (GF 0 2 0 3 (R ^ 2) Z) := hJ0 2 0 3 _ (by decide) (by decide)
  have hn92 : Af K n92 (0) ((((GF 0 0 0 2 (R ^ 2) Z) - (2 * (GF 0 1 0 2 (R ^ 2) Z))) - (2 * ((R * R) * (GF 0 1 1 2 (R ^ 2) Z)))) - (GF 0 2 0 3 (R ^ 2) Z)) := Af.sub hn90 hn91
  have hn93 : Af K n93 (0) ((1 / 4) * ((((GF 0 0 0 2 (R ^ 2) Z) - (2 * (GF 0 1 0 2 (R ^ 2) Z))) - (2 * ((R * R) * (GF 0 1 1 2 (R ^ 2) Z)))) - (GF 0 2 0 3 (R ^ 2) Z))) := Af.scl (1 / 4) hn92
  have hn94 : Af K n94 (0) (((((GF 1 3 0 0 (R ^ 2) Z) + ((pU0 - ((((6 * pW) - (20 * pCa)) - (10 * pCz)) / 4)) - eF)) - ((((GF 0 0 1 0 (R ^ 2) Z) - (4 * (GF 0 1 1 0 (R ^ 2) Z))) - (2 * ((R * R) * (GF 0 1 2 0 (R ^ 2) Z)))) - (GF 0 2 1 1 (R ^ 2) Z))) - ((R * R) * ((((GF 0 0 2 0 (R ^ 2) Z) - (6 * (GF 0 1 2 0 (R ^ 2) Z))) - (2 * ((R * R) * (GF 0 1 3 0 (R ^ 2) Z)))) - (GF 0 2 2 1 (R ^ 2) Z)))) - ((1 / 4) * ((((GF 0 0 0 2 (R ^ 2) Z) - (2 * (GF 0 1 0 2 (R ^ 2) Z))) - (2 * ((R * R) * (GF 0 1 1 2 (R ^ 2) Z)))) - (GF 0 2 0 3 (R ^ 2) Z)))) := Af.sub hn82 hn93
  have hn95 : Af K n95 (1) (R * (xUe R Z)) := Af.mul hn0 hn94 (by decide)
  have hn96 : Af K n96 (0) (eF / 2) := Af.con (eF / 2)
  have hn97 : Af K n97 (1) (eF / 2) := Af.lift hn96 (by decide)
  have hn98 : Af K n98 (1) ((R * (xUe R Z)) + (eF / 2)) := Af.add hn95 hn97
  have hn99 : Af K n99 (1) ((((fr (i + 1)) - (fr i)) * ((fz (j + 1)) - (fz j))) * ((R * (xUe R Z)) + (eF / 2))) := Af.scl (((fr (i + 1)) - (fr i)) * ((fz (j + 1)) - (fz j))) hn98
  have hn100 : Af K n100 (0) (K.σ ^ 0 * bil (fun k => (fe i j 3 k)) U V) := Af.bil (fun k => (fe i j 3 k)) 0 hU hV
  have hn101 : Af K n101 (0) (fV i j) := Af.con (fV i j)
  have hn102 : Af K n102 (0) ((K.σ ^ 0 * bil (fun k => (fe i j 3 k)) U V) - (fV i j)) := Af.sub hn100 hn101
  have hn103 : Af K n103 (1) ((K.σ ^ 0 * bil (fun k => (fe i j 3 k)) U V) - (fV i j)) := Af.lift hn102 (by decide)
  have hn104 : Af K n104 (1) (((((fr (i + 1)) - (fr i)) * ((fz (j + 1)) - (fz j))) * ((R * (xUe R Z)) + (eF / 2))) - ((K.σ ^ 0 * bil (fun k => (fe i j 3 k)) U V) - (fV i j))) := Af.sub hn99 hn103
  have hn105 : Af K n105 (2) ((((1 / 2) * (xW R Z)) + (((lam / 2) - (16 * eH)) - eF)) - (xAl R Z)) := Af.sub hn12 hn15
  have hn106 : Af K n106 (2) ((((fr (i + 1)) - (fr i)) * ((fz (j + 1)) - (fz j))) * ((((1 / 2) * (xW R Z)) + (((lam / 2) - (16 * eH)) - eF)) - (xAl R Z))) := Af.scl (((fr (i + 1)) - (fr i)) * ((fz (j + 1)) - (fz j))) hn105
  have hn107 : Af K n107 (0) (K.σ ^ 0 * bil (fun k => (fe i j 4 k)) U V) := Af.bil (fun k => (fe i j 4 k)) 0 hU hV
  have hn108 : Af K n108 (1) (K.σ ^ 0 * bil (fun k => (fe i j 4 k)) U V) := Af.lift hn107 (by decide)
  have hn109 : Af K n109 (2) (K.σ ^ 0 * bil (fun k => (fe i j 4 k)) U V) := Af.lift hn108 (by decide)
  have hn110 : Af K n110 (2) (((((fr (i + 1)) - (fr i)) * ((fz (j + 1)) - (fz j))) * ((((1 / 2) * (xW R Z)) + (((lam / 2) - (16 * eH)) - eF)) - (xAl R Z))) - (K.σ ^ 0 * bil (fun k => (fe i j 4 k)) U V)) := Af.sub hn106 hn109
  exact ⟨hn31.pd hn44 hn58 c0, hn104.pos c1, hn110.pos c2⟩
end Bd
end


/-! ## Part C2b -/
noncomputable section
namespace Bd
open MeasureTheory Filter Topology
open scoped ContDiff RealInnerProductSpace
open Finset (range)
open Numerics

def Pt (md : ℕ) := if md = 0 then Pt0 else if md = 1 then Pt1 else if md = 2 then Pt2 else Pt3

lemma rect_ok (F : Facts) {sk asp md tl i j r0 r1 z0 z1} (h : rect sk asp md tl i j r0 r1 z0 z1 = 0) (U V : UI) {σ R Z : ℝ} (s1 : 1 ≤ σ) (ht : tlo tl ≤ σ⁻¹ ∧ σ⁻¹ ≤ thi tl)
    (hR : R = σ*li r0 r1 U) (hZ : Z = σ*li z0 z1 V) (o : tl ≠ 0 → 128*σ ≤ R ∨ 128*σ ≤ |Z|) : Pt md σ i j U V R Z := by
  have ab : ∀ {x : ℝ}, -1 ≤ x → x ≤ 1 → |x| ≤ 1 := fun a b => abs_le.2 ⟨a, b⟩
  suffices ∀ d {sk uc vc ua vb} (u v : ℝ), bis d sk asp md tl i j r0 r1 z0 z1 uc vc ua vb = 0 → -1 ≤ u → u ≤ 1 → -1 ≤ v → v ≤ 1 → U.1 = uc+ua*u → V.1 = vc+vb*v → Pt md σ i j U V R Z by
    --> this : ∀ (d : ℕ) {sk : ℕ} {uc vc ua vb : ℝ} (u v : ℝ), bis d sk asp md tl i j r0 r1 z0 z1 uc vc ua vb = 0 → -1 ≤ u → u ≤ 1 → -1 ≤ v → v ≤ 1 → ↑U = uc + ua * u → ↑V = vc + vb * v → Pt md σ i j (↑U) (↑V) R Z
    apply this 44 (2*U-1) (2*V-1) h <;> linarith [U.2.1, U.2.2, V.2.1, V.2.2]
  clear h
  intro d
  --> d : ℕ  ⊢ ∀ {sk : ℕ} {uc vc ua vb : ℝ} (u v : ℝ), …
  induction d using Nat.strong_induction_on with | _ d ih =>
  --> ih : ∀ m < d, ∀ {sk : ℕ} {uc vc ua vb : ℝ} (u v : ℝ), bis m sk asp md tl i j r0 r1 z0 z1 uc vc ua vb = 0 → -1 ≤ u → u ≤ 1 → -1 ≤ v → v ≤ 1 → ↑U = uc + ua * u → ↑V = vc + vb * v → Pt md σ i j (↑U) (↑V) R Z
  intro sk uc vc ua vb u v h u0 u1 v0 v1 hU hV
  --> uc vc ua vb u v : ℝ;  h : bis d sk asp md tl i j r0 r1 z0 z1 uc vc ua vb = 0;  u0 : -1 ≤ u
  --> u1 : u ≤ 1;  v0 : -1 ≤ v;  v1 : v ≤ 1;  hU : ↑U = uc + ua * u;  hV : ↑V = vc + vb * v
  rw [bis] at h
  split_ifs at h with a b c e e
  --> a : sk = 0 ∧ tst md tl i j uc vc ua vb (Numerics.li r0 r1 uc) (Numerics.li z0 z1 vc) ((r1 - r0) * ua) ((z1 - z0) * vb) = 0
  --> h : 0 = 0
  · let K : Cx := ⟨u, v, σ, tl, ab u0 u1, ab v0 v1, s1, ht⟩
    have x : R = K.σ*(Numerics.li r0 r1 uc+(r1-r0)*ua*K.u) := by simp only [K, hR, hU, li, Numerics.li]; /-> ⊢ σ * (r0 + (r1 - r0) * (uc + ua * u)) = σ * (r0 + (r1 - r0) * uc + (r1 - r0) * ua * u) -/ ring
    have y : Z = K.σ*(Numerics.li z0 z1 vc+(z1-z0)*vb*K.v) := by simp only [K, hZ, hV, li, Numerics.li]; /-> ⊢ σ * (z0 + (z1 - z0) * (vc + vb * v)) = σ * (z0 + (z1 - z0) * vc + (z1 - z0) * vb * v) -/ ring
    have J := jet_ok F K x y o
    --> J : ∀ g < 2, JetOK K g (Numerics.li r0 r1 uc) (Numerics.li z0 z1 vc) ((r1 - r0) * ua) ((z1 - z0) * vb) R Z
    have T := a.2
    --> T : tst md tl i j uc vc ua vb (Numerics.li r0 r1 uc) (Numerics.li z0 z1 vc) ((r1 - r0) * ua) ((z1 - z0) * vb) = 0
    unfold tst at T; unfold Pt; split_ifs at T ⊢
    --> h✝ : md = 0
    --> T : t0 tl i j uc vc ua vb (Numerics.li r0 r1 uc) (Numerics.li z0 z1 vc) ((r1 - r0) * ua) ((z1 - z0) * vb) = 0
    --> ⊢ Pt0 σ i j (↑U) (↑V) R Z
    exacts [t0_ok K hU hV x y J T, t1_ok K hU hV x y J T, t2_ok K hU hV x y J T, t3_ok K hU hV x y J T]
  --> a : ¬(sk = 0 ∧ tst md tl i j uc vc ua vb (Numerics.li r0 r1 uc) (Numerics.li z0 z1 vc) ((r1 - r0) * ua) ((z1 - z0) * vb) = 0)
  --> b : ¬d = 0;  c : kid sk 2 = 1 ∨ sk = 0 ∧ (z1 - z0) * vb < 1.0123456789 * asp * (r1 - r0) * ua
  --> e : bis (d - 1) (kid sk 0) asp md tl i j r0 r1 z0 z1 (uc - ua / 2) vc (ua / 2) vb = 0 ∧ bis (d - 1) (kid sk 1) asp md tl i j r0 r1 z0 z1 (uc + ua / 2) vc (ua / 2) vb = 0
  --> h : 0 = 0
  · rcases le_total u 0 with s | s
    --> s : u ≤ 0
    · apply ih _ (by omega) (2*u+1) v e.1 <;> linarith
    --> s : 0 ≤ u
    · apply ih _ (by omega) (2*u-1) v e.2 <;> linarith
  --> a : ¬(sk = 0 ∧ tst md tl i j uc vc ua vb (Numerics.li r0 r1 uc) (Numerics.li z0 z1 vc) ((r1 - r0) * ua) ((z1 - z0) * vb) = 0)
  --> b : ¬d = 0;  c : ¬(kid sk 2 = 1 ∨ sk = 0 ∧ (z1 - z0) * vb < 1.0123456789 * asp * (r1 - r0) * ua)
  --> e : bis (d - 1) (kid sk 0) asp md tl i j r0 r1 z0 z1 uc (vc - vb / 2) ua (vb / 2) = 0 ∧ bis (d - 1) (kid sk 1) asp md tl i j r0 r1 z0 z1 uc (vc + vb / 2) ua (vb / 2) = 0
  --> h : 0 = 0
  · rcases le_total v 0 with s | s
    --> s : v ≤ 0
    · apply ih _ (by omega) u (2*v+1) e.1 <;> linarith
    --> s : 0 ≤ v
    · apply ih _ (by omega) u (2*v-1) e.2 <;> linarith

lemma li_ex {a b x : ℝ} (h : a ≤ x) (g : x ≤ b) : ∃ U : UI, x = li a b U := by
  obtain ⟨s, t, s0, t0, e, rfl⟩ := Icc_subset_segment (𝕜 := ℝ) (⟨h, g⟩ : x ∈ Set.Icc a b)
  --> s t : ℝ;  s0 : 0 ≤ s;  t0 : 0 ≤ t;  e : s + t = 1;  h : a ≤ s • a + t • b;  g : s • a + t • b ≤ b
  --> ⊢ ∃ U, s • a + t • b = li a b ↑U
  exact ⟨⟨t, t0, by linarith⟩, by simp only [li, smul_eq_mul]; /-> ⊢ s * a + t * b = a + (b - a) * t -/ linear_combination a*e⟩

def InB (t : ℕ) (r z : ℝ) : Prop := bx t 0 ≤ r ∧ r ≤ bx t 1 ∧ bx t 2 ≤ z ∧ z ≤ bx t 3

structure Loc (R Z : ℝ) (k t : ℕ) (U V : UI) : Prop where
  ht : t < NT
  h0 : tk t 0 = 0
  h1 : tk t 1 = 0 → k = 0 ∧ InB t R Z
  h2 : ∀ c < 4, k = 0 ∨ NM ≤ cn t c
  h3 : tk t 1 = 0 ∨ tk t 1 = 1
  hR : R = sL k*li (bx t 0) (bx t 1) U
  hZ : Z = sL k*li (bx t 2) (bx t 3) V
  rc : ∀ {sk asp md tl i j}, rect sk asp md tl i j (bx t 0) (bx t 1) (bx t 2) (bx t 3) = 0 → (tl ≠ 0 → tk t 1 ≠ 0) →
    tlo tl ≤ (sL k)⁻¹ ∧ (sL k)⁻¹ ≤ thi tl → Pt md (sL k) i j U V R Z

lemma Loc.rect {R Z k t U V} (L : Loc R Z k t U V) {sk asp md i j} (h : Numerics.rect sk asp md (tk t 1) i j (bx t 0) (bx t 1) (bx t 2) (bx t 3) = 0) :
    Pt md (sL k) i j U V R Z := by
  refine L.rc h id ?_
  --> ⊢ tlo (tk t 1) ≤ (sL k)⁻¹ ∧ (sL k)⁻¹ ≤ thi (tk t 1)
  rcases L.h3 with e | e
  --> e : tk t 1 = 0
  · norm_num [e, (L.h1 e).1, tlo, thi, sL]
  --> e : tk t 1 = 1
  · rw [e, show tlo 1 = 0 by norm_num [tlo], show thi 1 = 1 by norm_num [thi]]
    --> ⊢ 0 ≤ (sL k)⁻¹ ∧ (sL k)⁻¹ ≤ 1
    exact ⟨(inv_pos.2 (sL0 k)).le, inv_le_one_of_one_le₀ (one_le_pow₀ one_le_two)⟩

lemma Loc.p1 (F : Facts) {R Z k t U V} (L : Loc R Z k t U V) : Pt1 (sL k) t 0 U V R Z := by
  rcases (F_m1 F t L.ht).resolve_left (not_not.2 L.h0) with h | h
  --> h : tk t 1 = 0 ∧ Numerics.rect (tk t 3) 1 1 (tk t 1) t 0 (bx t 0) (bx t 1) (bx t 2) (bx t 3) = 0
  · exact L.rect h.2
  --> h : tk t 1 ≠ 0 ∧ ∀ k < 9, Numerics.rect 0 1 1 (k + 2) t 0 (bx t 0) (bx t 1) (bx t 2) (bx t 3) = 0
  rcases lt_or_ge k 8 with c | c
  --> c : k < 8
  · refine L.rc (h.2 (k+1) (by omega)) (fun _ => h.1) ?_
    --> ⊢ tlo (k + 1 + 2) ≤ (sL k)⁻¹ ∧ (sL k)⁻¹ ≤ thi (k + 1 + 2)
    clear * - c; interval_cases k <;> norm_num [tlo, thi, sL]
  --> c : 8 ≤ k
  · refine L.rc (h.2 0 (by omega)) (fun _ => h.1) ?_
    --> ⊢ tlo (0 + 2) ≤ (sL k)⁻¹ ∧ (sL k)⁻¹ ≤ thi (0 + 2)
    rw [show tlo (0+2) = 0 by norm_num [tlo], show thi (0+2) = (2^8)⁻¹ by norm_num [thi]]
    --> ⊢ 0 ≤ (sL k)⁻¹ ∧ (sL k)⁻¹ ≤ (2 ^ 8)⁻¹
    exact ⟨(inv_pos.2 (sL0 k)).le, inv_anti₀ (by norm_num) (pow_le_pow_right₀ one_le_two c)⟩

lemma cover (F : Facts) {R : ℝ} (R0 : 0 ≤ R) (Z : ℝ) : ∃ k t U V, Loc R Z k t U V := by
  obtain ⟨k, a, b⟩ : ∃ k, max R |Z| ≤ sL k*256 ∧ (k = 0 ∨ sL k*128 < max R |Z|) := by
    obtain ⟨n, h⟩ := pow_unbounded_of_one_lt (max R |Z|/256) one_lt_two
    --> n : ℕ;  h : max R |Z| / 256 < 2 ^ n
    replace h : max R |Z| ≤ sL n*256 := by unfold sL; /-> ⊢ max R |Z| ≤ 2 ^ n * 256 -/ linarith
    induction n with
    --> h : max R |Z| ≤ sL 0 * 256
    | zero => exact ⟨0, h, .inl rfl⟩
    --> ih : max R |Z| ≤ sL n * 256 → ∃ k, max R |Z| ≤ sL k * 256 ∧ (k = 0 ∨ sL k * 128 < max R |Z|)
    --> h : max R |Z| ≤ sL (n + 1) * 256
    | succ n ih => exact (le_or_gt _ _).elim ih fun g => ⟨n+1, h, .inr (by unfold sL at *; /-> ih : max R |Z| ≤ 2 ^ n * 256 → ∃ k, max R |Z| ≤ 2 ^ k * 256 ∧ (k = 0 ∨ 2 ^ k * 128 < max R |Z|);  h : max R |Z| ≤ 2 ^ (n + 1) * 256;  g : 2 ^ n * 256 < max R |Z|  ⊢ 2 ^ (n + 1) * 128 < max R |Z| -/ linear_combination g)⟩
  have s := sL0 k
  --> s : 0 < sL k
  obtain ⟨r, rfl⟩ : ∃ r, R = sL k*r := ⟨R/sL k, by field_simp⟩
  --> ⊢ ∃ k_1 t U V, Loc (sL k * r) Z k_1 t U V
  obtain ⟨z, rfl⟩ : ∃ r, Z = sL k*r := ⟨Z/sL k, by field_simp⟩
  --> ⊢ ∃ k_1 t U V, Loc (sL k * r) (sL k * z) k_1 t U V
  rw [abs_mul, abs_of_pos s, ← mul_max_of_nonneg _ _ s.le] at a b
  --> a : sL k * max r |z| ≤ sL k * 256;  b : k = 0 ∨ sL k * 128 < sL k * max r |z|
  rw [mul_le_mul_iff_right₀ s, max_le_iff, abs_le] at a
  --> a : r ≤ 256 ∧ -256 ≤ z ∧ z ≤ 256
  have r0 := nonneg_of_mul_nonneg_right R0 s
  --> r0 : 0 ≤ r
  have T : ∀ t, t < NT → InB t r z → ∃ t, t < NT ∧ tk t 0 = 0 ∧ InB t r z := by
    intro t
    --> t : ℕ  ⊢ t < NT → InB t r z → ∃ t < NT, tk t 0 = 0 ∧ InB t r z
    induction t using Nat.strong_induction_on with | _ t ih =>
    --> ih : ∀ m < t, m < NT → InB m r z → ∃ t < NT, tk t 0 = 0 ∧ InB t r z
    intro ht h
    --> ht : t < NT;  h : InB t r z
    rcases F_tree F t ht with c | ⟨c0, c1, c⟩
    --> c : tk t 0 = 0
    · exact ⟨t, ht, c, h⟩
    --> c0 : cn t 0 < t;  c1 : cn t 1 < t
    --> c : bx (cn t 0) 0 ≤ bx t 0 ∧ bx (cn t 0) 2 ≤ bx t 2 ∧ bx t 1 ≤ bx (cn t 1) 1 ∧ bx t 3 ≤ bx (cn t 1) 3 ∧ (bx (cn t 1) 0 ≤ bx (cn t 0) 1 ∧ bx (cn t 1) 2 ≤ bx t 2 ∧ bx t 3 ≤ bx (cn t 0) 3 ∨ bx (cn t 1) 2 ≤ bx (cn t 0) 3 ∧ bx (cn t 1) 0 ≤ bx t 0 ∧ bx t 1 ≤ bx (cn t 0) 1)
    have : InB (cn t 0) r z ∨ InB (cn t 1) r z := by clear * - c h; unfold InB at *; /-> h : bx t 0 ≤ r ∧ r ≤ bx t 1 ∧ bx t 2 ≤ z ∧ z ≤ bx t 3  ⊢ bx (cn t 0) 0 ≤ r ∧ r ≤ bx (cn t 0) 1 ∧ bx (cn t 0) 2 ≤ z ∧ z ≤ bx (cn t 0) 3 ∨ bx (cn t 1) 0 ≤ r ∧ r ≤ bx (cn t 1) 1 ∧ bx (cn t 1) 2 ≤ z ∧ z ≤ bx (cn t 1) 3 -/ grind
    exact this.elim (ih _ c0 (by omega)) (ih _ c1 (by omega))
  obtain ⟨n, q0, q1, q2, q3⟩ := F_root F
  --> n : 0 < NT;  q0 : bx (NT - 1) 0 ≤ 0;  q1 : 256 ≤ bx (NT - 1) 1;  q2 : bx (NT - 1) 2 ≤ -256
  --> q3 : 256 ≤ bx (NT - 1) 3
  obtain ⟨t, ht, h0, i0, i1, i2, i3⟩ := T (NT-1) (by omega) ⟨q0.trans r0, a.1.trans q1, q2.trans a.2.1, a.2.2.trans q3⟩
  --> t : ℕ;  ht : t < NT;  h0 : tk t 0 = 0;  i0 : bx t 0 ≤ r;  i1 : r ≤ bx t 1;  i2 : bx t 2 ≤ z
  --> i3 : z ≤ bx t 3
  obtain ⟨U, hU⟩ := li_ex i0 i1
  --> U : ↑UI;  hU : r = li (bx t 0) (bx t 1) ↑U
  obtain ⟨V, hV⟩ := li_ex i2 i3
  --> V : ↑UI;  hV : z = li (bx t 2) (bx t 3) ↑V
  have L := (F_tail F t ht).resolve_left (not_not.2 h0)
  --> L : tk t 1 = 0 ∧ bx t 1 ≤ 128 ∧ -128 ≤ bx t 2 ∧ bx t 3 ≤ 128 ∨ tk t 1 = 1 ∧ (∀ c < 4, NM ≤ cn t c) ∧ (128 ≤ bx t 0 ∨ 128 ≤ bx t 2 ∨ bx t 3 ≤ -128)
  have k0 : tk t 1 = 0 → k = 0 := fun h => b.resolve_right (by
    --> h : tk t 1 = 0  ⊢ ¬sL k * 128 < sL k * max r |z|
    obtain ⟨_, x, y, w⟩ := L.resolve_right fun g => absurd (h.symm.trans g.1) zero_ne_one
    --> x : bx t 1 ≤ 128;  y : -128 ≤ bx t 2;  w : bx t 3 ≤ 128
    rw [not_lt, mul_le_mul_iff_right₀ s, max_le_iff, abs_le]; /-> ⊢ r ≤ 128 ∧ -128 ≤ z ∧ z ≤ 128 -/ exact ⟨i1.trans x, y.trans i2, i3.trans w⟩)
  refine ⟨k, t, U, V, ht, h0, fun h => ⟨k0 h, by simpa [k0 h, sL, InB] using (⟨i0, i1, i2, i3⟩ : InB t r z)⟩,
    fun c hc => L.imp (fun h => k0 h.1) fun h => h.2.1 c hc, L.imp (·.1) (·.1), by rw [hU], by rw [hV], fun h o l => ?_⟩
  --> h : rect sk✝ asp✝ md✝ tl✝ i✝ j✝ (bx t 0) (bx t 1) (bx t 2) (bx t 3) = 0;  o : tl✝ ≠ 0 → tk t 1 ≠ 0
  --> l : tlo tl✝ ≤ (sL k)⁻¹ ∧ (sL k)⁻¹ ≤ thi tl✝  ⊢ Pt md✝ (sL k) i✝ j✝ (↑U) (↑V) (sL k * r) (sL k * z)
  refine rect_ok F h U V (one_le_pow₀ one_le_two) l (by rw [hU]) (by rw [hV]) fun h => ?_
  --> h : tl✝ ≠ 0  ⊢ 128 * sL k ≤ sL k * r ∨ 128 * sL k ≤ |sL k * z|
  rw [abs_mul, abs_of_pos s, mul_comm, mul_le_mul_iff_right₀ s, mul_le_mul_iff_right₀ s, le_abs]
  --> ⊢ 128 ≤ r ∨ 128 ≤ z ∨ 128 ≤ -z
  exact (L.resolve_left fun g => o h g.1).2.2.imp (·.trans i0) (Or.imp (·.trans i2) fun h => by linarith)
end Bd
end


/-! ## Part C3 -/
noncomputable section
namespace Bd
open MeasureTheory Filter Topology
open scoped ContDiff RealInnerProductSpace
open Finset (range)
open Numerics

def GY (g f p q : ℕ) (y : Space) : ℝ := GF g f p q (y 0*y 0+y 1*y 1) (y 2)

lemma PG.her {f} (h : PG f) (b) (j : ℕ) : PG fun y => her j (f y) b := by
  induction j using Nat.strong_induction_on with | _ j ih =>
  --> ih : ∀ m < j, PG fun y => Numerics.her m (f y) b
  rcases j with _ | j
  --> ih : ∀ m < 0, PG fun y => Numerics.her m (f y) b  ⊢ PG fun y => Numerics.her 0 (f y) b
  · simp only [her0]; /-> ⊢ PG fun y => 1 -/ exact .const _
  --> ih : ∀ m < j + 1, PG fun y => Numerics.her m (f y) b  ⊢ PG fun y => Numerics.her (j + 1) (f y) b
  simp only [her_s]; /-> ⊢ PG fun y => f y * Numerics.her j (f y) b + ↑j * b * Numerics.her (j - 1) (f y) b -/ exact (h.mul (ih j (by omega))).add ((PG.const _).mul (ih _ (by omega)))

@[fun_prop] lemma GY_sm (g f p q) : ContDiff ℝ ∞ (GY g f p q) := by
  unfold GY GF
  --> ⊢ ContDiff ℝ ∞ fun y => ∑ k ∈ range (gn g), gC g f p k * (her q (gm g k * (y.ofLp 2 - gc g k)) (gm g k) * Real.exp (-ge g k * (y.ofLp 0 * y.ofLp 0 + y.ofLp 1 * y.ofLp 1 + (y.ofLp 2 - gc g k) ^ 2)))
  exact ContDiff.sum fun k _ => contDiff_const.mul ((((PG.const _).mul ((PG.coord 2).sub (.const _))).her _ q).sm.mul (by fun_prop))

@[fun_prop] lemma GY_c (g f p q) : Continuous (GY g f p q) := (GY_sm g f p q).continuous

lemma GY_pg (F : Facts) (f p q) : PG (GY 0 f p q) := by
  unfold GY GF; simp only [Finset.sum_range, sq]
  --> ⊢ PG fun y => ∑ i, gC 0 f p ↑i * (her q (gm 0 ↑i * (y.ofLp 2 - gc 0 ↑i)) (gm 0 ↑i) * Real.exp (-ge 0 ↑i * (y.ofLp 0 * y.ofLp 0 + y.ofLp 1 * y.ofLp 1 + (y.ofLp 2 - gc 0 ↑i) * (y.ofLp 2 - gc 0 ↑i))))
  refine PG.sum _ fun k => ?_
  --> k : Fin (gn 0)
  --> ⊢ PG fun y => gC 0 f p ↑k * (her q (gm 0 ↑k * (y.ofLp 2 - gc 0 ↑k)) (gm 0 ↑k) * Real.exp (-ge 0 ↑k * (… + (y.ofLp 2 - gc 0 ↑k) * (y.ofLp 2 - gc 0 ↑k))))
  have z := (PG.coord 2).sub (.const (gc 0 k))
  --> z : PG fun y => y.ofLp 2 - gc 0 ↑k
  refine (PG.const _).mul ((((PG.const _).mul z).her _ q).mul (.exp ((PG.const _).mul ((((PG.coord 0).mul (.coord 0)).add ((PG.coord 1).mul (.coord 1))).add (z.mul z))) fun y => ?_))
  --> y : Space
  --> ⊢ -ge 0 ↑k * (y.ofLp 0 * y.ofLp 0 + y.ofLp 1 * y.ofLp 1 + (y.ofLp 2 - gc 0 ↑k) * (y.ofLp 2 - gc 0 ↑k)) ≤ 0
  exact mul_nonpos_of_nonpos_of_nonneg (by linarith [(F_ge F 0 two_pos k k.2).1]) (by simp only [← sq]; /-> ⊢ 0 ≤ y.ofLp 0 ^ 2 + y.ofLp 1 ^ 2 + (y.ofLp 2 - gc 0 ↑k) ^ 2 -/ positivity)

lemma dd_GY (g f p q v y) : dd v (GY g f p q) y = 2*(y 0*v 0+y 1*v 1)*GY g f (p+1) q y+v 2*GY g f p (q+1) y := by
  have c : ∀ k, HasDerivAt (fun t : ℝ => (y+t•v) k) (v k) 0 := fun k => (hasDerivAt_mul_const (v k)).const_add (y k)
  refine dd_eq (GY_sm ..) ((GF_d g f p q (((c 0).fun_mul (c 0)).fun_add ((c 1).fun_mul (c 1))) (c 2)).congr_deriv ?_)
  --> ⊢ GF g f (p + 1) q ((y + 0 • v).ofLp 0 * (y + 0 • v).ofLp 0 + (y + 0 • v).ofLp 1 * (y + 0 • v).ofLp 1) ((y + 0 • v).ofLp 2) * (v.ofLp 0 * (y + 0 • v).ofLp 0 + (y + 0 • v).ofLp 0 * v.ofLp 0 + (v.ofLp 1 * (y + 0 • v).ofLp 1 + (y + 0 • v).ofLp 1 * v.ofLp 1)) + GF g f p (q + 1) ((y + 0 • v).ofLp 0 * (y + 0 • v).ofLp 0 + (y + 0 • v).ofLp 1 * (y + 0 • v).ofLp 1) ((y + 0 • v).ofLp 2) * v.ofLp 2 = …
  simp only [zero_smul, add_zero, GY]; /-> ⊢ GF g f (p + 1) q (y.ofLp 0 * y.ofLp 0 + y.ofLp 1 * y.ofLp 1) (y.ofLp 2) * (v.ofLp 0 * y.ofLp 0 + y.ofLp 0 * v.ofLp 0 + (v.ofLp 1 * y.ofLp 1 + y.ofLp 1 * v.ofLp 1)) + GF g f p (q + 1) (y.ofLp 0 * y.ofLp 0 + y.ofLp 1 * y.ofLp 1) (y.ofLp 2) * v.ofLp 2 = … * GF g f (p + 1) q (y.ofLp 0 * y.ofLp 0 + y.ofLp 1 * y.ofLp 1) (y.ofLp 2) + v.ofLp 2 * GF g f p (q + 1) (y.ofLp 0 * y.ofLp 0 + y.ofLp 1 * y.ofLp 1) (y.ofLp 2) -/ ring

def ww (y : Space) : ℝ := pW*(y 0*y 0+y 1*y 1+y 2*y 2)+GY 0 0 0 0 y+lam/2
def aa (y : Space) : ℝ := pCa*(y 0*y 0+y 1*y 1+y 2*y 2)+GY 0 1 0 0 y
def zz (y : Space) : ℝ := pCz*(y 2*(y 0*y 0+y 1*y 1+y 2*y 2))+GY 0 2 0 0 y
def et : Fin 3 → Space → ℝ := ![fun y => y 0*aa y, fun y => y 1*aa y, zz]
def UU (y : Space) : ℝ := GY 1 3 0 0 y+pU0

@[fun_prop] lemma ww_sm : ContDiff ℝ ∞ ww := by unfold ww; /-> ⊢ ContDiff ℝ ∞ fun y => pW * (y.ofLp 0 * y.ofLp 0 + y.ofLp 1 * y.ofLp 1 + y.ofLp 2 * y.ofLp 2) + GY 0 0 0 0 y + lam / 2 -/ fun_prop
@[fun_prop] lemma aa_sm : ContDiff ℝ ∞ aa := by unfold aa; /-> ⊢ ContDiff ℝ ∞ fun y => pCa * (y.ofLp 0 * y.ofLp 0 + y.ofLp 1 * y.ofLp 1 + y.ofLp 2 * y.ofLp 2) + GY 0 1 0 0 y -/ fun_prop
@[fun_prop] lemma zz_sm : ContDiff ℝ ∞ zz := by unfold zz; /-> ⊢ ContDiff ℝ ∞ fun y => pCz * (y.ofLp 2 * (y.ofLp 0 * y.ofLp 0 + y.ofLp 1 * y.ofLp 1 + y.ofLp 2 * y.ofLp 2)) + GY 0 2 0 0 y -/ fun_prop
@[fun_prop] lemma et_sm : ∀ k, ContDiff ℝ ∞ (et k)
  | 0 => (coord_sm 0).mul aa_sm
  | 1 => (coord_sm 1).mul aa_sm
  | 2 => zz_sm
@[fun_prop] lemma UU_c : Continuous UU := by unfold UU; /-> ⊢ Continuous fun y => GY 1 3 0 0 y + pU0 -/ fun_prop

lemma pgs (F : Facts) : PG ww ∧ ∀ k, PG (et k) := by
  have s := (((PG.coord 0).mul (.coord 0)).add ((PG.coord 1).mul (.coord 1))).add ((PG.coord 2).mul (.coord 2))
  --> s : PG fun y => y.ofLp 0 * y.ofLp 0 + y.ofLp 1 * y.ofLp 1 + y.ofLp 2 * y.ofLp 2
  have a : PG aa := ((PG.const _).mul s).add (GY_pg F ..)
  refine ⟨(((PG.const _).mul s).add (GY_pg F ..)).add (.const _), fun k => ?_⟩
  --> k : Fin 3
  fin_cases k
  --> ⊢ PG (et ((fun i => i) ⟨0, ⋯⟩))
  exacts [(PG.coord 0).mul a, (PG.coord 1).mul a, ((PG.const pCz).mul ((PG.coord 2).mul s)).add (GY_pg F 2 0 0)]

lemma dd_ww (v) : dd v ww = fun y => 2*(y 0*v 0+y 1*v 1)*(pW+GY 0 0 1 0 y)+v 2*(2*pW*y 2+GY 0 0 0 1 y) := by
  ext y; unfold ww; simp (disch := fun_prop) only [dd_add, dd_mul, dd_const, dd_coord, dd_GY]; /-> y : Space  ⊢ 0 * (y.ofLp 0 * y.ofLp 0 + y.ofLp 1 * y.ofLp 1 + y.ofLp 2 * y.ofLp 2) + pW * (v.ofLp 0 * y.ofLp 0 + y.ofLp 0 * v.ofLp 0 + (v.ofLp 1 * y.ofLp 1 + y.ofLp 1 * v.ofLp 1) + (v.ofLp 2 * y.ofLp 2 + y.ofLp 2 * v.ofLp 2)) + (… * GY 0 0 (0 + 1) 0 y + v.ofLp 2 * GY 0 0 0 (0 + 1) y) + 0 = 2 * (y.ofLp 0 * v.ofLp 0 + y.ofLp 1 * v.ofLp 1) * (pW + GY 0 0 1 0 y) + … -/ ring
lemma dd_aa (v y) : dd v aa y = 2*(y 0*v 0+y 1*v 1)*(pCa+GY 0 1 1 0 y)+v 2*(2*pCa*y 2+GY 0 1 0 1 y) := by
  unfold aa; simp (disch := fun_prop) only [dd_add, dd_mul, dd_const, dd_coord, dd_GY]; /-> ⊢ 0 * (y.ofLp 0 * y.ofLp 0 + y.ofLp 1 * y.ofLp 1 + y.ofLp 2 * y.ofLp 2) + pCa * (v.ofLp 0 * y.ofLp 0 + y.ofLp 0 * v.ofLp 0 + (v.ofLp 1 * y.ofLp 1 + y.ofLp 1 * v.ofLp 1) + (v.ofLp 2 * y.ofLp 2 + y.ofLp 2 * v.ofLp 2)) + (… * GY 0 1 (0 + 1) 0 y + v.ofLp 2 * GY 0 1 0 (0 + 1) y) = 2 * (y.ofLp 0 * v.ofLp 0 + y.ofLp 1 * v.ofLp 1) * (pCa + GY 0 1 1 0 y) + … -/ ring
lemma dd_e2 (v y) : dd v (et 2) y = 2*(y 0*v 0+y 1*v 1)*(pCz*y 2+GY 0 2 1 0 y)+v 2*(pCz*(y 0*y 0+y 1*y 1+3*y 2*y 2)+GY 0 2 0 1 y) := by
  change dd v zz y = _
  --> ⊢ dd v zz y = …
  unfold zz; simp (disch := fun_prop) only [dd_add, dd_mul, dd_const, dd_coord, dd_GY]; ring
lemma dd_e0 (v y) : dd v (et 0) y = v 0*aa y+y 0*dd v aa y := (dd_mul (coord_sm 0) aa_sm).trans (by rw [dd_coord])
lemma dd_e1 (v y) : dd v (et 1) y = v 1*aa y+y 1*dd v aa y := (dd_mul (coord_sm 1) aa_sm).trans (by rw [dd_coord])

def gam (y : Space) : ℝ := ww y-dv et y

lemma gam_eq : gam = fun y => ww y-2*aa y-(y 0*y 0+y 1*y 1)*(2*pCa+pCz+2*GY 0 1 1 0 y)-3*pCz*(y 2*y 2)-GY 0 2 0 1 y := by
  ext y; simp [gam, dv, Fin.sum_univ_three, dd_e0, dd_e1, dd_e2, dd_aa]; /-> y : Space  ⊢ ww y - (aa y + y.ofLp 0 * (2 * y.ofLp 0 * (pCa + GY 0 1 1 0 y)) + (aa y + y.ofLp 1 * (2 * y.ofLp 1 * (pCa + GY 0 1 1 0 y))) + (pCz * (y.ofLp 0 * y.ofLp 0 + y.ofLp 1 * y.ofLp 1 + 3 * y.ofLp 2 * y.ofLp 2) + GY 0 2 0 1 y)) = … -/ ring

@[fun_prop] lemma gam_sm : ContDiff ℝ ∞ gam := by rw [gam_eq]; /-> ⊢ ContDiff ℝ ∞ fun y => ww y - 2 * aa y - (y.ofLp 0 * y.ofLp 0 + y.ofLp 1 * y.ofLp 1) * (2 * pCa + pCz + 2 * GY 0 1 1 0 y) - 3 * pCz * (y.ofLp 2 * y.ofLp 2) - GY 0 2 0 1 y -/ fun_prop

lemma dd_gam (v) : dd v gam = fun y => 2*(y 0*v 0+y 1*v 1)*(pW-4*pCa-pCz+GY 0 0 1 0 y-4*GY 0 1 1 0 y-2*(y 0*y 0+y 1*y 1)*GY 0 1 2 0 y-GY 0 2 1 1 y)+
    v 2*((2*pW-4*pCa-6*pCz)*y 2+GY 0 0 0 1 y-2*GY 0 1 0 1 y-2*(y 0*y 0+y 1*y 1)*GY 0 1 1 1 y-GY 0 2 0 2 y) := by
  ext y; rw [gam_eq]; simp (disch := fun_prop) only [dd_add, dd_sub, dd_mul, dd_const, dd_coord, dd_GY, dd_ww, dd_aa]; /-> y : Space  ⊢ (long) -/ ring

lemma cy0 (φ r z) : cy φ r z 0 = r*Real.cos φ := rfl
lemma cy1 (φ r z) : cy φ r z 1 = r*Real.sin φ := rfl
lemma cy2 (φ r z) : cy φ r z 2 = z := rfl
lemma cy01 (φ r z) : cy φ r z 0*cy φ r z 0+cy φ r z 1*cy φ r z 1 = r^2 := by
  rw [cy0, cy1]; /-> ⊢ r * Real.cos φ * (r * Real.cos φ) + r * Real.sin φ * (r * Real.sin φ) = r ^ 2 -/ linear_combination r^2*Real.cos_sq_add_sin_sq φ
lemma GY_cy (g f p q φ r z) : GY g f p q (cy φ r z) = GF g f p q (r^2) z := by rw [GY, cy01, cy2]
lemma ww_cy (φ r z) : ww (cy φ r z) = xW r z+lam/2 := by rw [ww, cy01, cy2, GY_cy, xW]; /-> ⊢ pW * (r ^ 2 + z * z) + GF 0 0 0 0 (r ^ 2) z + lam / 2 = pW * (r * r + z * z) + GF 0 0 0 0 (r ^ 2) z + lam / 2 -/ ring
lemma aa_cy (φ r z) : aa (cy φ r z) = xAl r z := by rw [aa, cy01, cy2, GY_cy, xAl]; /-> ⊢ pCa * (r ^ 2 + z * z) + GF 0 1 0 0 (r ^ 2) z = pCa * (r * r + z * z) + GF 0 1 0 0 (r ^ 2) z -/ ring
lemma et_cy (φ r z) : vec et (cy φ r z) = cy φ (xAl r z*r) (xZe r z) := by
  ext k; fin_cases k
  --> ⊢ (vec et (cy φ r z)).ofLp ((fun i => i) ⟨0, ⋯⟩) = (cy φ (xAl r z * r) (xZe r z)).ofLp ((fun i => i) ⟨0, ⋯⟩)
  · simp [et, aa_cy, cy0]; /-> ⊢ r * Real.cos φ * xAl r z = xAl r z * r * Real.cos φ -/ ring
  --> ⊢ (vec et (cy φ r z)).ofLp ((fun i => i) ⟨1, ⋯⟩) = (cy φ (xAl r z * r) (xZe r z)).ofLp ((fun i => i) ⟨1, ⋯⟩)
  · simp [et, aa_cy, cy1]; /-> ⊢ r * Real.sin φ * xAl r z = xAl r z * r * Real.sin φ -/ ring
  --> ⊢ (vec et (cy φ r z)).ofLp ((fun i => i) ⟨2, ⋯⟩) = (cy φ (xAl r z * r) (xZe r z)).ofLp ((fun i => i) ⟨2, ⋯⟩)
  · simp [et, zz, cy01, cy2, GY_cy, xZe, sq]

lemma lap_gam (φ r z) : UU (cy φ r z)-(∑ k, dd (e3 k) (dd (e3 k) gam) (cy φ r z))/4-eF = xUe r z := by
  simp (disch := fun_prop) only [dd_gam, dd_add, dd_sub, dd_mul, dd_const, dd_coord, dd_GY]
  simp only [Fin.sum_univ_three, e3_apply, Fin.reduceEq, if_true, if_false, UU, GY_cy, cy01, xUe, Nat.reduceAdd]
  linear_combination -(GF 0 0 2 0 (r^2) z-6*GF 0 1 2 0 (r^2) z-2*r^2*GF 0 1 3 0 (r^2) z-GF 0 2 2 1 (r^2) z)*cy01 φ r z

lemma frame (φ a b : ℝ) : (Real.cos φ*a+Real.sin φ*b)^2+(-Real.sin φ*a+Real.cos φ*b)^2 = a^2+b^2 := by
  linear_combination (a^2+b^2)*Real.cos_sq_add_sin_sq φ

lemma deta (φ r z) (v : Fin 3 → ℝ) : ∑ k, ∑ l, dd (e3 k) (et l) (cy φ r z)*v k*v l =
    xRR r z*(Real.cos φ*v 0+Real.sin φ*v 1)^2+2*xRZ r z*(Real.cos φ*v 0+Real.sin φ*v 1)*v 2+xZZ r z*v 2^2+xAl r z*(-Real.sin φ*v 0+Real.cos φ*v 1)^2 := by
  simp only [Fin.sum_univ_three, dd_e0, dd_e1, dd_e2, dd_aa, e3_apply, Fin.reduceEq, if_true, if_false, GY_cy, cy01, aa_cy, xRR, xRZ, xZZ]
  simp only [cy0, cy1, cy2]
  linear_combination -xAl r z*frame φ (v 0) (v 1)

lemma hess (φ r z) (v : Space) : dd v (dd v ww) (cy φ r z) = 2*(pW+GF 0 0 1 0 (r^2) z)*(v 0^2+v 1^2)+4*r^2*GF 0 0 2 0 (r^2) z*(Real.cos φ*v 0+Real.sin φ*v 1)^2+
    4*r*GF 0 0 1 1 (r^2) z*(Real.cos φ*v 0+Real.sin φ*v 1)*v 2+(2*pW+GF 0 0 0 2 (r^2) z)*v 2^2 := by
  simp (disch := fun_prop) only [dd_ww, dd_add, dd_mul, dd_const, dd_coord, dd_GY]
  simp only [cy0, cy1, cy2, GY_cy, Nat.reduceAdd]; ring

def DD : Den := fun r z x y w f => (xW r z/2+lam/2-16*eH-eF)*(x^2+y^2+w^2)-(xRR r z*x^2+2*xRZ r z*x*y+xZZ r z*y^2+xAl r z*w^2)+(xUe r z+eF/(2*max r (fr 0)))*f^2

lemma one_red (F : Facts) {f} (t : Test f) : ∃ a G H, HI (q1 (fun y => ww y+(lam/2-32*eH)) gam UU et f) a ∧ HI H a ∧ Continuous G ∧ Fr DD f G ∧ ∀ y, G y ≤ H y := by
  have s := t.sm
  --> s : ContDiff ℝ ∞ f
  have c := t.cont
  --> c : Continuous f
  have wc := ww_sm.continuous
  --> wc : Continuous ww
  have d0 := (F_grid F).1
  --> d0 : 0 < fr 0
  obtain ⟨H, hH, l⟩ := hole d0 t
  --> H : Space → ℝ;  hH : HI H 0
  --> l : ∀ (y : Space), f y ^ 2 / (2 * max (√(y.ofLp 0 ^ 2 + y.ofLp 1 ^ 2)) (fr 0)) - k3 f y - f y ^ 2 ≤ H y
  have qc : Continuous (q1 (fun y => ww y+(lam/2-32*eH)) gam UU et f) := by unfold q1 o1; /-> ⊢ Continuous fun y => … y / 2 * ∑ k, (fun k => dd (e3 k) f y) k ^ 2 - ∑ k, ∑ l, dd (e3 k) (et l) y * (fun k => dd (e3 k) f y) k * (fun k => dd (e3 k) f y) l + (1 / 2 * ∑ k, dd (e3 k) gam y * (fun k => dd (e3 k) f y) k) * f y + UU y * f y ^ 2 -/ fun_prop
  have I := hi (qc.integrable_of_hasCompactSupport (HasCompactSupport.intro t.cs fun y h => by simp [q1, o1, dd_out h, image_eq_zero_of_notMem_tsupport h]))
  --> I : HI (q1 (fun y => ww y + (lam / 2 - 32 * eH)) gam UU et f) (∫ (x : Space), q1 (fun y => ww y + (lam / 2 - 32 * eH)) gam UU et f x)
  have J := (I.sub ((ibp3 (X := fun k => dd (e3 k) gam) (fun k => by fun_prop) t).mul (1/4))).add (hH.mul eF)
  --> J : HI (fun x => q1 (fun y => ww y + (lam / 2 - 32 * eH)) gam UU et f x - 1 / 4 * ∑ k, (dd (e3 k) (dd (e3 k) gam) x * f x ^ 2 + 2 * dd (e3 k) gam x * dd (e3 k) f x * f x) + eF * H x) ((∫ (x : Space), q1 (fun y => ww y + (lam / 2 - 32 * eH)) gam UU et f x) - 1 / 4 * 0 + eF * 0)
  rw [mul_zero, mul_zero, sub_zero, add_zero] at J
  --> J : HI (fun x => q1 (fun y => ww y + (lam / 2 - 32 * eH)) gam UU et f x - 1 / 4 * ∑ k, (dd (e3 k) (dd (e3 k) gam) x * f x ^ 2 + 2 * dd (e3 k) gam x * dd (e3 k) f x * f x) + eF * H x) (∫ (x : Space), q1 (fun y => ww y + (lam / 2 - 32 * eH)) gam UU et f x)
  refine ⟨_, _, _, I, J, ?_, ?_, fun y => add_le_add le_rfl (mul_le_mul_of_nonneg_left (l y) (F_par F).2.2.1.le)⟩
  --> ⊢ Continuous fun y => q1 … gam UU et f y - 1 / 4 * ∑ k, (dd (e3 k) (dd (e3 k) gam) y * f y ^ 2 + 2 * dd (e3 k) gam y * dd (e3 k) f y * f y) + eF * (f y ^ 2 / (2 * max (√(y.ofLp 0 ^ 2 + y.ofLp 1 ^ 2)) (fr 0)) - k3 f y - f y ^ 2)
  · unfold k3; /-> ⊢ Continuous fun y => … + eF * (… - ∑ k, dd (e3 k) f y ^ 2 - f y ^ 2) -/ fun_prop (disch := intro _; /-> x✝ : Space  ⊢ 2 * max (√(x✝.ofLp 0 ^ 2 + x✝.ofLp 1 ^ 2)) (fr 0) ≠ 0 -/ positivity)
  --> ⊢ Fr DD f fun y => q1 … gam UU et f y - 1 / 4 * ∑ k, (dd (e3 k) (dd (e3 k) gam) y * f y ^ 2 + 2 * dd (e3 k) gam y * dd (e3 k) f y * f y) + eF * (f y ^ 2 / (2 * max (√(y.ofLp 0 ^ 2 + y.ofLp 1 ^ 2)) (fr 0)) - k3 f y - f y ^ 2)
  intro φ r z r0
  --> φ r z : ℝ;  r0 : 0 ≤ r
  --> ⊢ (fun y => …) (cy φ r z) = DD r z (dd (cy φ 1 0) f (cy φ r z)) (dd (cy φ 0 1) f (cy φ r z)) (dd (tg φ) f (cy φ r z)) (f (cy φ r z))
  have a := deta φ r z fun k => dd (e3 k) f (cy φ r z)
  have b := lap_gam φ r z
  --> b : UU (cy φ r z) - (∑ k, dd (e3 k) (dd (e3 k) gam) (cy φ r z)) / 4 - eF = xUe r z
  have e : √(cy φ r z 0^2+cy φ r z 1^2) = r := rho_cy r0 φ z
  rw [dd_exp f (cy φ 1 0), dd_exp f (cy φ 0 1), dd_exp f (tg φ)]
  --> ⊢ … = DD r z (∑ k, (cy φ 1 0).ofLp k * dd (e3 k) f (cy φ r z)) (∑ k, (cy φ 0 1).ofLp k * dd (e3 k) f (cy φ r z)) (∑ k, (tg φ).ofLp k * dd (e3 k) f (cy φ r z)) (f (cy φ r z))
  simp only [DD, q1, o1, a, ← b, e, ww_cy, k3]
  simp only [Fin.sum_univ_three, tg, cy0, cy1, cy2, Real.cos_add_pi_div_two, Real.sin_add_pi_div_two]
  linear_combination -(xW r z/2+lam/2-16*eH-eF)*frame φ (dd (e3 0) f (cy φ r z)) (dd (e3 1) f (cy φ r z))

lemma scaled_eq (Z) : scaled Z = [0, 1, 2, 3].map fun n => (Z*qA n, ax (zA n)) := by
  simp [scaled, nuclei, qA, zA, ax, div_eq_mul_inv, mul_assoc]

lemma Vn_eq (Z y) : Vn (scaled Z) y = Z*∑ A ∈ range 4, qA A*(1/‖y-ax (zA A)‖) := by
  simp [Vn, scaled_eq, Finset.sum_range_succ]; /-> ⊢ Z * qA 0 / ‖y - ax (zA 0)‖ + (Z * qA 1 / ‖y - ax (zA 1)‖ + (Z * qA 2 / ‖y - ax (zA 2)‖ + Z * qA 3 / ‖y - ax (zA 3)‖)) = Z * (qA 0 * ‖y - ax (zA 0)‖⁻¹ + qA 1 * ‖y - ax (zA 1)‖⁻¹ + qA 2 * ‖y - ax (zA 2)‖⁻¹ + qA 3 * ‖y - ax (zA 3)‖⁻¹) -/ ring

lemma Vd_eq (Z y v) : Vd (scaled Z) y v = Z*∑ A ∈ range 4, qA A*cd (y-ax (zA A)) v := by
  simp [Vd, scaled_eq, Finset.sum_range_succ]; /-> ⊢ Z * qA 0 * cd (y - ax (zA 0)) v + (Z * qA 1 * cd (y - ax (zA 1)) v + (Z * qA 2 * cd (y - ax (zA 2)) v + Z * qA 3 * cd (y - ax (zA 3)) v)) = Z * (qA 0 * cd (y - ax (zA 0)) v + qA 1 * cd (y - ax (zA 1)) v + qA 2 * cd (y - ax (zA 2)) v + qA 3 * cd (y - ax (zA 3)) v) -/ ring

lemma et_zero (F : Facts) {n} (h : n < 4) (k) : et k (ax (zA n)) = 0 := by
  fin_cases k
  --> ⊢ et ((fun i => i) ⟨0, ⋯⟩) (ax (zA n)) = 0
  · simp [et, ax]
  --> ⊢ et ((fun i => i) ⟨1, ⋯⟩) (ax (zA n)) = 0
  · simp [et, ax]
  --> ⊢ et ((fun i => i) ⟨2, ⋯⟩) (ax (zA n)) = 0
  have := elim zL zE (fun n a k => by rw [zE]; rfl) (F_zE F) 4 le_rfl n h 4
  --> this : ∑ m ∈ range (gn 0 + 1), zL n m * zE 4 4 m = 0
  rw [← this, Finset.sum_range_succ, add_comm]
  --> ⊢ et ((fun i => i) ⟨2, ⋯⟩) (ax (zA n)) = zL n (gn 0) * zE 4 4 (gn 0) + ∑ x ∈ range (gn 0), zL n x * zE 4 4 x
  change zz _ = _
  --> ⊢ zz (ax (zA n)) = zL n (gn 0) * zE 4 4 (gn 0) + ∑ x ∈ range (gn 0), zL n x * zE 4 4 x
  unfold zz GY GF; congr 1
  --> ⊢ pCz * ((ax (zA n)).ofLp 2 * ((ax (zA n)).ofLp 0 * (ax (zA n)).ofLp 0 + (ax (zA n)).ofLp 1 * (ax (zA n)).ofLp 1 + (ax (zA n)).ofLp 2 * (ax (zA n)).ofLp 2)) = zL n (gn 0) * zE 4 4 (gn 0)
  · simp [ax, zL, pCz]; /-> ⊢ zE 4 4 (gn 0) * (zA n * (zA n * zA n)) = zA n ^ 3 * zE 4 4 (gn 0) -/ ring
  --> ⊢ ∑ k ∈ range (gn 0), gC 0 2 0 k * (her 0 (gm 0 k * ((ax (zA n)).ofLp 2 - gc 0 k)) (gm 0 k) * Real.exp (-ge 0 k * ((ax (zA n)).ofLp 0 * (ax (zA n)).ofLp 0 + (ax (zA n)).ofLp 1 * (ax (zA n)).ofLp 1 + ((ax (zA n)).ofLp 2 - gc 0 k) ^ 2))) = …
  · exact Finset.sum_congr rfl fun k hk => by simp [ax, zL, Finset.mem_range.1 hk, gC, gW, her0, mul_comm]

lemma bVC (m l) : bV (max m l) (min m l) = bV m l ∧ bC (max m l) (min m l) = bC m l := by
  rcases le_total m l with h | h
  --> h : m ≤ l
  · rw [max_eq_right h, min_eq_left h]; unfold bV bC; /-> ⊢ bv l * bv m / (bv l + bv m) = bv m * bv l / (bv m + bv l) ∧ (bv m * bc l + bv l * bc m) / (bv l + bv m) = (bv l * bc m + bv m * bc l) / (bv m + bv l) -/ constructor <;> ring
  --> h : l ≤ m
  · simp [h]

lemma bI_eq (m l r s) : bI m l r s = cbo (bV m l+bV r s) ((bC m l-bC r s)^2) := by
  have L : ∀ m l r s, l ≤ m → s ≤ r → bL m l r s = cbo (bV m l+bV r s) ((bC m l-bC r s)^2) := fun m l r s a b => by
    --> a : l ≤ m;  b : s ≤ r  ⊢ bL m l r s = cbo (bV m l + bV r s) ((bC m l - bC r s) ^ 2)
    unfold bL; split_ifs with c
    --> c : r ≤ m  ⊢ bK m l r s = cbo (bV m l + bV r s) ((bC m l - bC r s) ^ 2)
    · exact if_pos ⟨a, b, c⟩
    --> c : ¬r ≤ m  ⊢ bK r s m l = cbo (bV m l + bV r s) ((bC m l - bC r s) ^ 2)
    · rw [bK, if_pos ⟨b, a, by omega⟩]; /-> ⊢ cbo (bV r s + bV m l) ((bC r s - bC m l) ^ 2) = cbo (bV m l + bV r s) ((bC m l - bC r s) ^ 2) -/ congr 1 <;> ring
  rw [bI, L _ _ _ _ min_le_max min_le_max]; /-> ⊢ cbo (bV (max m l) (min m l) + bV (max r s) (min r s)) ((bC (max m l) (min m l) - bC (max r s) (min r s)) ^ 2) = … -/ simp only [(bVC _ _).1, (bVC _ _).2]

lemma bJ_eq (a b e f) : bJ a b e f = ∑ m ∈ range NB, ∑ l ∈ range NB, bD a b m l*∑ r ∈ range NB, ∑ s ∈ range NB, bD e f r s*cbo (bV m l+bV r s) ((bC m l-bC r s)^2) := by
  simp only [bJ, bP, min_le_max, if_true, bI_eq, (bVC _ _).1, (bVC _ _).2]

lemma energy_le (F : Facts) (Z) : EE 10 (scaled Z) ≤ eTU-Z*eVt := by
  refine rhf NB bv bc qA zA (fun a m => bE a a m/√(bN a)) bD (fun _ _ _ _ => rfl) (fun m h => F_bv F m (Finset.mem_range.1 h)) bJ bJ_eq ?_ _ Z (Vn_eq Z)
  --> ⊢ ∀ b < 5, ∀ a ≤ b, ∑ m ∈ range NB, ∑ l ∈ range NB, bD a b m l = if a = b then 1 else 0
  intro b hb a ha
  --> b : ℕ;  hb : b < 5;  a : ℕ;  ha : a ≤ b
  have e : ∑ m ∈ range NB, ∑ l ∈ range NB, bD a b m l = (∑ m ∈ range NB, (∑ l ∈ range NB, bE a a l*bS l m)*bE b b m)/(√(bN a)*√(bN b)) := by
    rw [Finset.sum_comm]; simp only [Finset.sum_mul, Finset.sum_div, bD]
    --> ⊢ ∑ y ∈ range NB, ∑ x ∈ range NB, bE a a x / √(bN a) * (bE b b y / √(bN b)) * bS x y = ∑ x ∈ range NB, ∑ i ∈ range NB, bE a a i * bS i x * bE b b x / (√(bN a) * √(bN b))
    exact Finset.sum_congr rfl fun _ _ => Finset.sum_congr rfl fun _ _ => by ring
  rw [e]; split_ifs with c
  --> c : a = b
  --> ⊢ (∑ m ∈ range NB, (∑ l ∈ range NB, bE a a l * bS l m) * bE b b m) / (√(bN a) * √(bN b)) = 1
  · have := F_bN F b hb
    --> this : 0 < bN b
    rw [c, Real.mul_self_sqrt this.le]; /-> ⊢ (∑ m ∈ range NB, (∑ l ∈ range NB, bE b b l * bS l m) * bE b b m) / bN b = 1 -/ exact div_self this.ne'
  --> c : ¬a = b
  --> ⊢ (∑ m ∈ range NB, (∑ l ∈ range NB, bE a a l * bS l m) * bE b b m) / (√(bN a) * √(bN b)) = 0
  · rw [elim (fun n m => ∑ l ∈ range NB, bE n n l*bS l m) bE (fun n a k => by rw [bE]; rfl) (F_bN F) b hb.le a (by omega) b, zero_div]
end Bd
end


/-! ## Part C4 -/
noncomputable section
namespace Bd
open MeasureTheory Filter Topology
open scoped ContDiff RealInnerProductSpace
open Finset (range)
open Numerics

lemma Pt.p0 {σ i j U V R Z} (h : Pt 0 σ i j U V R Z) : Pt0 σ i j U V R Z := by simpa [Pt] using h
lemma Pt.p2 {σ i j U V R Z} (h : Pt 2 σ i j U V R Z) : Pt2 σ i j U V R Z := by simpa [Pt] using h
lemma Pt.p3 {σ i j U V R Z} (h : Pt 3 σ i j U V R Z) : Pt3 σ i j U V R Z := by simpa [Pt] using h
lemma tl0 : tlo 0 ≤ (1:ℝ)⁻¹ ∧ (1:ℝ)⁻¹ ≤ thi 0 := by norm_num [tlo, thi]

lemma Loc.p0 (F : Facts) {R Z k t U V} (L : Loc R Z k t U V) : Pt0 (sL k) t 0 U V R Z := (L.rect ((F_m0 F t L.ht).resolve_left (not_not.2 L.h0))).p0

lemma deta_le (F : Facts) {r} (r0 : 0 ≤ r) (z x y w) : xRR r z*x^2+2*xRZ r z*x*y+xZZ r z*y^2+xAl r z*w^2 ≤ (xW r z/2+lam/4+pkk)*(x^2+y^2+w^2) := by
  obtain ⟨k, t, U, V, L⟩ := cover F r0 z
  --> k t : ℕ;  U V : ↑UI;  L : Loc r z k t U V
  obtain ⟨_, _, _, a, b, _⟩ := L.p0 F
  --> left✝² : 0 < xW r z;  left✝¹ : 0 < xW r z + lam / 2 - sL k ^ 2 * bil (fun k => nw 0 (cn t k)) ↑U ↑V
  --> left✝ : √((xAl r z * r - sL k ^ 3 * bil (fun k => ner 0 (cn t k)) ↑U ↑V) ^ 2 + (xZe r z - sL k ^ 3 * bil (fun k => nze 0 (cn t k)) ↑U ↑V) ^ 2) ≤ sL k ^ 3 * min (min (ne1 0 (cn t 0)) (ne1 0 (cn t 1))) (min (ne1 0 (cn t 2)) (ne1 0 (cn t 3)))
  --> a : PD (1 / 2 * xW r z + (lam / 4 + pkk) - xRR r z) (xRZ r z) (1 / 2 * xW r z + (lam / 4 + pkk) - xZZ r z)
  --> b : 0 < 1 / 2 * xW r z + (lam / 4 + pkk) - xAl r z
  --> right✝ : 0 < 2 * GF 0 0 1 0 (r ^ 2) z + (pC2 + 2 * pW) ∧ PD (2 * GF 0 0 1 0 (r ^ 2) z + (pC2 + 2 * pW) + 4 * (r * r * GF 0 0 2 0 (r ^ 2) z)) (2 * (r * GF 0 0 1 1 (r ^ 2) z)) (GF 0 0 0 2 (r ^ 2) z + (pC2 + 2 * pW))
  linear_combination a x (-y)+w^2*b.le

lemma DD_out (F : Facts) (s t) (s0 : 0 ≤ s) (h : ¬((fr 0 < s ∧ s ≤ fr FN) ∧ fz 0 < t ∧ t ≤ fz FM)) (x y w f) : 0 ≤ DD s t x y w f := by
  obtain ⟨_, _, e0, _, _, p⟩ := F_par F
  --> left✝³ : 0 < lam;  left✝² : 0 < eH;  e0 : 0 < eF;  left✝¹ : pkk < 0;  left✝ : 0 < pC2
  --> p : pkk + 16 * eH + eF < lam / 4
  have d0 := (F_grid F).1
  --> d0 : 0 < fr 0
  suffices 0 ≤ xUe s t+eF/(2*max s (fr 0)) by unfold DD; /-> this : 0 ≤ xUe s t + eF / (2 * max s (fr 0))  ⊢ 0 ≤ (xW s t / 2 + lam / 2 - 16 * eH - eF) * (x ^ 2 + y ^ 2 + w ^ 2) - (xRR s t * x ^ 2 + 2 * xRZ s t * x * y + xZZ s t * y ^ 2 + xAl s t * w ^ 2) + (xUe s t + eF / (2 * max s (fr 0))) * f ^ 2 -/ linear_combination deta_le F s0 t x y w+f^2*this+(x^2+y^2+w^2)*p.le
  obtain ⟨k, n, U, V, L⟩ := cover F s0 t
  --> k n : ℕ;  U V : ↑UI;  L : Loc s t k n U V
  rcases (F_m2 F n L.ht).resolve_left (not_not.2 L.h0) with ⟨a, b, c, d⟩ | a
  --> a : tk n 1 = 0;  b : bx n 1 ≤ fr FN;  c : fz 0 < bx n 2;  d : bx n 3 ≤ fz FM
  · obtain ⟨_, _, i1, i2, i3⟩ := L.h1 a
    --> left✝¹ : k = 0;  left✝ : bx n 0 ≤ s;  i1 : s ≤ bx n 1;  i2 : bx n 2 ≤ t;  i3 : t ≤ bx n 3
    have e : s ≤ fr 0 := not_lt.1 fun g => h ⟨⟨g, i1.trans b⟩, c.trans_le i2, i3.trans d⟩
    obtain ⟨U, hU⟩ := li_ex s0 e
    --> L : Loc s t k n U✝ V;  hU : s = li 0 (fr 0) ↑U
    obtain ⟨V, hV⟩ := li_ex (c.le.trans i2) (i3.trans d)
    --> L : Loc s t k n U✝ V✝;  hV : t = li (fz 0) (fz FM) ↑V
    have : Pt2 1 0 1 U V s t := Pt.p2 (rect_ok F (F_hole F) U V le_rfl tl0 (hU.trans (one_mul _).symm) (hV.trans (one_mul _).symm) (by simp))
    rw [max_eq_right e]; apply le_of_lt; /-> ⊢ 0 < xUe s t + eF / (2 * fr 0) -/ simpa [Pt2] using this
  --> a : rect 0 1 2 (tk n 1) 0 0 (bx n 0) (bx n 1) (bx n 2) (bx n 3) = 0
  · have : Pt2 (sL k) 0 0 U V s t := (L.rect a).p2
    have : 0 < xUe s t := by simpa [Pt2] using this
    positivity

lemma o10 : (1.0:ℝ) = 1 := by norm_num
lemma o00 : (0.0:ℝ) = 0 := by norm_num
lemma fQ_eq (i j) : fQ i j = Qm (fe i j 0) (fe i j 1) (fe i j 2) (fe i j 3) (fV i j) (ftau i j) := by
  funext p q; /-> p q : ℕ  ⊢ fQ i j p q = Qm (fe i j 0) (fe i j 1) (fe i j 2) (fe i j 3) (fV i j) (ftau i j) p q -/ simp only [fQ, Qm, fL, Lm, fdet, o10, o00]
lemma fW_eq (i j) : fW i j = Wm (fe i j 4) (fr i) (fr (i+1)) := by simp only [fW, Wm]

lemma DD_cell (F : Facts) (i) (hi : i < FN) (j) (hj : j < FM) : Cell DD (fr i) (fr (i+1)) (fz j) (fz (j+1)) (fQ i j) (fW i j) := by
  obtain ⟨d0, gr, gz⟩ := F_grid F
  --> d0 : 0 < fr 0;  gr : ∀ i < FN, fr i < fr (i + 1);  gz : ∀ j < FM, fz j < fz (j + 1)
  have l := Grid.le gr i hi.le
  --> l : fr 0 ≤ fr i
  have P := F_fpos F i hi j hj
  --> P : 0 ≤ fV i j ∧ ∀ k < 4, 0 < fe i j 0 k ∧ 0 < fdet i j k ∧ 0 < fe i j 3 k ∧ 0 < fe i j 4 k
  rw [fQ_eq, fW_eq]
  --> ⊢ Cell DD (fr i) (fr (i + 1)) (fz j) (fz (j + 1)) (Qm (fe i j 0) (fe i j 1) (fe i j 2) (fe i j 3) (fV i j) (ftau i j)) (Wm (fe i j 4) (fr i) (fr (i + 1)))
  refine cell (a := fe i j 0) (b := fe i j 1) (c := fe i j 2) (U := fe i j 3) (T := fe i j 4) (ftau i j) (d0.trans_le l) (gr i hi).le P.1 P.2 fun u v x y w f => ?_
  --> u v : ↑UI;  x y w f : ℝ  ⊢ (long)
  obtain ⟨a, b, c⟩ : Pt3 1 i j u v (li (fr i) (fr (i+1)) u) (li (fz j) (fz (j+1)) v) :=
    Pt.p3 (rect_ok F (F_m3 F j hj i hi) u v le_rfl tl0 (one_mul _).symm (one_mul _).symm (by simp))
  have m := l.trans (li_ge (gr i hi).le u)
  --> m : fr 0 ≤ li (fr i) (fr (i + 1)) ↑u  ⊢ (long)
  have p := sub_pos.2 (gr i hi); have q := sub_pos.2 (gz j hj)
  --> p : 0 < fr (i + 1) - fr i;  q : 0 < fz (j + 1) - fz j  ⊢ (long)
  generalize li (fr i) (fr (i+1)) u = R at *; generalize li (fz j) (fz (j+1)) v = Z at *
  --> R : ℝ;  m : fr 0 ≤ R;  Z : ℝ
  --> a : PD (… * (R * (1 / 2 * xW R Z + (lam / 2 - 16 * eH - eF) - xRR R Z)) - …) (R * xRZ R Z + …) (… * (R * (1 / 2 * xW R Z + (lam / 2 - 16 * eH - eF) - xZZ R Z)) - …)
  --> b : 0 < … * (R * xUe R Z + eF / 2) - …
  --> c : 0 < … * (1 / 2 * xW R Z + (lam / 2 - 16 * eH - eF) - xAl R Z) - …
  --> ⊢ (bil (fe i j 0) ↑u ↑v + fV i j / 9) * ((fr (i + 1) - fr i) * x) ^ 2 + 2 * bil (fe i j 1) ↑u ↑v * ((fr (i + 1) - fr i) * x) * ((fz (j + 1) - fz j) * y) + (bil (fe i j 2) ↑u ↑v + fV i j / 9) * ((fz (j + 1) - fz j) * y) ^ 2 + (bil (fe i j 3) ↑u ↑v - fV i j) * f ^ 2 + bil (fe i j 4) ↑u ↑v * R * w ^ 2 ≤ (fr (i + 1) - fr i) * (fz (j + 1) - fz j) * (R * DD R Z x y w f)
  generalize fr (i+1)-fr i = hr at *; generalize fz (j+1)-fz j = hz at *
  --> hr : ℝ;  p : 0 < hr;  hz : ℝ;  q : 0 < hz;  a : PD (hz / hr * … - …) … (hr / hz * … - …)
  --> b : 0 < hr * hz * (R * xUe R Z + eF / 2) - (1 ^ 0 * bil (fun k => fe i j 3 k) ↑u ↑v - fV i j)
  --> c : 0 < hr * hz * (1 / 2 * xW R Z + (lam / 2 - 16 * eH - eF) - xAl R Z) - 1 ^ 0 * bil (fun k => fe i j 4 k) ↑u ↑v
  --> ⊢ (bil (fe i j 0) ↑u ↑v + fV i j / 9) * (hr * x) ^ 2 + 2 * bil (fe i j 1) ↑u ↑v * (hr * x) * (hz * y) + (bil (fe i j 2) ↑u ↑v + fV i j / 9) * (hz * y) ^ 2 + … + bil (fe i j 4) ↑u ↑v * R * w ^ 2 ≤ hr * hz * (R * DD R Z x y w f)
  have R0 := d0.trans_le m
  --> R0 : 0 < R
  rw [DD, max_eq_left m, ← sub_nonneg]
  --> ⊢ 0 ≤ hr * hz * (R * ((xW R Z / 2 + lam / 2 - 16 * eH - eF) * (x ^ 2 + y ^ 2 + w ^ 2) - (xRR R Z * x ^ 2 + 2 * xRZ R Z * x * y + xZZ R Z * y ^ 2 + xAl R Z * w ^ 2) + (xUe R Z + eF / (2 * R)) * f ^ 2)) - (… + bil (fe i j 4) ↑u ↑v * R * w ^ 2)
  refine (add_nonneg (add_nonneg (a (hr*x) (-hz*y)) (mul_nonneg b.le (sq_nonneg f))) (mul_nonneg (mul_pos c R0).le (sq_nonneg w))).trans (le_of_eq ?_)
  field_simp; ring

lemma ric_ok (F : Facts) (e) (h : e < 2) : Ric FN FM FK (fQe e) (fge e) := by
  refine ric (P := fR e) (fun p hp q => ?_) (fun p q => ?_) fun j hj x => ?_
  --> p : ℕ;  hp : p < FN;  q : ℕ  ⊢ fR e 0 p q = 0
  · norm_num [fR, hp, hp.not_ge]
  --> p q : ℕ  ⊢ fR e FM p q = if p = q ∧ FN ≤ p then -1 else 0
  · norm_num [fR]
  --> j : ℕ;  hj : j < FM;  x : ℕ → ℝ
  --> ⊢ 0 ≤ qf (4 * (FN + FK) + 1) (SM FN FK (fun x => fQe e x j) (fR e j) (fR e (j + 1)) fun k => LL FN (fun x => fge e k x j) k) x
  · simpa only [qf, SM, LL, fS, fLL, o10, o00] using F_ric F j hj e h x

lemma one_ok (F : Facts) : ∃ (g : Fin FK → Space → ℝ) (G : Fin FK → ℝ), (∀ k, Measurable (g k)) ∧ (∀ k, Integrable (g k)) ∧ (∀ k, HI (fun y => g k y^2) (G k)) ∧
    lam*eTU+2*∑ k, G k < 10*c00 ∧ ∀ f, Test f → ∃ a, HI (q1 (fun y => ww y+(lam/2-32*eH)) gam UU et f) a ∧ 0 ≤ a+∑ k, (∫ y, g k y*f y)^2 := by
  obtain ⟨d0, gr, gz⟩ := F_grid F
  --> d0 : 0 < fr 0;  gr : ∀ i < FN, fr i < fr (i + 1);  gz : ∀ j < FM, fz j < fz (j + 1)
  choose g G a b c d e using fun k => rankf (N := FN) (M := FM) d0 gr gz (fg k)
  --> g : ℕ → Space → ℝ;  G : ℕ → ℝ;  a : ∀ (k : ℕ), Measurable (g k)
  --> b : ∀ (k : ℕ), Integrable (g k) volume;  c : ∀ (k : ℕ), HI (fun y => g k y ^ 2) (G k)
  --> d : ∀ (k : ℕ), G k ≤ ∑ q ∈ range FN ×ˢ range FM, (fg k q.1 q.2 / (fr (q.1 + 1) - fr q.1)) ^ 2 / (fz (q.2 + 1) - fz q.2) * Real.log (fr (q.1 + 1) / fr q.1)
  --> e : ∀ (k : ℕ) (f : Space → ℝ), Continuous f → (∫ (y : Space), g k y * f y) ^ 2 = 2 * Real.pi * (∑ q ∈ range FN ×ˢ range FM, fg k q.1 q.2 * md f (fr q.1) (fr (q.1 + 1)) (fz q.2) (fz (q.2 + 1)) 1) ^ 2
  refine ⟨fun k => g k, fun k => G k, fun k => a k, fun k => b k, fun k => c k, ?_, fun f t => ?_⟩
  --> ⊢ lam * eTU + 2 * ∑ k, (fun k => G ↑k) k < 10 * c00
  · simp only [Finset.sum_product] at d
    --> d : ∀ (k : ℕ), G k ≤ ∑ x ∈ range FN, ∑ x_1 ∈ range FM, (fg k x x_1 / (fr (x + 1) - fr x)) ^ 2 / (fz (x_1 + 1) - fz x_1) * Real.log (fr (x + 1) / fr x)
    rw [← Finset.sum_range]; /-> ⊢ lam * eTU + 2 * ∑ i ∈ range FK, G i < 10 * c00 -/ linarith [F_sum F, Finset.sum_le_sum (s := range FK) fun k _ => d k]
  --> f : Space → ℝ;  t : Test f  ⊢ ∃ a, … ∧ 0 ≤ a + ∑ k, (∫ (y : Space), (fun k => g ↑k) k y * f y) ^ 2
  obtain ⟨a, G, H, h1, h2, h3, h4, h5⟩ := one_red F t
  --> c : ∀ (k : ℕ), HI (fun y => g k y ^ 2) (G✝ k);  d : ∀ (k : ℕ), G✝ k ≤ …;  a : ℝ;  G H : Space → ℝ
  --> h1 : HI (q1 (fun y => ww y + (lam / 2 - 32 * eH)) gam UU et f) a;  h2 : HI H a;  h3 : Continuous G
  --> h4 : Fr DD f G;  h5 : ∀ (y : Space), G y ≤ H y
  refine ⟨a, h1, ?_⟩
  --> ⊢ 0 ≤ a + ∑ k, (∫ (y : Space), (fun k => g ↑k) k y * f y) ^ 2
  have := fem (K := FK) (g := fg) d0 gr gz (DD_cell F) (ric_ok F 0 two_pos) (ric_ok F 1 one_lt_two) (DD_out F) t.sm h3 h4 h2 h5
  --> this : 0 ≤ a + ∑ k ∈ range FK, 2 * Real.pi * (∑ q ∈ range FN ×ˢ range FM, fg k q.1 q.2 * md f (fr q.1) (fr (q.1 + 1)) (fz q.2) (fz (q.2 + 1)) 1) ^ 2
  rw [Finset.sum_range] at this
  --> this : 0 ≤ a + ∑ i, 2 * Real.pi * (∑ q ∈ range FN ×ˢ range FM, fg (↑i) q.1 q.2 * …) ^ 2
  simpa only [e _ f t.cont] using this

lemma gate_le {φ R Z α ζ c m q y : ℝ} (e0 : 0 < eH)
    (h : y = (√(R*R+(Z-c)*(Z-c)))⁻¹ ∨ y = 0 ∧ 0 < eH*eH-2*q*q*(α*(α*(R*R))+ζ*ζ+m*m*(R*R+(Z-c)*(Z-c)))) :
    q*(m*(1/‖cy φ R Z-ax c‖)+cd (cy φ R Z-ax c) (cy φ (α*R) ζ))-eH*(1/‖cy φ R Z-ax c‖)^2 ≤ y*(q*(m-(α*(R*R)+ζ*(Z-c))*(y*y))-eH*y) := by
  rw [show ax c = cy φ 0 c by simp [ax, cy], cy_sub, cd, cy_inner, cy_norm, sub_self, Real.cos_zero, sub_zero, sq R, sq (Z-c)]
  --> ⊢ q * (m * (1 / √(R * R + (Z - c) * (Z - c))) + -(R * (α * R) * 1 + (Z - c) * ζ) / √(R * R + (Z - c) * (Z - c)) ^ 3) - eH * (1 / √(R * R + (Z - c) * (Z - c))) ^ 2 ≤ …
  generalize Z-c = z at *
  --> z : ℝ
  --> h : y = (√(R * R + z * z))⁻¹ ∨ y = 0 ∧ 0 < eH * eH - 2 * q * q * (α * (α * (R * R)) + ζ * ζ + m * m * (R * R + z * z))
  --> ⊢ q * (m * (1 / √(R * R + z * z)) + -(R * (α * R) * 1 + z * ζ) / √(R * R + z * z) ^ 3) - eH * (1 / √(R * R + z * z)) ^ 2 ≤ y * (q * (m - (α * (R * R) + ζ * z) * (y * y)) - eH * y)
  have d0 := Real.sqrt_nonneg (R*R+z*z)
  --> d0 : 0 ≤ √(R * R + z * z)
  have d2 := Real.sq_sqrt (add_nonneg (mul_self_nonneg R) (mul_self_nonneg z))
  --> d2 : √(R * R + z * z) ^ 2 = R * R + z * z
  generalize √(R*R+z*z) = d at *
  --> d : ℝ
  --> h : y = d⁻¹ ∨ y = 0 ∧ 0 < eH * eH - 2 * q * q * (α * (α * (R * R)) + ζ * ζ + m * m * (R * R + z * z))
  --> d0 : 0 ≤ d;  d2 : d ^ 2 = R * R + z * z
  --> ⊢ q * (m * (1 / d) + -(R * (α * R) * 1 + z * ζ) / d ^ 3) - eH * (1 / d) ^ 2 ≤ …
  rcases h with rfl | ⟨rfl, h⟩
  --> ⊢ … ≤ d⁻¹ * (q * (m - (α * (R * R) + ζ * z) * (d⁻¹ * d⁻¹)) - eH * d⁻¹)
  · exact le_of_eq (by ring)
  --> h : 0 < eH * eH - 2 * q * q * (α * (α * (R * R)) + ζ * ζ + m * m * (R * R + z * z))
  --> ⊢ … ≤ 0 * (q * (m - (α * (R * R) + ζ * z) * (0 * 0)) - eH * 0)
  rcases d0.eq_or_lt with rfl | d0
  --> d0 : 0 ≤ 0;  d2 : 0 ^ 2 = R * R + z * z
  --> ⊢ q * (m * (1 / 0) + -(R * (α * R) * 1 + z * ζ) / 0 ^ 3) - eH * (1 / 0) ^ 2 ≤ …
  · simp
  --> d0 : 0 < d
  obtain ⟨n, hn⟩ : ∃ n, R*(α*R)*1+z*ζ = d*n := ⟨_, (mul_div_cancel₀ _ d0.ne').symm⟩
  have a : n^2 ≤ α*(α*(R*R))+ζ*ζ := le_of_mul_le_mul_left (by rw [← mul_pow, ← hn, d2]; linear_combination sq_nonneg (R*ζ-z*α*R)) (pow_pos d0 2)
  rw [← d2] at h
  --> h : 0 < eH * eH - 2 * q * q * (α * (α * (R * R)) + ζ * ζ + m * m * d ^ 2)
  have b : q*(m*d-n) ≤ eH := (abs_le_of_sq_le_sq' (by linear_combination h.le+2*q^2*a+sq_nonneg (q*(m*d+n))) e0.le).2
  rw [hn, zero_mul]
  --> ⊢ q * (m * (1 / d) + -(d * n) / d ^ 3) - eH * (1 / d) ^ 2 ≤ 0
  exact le_trans (le_of_eq (by field_simp; ring)) (div_nonpos_of_nonpos_of_nonneg (sub_nonpos.2 b) (sq_nonneg d))

lemma mn_bl (l : ℝ) (f : ℕ → ℝ) {g : Fin 4 → ℝ} (h : ∀ c, g c = l*f c) (U V) : mn (bl U V) g = l*bil f U V := by
  simp [mn, Fin.sum_univ_four, h, bl, bil, li]; /-> ⊢ (1 - U) * (1 - V) * (l * f 0) + U * (1 - V) * (l * f 1) + (1 - U) * V * (l * f 2) + U * V * (l * f 3) = l * (f 0 + (f 1 - f 0) * U + (f 2 + (f 3 - f 2) * U - (f 0 + (f 1 - f 0) * U)) * V) -/ ring

lemma two_ok (F : Facts) {Z} (z0 : 0 ≤ Z) (z1 : Z ≤ ZL) (x : Cfg 10) (n : ∀ i j, i ≠ j → x i ≠ x j) :
    ∑ i, (UU (x i)-eH*∑ a : Fin 4, (1/‖x i-ax (zA a)‖)^2+((ww (x i)+lam/2)*Vn (scaled Z) (x i)+Vd (scaled Z) (x i) (vec et (x i)))+(c00-Z*lam*eVt/10)) ≤
      1/2*∑ i, ∑ j, GG ww (vec et) (x i) (x j) := by
  refine two_body (k1 := 1/2) (kk := pkk) ww_sm et_sm (by norm_num) (by norm_num) (F_par F).2.2.2.2.1.le (fun y u => ?_) (fun y u => ?_) SN (pairs F)
    (fun y => UU y-eH*∑ a : Fin 4, (1/‖y-ax (zA a)‖)^2+((ww y+lam/2)*Vn (scaled Z) y+Vd (scaled Z) y (vec et y))+(c00-Z*lam*eVt/10)) (fun y => ?_) x n
  --> y u : Space  ⊢ ∑ k, u.ofLp k * dd u (et k) y ≤ (1 / 2 * ww y + pkk) * ‖u‖ ^ 2
  all_goals
    obtain ⟨φ, r, z, r0, rfl⟩ := cy_ex y
    obtain ⟨k, t, U, V, L⟩ := cover F r0 z
    obtain ⟨-, p1, p2, -, -, p3, p4⟩ := L.p0 F
  --> φ r z : ℝ;  r0 : 0 ≤ r;  k t : ℕ;  U V : ↑UI;  L : Loc r z k t U V
  --> p1 : 0 < xW r z + lam / 2 - sL k ^ 2 * bil (fun k => nw 0 (cn t k)) ↑U ↑V
  --> p2 : √((xAl r z * r - sL k ^ 3 * bil (fun k => ner 0 (cn t k)) ↑U ↑V) ^ 2 + (xZe r z - sL k ^ 3 * bil (fun k => nze 0 (cn t k)) ↑U ↑V) ^ 2) ≤ sL k ^ 3 * min (min (ne1 0 (cn t 0)) (ne1 0 (cn t 1))) (min (ne1 0 (cn t 2)) (ne1 0 (cn t 3)))
  --> p3 : 0 < 2 * GF 0 0 1 0 (r ^ 2) z + (pC2 + 2 * pW)
  --> p4 : PD (2 * GF 0 0 1 0 (r ^ 2) z + (pC2 + 2 * pW) + 4 * (r * r * GF 0 0 2 0 (r ^ 2) z)) (2 * (r * GF 0 0 1 1 (r ^ 2) z)) (GF 0 0 0 2 (r ^ 2) z + (pC2 + 2 * pW))
  --> ⊢ ∑ k, u.ofLp k * dd u (et k) (cy φ r z) ≤ (1 / 2 * ww (cy φ r z) + pkk) * ‖u‖ ^ 2
  · have := (deta φ r z fun k => u k).trans_le (deta_le F r0 ..)
    --> this : ∑ k, ∑ l, dd (e3 k) (et l) (cy φ r z) * u.ofLp k * u.ofLp l ≤ (xW r z / 2 + lam / 4 + pkk) * ((Real.cos φ * u.ofLp 0 + Real.sin φ * u.ofLp 1) ^ 2 + u.ofLp 2 ^ 2 + (-Real.sin φ * u.ofLp 0 + Real.cos φ * u.ofLp 1) ^ 2)
    simp only [dd_exp _ u, Fin.sum_univ_three, nsq, ww_cy] at this ⊢
    linear_combination this+(xW r z/2+lam/4+pkk)*frame φ (u 0) (u 1)
  --> φ r z : ℝ;  r0 : 0 ≤ r;  k t : ℕ;  U V : ↑UI;  L : Loc r z k t U V
  --> p1 : 0 < xW r z + lam / 2 - sL k ^ 2 * bil (fun k => nw 0 (cn t k)) ↑U ↑V
  --> p2 : √((xAl r z * r - sL k ^ 3 * bil (fun k => ner 0 (cn t k)) ↑U ↑V) ^ 2 + (xZe r z - sL k ^ 3 * bil (fun k => nze 0 (cn t k)) ↑U ↑V) ^ 2) ≤ sL k ^ 3 * min (min (ne1 0 (cn t 0)) (ne1 0 (cn t 1))) (min (ne1 0 (cn t 2)) (ne1 0 (cn t 3)))
  --> p3 : 0 < 2 * GF 0 0 1 0 (r ^ 2) z + (pC2 + 2 * pW)
  --> p4 : PD (2 * GF 0 0 1 0 (r ^ 2) z + (pC2 + 2 * pW) + 4 * (r * r * GF 0 0 2 0 (r ^ 2) z)) (2 * (r * GF 0 0 1 1 (r ^ 2) z)) (GF 0 0 0 2 (r ^ 2) z + (pC2 + 2 * pW))
  --> ⊢ -pC2 * ‖u‖ ^ 2 ≤ dd u (dd u ww) (cy φ r z)
  · rw [hess, nsq]
    --> ⊢ -pC2 * (u.ofLp 0 ^ 2 + u.ofLp 1 ^ 2 + u.ofLp 2 ^ 2) ≤ 2 * (pW + GF 0 0 1 0 (r ^ 2) z) * (u.ofLp 0 ^ 2 + u.ofLp 1 ^ 2) + 4 * r ^ 2 * GF 0 0 2 0 (r ^ 2) z * (Real.cos φ * u.ofLp 0 + Real.sin φ * u.ofLp 1) ^ 2 + 4 * r * GF 0 0 1 1 (r ^ 2) z * (Real.cos φ * u.ofLp 0 + Real.sin φ * u.ofLp 1) * u.ofLp 2 + (2 * pW + GF 0 0 0 2 (r ^ 2) z) * u.ofLp 2 ^ 2
    linear_combination p4 (Real.cos φ*u 0+Real.sin φ*u 1) (u 2)+(-Real.sin φ*u 0+Real.cos φ*u 1)^2*p3.le+(2*GF 0 0 1 0 (r^2) z+(pC2+2*pW))*frame φ (u 0) (u 1)
  --> φ r z : ℝ;  r0 : 0 ≤ r;  k t : ℕ;  U V : ↑UI;  L : Loc r z k t U V
  --> p1 : 0 < xW r z + lam / 2 - sL k ^ 2 * bil (fun k => nw 0 (cn t k)) ↑U ↑V
  --> p2 : √((xAl r z * r - sL k ^ 3 * bil (fun k => ner 0 (cn t k)) ↑U ↑V) ^ 2 + (xZe r z - sL k ^ 3 * bil (fun k => nze 0 (cn t k)) ↑U ↑V) ^ 2) ≤ sL k ^ 3 * min (min (ne1 0 (cn t 0)) (ne1 0 (cn t 1))) (min (ne1 0 (cn t 2)) (ne1 0 (cn t 3)))
  --> p3 : 0 < 2 * GF 0 0 1 0 (r ^ 2) z + (pC2 + 2 * pW)
  --> p4 : PD (2 * GF 0 0 1 0 (r ^ 2) z + (pC2 + 2 * pW) + 4 * (r * r * GF 0 0 2 0 (r ^ 2) z)) (2 * (r * GF 0 0 1 1 (r ^ 2) z)) (GF 0 0 0 2 (r ^ 2) z + (pC2 + 2 * pW))
  --> ⊢ ∃ φ_1 θ C, Rep (1 / 2) pkk pC2 (ww (cy φ r z)) (vec et (cy φ r z)) (cy φ r z) φ_1 θ C ∧ (∀ (c : Fin 4), SN (C c)) ∧ UU (cy φ r z) - eH * ∑ a, (1 / ‖cy φ r z - ax (zA ↑a)‖) ^ 2 + ((ww (cy φ r z) + lam / 2) * Vn (scaled Z) (cy φ r z) + Vd (scaled Z) (cy φ r z) (vec et (cy φ r z))) + (c00 - Z * lam * eVt / 10) ≤ mn θ fun c => 9 * (C c).a - qq (C c) (C c) 1 / 2
  have H := fun c : Fin 4 => (F_cell F t L.ht).resolve_left (not_not.2 L.h0) c c.2
  have s1 : sL 0 = 1 := pow_zero _
  refine ⟨φ, bl U V, fun c => NDk k (cn t c), ⟨cell_ok F L.ht L.h0 fun h => (L.h1 h).1, ⟨U, V, U.2.1, sub_nonneg.2 U.2.2, V.2.1, sub_nonneg.2 V.2.2, rfl⟩, ?_, ?_, fun i => ?_⟩,
    fun c => ⟨k, _, (H c).1, L.h2 c c.2, rfl⟩, ?_⟩
  --> ⊢ cy φ r z = cy φ (mn (bl ↑U ↑V) fun c => (NDk k (cn t ↑c)).r) (mn (bl ↑U ↑V) fun c => (NDk k (cn t ↑c)).z)
  · rw [mn_bl (sL k) (fun c => bx t (c%2)) (g := fun c => (NDk k (cn t c)).r) fun c => by rw [← (H c).2.1, nr, s1, one_mul]; /-> c : Fin 4  ⊢ (NDk k (cn t ↑c)).r = sL k * nd (cn t ↑c) 0 -/ rfl,
      mn_bl (sL k) (fun c => bx t (2+c/2)) fun c => by rw [← (H c).2.2.1, nz, s1, one_mul]; rfl, L.hR, L.hZ]
    --> ⊢ cy φ (sL k * li (bx t 0) (bx t 1) ↑U) (sL k * li (bx t 2) (bx t 3) ↑V) = cy φ (sL k * bil (fun c => bx t (c % 2)) ↑U ↑V) (sL k * bil (fun c => bx t (2 + c / 2)) ↑U ↑V)
    simp [bil, li]
  --> ⊢ (mn (bl ↑U ↑V) fun c => (NDk k (cn t ↑c)).w) ≤ ww (cy φ r z)
  · rw [mn_bl (sL k^2) (fun c => nw 0 (cn t c)) fun c => by simp [NDk, Nd.sc, N0, nw, s1], ww_cy]; /-> ⊢ sL k ^ 2 * bil (fun c => nw 0 (cn t c)) ↑U ↑V ≤ xW r z + lam / 2 -/ linarith
  --> i : Fin 4
  --> ⊢ ‖vec et (cy φ r z) - cy φ (mn (bl ↑U ↑V) fun c => (NDk k (cn t ↑c)).al * (NDk k (cn t ↑c)).r) (mn (bl ↑U ↑V) fun c => (NDk k (cn t ↑c)).ze)‖ ≤ (NDk k (cn t ↑i)).e1
  · rw [mn_bl (sL k^3) (fun c => nze 0 (cn t c)) (g := fun c => (NDk k (cn t c)).ze) fun c => by simp [NDk, Nd.sc, N0, nze, s1],
      mn_bl (sL k^3) (fun c => ner 0 (cn t c)) fun c => by simp only [NDk, Nd.sc, N0, ner, nal, nr, s1]; ring, et_cy, cy_sub, cy_norm]
    --> ⊢ √((xAl r z * r - sL k ^ 3 * bil (fun c => ner 0 (cn t c)) ↑U ↑V) ^ 2 + (xZe r z - sL k ^ 3 * bil (fun c => nze 0 (cn t c)) ↑U ↑V) ^ 2) ≤ (NDk k (cn t ↑i)).e1
    refine p2.trans (mul_le_mul_of_nonneg_left (?_ : _ ≤ nd (cn t i) 6) (pow_pos (sL0 k) 3).le)
    --> ⊢ min (min (ne1 0 (cn t 0)) (ne1 0 (cn t 1))) (min (ne1 0 (cn t 2)) (ne1 0 (cn t 3))) ≤ nd (cn t ↑i) 6
    fin_cases i <;> simp [ne1, s1]
  --> ⊢ … ≤ mn (bl ↑U ↑V) fun c => 9 * ((fun c => NDk k (cn t ↑c)) c).a - qq ((fun c => NDk k (cn t ↑c)) c) ((fun c => NDk k (cn t ↑c)) c) 1 / 2
  rw [mn_bl (sL k^1) (fun c => nun (cn t c)) fun c => by simp only [qq_self]; simp only [NDk, Nd.sc, N0, nun, na, s1]; /-> c : Fin 4  ⊢ 9 * (sL k * nd (cn t ↑c) 10) - sL k * npp (cn t ↑c) / 2 = sL k ^ 1 * (9 * (1 * nd (cn t ↑c) 10) - npp (cn t ↑c) / 2) -/ ring]
  --> ⊢ … ≤ sL k ^ 1 * bil (fun c => nun (cn t c)) ↑U ↑V
  obtain ⟨y0, y1, y2, y3, a, g0, g1, g2, g3, b⟩ : Pt1 (sL k) t 0 U V r z := L.p1 F
  have e0 := (F_par F).2.1
  --> e0 : 0 < eH
  obtain ⟨⟨s, s0, s2⟩, rfl⟩ := li_ex z0 z1
  --> s : ℝ;  s0 : 0 ≤ s;  s2 : s ≤ 1;  z0 : 0 ≤ li 0 ZL ↑⟨s, ⋯⟩;  z1 : li 0 ZL ↑⟨s, ⋯⟩ ≤ ZL
  --> ⊢ … + ((ww (cy φ r z) + lam / 2) * Vn (scaled (li 0 ZL ↑⟨s, ⋯⟩)) (cy φ r z) + Vd (scaled (li 0 ZL ↑⟨s, ⋯⟩)) (cy φ r z) (vec et (cy φ r z))) + (c00 - li 0 ZL ↑⟨s, ⋯⟩ * lam * eVt / 10) ≤ …
  have s3 := sub_nonneg.2 s2
  --> s3 : 0 ≤ 1 - s
  simp only [← Finset.sum_range fun a => (1/‖cy φ r z-ax (zA a)‖)^2, Vn_eq, Vd_eq, et_cy, ww_cy, UU, GY_cy, Finset.sum_range_succ, Finset.sum_range_zero, li]
  have n := fun c => mul_nonneg s3 (mul_nonneg e0.le (sq_nonneg (1/‖cy φ r z-ax (zA c)‖)))
  --> n : ∀ (c : ℕ), 0 ≤ (1 - s) * (eH * (1 / ‖cy φ r z - ax (zA c)‖) ^ 2)  ⊢ (long)
  linear_combination n 0+n 1+n 2+n 3+mul_nonneg s3 a.le+s*(b.le+gate_le (φ := φ) e0 g0+gate_le (φ := φ) e0 g1+gate_le (φ := φ) e0 g2+gate_le (φ := φ) e0 g3)

lemma charges {Z} (h : 0 ≤ Z) : ∀ n ∈ scaled Z, 0 ≤ n.1 := by
  simp only [scaled, nuclei, List.map, List.forall_mem_cons]
  --> ⊢ 0 ≤ Z * 4 / 9 ∧ 0 ≤ Z * 3 / 9 ∧ 0 ≤ Z * 1 / 9 ∧ 0 ≤ Z * 1 / 9 ∧ ∀ x ∈ [], 0 ≤ x.1
  exact ⟨by positivity, by positivity, by positivity, by positivity, by simp⟩

theorem unbound (F : Facts) {Z} (z0 : 0 ≤ Z) (z1 : Z ≤ ZL) : ¬EE 10 (scaled Z) < EE 9 (scaled Z) := by
  obtain ⟨g, G, a, b, c, d, e⟩ := one_ok F
  --> g : Fin FK → Space → ℝ;  G : Fin FK → ℝ;  a : ∀ (k : Fin FK), Measurable (g k)
  --> b : ∀ (k : Fin FK), Integrable (g k) volume;  c : ∀ (k : Fin FK), HI (fun y => g k y ^ 2) (G k)
  --> d : lam * eTU + 2 * ∑ k, G k < 10 * c00
  --> e : ∀ (f : Space → ℝ), Test f → ∃ a, HI (q1 (fun y => ww y + (lam / 2 - 32 * eH)) gam UU et f) a ∧ 0 ≤ a + ∑ k, (∫ (y : Space), g k y * f y) ^ 2
  refine assemble (charges z0) (fun a => ax (zA a)) (pgs F).1 (pgs F).2 UU_c ?_ (fun y => ?_) (F_par F).1.le (F_par F).2.1.le (energy_le F Z) a b c ?_ e (two_ok F z0 z1)
  --> ⊢ ∀ n ∈ scaled Z, ∀ (k : Fin 3), et k n.2 = 0
  · rw [scaled_eq, List.forall_mem_map]; /-> ⊢ ∀ j ∈ [0, 1, 2, 3], ∀ (k : Fin 3), et k (Z * qA j, ax (zA j)).2 = 0 -/ exact fun n h => et_zero F (by simp at h; /-> n : ℕ;  h : n = 0 ∨ n = 1 ∨ n = 2 ∨ n = 3  ⊢ n < 4 -/ omega)
  --> y : Space  ⊢ lam / 2 ≤ ww y
  · obtain ⟨φ, r, z, r0, rfl⟩ := cy_ex y
    --> φ r z : ℝ;  r0 : 0 ≤ r  ⊢ lam / 2 ≤ ww (cy φ r z)
    obtain ⟨k, t, U, V, L⟩ := cover F r0 z
    --> k t : ℕ;  U V : ↑UI;  L : Loc r z k t U V
    rw [ww_cy]; /-> ⊢ lam / 2 ≤ xW r z + lam / 2 -/ linarith [(L.p0 F).1]
  --> ⊢ lam * (eTU - Z * eVt) + 2 * ∑ k, G k < 10 * (c00 - Z * lam * eVt / 10)
  · linarith

theorem bounds (F : Facts) : ZL ≤ quantity ∧ quantity ≤ 9 := by
  have m : ∀ Z > (9:ℝ), Z ∈ {Z : ℝ | 0 < Z ∧ (molecule 10 5 (scaled Z)).groundEnergy < (molecule 9 5 (scaled Z)).groundEnergy} := fun Z h =>
    ⟨by linarith, (sub_lt_sub_iff_right _).1 (zhislin (scaled Z) (charges (by linarith)) (by simp [scaled, nuclei]; /-> Z : ℝ;  h : Z > 9  ⊢ 9 < Z * 4 / 9 + (Z * 3 / 9 + (Z / 9 + Z / 9)) -/ linarith))⟩
  exact ⟨le_csInf ⟨10, m 10 (by norm_num)⟩ fun Z h => not_lt.1 fun l => unbound F h.1.le l.le (sub_lt_sub_right h.2 _),
    le_of_forall_gt_imp_ge_of_dense fun Z h => csInf_le ⟨0, fun _ h => h.1.le⟩ (m Z h)⟩
end Bd
end


theorem main : Facts → Claim (6.8203) ∧ ¬Claim (9.000000000000000000000001) := by
  intro F
  --> F : Facts
  obtain ⟨a, b⟩ := Bd.bounds F
  --> a : Numerics.ZL ≤ quantity;  b : quantity ≤ 9
  unfold Claim
  --> ⊢ 6.8203 ≤ quantity ∧ ¬9.000000000000000000000001 ≤ quantity
  exact ⟨le_trans (by norm_num [Numerics.ZL]) a, not_le.2 (b.trans_lt (by norm_num))⟩
```
